# The superconductor H₃S: bounds proved in Lean

## Problem

I want rigorous lower and upper bounds on the ground-state energy of the superconductor H₃S at about 140 GPa, in hartree per H₃S unit. The sulfur atoms form a body-centred cubic lattice, with a cube of side 5.84 bohr, and there is a hydrogen atom midway between each two that are one side apart (space group Im-3m). The Hamiltonian is the nonrelativistic Coulomb one for all the electrons, with fixed point nuclei, and the energy includes the nuclei's repulsion. The crystal is a neutral block of n × n × n cells in empty three-dimensional space, in the limit of large n.

## Result

The exact value is between -404.1375 and -398.1291. The bounds differ by 1.5% of the size of the lower one.

## The claim in Lean 4

```lean
import Mathlib

open MeasureTheory

abbrev Space := EuclideanSpace ℝ (Fin 3)

/-- `ψ` is a normalised state of `N` electrons, of which the first `up` have spin up. -/
def IsState (N up : ℕ) (ψ : (Fin N → Space) → ℝ) : Prop :=
  ContDiff ℝ (⊤ : ℕ∞) ψ ∧ HasCompactSupport ψ ∧
    (∀ i j : Fin N, i ≠ j → (i.val < up ↔ j.val < up) → ∀ x, ψ (x ∘ Equiv.swap i j) = -ψ x) ∧
    ∫ x, ψ x ^ 2 = 1

noncomputable def kinetic {N : ℕ} (ψ : (Fin N → Space) → ℝ) : ℝ :=
  1 / 2 * ∫ x, ∑ i, ∑ k, fderiv ℝ ψ x (Pi.single i (EuclideanSpace.single k 1)) ^ 2

/-- The mean energy of `ψ`, if particles at `x` have the potential energy `V x`. -/
noncomputable def energy {N : ℕ} (V ψ : (Fin N → Space) → ℝ) : ℝ :=
  kinetic ψ + ∫ x, V x * ψ x ^ 2

/-- The Coulomb energy of electrons at `x` and of nuclei, each given as (charge, position). -/
noncomputable def coulomb {N : ℕ} {ι : Type} [Fintype ι] [DecidableEq ι]
    (nucleus : ι → ℝ × Space) (x : Fin N → Space) : ℝ :=
  (∑ i, ∑ j ∈ Finset.Iio i, 1 / ‖x i - x j‖) -
    (∑ i, ∑ a, (nucleus a).1 / ‖x i - (nucleus a).2‖) +
    (∑ a, ∑ b ∈ {a}ᶜ, (nucleus a).1 * (nucleus b).1 / ‖(nucleus a).2 - (nucleus b).2‖) / 2

/-- The nuclei of a block that repeats `cell` `n` times along each `edge`. -/
noncomputable def block {d m : ℕ} (n : ℕ) (edge : Fin d → Space) (cell : Fin m → ℝ × Space)
    (a : (Fin d → Fin n) × Fin m) : ℝ × Space :=
  ((cell a.2).1, (cell a.2).2 + ∑ k, ((a.1 k).val : ℝ) • edge k)

noncomputable def crystal (n : ℕ) : (Fin 3 → Fin n) × Fin 8 → ℝ × Space :=
  block n
    (edge := ![!₂[5.84, 0, 0], !₂[0, 5.84, 0], !₂[0, 0, 5.84]])
    (cell := ![(16, !₂[0, 0, 0]), (1, !₂[0, 0, 2.92]), (1, !₂[0, 2.92, 0]), (1, !₂[0, 2.92, 2.92]),
      (1, !₂[2.92, 0, 0]), (1, !₂[2.92, 0, 2.92]), (1, !₂[2.92, 2.92, 0]),
      (16, !₂[2.92, 2.92, 2.92])])

/-- At every large enough size, every state's energy per H₃S unit is at least `bound`. -/
def Claim (bound : ℝ) : Prop :=
  ∀ᶠ n : ℕ in Filter.atTop, ∀ ψ, IsState (38 * n ^ 3) (19 * n ^ 3) ψ →
    2 * n ^ 3 * bound ≤ energy (coulomb (crystal n)) ψ
```

## Numerical facts

These assertions were checked in ball arithmetic. The proof assumes them, as the proposition `Facts` about exact real numbers, with their definitions in the namespace `Numerics`. A body of `...` stands for an array in the certificate.

```python
# P
# Shared functions.
def gs(a: Real, x: Real) -> Real:
    return exp(-a * x**2)
def ec(s: Real, r: Real) -> Real:
    return (1 - erf(s * r)) / r
def Jf(s: Real, r: Real) -> Real:
    return 2 / sqrt(pi) * s if r == 0 else erf(s * r) / r
def th(a: Real, l: Real, x: Real, J: Nat) -> Real:
    return sum(gs(a, x + l * (real(j) - J)) for j in range(2 * J + 1))
def te(a: Real, l: Real, D: Real) -> Real:
    return 2 * gs(a, D) * (1 + 1 / (2 * a * l * D))
# N0
# Moments of the standard normal distribution.
@table(40)
def mom(n: Nat) -> Real:
    return 1 if n == 0 else 0 if n == 1 else (n - 1) * mom(n - 2)
# N1
# The lower bound, 1: around a sulfur atom, the short-range repulsion is at least a one-body operator of finite rank.
def ssz(i: Nat) -> Nat: ...
def shl(p: Nat) -> Nat: ...
def hrm(p: Nat) -> Nat: ...
def sL(a: Nat) -> Nat: ...
def sA(a: Nat) -> Real: ...
def sN(a: Nat) -> Real: ...
def hL(h: Nat) -> Nat: ...
def hT(h: Nat) -> Nat: ...
def hE(h: Nat, t: Nat, d: Nat) -> Nat: ...
def hP(h: Nat) -> Nat: ...
def hCd(h: Nat, t: Nat, k: Nat) -> Real: ...
def CGd(b: Nat, m: Nat, h: Nat, i: Nat, k: Nat) -> Real: ...
def bM(b: Nat) -> Nat: ...
def bS(b: Nat) -> Nat: ...
def bA(b: Nat, i: Nat) -> Nat: ...
def bB(b: Nat, i: Nat) -> Nat: ...
def bI(b: Nat, a: Nat, c: Nat) -> Nat: ...
def b0(a: Nat, b: Nat, c: Nat, d: Nat) -> Nat: ...
def bn(a: Nat, b: Nat, c: Nat, d: Nat) -> Nat: ...
nB = ssz(0)
nS = ssz(1)
nH = ssz(2)
nO = ssz(3)
assert nB <= 200 and sum(bM(b) * bS(b) for b in range(21)) <= 40000  # nB
assert all(shl(p) < nS and hrm(p) < nH and hL(hrm(p)) == sL(shl(p)) and all(shl(p) != shl(q) or hrm(p) != hrm(q) or p == q for q in range(nB)) for p in range(nB))  # orb
assert all(0.9 <= sA(a) and sL(a) <= 5 for a in range(nS))  # shl
assert all(hE(h, t, 0) + hE(h, t, 1) + hE(h, t, 2) == hL(h) and all(hE(h, t, d) % 2 == hP(h) // 2**d % 2 for d in range(3)) for h in range(nH) for t in range(hT(h)))  # hrm
@table(nH, 6)
def hC(h: Nat, t: Nat) -> Real:
    return hCd(h, t, 0) * sqrt(hCd(h, t, 1) / hCd(h, t, 2))
@table(21, 21, nH, nH)
def CG(b: Nat, m: Nat, h: Nat, i: Nat) -> Real:
    return CGd(b, m, h, i, 0) * sqrt(CGd(b, m, h, i, 1) / CGd(b, m, h, i, 2))
assert all(CG(b, m, hrm(p), hrm(q)) == 0 or (bI(b, shl(p), shl(q)) < bS(b) and bA(b, bI(b, shl(p), shl(q))) == shl(p) and bB(b, bI(b, shl(p), shl(q))) == shl(q)) for b in range(21) for m in range(bM(b)) for p in range(nB) for q in range(nB))  # cg
assert all(bI(b, bA(b, i), bB(b, i)) == i for b in range(21) for i in range(bS(b)))  # bI
def UU(b: Nat, m: Nat, c: Nat, n: Nat, x: Nat, y: Nat) -> Real:
    return sum(sum(CG(b, m, hrm(p), hrm(q)) * CG(c, n, hrm(p), hrm(q)) if y == shl(q) else 0 for q in range(nB)) if x == shl(p) else 0 for p in range(nB))
assert all(bA(b, i) != bA(c, j) or bB(b, i) != bB(c, j) or all(abs(UU(b, m, c, n, bA(b, i), bB(b, i)) - (real(1) if b == c and m == n and i == j else 0)) <= 1e-32 for m in range(bM(b)) for n in range(bM(c))) for b in range(21) for i in range(bS(b)) for c in range(21) for j in range(bS(c)))  # UU
@table(nH, nH, nH, nH, 21)
def II(p: Nat, q: Nat, r: Nat, s: Nat, b: Nat) -> Real:
    return sum(CG(b, m, p, q) * CG(b, m, r, s) for m in range(bM(b)))
@table(11, 11, 11)
def W1(a: Nat, b: Nat, j: Nat) -> Real:
    return choose(b, j) * mom(a + j) * mom(b - j)
@table(11, 11, 11, 11, 11)
def W2(a: Nat, b: Nat, c: Nat, d: Nat, k: Nat) -> Real:
    return sum(W1(a, b, i) * W1(c, d, k - i) if i <= k and k <= i + d else 0 for i in range(b + 1))
@table(11, 11, 11, 11, 11, 11, 11)
def W3(a: Nat, b: Nat, c: Nat, d: Nat, e: Nat, f: Nat, k: Nat) -> Real:
    return sum(W1(a, b, i) * W2(c, d, e, f, k - i) if i <= k and k <= i + (d + f) else 0 for i in range(b + 1))
def Ang(p: Nat, q: Nat, r: Nat, s: Nat, k: Nat) -> Real:
    return sum(hC(p, a) * sum(hC(q, b) * sum(hC(r, c) * sum(hC(s, d) * W3(hE(p, a, 0) + hE(r, c, 0), hE(q, b, 0) + hE(s, d, 0), hE(p, a, 1) + hE(r, c, 1), hE(q, b, 1) + hE(s, d, 1), hE(p, a, 2) + hE(r, c, 2), hE(q, b, 2) + hE(s, d, 2), k) for d in range(hT(s))) for c in range(hT(r))) for b in range(hT(q))) for a in range(hT(p)))
def AT(f: Nat, k: Nat, p: Nat, q: Nat, r: Nat, s: Nat) -> Real:
    return Ang(p, q, r, s, k) if f == 0 else II(r, p, q, s, k) if f == 1 else II(s, p, q, r, k) if f == 2 else II(r, q, p, s, k) if f == 4 else real(1) if p == r and q == s else 0
def nK(f: Nat, l: Nat) -> Nat:
    return l + 1 if f == 0 else 1 if f == 3 else 21
@table(6, 6, 6, 6, 5, 21, 21)
def rcp(a: Nat, b: Nat, c: Nat, d: Nat, f: Nat, k: Nat, e: Nat) -> Real:
    return sum(0 if CG(e, 0, a * a + p, b * b + q) == 0 else CG(e, 0, a * a + p, b * b + q) * sum(0 if CG(e, 0, c * c + r, d * d + s) == 0 else CG(e, 0, c * c + r, d * d + s) * AT(f, k, a * a + p, b * b + q, c * c + r, d * d + s) for r in range(2 * c + 1) for s in range(2 * d + 1)) for p in range(2 * a + 1) for q in range(2 * b + 1)) if k < nK(f, b + d) else 0
def hb0(p: Nat, q: Nat, r: Nat, s: Nat) -> Nat:
    return b0(hL(p), hL(q), hL(r), hL(s))
def hbn(p: Nat, q: Nat, r: Nat, s: Nat) -> Nat:
    return bn(hL(p), hL(q), hL(r), hL(s))
def eqn(p: Nat, q: Nat) -> Nat:
    return 1 if hP(p) == hP(q) else 0
assert all(hb0(p, q, r, s) + hbn(p, q, r, s) <= 21 and all((hb0(p, q, r, s) <= b and b < hb0(p, q, r, s) + hbn(p, q, r, s) and eqn(p, q) == eqn(r, s) and eqn(p, r) == eqn(q, s) and eqn(p, s) == eqn(q, r)) or II(p, q, r, s, b) == 0 for b in range(21)) and all(abs(AT(f, k, p, q, r, s) - sum(rcp(hL(p), hL(q), hL(r), hL(s), f, k, hb0(p, q, r, s) + b) * II(p, q, r, s, hb0(p, q, r, s) + b) for b in range(hbn(p, q, r, s)))) <= 1e-29 for f in range(5) for k in range(nK(f, hL(q) + hL(s)))) for p in range(nH) for q in range(nH) for r in range(nH) for s in range(nH))  # II
# A sum of Gaussians above r / erfc(0.75 r).
def oC(t: Nat) -> Real: ...
def oB(t: Nat) -> Real: ...
def ro(i: Nat) -> Real:
    return 10.2 * (i / 2097152)**2
def Omin(i: Nat) -> Real:
    x = ro(i)
    y = ro(i + 1)
    return sum(oC(t) * gs(oB(t), x if oC(t) * oB(t) <= 0 else y) for t in range(nO + 1))
assert all(0 < ec(0.75, ro(i + 1)) and max(1e-6, 1 / ec(0.75, ro(i + 1))) <= Omin(i) for i in range(2097152))  # ogrid
assert 1 + sum(abs(oC(t + 1)) * gs(oB(t + 1) - oB(0), 10.2) for t in range(nO)) <= oC(0) and oB(0) <= 0 and all(oB(0) <= oB(t + 1) for t in range(nO))  # otail
assert all(-0.6 <= oB(t) for t in range(nO + 1))  # oB
def sg1(p: Real, r: Real, B: Real) -> Real:
    return 1 / sqrt(2 * (p - B**2 / r))
def sg2(r: Real) -> Real:
    return 1 / sqrt(2 * r)
@table(nO + 1, 2)
def oc3(t: Nat, k: Nat) -> Real:
    return oC(t) * exp(-12.7896 * k) * (2 * pi)**3
@table(nO + 1, 2)
def oA(t: Nat, k: Nat) -> Real:
    return oB(t) - k / 2
@table(nO + 1, 2)
def oD(t: Nat, k: Nat) -> Real:
    return oB(t) + k / 2
def rbd(p: Real, r: Real, l: Nat, m: Nat, t: Nat, k: Nat) -> Real:
    x = sg1(p + oA(t, k), r + oA(t, k), oD(t, k))
    y = sg2(r + oA(t, k))
    return abs(oc3(t, k) * x**(l + 3) * y**(m + 3)) * (1 + abs(oD(t, k) / (r + oA(t, k)) * x / y))**m
assert all(a > c or b > d or abs(sN(a) * sN(c) * (sN(b) * sN(d))) * sum(rbd(sA(a) + sA(c), sA(b) + sA(d), sL(a) + sL(c), sL(b) + sL(d), t, k) for t in range(nO + 1) for k in range(2)) <= 1e5 for a in range(nS) for b in range(nS) for c in range(nS) for d in range(nS))  # rbd
def Om1(e: Nat, a: Nat, b: Nat, c: Nat, d: Nat, t: Nat, k: Nat) -> Real:
    r = sA(b) + sA(d) + oA(t, k)
    x = sg1(sA(a) + sA(c) + oA(t, k), r, oD(t, k))
    y = sg2(r)
    z = oD(t, k) / r * x / y
    return oc3(t, k) * x**(sL(a) + sL(c) + 3) * y**(sL(b) + sL(d) + 3) * sum(z**j * rcp(sL(a), sL(b), sL(c), sL(d), 0, j, e) for j in range(sL(b) + sL(d) + 1))
def OmS(e: Nat, a: Nat, b: Nat, c: Nat, d: Nat) -> Real:
    return sN(a) * sN(c) * (sN(b) * sN(d)) * sum(Om1(e, a, b, c, d, t, k) for t in range(nO + 1) for k in range(2))
@table(21, ssz(4), ssz(4))
def OmB(e: Nat, i: Nat, j: Nat) -> Real:
    return OmS(e, bA(e, i), bB(e, i), bA(e, j), bB(e, j)) if i < bS(e) and j < bS(e) else 0
assert all(abs(OmB(e, i, j)) <= 1000 for e in range(21) for i in range(bS(e)) for j in range(bS(e)))  # OmB
# The certificate: the multipliers of the Q condition and the two G conditions, and the trial inverse. Unpacking it needs no proof.
def Yraw(k: Nat, b: Nat, f: Nat) -> Nat: ...
def Ysc(k: Nat, i: Nat) -> Real: ...
def Yoff(e: Nat, i: Nat) -> Nat: ...
def Yblk(f: Nat) -> Nat: ...
def sT(a: Nat, b: Nat) -> Real: ...
def sO(l: Nat) -> Nat: ...
def sG(a: Nat, b: Nat) -> Real: ...
def tri(i: Nat, j: Nat) -> Nat:
    return max(i, j) * (max(i, j) + 1) // 2 + min(i, j)
def zig(n: Nat) -> Real:
    return real(n // 2) if n % 2 == 0 else -real(n // 2)
@table(4, ssz(5))
def Ya(k: Nat, f: Nat) -> Real:
    e = Yblk(f)
    i = (f - Yoff(e, 0)) // bS(e)
    j = (f - Yoff(e, 0)) % bS(e)
    t = Yoff(e, 1) + (min(tri(i, j), tri(bI(e, bB(e, i), bA(e, i)), bI(e, bB(e, j), bA(e, j)))) if k % 3 == 0 else tri(i, j))
    return zig(sum(Yraw(k, b, t) * 256**b for b in range(5))) * Ysc(k, 0) + (Ysc(k, 1) if i == j else 0)
@table(4, ssz(5))
def Yb(k: Nat, f: Nat) -> Real:
    e = Yblk(f)
    a = bA(e, (f - Yoff(e, 0)) // bS(e))
    b = bB(e, (f - Yoff(e, 0)) // bS(e))
    o = Yoff(e, 0) + (f - Yoff(e, 0)) % bS(e) * bS(e)
    return sum(sT(a, x) * sum(sT(b, y) * Ya(k, o + bI(e, sO(sL(a)) + x, sO(sL(b)) + y)) for y in range(sO(sL(b) + 1) - sO(sL(b)))) for x in range(sO(sL(a) + 1) - sO(sL(a))))
@table(4, ssz(5))
def Yc(k: Nat, f: Nat) -> Real:
    e = Yblk(f)
    a = bA(e, (f - Yoff(e, 0)) // bS(e))
    b = bB(e, (f - Yoff(e, 0)) // bS(e))
    o = Yoff(e, 0) + (f - Yoff(e, 0)) % bS(e) * bS(e)
    return sum(sT(a, x) * sum(sT(b, y) * Yb(k, o + bI(e, sO(sL(a)) + x, sO(sL(b)) + y)) for y in range(sO(sL(b) + 1) - sO(sL(b)))) for x in range(sO(sL(a) + 1) - sO(sL(a))))
def YS(k: Nat, e: Nat, a: Nat, b: Nat, c: Nat, d: Nat) -> Real:
    return Yc(k, Yoff(e, 0) + bI(e, a, b) * bS(e) + bI(e, c, d)) if bI(e, a, b) < bS(e) and bI(e, c, d) < bS(e) else 0
def YB(k: Nat, e: Nat, i: Nat, j: Nat) -> Real:
    return YS(k, e, bA(e, i), bB(e, i), bA(e, j), bB(e, j))
assert all(psd(bS(e), lambda i, j: YB(k, e, i, j)) for e in range(21) for k in range(3))  # Ypsd
assert all(abs(YS(1, e, a, b, c, d) - YS(2, e, a, b, c, d)) <= 1e9 and abs(-YS(2, e, a, b, c, d)) <= 1e9 for e in range(21) for a in range(nS) for b in range(nS) for c in range(nS) for d in range(nS))  # Ybd
@table(21, ssz(4), ssz(4))
def gB(e: Nat, i: Nat, j: Nat) -> Real:
    return YB(3, e, i, j)
@table(21, ssz(4), ssz(4))
def OgB(e: Nat, j: Nat, i: Nat) -> Real:
    return sum(OmB(e, i, k) * gB(e, j, k) for k in range(bS(e))) + 1e-13 * gB(e, j, i) if i < bS(e) and j < bS(e) else 0
def WB(e: Nat, i: Nat, j: Nat) -> Real:
    return gB(e, i, j) - 1 / 2 * sum(gB(e, i, k) * OgB(e, j, k) for k in range(bS(e)))
def coS(f: Nat, k: Nat, a: Nat, b: Nat, c: Nat, d: Nat) -> Real:
    return YS(1, k, c, a, b, d) - YS(2, k, c, a, b, d) if f == 1 else -YS(2, k, d, a, b, c) if f == 2 else -YS(2, k, c, b, a, d) if f == 4 else 4e-14 if a == c and b == d else 0
def reS(f: Nat, e: Nat, a: Nat, b: Nat, c: Nat, d: Nat) -> Real:
    return sum(coS(f, k, a, b, c, d) * rcp(sL(a), sL(b), sL(c), sL(d), f, k, e) for k in range(nK(f, sL(b) + sL(d))))
def PSh(e: Nat, a: Nat, b: Nat, c: Nat, d: Nat) -> Real:
    return WB(e, bI(e, a, b), bI(e, c, d)) - YS(0, e, a, b, c, d) - reS(1, e, a, b, c, d) - reS(2, e, a, b, c, d) - reS(3, e, a, b, c, d) - reS(4, e, a, b, c, d)
@table(21, ssz(4), ssz(4))
def PB(e: Nat, i: Nat, j: Nat) -> Real:
    return PSh(e, bA(e, i), bB(e, i), bA(e, j), bB(e, j)) if i < bS(e) and j < bS(e) else 0
assert all(psd(bS(e), lambda i, j: PB(e, i, j)) for e in range(21))  # Ppsd
def mI0(A: Real, P: Real, l: Real, h: Real) -> Real:
    return sqrt(pi) / sqrt(A) / 2 * (erf(sqrt(A) * (h - P)) - erf(sqrt(A) * (l - P)))
def mIS(A: Real, P: Real, l: Real, h: Real, k: Nat, x: Real, y: Real) -> Real:
    return P * x + (k * y - h**k * gs(A, h - P) + l**k * gs(A, l - P)) / (2 * A)
@table(nS, nS, 11)
def TMo(a: Nat, c: Nat, k: Nat) -> Real:
    return mI0(sA(a) + sA(c), 0, -2.92, 2.92) if k == 0 else mIS(sA(a) + sA(c), 0, -2.92, 2.92, k - 1, TMo(a, c, k - 1), TMo(a, c, k - 2))
@table(nB, nB)
def SS(p: Nat, q: Nat) -> Real:
    return sum(sN(shl(p)) * hC(hrm(p), s) * sum(sN(shl(q)) * hC(hrm(q), t) * prod(TMo(shl(p), shl(q), hE(hrm(p), s, d) + hE(hrm(q), t, d)) if (hE(hrm(p), s, d) + hE(hrm(q), t, d)) % 2 == 0 else 0 for d in range(3)) for t in range(hT(hrm(q)))) for s in range(hT(hrm(p))))
def par(p: Nat) -> Nat:
    return hP(hrm(p))
def g0(p: Nat, q: Nat) -> Real:
    return sG(shl(p), shl(q)) if hrm(p) == hrm(q) else 0
assert all(par(p) < 8 and all(par(p) == par(q) or (SS(p, q) == 0 and g0(p, q) == 0) for q in range(nB)) for p in range(nB))  # par
def Yf(k: Nat, p: Nat, q: Nat, r: Nat, s: Nat) -> Real:
    o = hb0(hrm(p), hrm(q), hrm(r), hrm(s))
    return sum(YS(k, o + b, shl(p), shl(q), shl(r), shl(s)) * II(hrm(p), hrm(q), hrm(r), hrm(s), o + b) for b in range(hbn(hrm(p), hrm(q), hrm(r), hrm(s))))
def TC(x: Nat, y: Nat, u: Nat, v: Nat) -> Real:
    return SS(u, v) * (2 * Yf(0, u, x, v, y) + 2 * Yf(0, x, u, y, v) - Yf(0, u, x, y, v) - Yf(0, x, u, v, y) - Yf(1, u, x, v, y) - 3 * Yf(2, u, x, v, y)) + g0(u, v) * (Yf(1, u, v, x, y) + Yf(1, x, y, u, v))
def Tc(x: Nat, y: Nat, u: Nat, v: Nat) -> Real:
    return SS(u, v) * SS(x, y) * (2 * Yf(0, u, x, y, v) - 4 * Yf(0, u, x, v, y)) - g0(u, v) * g0(x, y) * Yf(1, u, v, x, y)
@table(nB, nB)
def CC(x: Nat, y: Nat) -> Real:
    return sum(TC(x, y, u, v) if par(u) == par(v) else 0 for u in range(nB) for v in range(nB)) if par(x) == par(y) else 0
Csite = show(sum(sum(Tc(x, y, u, v) if par(u) == par(v) else 0 for u in range(nB) for v in range(nB)) if par(x) == par(y) else 0 for x in range(nB) for y in range(nB)))
# NS
# The lower bound, 2: the one-body operator on each of eight cubes of side 1.46 with a nucleus at one corner.
def bsz(i: Nat) -> Nat: ...
def bpd(e: Nat) -> Real: ...
def bN(c: Nat) -> Nat: ...
def nd(c: Nat, e: Nat) -> Nat: ...
def el(i: Nat) -> Nat: ...
def dg(i: Nat) -> Nat: ...
def bx(e: Nat, n: Nat) -> Nat: ...
def om(c: Nat, e: Nat) -> Real: ...
def tw(c: Nat, e: Nat) -> Real: ...
def kL(c: Nat, s: Nat, i: Nat) -> Real: ...
def kT(c: Nat, s: Nat, i: Nat) -> Real: ...
def kap(c: Nat, s: Nat) -> Real: ...
def bpar(i: Nat) -> Real: ...
def bp(e: Nat) -> Real:
    return 0 if e == 0 else bpd(e) if e < 5 else 1.46
tau = 0.499994
muF = bpar(0)
mu1 = muF + 0.00007
nF = bsz(0)
assert mu1 <= 0 and 2 * nB <= nF and nF <= 2000  # mu
assert all(bp(e) < bp(e + 1) for e in range(5))  # bp
assert all(0 < bN(c) and bN(c) <= 22 and 0 < kap(c, 0) and 0 < kap(c, 1) for c in range(2))  # bN
assert all(el(i) < 5 and dg(i) < nd(c, el(i)) and bx(el(i), dg(i)) == i for c in range(2) for i in range(bN(c)))  # el
assert all(bx(e, n) < bN(c) and el(bx(e, n)) == e and dg(bx(e, n)) == n for c in range(2) for e in range(5) for n in range(nd(c, e)))  # bx
def hh(e: Nat) -> Real:
    return bp(e + 1) - bp(e)
def pen(o: Real, h: Real, t: Real, k: Nat) -> Real:
    return o * h * (1 + t) / (4 * (2 * real(k) + 3))
def nr(h: Real, k: Nat) -> Real:
    return (2 * real(k) + 1) / h
assert all(0 < nd(c, e) and 0 < om(c, e) and 0 < tw(c, e) and pen(om(c, e), hh(e), tw(c, e), nd(c, e) + 1) + pen(om(c, e), hh(e), 1 / tw(c, e), nd(c, e) - 1) <= tau * nr(hh(e), nd(c, e) + 1) for c in range(2) for e in range(5))  # om
def dl(i: Nat, j: Nat) -> Real:
    return real(1) if i == j else 0
def dco(n: Nat, j: Nat) -> Real:
    return 2 * real(j) + 1 if (n + j) % 2 == 1 else 0
def kV(e: Nat, k: Nat, i: Nat) -> Real:
    return dl(22 + (e + 1), i) - (-1)**k * dl(22 + e, i) - 2 / hh(e) * sum(dco(k, j) / sqrt(nr(hh(e), j)) * dl(bx(e, j), i) for j in range(k))
def kLv(c: Nat, s: Nat, i: Nat) -> Real:
    return sum(kL(c, s, j) * dl(j, i) for j in range(bN(c)))
def kTv(c: Nat, s: Nat, i: Nat) -> Real:
    return dl(22 + 5 * s, i) - sum(kT(c, s, j) * dl(j, i) for j in range(bN(c)))
def K1(c: Nat, i: Nat, j: Nat) -> Real:
    return sum((tau * nr(hh(e), k) - (pen(om(c, e), hh(e), tw(c, e), k) if nd(c, e) <= k + 1 else 0)) * (kV(e, k, i) * kV(e, k, j)) for e in range(5) for k in range(nd(c, e) + 1)) + 0.00002 * sum(dl(s, i) * dl(s, j) for s in range(22)) - sum(kLv(c, s, i) * kLv(c, s, j) for s in range(bN(c))) - sum(kap(c, s) * (kTv(c, s, i) * kTv(c, s, j)) for s in range(2))
assert all(psd(28, lambda i, j: K1(c, i, j)) for c in range(2))  # K1
# Integrals of polynomials times Gaussians over the elements.
def ru(f: Nat, n: Nat) -> Real:
    return (2 * real(n) + 1) / (real(n) + 1) * (-(bp(f) + bp(f + 1)) / hh(f)) if f < 5 else 0 if f == 5 else 2.92
def rv(f: Nat, n: Nat) -> Real:
    return (2 * real(n) + 1) / (real(n) + 1) * (2 / hh(f)) if f < 5 else 1 if f == 5 else -1
def rww(f: Nat, n: Nat) -> Real:
    return n / (real(n) + 1) if f < 5 else 0
@table(7, 7, 7)
def pco(f: Nat, n: Nat, k: Nat) -> Real:
    return dl(k, 0) if n == 0 else ru(f, n - 1) * pco(f, n - 1, k) + rv(f, n - 1) * (0 if k == 0 else pco(f, n - 1, k - 1)) - rww(f, n - 1) * pco(f, n - 2, k)
def ga(g: Nat) -> Real: ...
def gj(g: Nat) -> Nat: ...
def tn(t: Nat) -> Nat: ...
def tg(t: Nat, j: Nat) -> Nat: ...
def tc(t: Nat, j: Nat) -> Real: ...
def al(e: Nat) -> Real: ...
def aw(c: Nat, e: Nat) -> Real: ...
def gx(g: Nat) -> Real:
    return 2.92 * (real(gj(g)) - 6)
nT = 76 + 2 * nS
assert all(0 <= ga(tg(t, j)) and 0 <= tc(t, j) for t in range(nT) for j in range(tn(t)))  # ga
assert all(tn(3 * e + k) == 13 and all(ga(tg(3 * e + k, j)) == al(e) and gj(tg(3 * e + k, j)) == j and tc(3 * e + k, j) == (real(1) if k == 2 or j % 2 == k else 0) for j in range(13)) for e in range(25) for k in range(3))  # gU
assert tn(75) == 1 and ga(tg(75, 0)) == 0 and tc(75, 0) == 1  # g1
assert all(tn(76 + 2 * a + s) == 1 and ga(tg(76 + 2 * a + s, 0)) == sA(a) and gj(tg(76 + 2 * a + s, 0)) == 6 + s and tc(76 + 2 * a + s, 0) == 1 for a in range(nS) for s in range(2))  # gL
assert all(0.1 <= al(e) and 0 <= aw(1, e) and aw(1, e) <= aw(0, e) for e in range(25))  # al
@table(bsz(1), bsz(1))
def gA(g: Nat, h: Nat) -> Real:
    return ga(g) + ga(h)
@table(bsz(1), bsz(1))
def gP(g: Nat, h: Nat) -> Real:
    return (ga(g) * gx(g) + ga(h) * gx(h)) / gA(g, h)
@table(bsz(1), bsz(1))
def gF(g: Nat, h: Nat) -> Real:
    return gs(ga(g) * ga(h) / (ga(g) + ga(h)), gx(g) - gx(h)) if ga(g) + ga(h) != 0 else 1
@table(6, bsz(1), bsz(1))
def gE(e: Nat, g: Nat, h: Nat) -> Real:
    return gs(gA(g, h), bp(e) - gP(g, h))
@table(5, bsz(1), bsz(1))
def gM0(e: Nat, g: Nat, h: Nat) -> Real:
    return mI0(gA(g, h), gP(g, h), bp(e), bp(e + 1))
@table(6, 13)
def bpp(e: Nat, k: Nat) -> Real:
    return bp(e)**k
@table(5, bsz(1), bsz(1), 13)
def GM(e: Nat, g: Nat, h: Nat, k: Nat) -> Real:
    return (bp(e + 1)**(k + 1) - bp(e)**(k + 1)) / (real(k) + 1) if ga(g) + ga(h) == 0 else gM0(e, g, h) if k == 0 else gP(g, h) * GM(e, g, h, k - 1) + ((k - 1) * GM(e, g, h, k - 2) - bpp(e + 1, k - 1) * gE(e + 1, g, h) + bpp(e, k - 1) * gE(e, g, h)) / (2 * gA(g, h))
@table(nT, nT, 5, 13)
def MM(t: Nat, u: Nat, e: Nat, k: Nat) -> Real:
    return sum(tc(t, i) * tc(u, j) * gF(tg(t, i), tg(u, j)) * GM(e, tg(t, i), tg(u, j), k) for i in range(tn(t)) for j in range(tn(u)))
def IP(e: Nat, f: Nat, n: Nat, t: Nat, g: Nat, m: Nat, u: Nat) -> Real:
    return sum(pco(f, n, k) * sum(pco(g, m, l) * MM(t, u, e, k + l) for l in range(m + 1)) for k in range(n + 1))
@table(22)
def nb(i: Nat) -> Real:
    return sqrt(nr(hh(el(i)), dg(i)))
@table(22, 22, 76, 76)
def U2(i: Nat, j: Nat, t: Nat, u: Nat) -> Real:
    return nb(i) * nb(j) * IP(el(i), el(i), dg(i), t, el(j), dg(j), u) if el(i) == el(j) else 0
def tb(t: Nat, d: Nat) -> Nat:
    return t // 2**d % 2
def pt(t: Nat) -> Nat:
    return (t if t % 2 == 0 else 7 - t) // 2
def cl(p: Nat) -> Nat:
    return min(p, 1)
@table(4, 3, 75)
def ts(p: Nat, d: Nat, s: Nat) -> Nat:
    return 3 * (s // 3) + (2 if s % 3 == 2 else (s % 3 + tb(2 * p, d)) % 2)
@table(75)
def uw(s: Nat) -> Real:
    return aw(1, s // 3) if s % 3 == 2 else aw(0, s // 3) - aw(1, s // 3)
@table(5, 75)
def gmx(e: Nat, t: Nat) -> Real:
    return sum(tc(t, j) * gs(ga(tg(t, j)), max(0, max(bp(e) - gx(tg(t, j)), gx(tg(t, j)) - bp(e + 1)))) for j in range(tn(t)))
def nxd(x: Nat, y: Nat, z: Nat) -> Nat: ...
def wq(c: Nat, r: Nat, e: Nat) -> Real: ...
def nx(x: Nat, y: Nat, z: Nat) -> Nat:
    return min(nxd(x, y, z), 75)
@table(4, 5, 5, 5, 76)
def umx(p: Nat, x: Nat, y: Nat, z: Nat, n: Nat) -> Real:
    return sum(uw(n + s) * (gmx(x, ts(p, 0, n + s)) * gmx(y, ts(p, 1, n + s)) * gmx(z, ts(p, 2, n + s))) for s in range(75 - n))
def iw(c: Nat, x: Nat, y: Nat, z: Nat) -> Real:
    return sum(wq(c, r, x) * wq(c, r, y) * wq(c, r, z) for r in range(3))
@table(4, 5, 5, 5)
def o1(p: Nat, x: Nat, y: Nat, z: Nat) -> Real:
    return min(om(cl(p), x), min(om(cl(p), y), om(cl(p), z))) - umx(p, x, y, z, 0) - 1 / iw(cl(p), x, y, z)
assert all(0 < iw(cl(p), x, y, z) and 0 < o1(p, x, y, z) for p in range(4) for x in range(5) for y in range(5) for z in range(5))  # o1
@table(4, 22, 22, 22, 7, 7, 7)
def V1(p: Nat, i: Nat, j: Nat, k: Nat, a: Nat, b: Nat, c: Nat) -> Real:
    return sum(uw(s) * (U2(i, bx(el(i), a), ts(p, 0, s), 75) * U2(j, bx(el(j), b), ts(p, 1, s), 75) * U2(k, bx(el(k), c), ts(p, 2, s), 75)) for s in range(nx(el(i), el(j), el(k)))) if i < bN(cl(p)) and j < bN(cl(p)) and k < bN(cl(p)) and a < nd(cl(p), el(i)) and b < nd(cl(p), el(j)) and c < nd(cl(p), el(k)) else 0
@table(75, 75)
def uw2(s: Nat, t: Nat) -> Real:
    return uw(t) if t == s else 2 * uw(t)
def V2(p: Nat, i: Nat, j: Nat, k: Nat, a: Nat, b: Nat, c: Nat) -> Real:
    return sum(uw(s) * sum(uw2(s, t) * (U2(i, a, ts(p, 0, s), ts(p, 0, t)) * U2(j, b, ts(p, 1, s), ts(p, 1, t)) * U2(k, c, ts(p, 2, s), ts(p, 2, t))) for t in range(s + 1)) for s in range(nx(el(i), el(j), el(k))))
@table(4, 22, 22, 22, 7, 7, 7)
def Pot(p: Nat, i: Nat, j: Nat, k: Nat, a: Nat, b: Nat, c: Nat) -> Real:
    return V1(p, i, j, k, a, b, c) + 1 / o1(p, el(i), el(j), el(k)) * (V2(p, i, j, k, bx(el(i), a), bx(el(j), b), bx(el(k), c)) - sum(V1(p, i, j, k, x, y, z) * V1(p, bx(el(i), a), bx(el(j), b), bx(el(k), c), x, y, z) for x in range(nd(cl(p), el(i))) for y in range(nd(cl(p), el(j))) for z in range(nd(cl(p), el(k))))) if i < bN(cl(p)) and j < bN(cl(p)) and k < bN(cl(p)) and a < nd(cl(p), el(i)) and b < nd(cl(p), el(j)) and c < nd(cl(p), el(k)) else 0
@table(2, 22, 22)
def kA(c: Nat, i: Nat, j: Nat) -> Real:
    return sum(kL(c, s, i) * kL(c, s, j) for s in range(bN(c)))
def Kin(c: Nat, i: Nat, j: Nat, k: Nat, x: Nat, y: Nat, z: Nat) -> Real:
    return (kA(c, i, x) if j == y and k == z else 0) + (kA(c, j, y) if i == x and k == z else 0) + (kA(c, k, z) if i == x and j == y else 0)
def Pot2(p: Nat, i: Nat, j: Nat, k: Nat, x: Nat, y: Nat, z: Nat) -> Real:
    return Pot(p, i, j, k, dg(x), dg(y), dg(z)) + (umx(p, el(i), el(j), el(k), nx(el(i), el(j), el(k))) + mu1 if i == x and j == y and k == z else 0) if el(i) == el(x) and el(j) == el(y) and el(k) == el(z) else 0
# The functionals: first the orbitals of the two sulfur atoms, then moments over a cube (fc = 6) or over a face.
def fc(a: Nat) -> Nat: ...
def sg(t: Nat, a: Nat) -> Real: ...
def vec(a: Nat, d: Nat, i: Nat) -> Real: ...
assert all(6 <= fc(a) or all(i == 0 or vec(a, fc(a) % 3, i) == 0 for i in range(22)) for a in range(nF))  # fc
@table(2, nF, 3, 22)
def ve(c: Nat, a: Nat, d: Nat, i: Nat) -> Real:
    return vec(a, d, 0) * kT(c, fc(a) // 3, i) if fc(a) < 6 and d == fc(a) % 3 else vec(a, d, i)
def lN(a: Nat) -> Nat:
    return hT(hrm(a % nB)) if a < 2 * nB else 0
@table(2 * nB, 6)
def lC(a: Nat, s: Nat) -> Real:
    return sN(shl(a % nB)) * hC(hrm(a % nB), s)
@table(8, 2 * nB, 6, 3)
def lI(t: Nat, a: Nat, s: Nat, d: Nat) -> Nat:
    return (2 * shl(a % nB) + (tb(t, d) + a // nB) % 2) * 6 + hE(hrm(a % nB), s, d) % 6
@table(12 * nS, 22)
def LP(l: Nat, i: Nat) -> Real:
    return nb(i) * IP(el(i), el(i), dg(i), 75, 5 + l // 6 % 2, l % 6, 76 + l // 6)
def LL(e: Nat, l: Nat, m: Nat) -> Real:
    return IP(e, 5 + l // 6 % 2, l % 6, 76 + l // 6, 5 + m // 6 % 2, m % 6, 76 + m // 6)
@table(2, 3, 12 * nS, 12 * nS)
def LLw(c: Nat, r: Nat, l: Nat, m: Nat) -> Real:
    return sum(wq(c, r, e) * LL(e, l, m) for e in range(5))
@table(2, 3, 12 * nS, 12 * nS)
def LPw(c: Nat, r: Nat, l: Nat, m: Nat) -> Real:
    return sum(wq(c, r, el(i)) * (LP(l, i) * LP(m, i)) for i in range(bN(c)))
def Gq(t: Nat, a: Nat, b: Nat) -> Real:
    return sum(lC(a, s) * lC(b, u) * sum(prod(LLw(cl(pt(t)), r, lI(t, a, s, d), lI(t, b, u, d)) for d in range(3)) - prod(LPw(cl(pt(t)), r, lI(t, a, s, d), lI(t, b, u, d)) for d in range(3)) for r in range(3)) for s in range(lN(a)) for u in range(lN(b)))
def Gf(t: Nat, a: Nat, b: Nat) -> Real:
    return sg(t, a) * sg(t, b) * prod(sum(vec(a, d, i) * vec(b, d, i) for i in range(bN(cl(pt(t))))) for d in range(3)) / kap(cl(pt(t)), fc(a) // 3) if fc(a) < 6 and fc(a) == fc(b) else 0
def FF(t: Nat, a: Nat, i: Nat, j: Nat, k: Nat) -> Real:
    return sg(t, a) * (ve(cl(pt(t)), a, 0, i) * ve(cl(pt(t)), a, 1, j) * ve(cl(pt(t)), a, 2, k)) + sum(lC(a, s) * (LP(lI(t, a, s, 0), i) * LP(lI(t, a, s, 1), j) * LP(lI(t, a, s, 2), k)) for s in range(lN(a)))
def shN(t: Nat) -> Nat: ...
def shA(t: Nat, s: Nat) -> Nat: ...
def shV(t: Nat, s: Nat) -> Real: ...
assert all(2 * nB <= shA(t, s) and shA(t, s) < nF and fc(shA(t, s)) == 6 and all(u == t or sg(u, shA(t, s)) == 0 for u in range(8)) for t in range(8) for s in range(shN(t)))  # sh
@table(8)
def n3(t: Nat) -> Nat:
    return bN(cl(pt(t))) * bN(cl(pt(t))) * bN(cl(pt(t)))
@table(8, 10648, 3)
def dig(t: Nat, i: Nat, d: Nat) -> Nat:
    n = bN(cl(pt(t)))
    return i // n // n if d == 0 else i // n % n if d == 1 else i % n
def Fd(t: Nat, a: Nat, i: Nat) -> Real:
    return FF(t, a, dig(t, i, 0), dig(t, i, 1), dig(t, i, 2))
@table(8, 10648, shN(0))
def shF(t: Nat, i: Nat, s: Nat) -> Real:
    return shV(t, s) * Fd(t, shA(t, s), i) if i < n3(t) else 0
def Graw(k: Nat, a: Nat, b: Nat) -> Real: ...
def symP(g: Nat, a: Nat) -> Nat: ...
def symS(g: Nat, a: Nat) -> Real: ...
def symK(t: Nat, g: Nat) -> Nat: ...
@table(9, nF, nF)
def Gam(t: Nat, a: Nat, b: Nat) -> Real:
    return sum(symS(g, a) * symS(g, b) * Graw(symK(t, g), max(symP(g, a), symP(g, b)), min(symP(g, a), symP(g, b))) if symK(t, g) < 4 else 0 for g in range(4))
def Big(t: Nat, i: Nat, j: Nat) -> Real:
    return (Kin(cl(pt(t)), dig(t, i, 0), dig(t, i, 1), dig(t, i, 2), dig(t, j, 0), dig(t, j, 1), dig(t, j, 2)) - Pot2(pt(t), dig(t, i, 0), dig(t, i, 1), dig(t, i, 2), dig(t, j, 0), dig(t, j, 1), dig(t, j, 2)) + sum(shF(t, i, s) * shF(t, j, s) for s in range(shN(t))) if j < n3(t) else -Fd(t, j - n3(t), i)) if i < n3(t) else -Fd(t, i - n3(t), j) if j < n3(t) else Gam(t, i - n3(t), j - n3(t)) - Gq(t, i - n3(t), j - n3(t)) - Gf(t, i - n3(t), j - n3(t))
def bsc(t: Nat, i: Nat) -> Real:
    return 0.0001 if i < n3(t) else 1
def Big2(t: Nat, i: Nat, j: Nat) -> Real:
    return bsc(t, i) * Big(t, i, j) * bsc(t, j) - (2e-12 if i == j else 0)
# Symmetry splits these matrices into a few smaller ones. That is checked entry by entry.
def apart(i: Nat, j: Nat, k: Nat, x: Nat, y: Nat, z: Nat) -> Nat:
    return 0 if (j == y and k == z) or (i == x and k == z) or (i == x and j == y) or (el(i) == el(x) and el(j) == el(y) and el(k) == el(z)) else 1
def pmI(k: Nat, i: Nat) -> Nat: ...
def pmR(k: Nat, i: Nat, r: Nat) -> Nat: ...
def pmS(k: Nat, i: Nat) -> Real: ...
def pbK(t: Nat, r: Nat) -> Nat: ...
def pbI(t: Nat, r: Nat, i: Nat) -> Nat: ...
def pbS(t: Nat, r: Nat, i: Nat) -> Real: ...
def PM0(k: Nat, i: Nat, j: Nat) -> Real:
    return (Big2(pmI(k, 1), pmR(k, i, 0), pmR(k, j, 0)) + pmS(k, j) * Big2(pmI(k, 1), pmR(k, i, 0), pmR(k, j, 1))) / 2
@table(bsz(2))
def PMT(f: Nat) -> Real:
    k = sum(1 if pmI(l, 2) <= f else 0 for l in range(5)) - 1
    n = pmI(k, 0)
    i = (f - pmI(k, 2)) // (n + 1)
    j = (f - pmI(k, 2)) % (n + 1)
    return PM0(k, i, j) if j <= i else PM0(k, n - 1 - i, n - j)
def PM(k: Nat, x: Nat, y: Nat) -> Real:
    n = pmI(k, 0)
    i = max(x, y)
    j = min(x, y)
    return PMT(pmI(k, 2) + (i * (n + 1) + j if 2 * i < n else (n - 1 - i) * (n + 1) + (n - j)))
assert all(pbK(t, r) < 5 and all(pbI(t, r, i) < pmI(pbK(t, r), 0) for i in range(n3(t) + nF)) for t in range(8) for r in range(2))  # pb
assert all(n3(t) + nF <= i or all((i < j and i < n3(t) and (n3(t) <= j or apart(dig(t, i, 0), dig(t, i, 1), dig(t, i, 2), dig(t, j, 0), dig(t, j, 1), dig(t, j, 2)) == 1)) or abs(Big2(t, i, j) - sum(pbS(t, r, i) * PM(pbK(t, r), pbI(t, r, i), pbI(t, r, j)) * pbS(t, r, j) for r in range(2))) <= 1e-16 for j in range(n3(t) + nF)) for i in range(20000) for t in range(8))  # near
assert all(psd(pmI(k, 0), lambda i, j: PM(k, i, j)) for k in range(5))  # PM
# NB
# The lower bound, 3: the cubes are joined, and the Bloch matrices are checked at the vertices of a polygon around the circle.
kc = bsz(3)
kz = bsz(4)
kM = bsz(5)
kn = kc + kz
def ow(a: Nat) -> Nat: ...
def KR(s: Nat, i: Nat, a: Nat) -> Real: ...
def KDd(p: Nat, i: Nat, j: Nat) -> Real: ...
def KD(s: Nat, p: Nat, i: Nat, j: Nat) -> Real:
    return KDd(p, i, j)
def hsg(i: Nat) -> Real: ...
def zl(p: Nat, i: Nat) -> Real: ...
def ALr(a: Nat, b: Nat) -> Real: ...
assert 0 < kM and 0 < nB and bN(1) <= bN(0)  # kM
assert all(6 <= fc(a) or (2 * nB <= a and ow(a) < 8 and (all(sg(t, a) == dl(t, ow(a)) for t in range(8)) if fc(a) < 3 else tb(ow(a), fc(a) % 3) == 0 and all(sg(t, a) == dl(t, ow(a)) - dl(t, ow(a) + 2**(fc(a) % 3)) for t in range(8)) and all(i < bN(1) or vec(a, d, i) == 0 for d in range(3) for i in range(bN(0))))) for a in range(nF))  # face
@table(nF, nF)
def GT(a: Nat, b: Nat) -> Real:
    return sum(Gam(t, a, b) for t in range(8))
@table(nF, nF)
def AG(b: Nat, a: Nat) -> Real:
    return sum(GT(a, k) * Gam(8, b, k) for k in range(nF))
def A2(a: Nat, b: Nat) -> Real:
    return 2 * Gam(8, a, b) - sum(Gam(8, a, k) * AG(b, k) for k in range(nF)) - sum(shV(t, s) * dl(shA(t, s), a) * (shV(t, s) * dl(shA(t, s), b)) for t in range(8) for s in range(shN(t)))
@table(2, nF, nF)
def Asp(s: Nat, a: Nat, b: Nat) -> Real:
    return ALr(max(a, b), min(a, b)) if s == 0 else A2(a, b) - ALr(max(a, b), min(a, b)) - 2 * sum(hsg(i) * KR(1, i, a) * KR(0, i, b) for i in range(kc))
def msk(s: Nat, p: Nat, a: Nat) -> Real:
    return 1e30 if fc(a) < 6 and (3 <= fc(a) or (tb(p, fc(a) % 3) == 1 and tb(ow(a), fc(a) % 3) == s)) else 0
def Cp(p: Nat, a: Nat, b: Nat) -> Real:
    return CC(a, b) if par(a) == p else 0
@table(2, 8, kn, nF)
def DR(s: Nat, p: Nat, i: Nat, b: Nat) -> Real:
    return sum(KD(s, p, i, j) * KR(s, j, b) for j in range(kn))
assert all(psd(nF, lambda a, b: Asp(s, a, b) + 8 * (Cp(p, a % nB, b % nB) if a // nB == s and b // nB == s else 0) - sum(KR(s, i, a) * DR(s, p, i, b) for i in range(kn)) + (msk(s, p, a) if a == b else 0) + sum(zl(p, i) * KR(s, kn + i, a) * (zl(p, i) * KR(s, kn + i, b)) for i in range(5))) for p in range(8) for s in range(2))  # split
@table(nF, nF)
def Gr(a: Nat, b: Nat) -> Real:
    return sum(sg(t, a) * sg(t, b) * prod(sum(vec(a, d, i) * vec(b, d, i) for i in range(bN(cl(pt(t))))) for d in range(3)) for t in range(8))
@table(2, kn + 5, nF)
def GrR(s: Nat, j: Nat, a: Nat) -> Real:
    return sum(Gr(a, b) * KR(s, j, b) for b in range(nF))
assert all(i < kc or KR(s, i, a) == 0 or (2 * nB <= a and fc(a) == 6) for s in range(2) for i in range(kn + 5) for a in range(nF))  # KR
def GZ(o: Nat, s: Nat, i: Nat, t: Nat, j: Nat) -> Real:
    return (1.00001 if s == t and i == j else 0) - sum(KR(s, o + i, a) * GrR(t, o + j, a) for a in range(nF))
assert psd(2 * kz, lambda i, j: GZ(kc, i // kz, i % kz, j // kz, j % kz)) and all(psd(2 * 1, lambda i, j: GZ(kn + k, i // 1, i % 1, j // 1, j % 1)) for k in range(5))  # GZ
kd = pi / 2 / kM
kq = 2 * sin(kd / 2)
def Rt(c: Real, s: Real, q: Nat, p: Nat) -> Real:
    return (c if q == 0 else -c) if q == p else -s
@table(kM + 2, 2, 2)
def Rv(v: Nat, q: Nat, p: Nat) -> Real:
    return 0 if v == kM + 1 else kq / sin(kd) * Rt(cos(v * kd), sin(v * kd), q, p)
def zN(g: Nat, x: Nat, y: Nat, z: Nat) -> Nat: ...
def zO(g: Nat, x: Nat, y: Nat, z: Nat) -> Nat: ...
def Zraw(b: Nat, k: Nat, n: Nat) -> Nat: ...
def Ztile(n: Nat) -> Nat: ...
def Zbas(t: Nat, p: Nat, i: Nat, k: Nat) -> Real: ...
@table(bsz(6), 8, kz)
def ZZ(n: Nat, p: Nat, i: Nat) -> Real:
    return sum(zig(Zraw(0, k, n) + 256 * Zraw(1, k, n)) * Zbas(Ztile(n), p, i, k) for k in range(bsz(7))) * bpar(1)
def Bl(g: Nat, x: Nat, y: Nat, z: Nat, p: Nat, i: Nat, q: Nat, j: Nat) -> Real:
    return (KDd(p, i, j) if p == q else 0) + ((-1)**g * hsg(i) * (Rv(x, tb(p, 0), tb(q, 0)) * Rv(y, tb(p, 1), tb(q, 1)) * Rv(z, tb(p, 2), tb(q, 2))) if i < kc and i == j else 0) + (0 if i < kc or j < kc else 2 * sum(ZZ(zO(g, x, y, z) + n, p, i - kc) * ZZ(zO(g, x, y, z) + n, q, j - kc) for n in range(zN(g, x, y, z))))
assert all(psd(8 * kn, lambda i, j: Bl(g, x // (kM + 2), x % (kM + 2), z, i // kn, i % kn, j // kn, j % kn)) for x in range((kM + 2) * (kM + 2)) for z in range(kM + 2) for g in range(2))  # Bl
def zc(x: Nat, y: Nat, z: Nat) -> Real:
    return sum(1.00001 * (2 * sum(ZZ(zO(g, x, y, z) + n, p, i)**2 for i in range(kz) for p in range(8))) for g in range(2) for n in range(zN(g, x, y, z))) + sum(1.00001 * zl(p, i)**2 for s in range(2) for p in range(8) for i in range(5))
def kw0(v: Nat) -> Real:
    return 2 / pi * sum((dl(v, j) + dl(v, j + 1)) * (1 - cos(kd)) / kq for j in range(kM))
def kw(v: Nat) -> Real:
    return 1 - sum(kw0(u) for u in range(kM + 1)) if v == kM + 1 else kw0(v)
Zcost = show(sum(kw(x) * kw(y) * kw(z) * zc(x, y, z) for x in range(kM + 2) for y in range(kM + 2) for z in range(kM + 2)))
# The smeared nuclei, and sums of Gaussians above their potentials.
def qr(c: Nat, i: Nat) -> Real: ...
def qs(i: Nat) -> Real: ...
def qv(i: Nat) -> Real:
    return abs(qs(i))
def wid1(v: Real) -> Real:
    return 0.75 / sqrt(1 + v * 0.75**2)
def qq(c: Nat, i: Nat) -> Real:
    return (real(16) if c == 0 else 1) - sum(qr(c, j) for j in range(3)) if i == 3 else qr(c, i)
def ug(i: Nat) -> Real:
    return 20 * (i / 2097152)**6
def Ur(c: Nat, r: Real) -> Real:
    x = Jf(3000000, r)
    y = 3750000 * gs(4500000000000, r)
    return sum(qq(c, i) * (x - Jf(wid1(qv(i)), r) + y) for i in range(4))
def Ug(c: Nat, r: Real) -> Real:
    return sum(aw(c, e) * gs(al(e), r) for e in range(25))
assert all(0 <= qq(c, i) and al(0) <= wid1(qv(i))**2 and wid1(qv(i)) <= 1 for c in range(2) for i in range(4))  # qq
assert all(Ur(c, ug(i)) <= Ug(c, ug(i + 1)) for c in range(2) for i in range(2097152))  # ugrid
assert all(sum(qq(c, i) * (gs(wid1(qv(i))**2 - al(0), 20) + 3750000 * gs(4500000000000 - al(0), 20)) for i in range(4)) <= aw(c, 0) for c in range(2))  # utail
assert sum(aw(0, e) * (gs(al(e) / 2, 18) * (th(al(e) / 2, 2.92, 0, 6) + te(al(e) / 2, 2.92, 18))**3) for e in range(25)) <= 1e-5  # ufar
def ty(x: Nat, y: Nat, z: Nat) -> Nat:
    return 0 if x % 2 == y % 2 and y % 2 == z % 2 else 1
def Knn(c: Nat, e: Nat, r: Real) -> Real:
    return sum(qq(c, i) * qq(e, j) * ((0 if r == 0 else 1 / r) - Jf(wid1(qv(i) + qv(j)), r)) for i in range(4) for j in range(4))
def kx(s: Nat, t: Nat, i: Nat) -> Real:
    return 2.92 * (real(s) - t + 2 * (real(i) - 3))
Cnn = show(sum(Knn(ty(a, b, c), ty(d, e, f), sqrt(kx(a, d, x)**2 + kx(b, e, y)**2 + kx(c, f, z)**2)) for a in range(2) for b in range(2) for c in range(2) for d in range(2) for e in range(2) for f in range(2) for x in range(7) for y in range(7) for z in range(7)))
Elo = show(Csite - Zcost + 19 * muF - 19 * 0.75 / sqrt(pi) + Cnn / 4)
assert all(sg(t, a) == 0 for t in range(8) for a in range(2 * nB))  # sg0
# N1
# The upper bound: the Hartree-Fock energy of a periodic density matrix, made of the translates of uJ orbitals.
def usz(i: Nat) -> Nat: ...
def pn(a: Nat) -> Nat: ...
def pa(a: Nat) -> Real: ...
def pc(a: Nat, i: Nat) -> Real: ...
def pk(a: Nat, i: Nat) -> Real: ...
def ix(m: Nat, d: Nat) -> Nat: ...
def uc(j: Nat, m: Nat) -> Real: ...
def gN(l: Nat) -> Nat: ...
def gG(l: Nat) -> Nat: ...
def gf(l: Nat, x: Nat) -> Nat: ...
def gp(l: Nat, x: Nat) -> Nat: ...
def gc(l: Nat, g: Nat) -> Nat: ...
def go(l: Nat, g: Nat) -> Nat: ...
def gl(l: Nat, x: Nat) -> Nat: ...
def g1(g: Nat) -> Nat: ...
def hid(m: Nat) -> Nat: ...
def gm(l: Nat, g: Nat, i: Nat) -> Nat:
    return gl(l, go(l, g) + i)
uM = gN(0)
u1 = gG(1)
uJ = usz(0)
assert all(gf(l, x) < gG(l) and gp(l, x) < gc(l, gf(l, x)) and gm(l, gf(l, x), gp(l, x)) == x for l in range(4) for x in range(gN(l)))  # grp1
assert all(gm(l, g, i) < gN(l) and gf(l, gm(l, g, i)) == g and gp(l, gm(l, g, i)) == i for l in range(4) for g in range(gG(l)) for i in range(gc(l, g)))  # grp2
assert gN(1) == gG(0) and gN(2) == u1 * u1 and gN(3) == u1 * u1  # grp3
assert all(ix(m, d) < u1 for m in range(uM) for d in range(3))  # ix
assert all(ix(m, 1) == g1(gf(0, m)) and ix(m, 2) == gf(1, gf(0, m)) and g1(hid(m)) == ix(m, 0) and gf(1, hid(m)) == ix(m, 1) for m in range(uM))  # ixg
assert all(0.6 <= pa(a) and all(abs(pc(a, i) - 1.46) <= 6 for i in range(pn(a))) for a in range(u1))  # pa
@table(u1, u1)
def rpi(a: Nat, b: Nat) -> Real:
    return sqrt(pi / (pa(a) + pa(b)))
@table(u1, u1)
def red(a: Nat, b: Nat) -> Real:
    return pa(a) * pa(b) / (pa(a) + pa(b))
def pq(a: Nat, b: Nat, i: Nat, j: Nat, s: Real) -> Real:
    return pk(a, i) * pk(b, j) * gs(red(a, b), pc(a, i) - (s + pc(b, j)))
def px(a: Nat, b: Nat, i: Nat, j: Nat, s: Real) -> Real:
    return (pa(a) * pc(a, i) + pa(b) * (s + pc(b, j))) / (pa(a) + pa(b))
@table(u1, u1, 2, 2, 9)
def pqT(a: Nat, b: Nat, i: Nat, j: Nat, n: Nat) -> Real:
    return pq(a, b, i, j, 5.84 * (real(n) - 4))
@table(u1, u1, 2, 2, 9)
def pxT(a: Nat, b: Nat, i: Nat, j: Nat, n: Nat) -> Real:
    return px(a, b, i, j, 5.84 * (real(n) - 4))
def Ov(a: Nat, b: Nat, s: Real) -> Real:
    return sum(pq(a, b, i, j, s) * rpi(a, b) for i in range(pn(a)) for j in range(pn(b)))
def Oa(a: Nat, b: Nat, s: Real) -> Real:
    return sum(abs(pq(a, b, i, j, s)) * rpi(a, b) for i in range(pn(a)) for j in range(pn(b)))
assert all(sum(abs(pk(a, i) * pk(b, j)) * rpi(a, b) for i in range(pn(a)) for j in range(pn(b))) <= 1000 for a in range(u1) for b in range(u1))  # oa
assert te(0.075, 5.84, 29) <= 1e-26  # te
@table(5, u1, u1)
def OT(n: Nat, a: Nat, b: Nat) -> Real:
    return Ov(a, b, 5.84 * (real(n) - 2))
@table(u1, u1)
def Dp(a: Nat, b: Nat) -> Real:
    return sum(pq(a, b, i, j, 0) * (px(a, b, i, j, 0) * rpi(a, b)) for i in range(pn(a)) for j in range(pn(b)))
@table(u1, u1)
def Kn(a: Nat, b: Nat) -> Real:
    return sum(pq(a, b, i, j, 0) * rpi(a, b) * 2 * red(a, b) * (1 - 2 * red(a, b) * (pc(a, i) - pc(b, j))**2) for i in range(pn(a)) for j in range(pn(b)))
# Weights for which a cell is exactly neutral and has no dipole.
@table(4, uM, uM)
def MoM(k: Nat, m: Nat, n: Nat) -> Real:
    return prod(Dp(ix(m, d), ix(n, d)) if d == k else OT(2, ix(m, d), ix(n, d)) for d in range(3))
@table(4, uJ)
def Mo(k: Nat, j: Nat) -> Real:
    return sum(0 if uc(j, m) == 0 else uc(j, m) * sum(uc(j, n) * MoM(k, m, n) for n in range(uM)) for m in range(uM))
def Md(k: Nat, j: Nat) -> Real:
    return Mo(k, j) - 1.46 * Mo(3, j)
@table(4, 4, uJ)
def elim(k: Nat, i: Nat, j: Nat) -> Real:
    return real(1 if min(j, 3) == i else 0) if k == 0 else elim(k - 1, i, j) - sum(elim(k - 1, i, l) * Md(k - 1, l) for l in range(uJ)) / sum(elim(k - 1, k - 1, l) * Md(k - 1, l) for l in range(uJ)) * elim(k - 1, k - 1, j)
assert all(sum(elim(k, k, l) * Md(k, l) for l in range(uJ)) != 0 for k in range(3))  # piv2
assert sum(elim(3, 3, l) * Mo(3, l) for l in range(uJ)) != 0  # piv
@table(uJ)
def wn(j: Nat) -> Real:
    return 19 / sum(elim(3, 3, l) * Mo(3, l) for l in range(uJ)) * elim(3, 3, j)
assert all(0 < wn(j) for j in range(uJ))  # wn
@table(uM, uJ)
def wc(m: Nat, j: Nat) -> Real:
    return wn(j) * uc(j, m)
@table(uM, uM)
def gam(m: Nat, n: Nat) -> Real:
    return sum(wc(m, j) * uc(j, n) for j in range(uJ))
gabs = sum(abs(gam(m, n)) for m in range(uM) for n in range(uM))
# The density matrix is at most 1.
@table(uJ, 5, u1, gG(0))
def S1(j: Nat, n: Nat, a: Nat, g: Nat) -> Real:
    return sum(uc(j, gm(0, g, i)) * OT(n, a, ix(gm(0, g, i), 0)) for i in range(gc(0, g)))
@table(uJ, 5, 5, gG(0), u1)
def S2(j: Nat, n: Nat, m: Nat, h: Nat, b: Nat) -> Real:
    return sum(S1(j, n, g1(h), gm(1, b, i)) * OT(m, gf(1, h), g1(gm(1, b, i))) for i in range(gc(1, b)))
@table(uJ, 5, 5, 5, uM)
def S3(j: Nat, x: Nat, y: Nat, z: Nat, m: Nat) -> Real:
    return sum(S2(j, x, y, hid(m), b) * OT(z, ix(m, 2), b) for b in range(u1))
def sB(x: Nat, y: Nat, z: Nat, j: Nat, k: Nat) -> Real: ...
def smg(j: Nat) -> Real: ...
def sw(j: Nat) -> Real: ...
uL = usz(1)
assert 2 <= uL  # uL
def BBn(j: Nat, l: Nat, x: Nat, y: Nat, z: Nat) -> Real:
    return sum(sum(sum(sum(sB(a, b, c, j, k) * sB(a + uL - x, b + uL - y, c + uL - z, l, k) for k in range(usz(8))) if c <= z and z <= c + uL else 0 for c in range(uL + 1)) if b <= y and y <= b + uL else 0 for b in range(uL + 1)) if a <= x and x <= a + uL else 0 for a in range(uL + 1))
def En(j: Nat, l: Nat, x: Nat, y: Nat, z: Nat) -> Real:
    return (sum(uc(j, m) * S3(l, x + 2 - uL, y + 2 - uL, z + 2 - uL, m) for m in range(uM)) if uL <= min(x, min(y, z)) + 2 and max(x, max(y, z)) <= uL + 2 else 0) + BBn(j, l, x, y, z) - (1 / wn(j) - smg(j) if j == l and x == uL and y == uL and z == uL else 0)
@table(3, u1, u1)
def OS(J: Nat, a: Nat, b: Nat) -> Real:
    return sum(abs(Ov(a, b, 5.84 * (real(n) - 2 * J))) for n in range(4 * J + 1))
@table(uM, uM)
def TM(m: Nat, n: Nat) -> Real:
    return prod(OS(2, ix(m, d), ix(n, d)) + 1e-23 for d in range(3)) - prod(OS(1, ix(m, d), ix(n, d)) for d in range(3))
@table(uJ, uM)
def TM2(l: Nat, m: Nat) -> Real:
    return sum(abs(uc(l, n)) * TM(m, n) for n in range(uM))
@table(uJ, uJ)
def Eb(j: Nat, l: Nat) -> Real:
    return sum(abs(En(j, l, x, y, z)) for x in range(2 * uL + 1) for y in range(2 * uL + 1) for z in range(2 * uL + 1)) + sum(abs(uc(j, m)) * TM2(l, m) for m in range(uM))
assert all(0 < sw(j) and sum((Eb(j, l) + Eb(l, j)) * sw(l) for l in range(uJ)) <= 2 * smg(j) * sw(j) for j in range(uJ))  # schur
# Exchange.
def xt(u: Nat) -> Real: ...
def xw(u: Nat) -> Real: ...
def xd(u: Nat, s: Nat, k: Nat) -> Nat: ...
def xc(u: Nat, i: Nat, s: Nat) -> Real: ...
def uK(u: Nat) -> Nat: ...
xN = usz(2)
xS = usz(3)
def I2(p: Real, q: Real, t: Real, x: Real) -> Real:
    return pi / sqrt(p * q + t * (p + q)) * gs(p * q * t / (p * q + t * (p + q)), x)
@table(u1, u1, 9)
def flg(a: Nat, b: Nat, n: Nat) -> Nat:
    return 0 if Oa(a, b, 5.84 * (real(n) - 4)) <= 1e-22 else 1
@table(xN, u1, u1, xS)
def XJ(u: Nat, a: Nat, b: Nat, s: Nat) -> Real:
    c = xd(u, s, 0)
    d = xd(u, s, 1)
    return sum(0 if flg(a, c, n) == 0 or flg(b, d, n) == 0 else sum(pqT(a, c, i, j, n) * sum(pqT(b, d, k, l, n) * I2(pa(a) + pa(c), pa(b) + pa(d), xt(u), pxT(a, c, i, j, n) - pxT(b, d, k, l, n)) for k in range(pn(b)) for l in range(pn(d))) for i in range(pn(a)) for j in range(pn(c))) for n in range(9))
@table(xN, 40, u1, u1)
def HX(u: Nat, i: Nat, a: Nat, b: Nat) -> Real:
    return sum(xc(u, i, s) * XJ(u, a, b, s) for s in range(xS))
assert all(0 < xt(u) and 0 <= xw(u) for u in range(xN))  # xt
assert all(sum(abs(xc(u, i, s)) for s in range(xS)) <= 1e5 and all(abs(HX(u, i, a, b)) <= 9 for a in range(u1) for b in range(u1)) and sum(abs(sum(xc(u, j, s) * HX(u, i, xd(u, s, 0), xd(u, s, 1)) for s in range(xS))) + 1e-8 for j in range(uK(u))) <= 1.00001 for u in range(xN) for i in range(uK(u)))  # hx
assert all(xd(u, s, 0) < u1 and xd(u, s, 1) < u1 for u in range(xN) for s in range(xS))  # xd
assert all(gf(3, p) == p for p in range(u1 * u1))  # idg
# The Hartree energy, from Fourier coefficients.
fK = usz(4)
fM = usz(5)
fS = usz(6)
def fp(s: Nat) -> Nat: ...
def fco(i: Nat, s: Nat) -> Real: ...
def upar(i: Nat) -> Real: ...
def fC(p: Nat) -> Real: ...
def fe(p: Nat) -> Real: ...
@table(u1, u1)
def fC2(a: Nat, b: Nat) -> Real:
    return abs(fC(gf(2, a * u1 + b)))
@table(u1, u1)
def fe2(a: Nat, b: Nat) -> Real:
    return fe(gf(2, a * u1 + b))
ferr = sum(abs(gam(m, n)) * (prod(fC2(ix(m, d), ix(n, d)) + fe2(ix(m, d), ix(n, d)) for d in range(3)) - prod(fC2(ix(m, d), ix(n, d)) for d in range(3))) for m in range(uM) for n in range(uM))
def Fo(a: Nat, b: Nat, k: Real) -> Real:
    return sum(pqT(a, b, i, j, 4) * (cos(k * pxT(a, b, i, j, 4)) + sin(k * pxT(a, b, i, j, 4))) for i in range(pn(a)) for j in range(pn(b))) * (rpi(a, b) * gs(1 / (4 * (pa(a) + pa(b))), k))
kb = 2 * pi / 5.84
@table(gG(2), 2 * fM + 1)
def FoP(p: Nat, m: Nat) -> Real:
    return Fo(gm(2, p, 0) // u1, gm(2, p, 0) % u1, kb * (real(m) - fM))
@table(uK(xN), 2 * fM + 1)
def fv(i: Nat, m: Nat) -> Real:
    return (1 if i + fM == m + fK else 0) if i <= 2 * fK else 0 if fM <= m + fK and m <= fM + fK else sum(fco(i, s) * FoP(fp(s), m) for s in range(fS))
@table(uK(xN), gG(2))
def FA(i: Nat, p: Nat) -> Real:
    return FoP(p, i + fM - fK) if i <= 2 * fK else sum(fv(i, m) * FoP(p, m) for m in range(2 * fM + 1))
@table(gG(2), 2 * fM + 1)
def FB(p: Nat, m: Nat) -> Real:
    return sum(fv(i, m) * FA(i, p) for i in range(uK(xN)))
@table(2 * fM + 1)
def fE(m: Nat) -> Real:
    return gs(upar(0), kb * (real(m) - fM))
assert 0 < upar(0) and 0 < upar(1) and 0 < upar(2) and 0 < upar(3) and 2 * fK + 1 <= uK(xN)  # upar
assert all(sum(abs(sum(fv(i, m) * fv(j, m) for m in range(2 * fM + 1))) for j in range(uK(xN))) <= 1.00001 for i in range(uK(xN)))  # fv
assert all(abs(FB(gf(2, a * u1 + b), m)) <= fC2(a, b) * fE(m) and abs(Fo(a, b, kb * (real(m) - fM)) - FB(gf(2, a * u1 + b), m)) <= fe2(a, b) * fE(m) for a in range(u1) for b in range(u1) for m in range(2 * fM + 1))  # fb
assert all(abs(FA(m, gf(2, a * u1 + b))) <= 9 and abs(Fo(a, b, kb * (real(m) - fK)) - FA(m, gf(2, a * u1 + b))) <= 1e-11 for a in range(u1) for b in range(u1) for m in range(2 * fK + 1))  # fa
assert all(0 <= 1 / (4 * (pa(a) + pa(b))) - upar(0) and 2 * Oa(a, b, 0) * gs(1 / (4 * (pa(a) + pa(b))) - upar(0), kb * fM) <= fe2(a, b) for a in range(u1) for b in range(u1))  # ft
winf = 4 * pi / 5.84**3 / (kb * (fK + 1))**2
def vk(q: Real) -> Real:
    return pi / 5.84**3 / 0.1**2 if q == 0 else 4 * pi / 5.84**3 / (kb**2 * q)
def fin(u: Nat, i: Nat, j: Nat, k: Nat, x: Real) -> Real:
    return 0.9999 * x**2 - 2 * abs(x) * (gabs * 3e-9) if u < xN else (max(vk((real(i) - fK)**2 + (real(j) - fK)**2 + (real(k) - fK)**2) - winf, 0) * (abs(x) + gabs * 3e-9)**2 if max(i, max(j, k)) <= 2 * fK else 0) + winf * (1 + upar(3)) * 1.0001 * x**2
def lev(u: Nat) -> Nat:
    return 3 if u < xN else 2
def Tab(u: Nat, i: Nat, p: Nat) -> Real:
    return HX(u, i, p // u1, p % u1) if u < xN else FA(i, p)
def tot1(u: Nat, i: Nat) -> Real:
    @table(uK(u), u1, u1)
    def A(j: Nat, a: Nat, b: Nat) -> Real:
        return Tab(u, j, gf(lev(u), a * u1 + b))
    @table(uK(u), gG(lev(u)))
    def B(j: Nat, p: Nat) -> Real:
        return Tab(u, j, p)
    @table(gG(0), gG(0))
    def T1(g: Nat, h: Nat) -> Real:
        return sum(gam(gm(0, g, r), gm(0, h, s)) * A(i, ix(gm(0, g, r), 0), ix(gm(0, h, s), 0)) for r in range(gc(0, g)) for s in range(gc(0, h)))
    def T2(j: Nat, a: Nat, b: Nat) -> Real:
        return sum(T1(gm(1, a, r), gm(1, b, s)) * A(j, g1(gm(1, a, r)), g1(gm(1, b, s))) for r in range(gc(1, a)) for s in range(gc(1, b)))
    @table(uK(u), gG(lev(u)))
    def T3(j: Nat, p: Nat) -> Real:
        return sum(T2(j, gm(lev(u), p, t) // u1, gm(lev(u), p, t) % u1) for t in range(gc(lev(u), p)))
    return sum(fin(u, i, j, k, sum(T3(j, p) * B(k, p) for p in range(gG(lev(u))))) for j in range(uK(u)) for k in range(uK(u)))
def tot(u: Nat) -> Real:
    return sum(tot1(u, i) for i in range(uK(u)))
Ex = show(sum(xw(u) * tot(u) for u in range(xN)))
Eee = show(tot(xN)) + show(winf * (1 + 1 / upar(3)) * ferr**2 * (th(upar(0) + upar(0), kb, 0, 5000) + te(upar(0) + upar(0), kb, kb * 5001))**3)
# Sums of Gaussians below and above erfc(0.1 r) / r, and below 1 / r.
def et(e: Nat) -> Real: ...
def ew(c: Nat, e: Nat) -> Real: ...
eN = usz(7)
def rg(i: Nat) -> Real:
    return 64 * (i / 2097152)**2
def rh(i: Nat) -> Real:
    return 64 * (i / 1048576)**4
assert all(0.007 <= et(e) and 0 <= ew(0, e) and 0 <= ew(1, e) for e in range(eN))  # et
assert all(1 <= xt(u) * 4096 for u in range(xN)) and sum(xw(u) * gs(xt(u), 64) for u in range(xN)) <= 1 / 64  # xtail
assert all(sum(xw(u) * gs(xt(u), rh(8 * i)) for u in range(xN)) <= 1 / rh(8 * (i + 1)) for i in range(131072))  # xgrid
assert all(sum(ew(0, e) * gs(et(e), rh(i)) for e in range(eN)) <= ec(0.1, rh(i + 1)) + 1e-7 * gs(0.007, rh(i + 1)) for i in range(1048576))  # egrid
assert sum(ew(0, e) * gs(et(e) - 0.007, 64) for e in range(eN)) <= 1e-7 and gs(0.003, 64) / 64 <= 1e-7  # etail
assert all(ec(0.1, 2.9 + rg(8 * i)) <= sum(ew(1, e) * gs(et(e), 2.9 + rg(8 * (i + 1))) for e in range(eN)) + 1e-7 * gs(0.007, 2.9 + rg(8 * (i + 1))) for i in range(262144))  # ngrid
def et2(e: Nat) -> Real:
    return et(e) if e < eN else 0.007
def na(e: Nat, a: Nat, b: Nat) -> Real:
    return (pa(a) + pa(b)) * et2(e) / (pa(a) + pa(b) + et2(e))
def nq(e: Nat, a: Nat, b: Nat, i: Nat, j: Nat) -> Real:
    return pq(a, b, i, j, 0) * sqrt(pi / (pa(a) + pa(b) + et2(e)))
@table(eN + 1, 2, u1, u1)
def NA(e: Nat, t: Nat, a: Nat, b: Nat) -> Real:
    return sum(nq(e, a, b, i, j) * th(na(e, a, b), 5.84, px(a, b, i, j, 0) - 2.92 * t, 14) for i in range(pn(a)) for j in range(pn(b)))
assert all(abs(px(a, b, i, j, 0) - 2.92 * t) <= 9 for t in range(2) for a in range(u1) for b in range(u1) for i in range(pn(a)) for j in range(pn(b)))  # px
assert all(abs(NA(e, t, a, b)) <= 9 and sum(abs(nq(e, a, b, i, j)) * te(na(e, a, b), 5.84, 78) for i in range(pn(a)) for j in range(pn(b))) <= 1e-15 for e in range(eN + 1) for t in range(2) for a in range(u1) for b in range(u1))  # na
@table(eN + 1, u1, u1)
def NB(e: Nat, a: Nat, b: Nat) -> Real:
    return NA(e, 0, a, b) + NA(e, 1, a, b)
@table(eN + 1)
def Ne(e: Nat) -> Real:
    def one(t: Nat) -> Real:
        return sum(gam(m, n) * (NA(e, t, ix(m, 0), ix(n, 0)) * NA(e, t, ix(m, 1), ix(n, 1)) * NA(e, t, ix(m, 2), ix(n, 2))) for m in range(uM) for n in range(uM))
    return 15 * one(0) + 15 * one(1) + sum(gam(m, n) * (NB(e, ix(m, 0), ix(n, 0)) * NB(e, ix(m, 1), ix(n, 1)) * NB(e, ix(m, 2), ix(n, 2))) for m in range(uM) for n in range(uM))
Een = show(sum(ew(0, e) * (Ne(e) - 38 * (gabs * 3e-13)) for e in range(eN)) - 1e-7 * (Ne(eN) + 38 * (gabs * 3e-13)))
def Nn(a: Real) -> Real:
    x = th(a, 5.84, 0, 14) + te(a, 5.84, 78)
    y = th(a, 5.84, 2.92, 14) + te(a, 5.84, 78)
    return 450 * (x**3 + y**3) + 68 * (x + y)**3 - 518
Enn = show(sum(ew(1, e) * Nn(et(e)) for e in range(eN)) + 1e-7 * Nn(0.007) - 518 * (2 / sqrt(pi) * 0.1))
Ekin = show(sum(sum(gam(m, n) * prod(Kn(ix(m, d), ix(n, d)) if d == k else OT(2, ix(m, d), ix(n, d)) for d in range(3)) for m in range(uM) for n in range(uM)) for k in range(3)))
Eup = show((Ekin + 2 * Eee - 2 * Een + Enn / 2 - Ex + 0.0002) / 2)
# NK NU
assert -404.1375 < Elo  # lo
assert Eup <= -398.1291  # up
```

The certificate's arrays, by value or by size: ssz = [188, 38, 36, 16, 516, 1568058]; shl: 188; hrm: 188; sL = [0, 0, 0, 0, 0, 0, 0, 0, 0, 1, 1, 1, 1, 1, 1, 1, 1, 2, 2, 2, 2, 2, 2, 2, 3, 3, 3, 3, 3, 3, 4, 4, 4, 4, 4, 5, 5, 5]; sA: 38; sN: 38; hL = [0, 1, 1, 1, 2, 2, 2, 2, 2, 3, 3, 3, 3, 3, 3, 3, 4, 4, 4, 4, 4, 4, 4, 4, 4, 5, 5, 5, 5, 5, 5, 5, 5, 5, 5, 5]; hT = [1, 1, 1, 1, 1, 1, 3, 1, 2, 2, 1, 3, 3, 3, 2, 2, 2, 2, 3, 3, 6, 3, 4, 2, 3, 3, 2, 5, 3, 6, 6, 6, 4, 5, 3, 3]; hE: 36 × 6 × 3; hP = [0, 2, 4, 1, 3, 6, 0, 5, 0, 2, 7, 2, 4, 1, 4, 1, 3, 6, 3, 6, 0, 5, 0, 5, 0, 2, 7, 2, 7, 2, 4, 1, 4, 1, 4, 1]; hCd: 36 × 6 × 3; CGd: 21 × 21 × 36 × 36 × 3; bM = [1, 3, 5, 7, 9, 11, 13, 15, 17, 19, 21, 3, 5, 7, 9, 11, 13, 15, 17, 19, 0]; bS = [264, 183, 511, 321, 459, 224, 224, 70, 70, 9, 9, 430, 286, 516, 296, 350, 132, 132, 30, 30, 0]; bA: 21 × 516; bB: 21 × 516; bI: 21 × 38 × 38; b0: 6 × 6 × 6 × 6; bn: 6 × 6 × 6 × 6; oC: 17; oB: 17; Yraw: 4 × 5 × 786302; Ysc = [[2e-10, 3.4096246760885758e-09], [4e-08, 4.1449139831973444e-07], [2e-08, 2.094857227152573e-07], [1e-07, 0.0]]; Yoff: 21 × 2; Yblk: 1568058; sT: 38 × 9; sO = [0, 9, 17, 24, 30, 35, 38]; sG: 38 × 38; bsz = [1118, 402, 38029263, 8, 13, 14, 50936, 32]; bpd = [0.0, 3e-05, 0.0055, 0.062, 0.27, 1.46]; bN = [21, 13]; nd = [[1, 3, 5, 5, 7], [1, 1, 2, 3, 6]]; el = [0, 1, 2, 2, 3, 3, 3, 4, 4, 4, 4, 4, 4, 1, 1, 2, 2, 2, 3, 3, 4, 0]; dg = [0, 0, 0, 1, 0, 1, 2, 0, 1, 2, 3, 4, 5, 1, 2, 2, 3, 4, 3, 4, 6, 0]; bx: 5 × 7; om = [[300000000.0, 1000000.0, 16000.0, 950.0, 90.0], [30000000.0, 100000.0, 2000.0, 200.0, 40.0]]; tw: 2 × 5; kL: 2 × 22 × 22; kT: 2 × 2 × 22; kap = [[48333.685332509034, 21.46394496471547], [49808.172742588875, 18.33660340556679]]; bpar = [-0.2800329511421688, 0.0001]; ga: 402; gj: 402; tn: 152; tg: 152 × 13; tc: 152 × 13; al: 25; aw: 2 × 25; nxd: 5 × 5 × 5; wq: 2 × 3 × 5; fc: 1118; sg: 8 × 1118; vec: 1118 × 3 × 22; shN = [11, 1, 1, 1, 1, 1, 1, 11]; shA: 8 × 11; shV: 8 × 11; Graw: 4 × 1118 × 1118; symP: 4 × 1118; symS: 4 × 1118; symK: 9 × 4; pmI = [[5497, 0, 0], [4882, 0, 15114002], [3315, 1, 27033405], [3315, 4, 32531333], [1, 0, 38029261]]; pmR: 5 × 11766 × 2; pmS: 5 × 11766; pbK = [[0, 1], [2, 4], [2, 4], [3, 4], [3, 4], [2, 4], [2, 4], [0, 1]]; pbI: 8 × 2 × 11766; pbS: 8 × 2 × 11766; ow: 1118; KR: 2 × 26 × 1118; KDd: 8 × 21 × 21; hsg = [-1.0, 1.0, 1.0, -1.0, -1.0, 1.0, -1.0, 1.0]; zl: 8 × 5; ALr: 1118 × 1118; zN: 2 × 16 × 16 × 16; zO: 2 × 16 × 16 × 16; Zraw: 2 × 32 × 50936; Ztile: 50936; Zbas: 129 × 8 × 13 × 32; qr: 2 × 4; qs = [0.0, 0.4170096021947871, 1.300092336103416, 3.891156462585035]; pn: 72; ….

The calls to `show` printed:

```text
[-282.8402158027996170958454 +/- 3.02e-23]
[35.56366796552678402132455 +/- 2.67e-24]
[-289.4929269658841961819255 +/- 4.94e-23]
[-404.1374431470541845785754 +/- 2.92e-23]
[52.18490384923814028016272 +/- 2.31e-24]
[0.002709220015820180479980139 +/- 3.79e-28]
[674.7278766734503810682360 +/- 8.82e-24]
[1930.178585777957470450018 +/- 2.96e-22]
[1931.253692085599120528134 +/- 3.65e-22]
[801.1956434707384387116536 +/- 4.02e-23]
[-398.1291070523413398535229 +/- 3.49e-23]
```

## Proof

Comments that start with `-->` or `/->` are Lean's own output: what is new in the first goal and its hypotheses before the next tactic, apart from very long entries. In them, … is a subterm that hasn't changed since that goal or hypothesis was last shown.

```lean
-- Left out here: 54 repetitive declarations (HF, F_nB, F_orb, …, F_oa).
theorem F_te [h : HF] : ((Numerics.«te» (0.075 : ℝ) (5.84 : ℝ) (29 : ℝ)) ≤ (0.00000000000000000000000001 : ℝ)) := h.h.2.2.2.2.2.2.2.2.2.2.2.2.2.2.2.2.2.2.2.2.2.2.2.2.2.2.2.2.2.2.2.2.2.2.2.2.2.2.2.2.2.2.2.2.2.2.2.2.2.2.2.2.2.1
theorem F_piv2 [h : HF] : (∀ «k» : ℕ, «k» < (3 : ℕ) → ((∑ «l» ∈ Finset.range Numerics.«uJ», ((Numerics.«elim» «k» «k» «l») * (Numerics.«Md» «k» «l»))) ≠ (0 : ℝ))) := …  -- left out, as it's much like another proof
theorem F_piv [h : HF] : ((∑ «l» ∈ Finset.range Numerics.«uJ», ((Numerics.«elim» (3 : ℕ) (3 : ℕ) «l») * (Numerics.«Mo» (3 : ℕ) «l»))) ≠ (0 : ℝ)) := …  -- left out, as it's much like another proof
theorem F_wn [h : HF] : (∀ «j» : ℕ, «j» < Numerics.«uJ» → ((0 : ℝ) < (Numerics.«wn» «j»))) := …  -- left out, as it's much like another proof
theorem F_uL [h : HF] : ((2 : ℕ) ≤ Numerics.«uL») := h.h.2.2.2.2.2.2.2.2.2.2.2.2.2.2.2.2.2.2.2.2.2.2.2.2.2.2.2.2.2.2.2.2.2.2.2.2.2.2.2.2.2.2.2.2.2.2.2.2.2.2.2.2.2.2.2.2.2.1

-- Left out here: 18 repetitive declarations (F_schur, F_xt, F_hx, …, F_na).
theorem F_lo [h : HF] : ((-(404.1375 : ℝ)) < Numerics.«Elo») := h.h.2.2.2.2.2.2.2.2.2.2.2.2.2.2.2.2.2.2.2.2.2.2.2.2.2.2.2.2.2.2.2.2.2.2.2.2.2.2.2.2.2.2.2.2.2.2.2.2.2.2.2.2.2.2.2.2.2.2.2.2.2.2.2.2.2.2.2.2.2.2.2.2.2.2.2.2.1
theorem F_up [h : HF] : (Numerics.«Eup» ≤ (-(398.1291 : ℝ))) := h.h.2.2.2.2.2.2.2.2.2.2.2.2.2.2.2.2.2.2.2.2.2.2.2.2.2.2.2.2.2.2.2.2.2.2.2.2.2.2.2.2.2.2.2.2.2.2.2.2.2.2.2.2.2.2.2.2.2.2.2.2.2.2.2.2.2.2.2.2.2.2.2.2.2.2.2.2.2.1

/-! ## Base -/
noncomputable section open MeasureTheory Finset Real Filter Topology Numerics set_option maxHeartbeats 1000000 set_option autoImplicit false namespace Z
abbrev V := Fin 3 → ℝ
macro "Σ[" i:ident "<" n:term "]" f:term:67 : term => `(Finset.sum (Finset.range $n) fun $i => $f)
section
variable {A B C D E F G H : Type} {a : Finset A} {b : Finset B} {c : Finset C} {d : Finset D} {e : Finset E} {f : Finset F}
lemma pull0 {x y : A → ℝ} (h : ∀ i ∈ a, x i = y i) : ∑ i ∈ a, x i = ∑ i ∈ a, y i := sum_congr rfl h
lemma pull1 {x : B → A → ℝ} {y : A → ℝ} (h : ∀ i ∈ a, ∑ j ∈ b, x j i = y i) : ∑ j ∈ b, ∑ i ∈ a, x j i = ∑ i ∈ a, y i := by
  rw [sum_comm]; /-> ⊢ ∑ y ∈ a, ∑ x_1 ∈ b, x x_1 y = ∑ i ∈ a, y i -/ exact pull0 h
lemma pull2 {c : B → Finset C} {x : B → C → A → ℝ} {y : A → ℝ} (h : ∀ i ∈ a, ∑ j ∈ b, ∑ k ∈ c j, x j k i = y i) : ∑ j ∈ b, ∑ k ∈ c j, ∑ i ∈ a, x j k i = ∑ i ∈ a, y i :=
  (pull0 fun _ _ => sum_comm).trans (pull1 h)
lemma pull3 {c : B → Finset C} {d : B → C → Finset D} {x : B → C → D → A → ℝ} {y : A → ℝ} (h : ∀ i ∈ a, ∑ j ∈ b, ∑ k ∈ c j, ∑ l ∈ d j k, x j k l i = y i) : ∑ j ∈ b, ∑ k ∈ c j, ∑ l ∈ d j k, ∑ i ∈ a, x j k l i = ∑ i ∈ a, y i :=
  (pull0 fun _ _ => pull2 fun _ _ => rfl).trans (pull1 h)
lemma pull4 {c : B → Finset C} {d : B → C → Finset D} {e : B → C → D → Finset E} {x : B → C → D → E → A → ℝ} {y : A → ℝ} (h : ∀ i ∈ a, ∑ j ∈ b, ∑ k ∈ c j, ∑ l ∈ d j k, ∑ m ∈ e j k l, x j k l m i = y i) : ∑ j ∈ b, ∑ k ∈ c j, ∑ l ∈ d j k, ∑ m ∈ e j k l, ∑ i ∈ a, x j k l m i = ∑ i ∈ a, y i :=
  (pull0 fun _ _ => pull3 fun _ _ => rfl).trans (pull1 h)
lemma pull5 {x : B → C → D → E → F → A → ℝ} {y : A → ℝ} (h : ∀ i ∈ a, ∑ j ∈ b, ∑ k ∈ c, ∑ l ∈ d, ∑ m ∈ e, ∑ n ∈ f, x j k l m n i = y i) : ∑ j ∈ b, ∑ k ∈ c, ∑ l ∈ d, ∑ m ∈ e, ∑ n ∈ f, ∑ i ∈ a, x j k l m n i = ∑ i ∈ a, y i :=
  (pull0 fun _ _ => pull4 fun _ _ => rfl).trans (pull1 h)
end
syntax "sum_perm" : tactic
macro_rules | `(tactic| sum_perm) => `(tactic| first
  | ((with_reducible refine pull0 fun _ _ => ?_); sum_perm) | ((with_reducible refine pull1 fun _ _ => ?_); sum_perm)
  | ((with_reducible refine pull2 fun _ _ => ?_); sum_perm) | ((with_reducible refine pull3 fun _ _ => ?_); sum_perm)
  | ((with_reducible refine pull4 fun _ _ => ?_); sum_perm) | ((with_reducible refine pull5 fun _ _ => ?_); sum_perm) | ring1)
macro "sring" : tactic => `(tactic| ((try simp only [sq, Finset.mul_sum, Finset.sum_mul, Finset.sum_div]) <;> sum_perm))
lemma rc {n : ℕ} {f g : ℕ → ℝ} (h : ∀ i < n, f i = g i) : Σ[i<n] f i = Σ[i<n] g i := sum_congr rfl fun i hi => h i (mem_range.1 hi)
lemma rl {n : ℕ} {f g : ℕ → ℝ} (h : ∀ i < n, f i ≤ g i) : Σ[i<n] f i ≤ Σ[i<n] g i := sum_le_sum fun i hi => h i (mem_range.1 hi)
lemma rn {n : ℕ} {g : ℕ → ℝ} (h : ∀ i < n, 0 ≤ g i) : 0 ≤ Σ[i<n] g i := sum_nonneg fun i hi => h i (mem_range.1 hi)
lemma sum_divmod (a b : ℕ) (f : ℕ → ℕ → ℝ) : Σ[i<a*b] f (i/b) (i%b) = Σ[i<a] Σ[j<b] f i j := by
  induction a with
  | zero => simp
  | succ a ih =>
    rw [add_mul, sum_range_add, ih, sum_range_succ, one_mul]; congr 1
    refine rc fun j hj => ?_
    rw [mul_comm, Nat.mul_add_div (by omega), Nat.mul_add_mod, Nat.div_eq_of_lt hj, Nat.mod_eq_of_lt hj]; rfl
section
variable {ι κ : Type}
abbrev pw (m : ℕ) (s : Finset ι) : Finset (Fin m → ι) := Fintype.piFinset fun _ => s
abbrev cube (n : ℕ) := pw 3 (range n)
lemma mem_cube {m n} {I : Fin m → ℕ} : I ∈ pw m (range n) ↔ ∀ d, I d < n := by simp
lemma sum_pw_succ (m) (s : Finset ι) (f : (Fin (m+1) → ι) → ℝ) : ∑ I ∈ pw (m+1) s, f I = ∑ i ∈ s, ∑ I ∈ pw m s, f (Fin.cons i I) := by
  rw [← sum_product']
  --> ⊢ ∑ I ∈ pw (m + 1) s, f I = ∑ x ∈ s ×ˢ pw m s, f (Fin.cons x.1 x.2)
  refine (sum_equiv (Fin.consEquiv fun _ => ι) ?_ fun _ _ => rfl).symm
  --> ⊢ ∀ (i : ι × (Fin m → ι)), i ∈ s ×ˢ pw m s ↔ (Fin.consEquiv fun x => ι) i ∈ pw (m + 1) s
  simp [Fin.forall_fin_succ]
lemma sum_pw3 (s : Finset ι) (f : (Fin 3 → ι) → ℝ) : ∑ I ∈ pw 3 s, f I = ∑ i ∈ s, ∑ j ∈ s, ∑ k ∈ s, f ![i,j,k] := by
  simp only [sum_pw_succ]
  --> ⊢ ∑ x ∈ s, ∑ x_1 ∈ s, ∑ i ∈ s, ∑ I ∈ pw 0 s, f (Fin.cons x (Fin.cons x_1 (Fin.cons i I))) = …
  refine pull0 fun i _ => pull0 fun j _ => pull0 fun k _ => ?_
  --> i : ι;  x✝² : i ∈ s;  j : ι;  x✝¹ : j ∈ s;  k : ι;  x✝ : k ∈ s
  --> ⊢ ∑ I ∈ pw 0 s, f (Fin.cons i (Fin.cons j (Fin.cons k I))) = f ![i, j, k]
  simp [pw]; /-> ⊢ f (Fin.cons i (Fin.cons j (Fin.cons k default))) = f ![i, j, k] -/ congr 1
lemma prod_pw {m} (s : Finset ι) (f : Fin m → ι → ℝ) : ∏ d, ∑ i ∈ s, f d i = ∑ I ∈ pw m s, ∏ d, f d (I d) := prod_univ_sum _ _
lemma prod_delta {m} [DecidableEq ι] (I J : Fin m → ι) (f : Fin m → ℝ) : ∏ d, (if I d = J d then f d else 0) = if I = J then ∏ d, f d else 0 := by
  simp [prod_ite_zero, funext_iff]
def qf (s : Finset ι) (M : ι → ι → ℝ) (x : ι → ℝ) := ∑ i ∈ s, ∑ j ∈ s, x i * M i j * x j
def PS (s : Finset ι) (M : ι → ι → ℝ) := ∀ x, 0 ≤ qf s M x
variable {s : Finset ι} {t : Finset κ} {M N : ι → ι → ℝ} {x y : ι → ℝ}
lemma ps {n M} (h : psd n M) : PS (range n) M := h
lemma qf_add : qf s (fun i j => M i j + N i j) x = qf s M x + qf s N x := by simp [qf, mul_add, add_mul, sum_add_distrib]
lemma qf_sub : qf s (fun i j => M i j - N i j) x = qf s M x - qf s N x := by simp [qf, mul_sub, sub_mul]
lemma qf_mul {c : ℝ} : qf s (fun i j => c * M i j) x = c * qf s M x := by unfold qf; sring
lemma qf_sum {M : κ → ι → ι → ℝ} : qf s (fun i j => ∑ k ∈ t, M k i j) x = ∑ k ∈ t, qf s (M k) x := by unfold qf; sring
lemma qf_one {a : ι → ℝ} : qf s (fun i j => a i * a j) x = (∑ i ∈ s, a i * x i)^2 := by unfold qf; /-> ⊢ ∑ i ∈ s, ∑ j ∈ s, x i * (fun i j => a i * a j) i j * x j = (∑ i ∈ s, a i * x i) ^ 2 -/ sring
lemma qf_diag [DecidableEq ι] {a : ι → ℝ} : qf s (fun i j => if i = j then a i else 0) x = ∑ i ∈ s, a i * x i^2 :=
  pull0 fun i hi => by simp [hi]; ring
lemma qf_congr (h : ∀ i ∈ s, ∀ j ∈ s, M i j = N i j) : qf s M x = qf s N x := pull0 fun i hi => pull0 fun j hj => by rw [h i hi j hj]
lemma qf_congr' (h : ∀ i ∈ s, x i = y i) : qf s M x = qf s M y := pull0 fun i hi => pull0 fun j hj => by rw [h i hi, h j hj]
lemma qf_pull [DecidableEq κ] (M : κ → κ → ℝ) (f : ι → κ) (c : ι → ℝ) (h : ∀ i ∈ s, f i ∈ t) :
    qf s (fun i j => c i * M (f i) (f j) * c j) x = qf t M fun k => ∑ i ∈ s, (if f i = k then c i else 0) * x i := by
  trans ∑ i ∈ s, ∑ j ∈ s, ∑ k ∈ t, ∑ l ∈ t, x i * ((if f i = k then c i else 0) * M k l * (if f j = l then c j else 0)) * x j
  --> ⊢ … = ∑ i ∈ s, ∑ j ∈ s, ∑ k ∈ t, ∑ l ∈ t, x i * ((if f i = k then c i else 0) * M k l * if f j = l then c j else 0) * x j
  · exact pull0 fun i hi => pull0 fun j hj => by simp [h i hi, h j hj]
  --> ⊢ ∑ i ∈ s, ∑ j ∈ s, ∑ k ∈ t, ∑ l ∈ t, x i * ((if f i = k then c i else 0) * M k l * if f j = l then c j else 0) * x j = …
  · unfold qf; /-> ⊢ … = ∑ i ∈ t, ∑ j ∈ t, (fun k => …) i * M i j * (fun k => ∑ i ∈ s, (if f i = k then c i else 0) * x i) j -/ sring
lemma PS.pull {M : κ → κ → ℝ} (hM : PS t M) (f : ι → κ) (c : ι → ℝ) (h : ∀ i ∈ s, f i ∈ t) : PS s fun i j => c i * M (f i) (f j) * c j := by
  classical
  intro x; rw [qf_pull M f c h]; /-> x : ι → ℝ  ⊢ 0 ≤ qf t M fun k => ∑ i ∈ s, (if f i = k then c i else 0) * x i -/ apply hM
lemma schur (w c : ι → ℝ) (hw : ∀ i ∈ s, 0 < w i) (h : ∀ i ∈ s, ∑ j ∈ s, (|M i j| + |M j i|) * w j ≤ 2 * c i * w i) :
    qf s M x ≤ ∑ i ∈ s, c i * x i^2 := by
  calc _ ≤ ∑ i ∈ s, ∑ j ∈ s, (x i^2 / (2*w i) * (|M i j| * w j) + x j^2/(2*w j) * (|M i j| * w i)) := by
        refine sum_le_sum fun i hi => sum_le_sum fun j hj => (le_abs_self _).trans ?_
        --> i : ι;  hi : i ∈ s;  j : ι;  hj : j ∈ s
        --> ⊢ |x i * M i j * x j| ≤ x i ^ 2 / (2 * w i) * (|M i j| * w j) + x j ^ 2 / (2 * w j) * (|M i j| * w i)
        have := hw i hi; have := hw j hj
        --> this✝ : 0 < w i;  this : 0 < w j
        rw [abs_mul, abs_mul, ← sq_abs (x i), ← sq_abs (x j)]; field_simp
        --> ⊢ |x i| * |M i j| * |x j| * 2 * w i * w j ≤ |M i j| * (|x i| ^ 2 * w j ^ 2 + |x j| ^ 2 * w i ^ 2)
        nlinarith [mul_nonneg (abs_nonneg (M i j)) (sq_nonneg (|x i| * w j - |x j| * w i))]
    _ = ∑ i ∈ s, x i^2/(2*w i) * ∑ j ∈ s, (|M i j| + |M j i|) * w j := by
        simp only [add_mul, mul_add, sum_add_distrib]; /-> ⊢ ∑ x_1 ∈ s, ∑ x_2 ∈ s, x x_1 ^ 2 / (2 * w x_1) * (|M x_1 x_2| * w x_2) + ∑ x_1 ∈ s, ∑ x_2 ∈ s, x x_2 ^ 2 / (2 * w x_2) * (|M x_1 x_2| * w x_1) = ∑ x_1 ∈ s, x x_1 ^ 2 / (2 * w x_1) * ∑ x ∈ s, |M x_1 x| * w x + ∑ x_1 ∈ s, x x_1 ^ 2 / (2 * w x_1) * ∑ x ∈ s, |M x x_1| * w x -/ congr 1 <;> sring
    _ ≤ _ := sum_le_sum fun i hi => by
        --> i : ι;  hi : i ∈ s  ⊢ x i ^ 2 / (2 * w i) * ∑ j ∈ s, (|M i j| + |M j i|) * w j ≤ c i * x i ^ 2
        have := hw i hi
        --> this : 0 < w i
        grw [h i hi]; apply le_of_eq; /-> ⊢ x i ^ 2 / (2 * w i) * (2 * c i * w i) = c i * x i ^ 2 -/ field_simp
lemma qf_near {e : ℝ} (h : ∀ i ∈ s, ∀ j ∈ s, |M i j - N i j| ≤ e) (x) : qf s N x ≤ qf s M x + s.card * e * ∑ i ∈ s, x i^2 := by
  have := schur (s := s) (x := x) (M := fun i j => N i j - M i j) (fun _ => 1) (fun _ => s.card * e) (by simp) fun i hi => by
    --> i : ι;  hi : i ∈ s  ⊢ ∑ j ∈ s, (|N i j - M i j| + |N j i - M j i|) * 1 ≤ 2 * (↑(#s) * e) * 1
    refine (sum_le_card_nsmul _ _ (2*e) fun j hj => ?_).trans (le_of_eq (by simp; /-> ⊢ ↑(#s) * (2 * e) = 2 * (↑(#s) * e) -/ ring))
    --> j : ι;  hj : j ∈ s  ⊢ (|N i j - M i j| + |N j i - M j i|) * 1 ≤ 2 * e
    rw [abs_sub_comm, abs_sub_comm (N _ _)]; /-> ⊢ (|M i j - N i j| + |M j i - N j i|) * 1 ≤ 2 * e -/ linarith [h i hi j hj, h j hj i hi]
  --> this : qf s (fun i j => N i j - M i j) x ≤ ∑ i ∈ s, ↑(#s) * e * x i ^ 2
  rw [qf_sub, ← mul_sum] at this; /-> this : qf s N x - qf s M x ≤ ↑(#s) * e * ∑ i ∈ s, x i ^ 2 -/ linarith
lemma sum_near {c e : ι → ℝ} (h : ∀ i ∈ s, |x i - y i| ≤ e i) : |∑ i ∈ s, c i * x i - ∑ i ∈ s, c i * y i| ≤ ∑ i ∈ s, |c i| * e i := by
  rw [← sum_sub_distrib]; refine (abs_sum_le_sum_abs _ _).trans (sum_le_sum fun i hi => ?_)
  --> i : ι;  hi : i ∈ s  ⊢ |c i * x i - c i * y i| ≤ |c i| * e i
  rw [← mul_sub, abs_mul]; /-> ⊢ |c i| * |x i - y i| ≤ |c i| * e i -/ grw [h i hi]
lemma sum_near' {c : ι → ℝ} {e} (h : ∀ i ∈ s, |x i - y i| ≤ e) : |∑ i ∈ s, c i * x i - ∑ i ∈ s, c i * y i| ≤ (∑ i ∈ s, |c i|) * e := by
  rw [sum_mul]; /-> ⊢ |∑ i ∈ s, c i * x i - ∑ i ∈ s, c i * y i| ≤ ∑ i ∈ s, |c i| * e -/ exact sum_near h
end

section
variable {X Y ι : Type} [MeasurableSpace X] [MeasurableSpace Y] {f g : X → ℝ}
/-- Bounded and measurable. -/
structure BM (f : X → ℝ) : Prop where
  m : Measurable f
  b : ∃ C, ∀ x, |f x| ≤ C
lemma BM.const (c : ℝ) : BM fun _ : X => c := ⟨measurable_const, _, fun _ => le_rfl⟩
lemma BM.add (hf : BM f) (hg : BM g) : BM fun x => f x + g x := …  -- left out, as it's much like another proof
lemma BM.mul (hf : BM f) (hg : BM g) : BM fun x => f x * g x := …  -- left out, as it's much like another proof
lemma BM.cm (hf : BM f) (c : ℝ) : BM fun x => c * f x := (BM.const c).mul hf
lemma BM.sq (hf : BM f) : BM fun x => f x^2 := by simpa [pow_two] using hf.mul hf
lemma BM.sub (hf : BM f) (hg : BM g) : BM fun x => f x - g x := by simpa [sub_eq_add_neg] using hf.add (hg.cm (-1))
lemma BM.comp (hf : BM f) {g : Y → X} (hg : Measurable g) : BM fun y => f (g y) := ⟨hf.m.comp hg, hf.b.imp fun _ h _ => h _⟩
lemma BM.sum {s : Finset ι} {f : ι → X → ℝ} (h : ∀ i ∈ s, BM (f i)) : BM fun x => ∑ i ∈ s, f i x := by
  rw [← Finset.sum_fn]; exact sum_induction _ BM (fun _ _ => BM.add) (BM.const 0) h
lemma BM.int (hf : BM f) {μ : Measure X} [IsFiniteMeasure μ] : Integrable f μ :=
  hf.b.elim fun C h => .of_bound hf.m.aestronglyMeasurable C (.of_forall h)
lemma BM.imul (hf : BM f) {μ : Measure X} (hg : Integrable g μ) : Integrable (fun x => f x * g x) μ :=
  hf.b.elim fun C h => hg.bdd_mul hf.m.aestronglyMeasurable (.of_forall h)
lemma BM.muli (hf : BM f) {μ : Measure X} (hg : Integrable g μ) : Integrable (fun x => g x * f x) μ := by
  simpa only [mul_comm] using hf.imul hg
lemma BM.integral {f : X → Y → ℝ} (hf : BM fun p : X × Y => f p.1 p.2) {μ : Measure Y} [IsFiniteMeasure μ] : BM fun x => ∫ y, f x y ∂μ := by
  obtain ⟨m, C, h⟩ := hf
  exact ⟨m.stronglyMeasurable.integral_prod_right'.measurable, _, fun x => norm_integral_le_of_norm_le_const (f := f x) (.of_forall fun y => h (x,y))⟩
lemma BM.cs [TopologicalSpace X] [OpensMeasurableSpace X] (h : Continuous f) (k : HasCompactSupport f) : BM f :=
  ⟨h.measurable, h.bounded_above_of_compact_support k⟩
lemma BM.ind {f : V → ℝ} (h : Continuous f) {s : Set V} (m : MeasurableSet s) {a b} (k : s ⊆ Set.Icc a b) : BM (s.indicator f) := by
  obtain ⟨C, hC⟩ := (isCompact_Icc (a := a) (b := b)).exists_bound_of_continuousOn h.continuousOn
  --> C : ℝ;  hC : ∀ x ∈ Set.Icc a b, ‖f x‖ ≤ C
  refine ⟨h.measurable.indicator m, |C|, fun x => ?_⟩
  --> x : V  ⊢ |s.indicator f x| ≤ |C|
  by_cases hx : x ∈ s <;> simp [hx]
  --> hx : x ∈ s  ⊢ |f x| ≤ |C|
  exact (hC x (k hx)).trans (le_abs_self _)
variable {μ : Measure X} {s : Finset ι}
lemma isum {f : ι → X → ℝ} (h : ∀ i ∈ s, Integrable (f i) μ) : Integrable (fun x => ∑ i ∈ s, f i x) μ := integrable_finset_sum _ h
/-- `f` is integrable, with integral `a`. -/
structure HI (μ : Measure X) (f : X → ℝ) (a : ℝ) : Prop where
  i : Integrable f μ
  e : ∫ x, f x ∂μ = a
variable {a b : ℝ}
lemma hI (h : Integrable f μ) : HI μ f (∫ x, f x ∂μ) := ⟨h, rfl⟩
lemma BM.hi (h : BM f) (μ : Measure X) [IsFiniteMeasure μ] : HI μ f (∫ x, f x ∂μ) := hI h.int
lemma HI.add (h : HI μ f a) (k : HI μ g b) : HI μ (fun x => f x + g x) (a+b) := ⟨h.i.add k.i, by rw [integral_add h.i k.i, h.e, k.e]⟩
lemma HI.sub (h : HI μ f a) (k : HI μ g b) : HI μ (fun x => f x - g x) (a-b) := ⟨h.i.sub k.i, by rw [integral_sub h.i k.i, h.e, k.e]⟩
lemma HI.cm (h : HI μ f a) (c : ℝ) : HI μ (fun x => c * f x) (c*a) := ⟨h.i.const_mul c, by rw [integral_const_mul, h.e]⟩
lemma HI.sum {f : ι → X → ℝ} {a : ι → ℝ} (s : Finset ι) (h : ∀ i ∈ s, HI μ (f i) (a i)) : HI μ (fun x => ∑ i ∈ s, f i x) (∑ i ∈ s, a i) :=
  ⟨isum fun i hi => (h i hi).i, by rw [integral_finset_sum _ fun i hi => (h i hi).i]; exact pull0 fun i hi => (h i hi).e⟩
lemma HI.to (h : HI μ f a) (k : ∀ x, f x = g x) (l : a = b) : HI μ g b := by rwa [← funext k, ← l]
lemma HI.ae (h : HI μ f a) (k : HI μ g b) (l : ∀ᵐ x ∂μ, f x ≤ g x) : a ≤ b := h.e ▸ k.e ▸ integral_mono_ae h.i k.i l
lemma HI.le (h : HI μ f a) (k : HI μ g b) (l : ∀ x, f x ≤ g x) : a ≤ b := h.ae k (.of_forall l)
lemma HI.eq (h : HI μ f a) (k : HI μ g b) (l : ∀ x, f x = g x) : a = b := (h.to l rfl).e.symm.trans k.e
lemma HI.ev (h : HI μ f a) (l : ∀ x, g x = f x) : ∫ x, g x ∂μ = a := by simp only [l, h.e]
lemma HI.nn (h : HI μ f a) (l : ∀ x, 0 ≤ f x) : 0 ≤ a := h.e ▸ integral_nonneg l
lemma HI.mp {ν : Measure Y} (h : HI μ f a) {e : Y ≃ᵐ X} (m : MeasurePreserving e ν μ) : HI ν (fun y => f (e y)) a :=
  ⟨m.integrable_comp_of_integrable h.i, (m.integral_comp' _).trans h.e⟩
lemma HI.pi [Fintype ι] {μ : ι → Measure X} [∀ i, SigmaFinite (μ i)] {f : ι → X → ℝ} {a : ι → ℝ} (h : ∀ i, HI (μ i) (f i) (a i)) : HI (.pi μ) (fun x => ∏ i, f i (x i)) (∏ i, a i) :=
  ⟨Integrable.fintype_prod fun i => (h i).i, by rw [integral_fintype_prod_eq_prod]; /-> ⊢ ∏ i, ∫ (x : X), f i x ∂μ i = ∏ i, a i -/ exact prod_congr rfl fun i _ => (h i).e⟩
lemma HI.pi2 {f : Fin 3 → ℝ × ℝ → ℝ} {a : V} (h : ∀ i, HI volume (f i) (a i)) : HI volume (fun x : V × V => ∏ i, f i (x.1 i, x.2 i)) (∏ i, a i) :=
  (HI.pi h).mp (volume_measurePreserving_arrowProdEquivProdArrow ℝ ℝ (Fin 3)).symm
lemma HI.prod {ν : Measure Y} [SFinite μ] [SFinite ν] {g : Y → ℝ} (h : HI μ f a) (k : HI ν g b) : HI (μ.prod ν) (fun x => f x.1 * g x.2) (a*b) :=
  ⟨h.i.mul_prod k.i, by rw [integral_prod_mul, h.e, k.e]⟩
lemma HI.bil {κ : Type} {t : Finset κ} {f : ι → X → ℝ} {g : κ → X → ℝ} {M : ι → κ → ℝ} (h : ∀ i ∈ s, ∀ j ∈ t, HI μ (fun x => f i x * g j x) (M i j)) (c : ι → ℝ) (d : κ → ℝ) :
    HI μ (fun x => (∑ i ∈ s, c i * f i x) * ∑ j ∈ t, d j * g j x) (∑ i ∈ s, c i * ∑ j ∈ t, d j * M i j) :=
  (HI.sum s fun i hi => (HI.sum t fun j hj => (h i hi j hj).cm (d j)).cm (c i)).to (fun x => by sring) rfl
lemma HI.sq {f : ι → X → ℝ} {M : ι → ι → ℝ} (h : ∀ i ∈ s, ∀ j ∈ s, HI μ (fun x => f i x * f j x) (M i j)) (c : ι → ℝ) :
    HI μ (fun x => (∑ i ∈ s, c i * f i x)^2) (qf s M c) := (HI.bil h c c).to (fun x => by ring) (by unfold qf; /-> ⊢ ∑ i ∈ s, c i * ∑ j ∈ s, c j * M i j = ∑ i ∈ s, ∑ j ∈ s, c i * M i j * c j -/ sring)
lemma HI.wsq {f : ι → X → ℝ} {M : ι → ι → ℝ} (h : ∀ i ∈ s, ∀ j ∈ s, HI μ (fun x => g x * (f i x * f j x)) (M i j)) (c : ι → ℝ) :
    HI μ (fun x => g x * (∑ i ∈ s, c i * f i x)^2) (qf s M c) :=
  (HI.sum s fun i hi => HI.sum s fun j hj => (h i hi j hj).cm (c i * c j)).to (fun x => by sring) (by unfold qf; /-> ⊢ ∑ i ∈ s, ∑ i_1 ∈ s, c i * c i_1 * M i i_1 = ∑ i ∈ s, ∑ j ∈ s, c i * M i j * c j -/ sring)
lemma int_cons {n} {μ : Fin (n+1) → Measure X} [∀ i, SigmaFinite (μ i)] {F : (Fin (n+1) → X) → ℝ} (h : Integrable F (.pi μ)) :
    HI (.pi fun i : Fin n => μ i.succ) (fun z => ∫ y, F (Fin.cons y z) ∂μ 0) (∫ x, F x ∂.pi μ) := by
  have := (hI h).mp (measurePreserving_piFinSuccAbove μ 0).symm
  --> this : HI ((μ 0).prod (Measure.pi fun j => μ (Fin.succAbove 0 j))) (fun y => F ((MeasurableEquiv.piFinSuccAbove (fun i => X) 0).symm y)) (∫ (x : Fin (n + 1) → X), F x ∂Measure.pi μ)
  simp only [MeasurableEquiv.piFinSuccAbove_symm_apply, Fin.insertNthEquiv_zero, Fin.consEquiv, Equiv.coe_fn_mk] at this
  --> this : HI … (fun y => F (Fin.cons y.1 y.2)) …
  exact ⟨this.i.integral_prod_right, (integral_prod_symm _ this.i).symm.trans this.e⟩
lemma HI.perm {n} [SigmaFinite μ] {F : (Fin n → X) → ℝ} (h : HI (.pi fun _ => μ) F a) (p : Equiv.Perm (Fin n)) : HI (.pi fun _ => μ) (fun x => F (x ∘ p)) a :=
  h.mp (measurePreserving_piCongrLeft (fun _ => μ) p).symm
end

end Z
end

/-! ## Gauss -/
noncomputable section open MeasureTheory Finset Real Filter Topology Numerics set_option maxHeartbeats 1000000 set_option autoImplicit false namespace Z
@[fun_prop] lemma gs_cont {X : Type} [TopologicalSpace X] {f g : X → ℝ} (a : Continuous f) (b : Continuous g) : Continuous fun x => gs (f x) (g x) := by unfold gs; /-> ⊢ Continuous[inst✝, _] fun x => rexp (-f x * g x ^ 2) -/ fun_prop
lemma gs_pos (a x) : 0 < gs a x := exp_pos _
lemma gs_nn {a x} : 0 ≤ gs a x := (exp_pos _).le
@[simp] lemma gs_abs {a x} : |gs a x| = gs a x := abs_of_nonneg gs_nn
@[simp] lemma gs_zero {a} : gs a 0 = 1 := by simp [gs]
@[simp] lemma gs_neg {a x} : gs a (-x) = gs a x := by simp [gs]
variable {a l x y s r : ℝ}
lemma gs_le (h : 0 ≤ a) (k : x^2 ≤ y^2) : gs a y ≤ gs a x := exp_le_exp.2 (by nlinarith)
lemma gs_anti (h : 0 ≤ a) (j : 0 ≤ x) (k : x ≤ y) : gs a y ≤ gs a x := gs_le h (by gcongr)
lemma gs_one (h : 0 ≤ a) : gs a x ≤ 1 := by simpa using gs_le (x := 0) h (by simp [sq_nonneg])
lemma gs_add (a b x) : gs (a+b) x = gs a x * gs b x := by simp only [gs, ← exp_add]; ring_nf
def rr (x : V) := √(∑ d, x d^2)
@[fun_prop] lemma rr_cont : Continuous rr := by unfold rr; fun_prop
lemma rr_nn (x) : 0 ≤ rr x := sqrt_nonneg _
lemma rr_sq (x) : rr x^2 = ∑ d, x d^2 := sq_sqrt (by positivity)
@[simp] lemma rr_zero : rr 0 = 0 := by simp [rr]
lemma rr_comm (x y) : rr (x-y) = rr (y-x) := by simp [rr, sub_sq_comm]
lemma le_rr (x : V) (d) : |x d| ≤ rr x := abs_le_sqrt (single_le_sum (f := fun d => x d^2) (fun _ _ => sq_nonneg _) (mem_univ d))
lemma norm_le_rr (x : V) : ‖x‖ ≤ rr x := (pi_norm_le_iff_of_nonneg (rr_nn x)).2 (le_rr x)
lemma rr_pos {x : V} (h : x ≠ 0) : 0 < rr x := (norm_pos_iff.2 h).trans_le (norm_le_rr x)
lemma gs_rr (a x) : gs a (rr x) = ∏ d, gs a (x d) := by simp only [gs, rr_sq, mul_sum, exp_sum]
lemma hi_gs (h : 0 < a) (c) : HI volume (fun x => gs a (x-c)) √(π/a) :=
  (HI.mk (integrable_exp_neg_mul_sq h) (integral_gaussian a)).mp (e := .subRight c) (measurePreserving_sub_right _ c)
lemma csqrt (h : 0 ≤ a) : (a:ℂ)^(1/2:ℂ) = √a := by rw [sqrt_eq_rpow, Complex.ofReal_cpow h]; simp
lemma hi_cos (h : 0 < a) (c k p : ℝ) : HI volume (fun x => gs a (x-c) * cos (k*x+p)) (√(π/a) * gs (1/(4*a)) k * cos (k*c+p)) := by
  have b : (-a:ℂ).re < 0 := by simpa
  have i := integrable_cexp_quadratic' b (k*.I) (p*.I)
  --> i : Integrable (fun x => Complex.exp (-↑a * ↑x ^ 2 + ↑k * Complex.I * ↑x + ↑p * Complex.I)) volume
  have := (HI.mk i.re (integral_re i)).mp (e := .subRight c) (measurePreserving_sub_right _ c)
  --> this : HI volume (fun y => RCLike.re (Complex.exp (-↑a * ↑((MeasurableEquiv.subRight c) y) ^ 2 + ↑k * Complex.I * ↑((MeasurableEquiv.subRight c) y) + ↑p * Complex.I))) (RCLike.re (∫ (x : ℝ), Complex.exp (-↑a * ↑x ^ 2 + ↑k * Complex.I * ↑x + ↑p * Complex.I)))
  have i := integrable_cexp_quadratic' b (k*.I) ((k*c+p)*.I)
  --> i : Integrable (fun x => Complex.exp (-↑a * ↑x ^ 2 + ↑k * Complex.I * ↑x + (↑k * ↑c + ↑p) * Complex.I)) volume
  refine ((HI.mk i.re (integral_re i)).mp (e := .subRight c) (measurePreserving_sub_right _ c)).to (fun x => ?_) ?_
  --> x : ℝ
  --> ⊢ RCLike.re (Complex.exp (-↑a * ↑((MeasurableEquiv.subRight c) x) ^ 2 + ↑k * Complex.I * ↑((MeasurableEquiv.subRight c) x) + (↑k * ↑c + ↑p) * Complex.I)) = gs a (x - c) * cos (k * x + p)
  · simp [Complex.exp_re, gs, sq, show MeasurableEquiv.subRight c x = x-c from rfl]; /-> ⊢ cos (k * (x - c) + (k * c + p)) = cos (k * x + p) -/ ring_nf
  --> ⊢ RCLike.re (∫ (x : ℝ), Complex.exp (-↑a * ↑x ^ 2 + ↑k * Complex.I * ↑x + (↑k * ↑c + ↑p) * Complex.I)) = √(π / a) * gs (1 / (4 * a)) k * cos (k * c + p)
  · rw [integral_cexp_quadratic b, neg_neg, ← Complex.ofReal_div, csqrt (by positivity),
      show ((k:ℂ)*.I)^2/(4* -a) = (1/(4*a)*k^2:ℝ) by simp [mul_pow]; /-> ⊢ ↑k ^ 2 / (4 * ↑a) = (↑a)⁻¹ * 4⁻¹ * ↑k ^ 2 -/ ring]
    --> ⊢ RCLike.re (↑√(π / a) * Complex.exp ((↑k * ↑c + ↑p) * Complex.I - ↑(1 / (4 * a) * k ^ 2))) = …
    simp only [gs, neg_mul]; generalize 1/(4*a)*k^2 = w
    --> w : ℝ
    --> ⊢ RCLike.re (↑√(π / a) * Complex.exp ((↑k * ↑c + ↑p) * Complex.I - ↑w)) = √(π / a) * rexp (-w) * cos (k * c + p)
    simp [Complex.exp_re, mul_assoc]

lemma Jf_eq (s r) : Jf s r = 2/√π * ∫ t in 0..s, gs (t^2) r := by
  unfold Jf; split_ifs with h
  --> h : r = 0  ⊢ 2 / √π * s = 2 / √π * ∫ (t : ℝ) in 0..s, gs (t ^ 2) r
  · simp [h]
  --> h : ¬r = 0  ⊢ erf (s * r) / r = 2 / √π * ∫ (t : ℝ) in 0..s, gs (t ^ 2) r
  · have := intervalIntegral.integral_comp_mul_right (a := 0) (b := s) (fun t => exp (-t^2)) h
    --> this : ∫ (x : ℝ) in 0..s, rexp (-(x * r) ^ 2) = r⁻¹ • ∫ (x : ℝ) in 0 * r..s * r, rexp (-x ^ 2)
    simp only [mul_pow, zero_mul, smul_eq_mul] at this
    --> this : ∫ (x : ℝ) in 0..s, rexp (-(x ^ 2 * r ^ 2)) = r⁻¹ * ∫ (x : ℝ) in 0..s * r, rexp (-x ^ 2)
    simp only [gs, neg_mul, this, erf]; ring
lemma ec_eq (h : 0 < r) : ec s r = 1/r - Jf s r := by simp [Jf, ec, h.ne', sub_div]
lemma gs_int (h : 0 < r) : Integrable fun t => gs (t^2) r := by
  simpa [gs, mul_comm] using integrable_exp_neg_mul_sq (pow_pos h 2)
lemma hi_ec (s) (h : 0 < r) : HI (volume.restrict (.Ioi s)) (fun t => 2/√π * gs (t^2) r) (ec s r) := by
  refine ((hI (gs_int h).restrict).cm _).to (fun _ => rfl) ?_
  --> ⊢ 2 / √π * ∫ (x : ℝ) in Set.Ioi s, gs (x ^ 2) r = ec s r
  have : ∫ t in Set.Ioi 0, gs (t^2) r = √π/r/2 := by
    have := integral_gaussian_Ioi (r^2)
    --> this : ∫ (x : ℝ) in Set.Ioi 0, rexp (-r ^ 2 * x ^ 2) = √(π / r ^ 2) / 2
    rw [sqrt_div pi_nonneg, sqrt_sq h.le] at this; /-> this : ∫ (x : ℝ) in Set.Ioi 0, rexp (-r ^ 2 * x ^ 2) = √π / r / 2 -/ simpa [gs, mul_comm] using this
  rw [ec_eq h, Jf_eq, ← intervalIntegral.integral_Ioi_sub_Ioi' (gs_int h).restrict (gs_int h).restrict, this]; field_simp; /-> ⊢ (2 * ∫ (x : ℝ) in Set.Ioi s, gs (x ^ 2) r) * r = √π - (√π - (2 * ∫ (x : ℝ) in Set.Ioi s, gs (x ^ 2) r) * r) -/ ring
lemma ec_nn (h : 0 ≤ r) : 0 ≤ ec s r := by
  obtain rfl | h := h.eq_or_lt
  --> h : 0 ≤ 0  ⊢ 0 ≤ ec s 0
  · simp [ec]
  --> h : 0 < r
  · exact (hi_ec s h).nn fun _ => by unfold gs; /-> ⊢ 0 ≤ 2 / √π * rexp (-x✝ ^ 2 * r ^ 2) -/ positivity
lemma ec_zero : ec 0 r = 1/r := by simp [ec, erf]
lemma ec_le (k : 0 ≤ s) (h : 0 < r) : ec s r ≤ gs (s^2) r / r := by
  have A := hi_ec s h
  --> A : HI (volume.restrict (Set.Ioi s)) (fun t => 2 / √π * gs (t ^ 2) r) (ec s r)
  have B := A.mp (ν := volume.restrict (.Ioi 0)) (e := .addRight s) (by
    --> ⊢ MeasurePreserving (⇑(MeasurableEquiv.addRight s)) (volume.restrict (Set.Ioi 0)) (volume.restrict (Set.Ioi s))
    simpa using (measurePreserving_add_right volume s).restrict_preimage (measurableSet_Ioi (a := s)))
  --> B : HI (volume.restrict (Set.Ioi 0)) (fun y => 2 / √π * gs ((MeasurableEquiv.addRight s) y ^ 2) r) (ec s r)
  refine (B.ae ((hi_ec 0 h).cm (gs (s^2) r)) (ae_restrict_of_forall_mem measurableSet_Ioi fun t (ht : 0 < t) => ?_)).trans_eq (by rw [ec_zero]; /-> ⊢ gs (s ^ 2) r * (1 / r) = gs (s ^ 2) r / r -/ ring)
  --> t : ℝ;  ht : 0 < t
  --> ⊢ 2 / √π * gs ((MeasurableEquiv.addRight s) t ^ 2) r ≤ gs (s ^ 2) r * (2 / √π * gs (t ^ 2) r)
  rw [mul_left_comm, ← gs_add]; simp only [gs, MeasurableEquiv.coe_addRight]; gcongr; /-> ⊢ s ^ 2 + t ^ 2 ≤ (t + s) ^ 2 -/ nlinarith
lemma ec_anti (h : 0 < x) (k : x ≤ y) : ec s y ≤ ec s x :=
  (hi_ec s (h.trans_le k)).le (hi_ec s h) fun t => by grw [gs_anti (sq_nonneg t) h.le k]
lemma Jf_anti (j : s ≤ l) (h : 0 ≤ x) (k : x ≤ y) : Jf l y - Jf s y ≤ Jf l x - Jf s x := by
  have i (r a b) : IntervalIntegrable (fun t => gs (t^2) r) volume a b := Continuous.intervalIntegrable (by fun_prop) _ _
  simp only [Jf_eq, ← mul_sub, intervalIntegral.integral_interval_sub_left (i _ _ _) (i _ _ _)]
  --> ⊢ 2 / √π * ∫ (t : ℝ) in s..l, gs (t ^ 2) y ≤ 2 / √π * ∫ (t : ℝ) in s..l, gs (t ^ 2) x
  grw [intervalIntegral.integral_mono j (i _ _ _) (i _ _ _) fun t => gs_anti (sq_nonneg t) h k]
lemma grid (g : ℕ → ℝ) (n) (h : g 0 ≤ r) (k : r < g n) : ∃ i < n, g i ≤ r ∧ r ≤ g (i+1) := by
  induction n with
  --> k : r < g 0  ⊢ ∃ i < 0, g i ≤ r ∧ r ≤ g (i + 1)
  | zero => linarith
  | succ n ih =>
    --> ih : r < g n → ∃ i < n, g i ≤ r ∧ r ≤ g (i + 1);  k : r < g (n + 1)
    --> ⊢ ∃ i < n + 1, g i ≤ r ∧ r ≤ g (i + 1)
    obtain c | c := lt_or_ge r (g n)
    --> c : r < g n
    · exact (ih c).imp fun i h => ⟨by omega, h.2⟩
    --> c : g n ≤ r
    · exact ⟨n, by omega, c, k.le⟩

def Th (a l x : ℝ) := ∑' n : ℤ, gs a (x+l*n)
lemma tail1 {D : ℝ} (ha : 0 < a) (hl : 0 < l) (hD : 0 < D) (h : D ≤ x) : ∃ S, HasSum (fun n : ℕ => gs a (x+l*n)) S ∧ S ≤ te a l D/2 := by
  have p : 0 < 2*a*l*D := by positivity
  have q := exp_lt_one_iff.2 (neg_neg_of_pos p)
  --> q : rexp (-(2 * a * l * D)) < 1
  have g := (hasSum_geometric_of_lt_one (exp_pos _).le q).mul_left (gs a D)
  --> g : HasSum (fun i => gs a D * rexp (-(2 * a * l * D)) ^ i) (gs a D * (1 - rexp (-(2 * a * l * D)))⁻¹)
  have b (n : ℕ) : gs a (x+l*n) ≤ gs a D * exp (-(2*a*l*D))^n := by
    grw [gs_anti (x := D+l*n) (y := x+l*n) ha.le (by positivity) (by linarith)]
    --> ⊢ gs a (D + l * ↑n) ≤ gs a D * rexp (-(2 * a * l * D)) ^ n
    simp only [gs, ← exp_nat_mul, ← exp_add, exp_le_exp]; /-> ⊢ -a * (D + l * ↑n) ^ 2 ≤ -a * D ^ 2 + ↑n * -(2 * a * l * D) -/ nlinarith [mul_nonneg ha.le (sq_nonneg (l*n))]
  have s := (g.summable.of_nonneg_of_le (fun _ => gs_nn) b).hasSum
  --> s : HasSum (fun x_1 => gs a (x + l * ↑x_1)) (∑' (b : ℕ), gs a (x + l * ↑b))
  refine ⟨_, s, (hasSum_le b s g).trans ?_⟩
  --> ⊢ gs a D * (1 - rexp (-(2 * a * l * D)))⁻¹ ≤ te a l D / 2
  unfold te; generalize 2*a*l*D = w at *
  --> w : ℝ;  p : 0 < w;  q : rexp (-w) < 1
  --> g : HasSum (fun i => gs a D * rexp (-w) ^ i) (gs a D * (1 - rexp (-w))⁻¹)
  --> b : ∀ (n : ℕ), gs a (x + l * ↑n) ≤ gs a D * rexp (-w) ^ n
  --> ⊢ gs a D * (1 - rexp (-w))⁻¹ ≤ 2 * gs a D * (1 + 1 / w) / 2
  have : (1-exp (-w))⁻¹ ≤ 1+1/w := by
    rw [inv_le_iff_one_le_mul₀ (by linarith), exp_neg]; grw [← add_one_le_exp w]; field_simp; /-> ⊢ w ≤ w + 1 - 1 -/ linarith
  nlinarith [gs_pos a D]
lemma sum_split {f : ℤ → ℝ} (J : ℕ) {A B} (h : HasSum (fun n : ℕ => f (n+J+1)) A) (k : HasSum (fun n : ℕ => f (-(n+J+1))) B) : HasSum f (A + Σ[j<2*J+1] f (j-J) + B) := by
  refine (Equiv.subRight (J:ℤ)).hasSum_iff.1 (.of_nat_of_neg_add_one ((hasSum_nat_add_iff _).1 ?_) ?_)
  --> ⊢ HasSum (fun n => (f ∘ ⇑(Equiv.subRight ↑J)) ↑(n + (2 * J + 1))) A
  · exact h.congr_fun fun n => by simp; /-> n : ℕ  ⊢ f (↑n + (2 * ↑J + 1) - ↑J) = f (↑n + ↑J + 1) -/ ring_nf
  --> ⊢ HasSum (fun n => (f ∘ ⇑(Equiv.subRight ↑J)) (-(↑n + 1))) B
  · exact k.congr_fun fun n => by simp; /-> n : ℕ  ⊢ f (-1 + -↑n - ↑J) = f (-1 + (-↑J + -↑n)) -/ ring_nf
lemma Th_aux {D : ℝ} (J : ℕ) (ha : 0 < a) (hl : 0 < l) (hD : 0 < D) (h : D + |x| ≤ l*(J+1)) : Summable (fun n : ℤ => gs a (x+l*n)) ∧ |Th a l x - th a l x J| ≤ te a l D := by
  obtain ⟨A, a1, a2⟩ := tail1 (x := l*(J+1)+x) ha hl hD (by linarith [neg_le_abs x])
  --> A : ℝ;  a1 : HasSum (fun n => gs a (l * (↑J + 1) + x + l * ↑n)) A;  a2 : A ≤ te a l D / 2
  obtain ⟨B, b1, b2⟩ := tail1 (x := l*(J+1)-x) ha hl hD (by linarith [le_abs_self x])
  --> B : ℝ;  b1 : HasSum (fun n => gs a (l * (↑J + 1) - x + l * ↑n)) B;  b2 : B ≤ te a l D / 2
  have := sum_split (f := fun n => gs a (x+l*n)) J (a1.congr_fun fun n => by push_cast; ring_nf) (b1.congr_fun fun n => by unfold gs; push_cast; /-> n : ℕ  ⊢ rexp (-a * (x + l * -(↑n + ↑J + 1)) ^ 2) = rexp (-a * (l * (↑J + 1) - x + l * ↑n) ^ 2) -/ ring_nf)
  --> this : HasSum (fun n => gs a (x + l * ↑n)) (A + ∑ j ∈ range (2 * J + 1), gs a (x + l * ↑(↑j - ↑J)) + B)
  refine ⟨this.summable, ?_⟩
  --> ⊢ |Th a l x - th a l x J| ≤ te a l D
  rw [Th, this.tsum_eq, th, abs_le]; push_cast
  --> ⊢ -te a l D ≤ A + ∑ x_1 ∈ range (2 * J + 1), gs a (x + l * (↑x_1 - ↑J)) + B - ∑ j ∈ range (2 * J + 1), gs a (x + l * (↑j - ↑J)) ∧ A + ∑ x_1 ∈ range (2 * J + 1), gs a (x + l * (↑x_1 - ↑J)) + B - ∑ j ∈ range (2 * J + 1), gs a (x + l * (↑j - ↑J)) ≤ te a l D
  constructor <;> linarith [a1.nonneg fun _ => gs_nn, b1.nonneg fun _ => gs_nn]
lemma Th_sum (ha : 0 < a) (hl : 0 < l) (x) : HasSum (fun n : ℤ => gs a (x+l*n)) (Th a l x) := by
  obtain ⟨J, h⟩ := exists_nat_ge (|x|/l)
  --> J : ℕ;  h : |x| / l ≤ ↑J
  exact (Th_aux J ha hl hl (by rw [div_le_iff₀ hl] at h; linarith)).1.hasSum
lemma Th_nn : 0 ≤ Th a l x := tsum_nonneg fun _ => gs_nn
lemma Th0 (ha : 0 < a) (hl : 0 < l) (h : y ≤ a*l^2) (k : 1 ≤ y) : Th a l 0 ≤ 1+3/exp y := by
  have := (abs_le.1 (Th_aux (x := 0) 0 ha hl hl (by simp)).2).2
  --> this : Th a l 0 - th a l 0 0 ≤ te a l l
  have e : te a l l ≤ 2*exp (-y)*(1+1/2) := by unfold te gs; /-> ⊢ 2 * rexp (-a * l ^ 2) * (1 + 1 / (2 * a * l * l)) ≤ 2 * rexp (-y) * (1 + 1 / 2) -/ gcongr <;> nlinarith
  rw [exp_neg] at e; simp [th] at this; rw [div_eq_mul_inv]; /-> e : te a l l ≤ 2 * (rexp y)⁻¹ * (1 + 1 / 2);  this : Th a l 0 ≤ te a l l + 1  ⊢ Th a l 0 ≤ 1 + 3 * (rexp y)⁻¹ -/ linarith
lemma poisson (ha : 0 < a) (hl : 0 < l) (x) : HasSum (fun m : ℤ => √(π/a)/l * (gs (1/(4*a)) (2*π/l*m) * cos (2*π/l*m*x))) (Th a l x) := by
  have p : 0 < π/a/l^2 := by positivity
  have := Complex.tsum_exp_neg_quadratic (a := (π/a/l^2:ℝ)) p (x/l*.I)
  --> this : ∑' (n : ℤ), Complex.exp (-↑π * ↑(π / a / l ^ 2) * ↑n ^ 2 + 2 * ↑π * (↑x / ↑l * Complex.I) * ↑n) = 1 / ↑(π / a / l ^ 2) ^ (1 / 2) * ∑' (n : ℤ), Complex.exp (-↑π / ↑(π / a / l ^ 2) * (↑n + Complex.I * (↑x / ↑l * Complex.I)) ^ 2)
  have ha' : (a:ℂ) ≠ 0 := mod_cast ha.ne'
  have hl' : (l:ℂ) ≠ 0 := mod_cast hl.ne'
  have e1 (n : ℤ) : -π*((π/a/l^2:ℝ):ℂ)*n^2+2*π*(x/l*.I)*n = (-(1/(4*a))*(2*π/l*n)^2:ℝ) + (2*π/l*n*x:ℝ)*.I := by push_cast; /-> ⊢ -↑π * (↑π / ↑a / ↑l ^ 2) * ↑n ^ 2 + 2 * ↑π * (↑x / ↑l * Complex.I) * ↑n = -(1 / (4 * ↑a)) * (2 * ↑π / ↑l * ↑n) ^ 2 + 2 * ↑π / ↑l * ↑n * ↑x * Complex.I -/ ring
  have e2 (n : ℤ) : Complex.exp (-π/((π/a/l^2:ℝ):ℂ)*(n+.I*(x/l*.I))^2) = gs a (x+l*(-n:ℤ)) := by
    rw [mul_left_comm, Complex.I_mul_I, gs]; push_cast; congr 1; field_simp; /-> ⊢ -(↑l * ↑n + -↑x) ^ 2 = -(↑x + -(↑l * ↑n)) ^ 2 -/ ring
  simp only [e1, e2, csqrt p.le, ← Complex.ofReal_tsum] at this
  --> this : ∑' (n : ℤ), Complex.exp (↑(-(1 / (4 * a)) * (2 * π / l * ↑n) ^ 2) + ↑(2 * π / l * ↑n * x) * Complex.I) = 1 / ↑√(π / a / l ^ 2) * ↑(∑' (a_1 : ℤ), gs a (x + l * ↑(-a_1)))
  rw [tsum_comp_neg fun n : ℤ => gs a (x+l*n), ← Th, sqrt_div' _ (sq_nonneg l), sqrt_sq hl.le, ← Summable.hasSum_iff] at this
  --> this : HasSum (fun n => …) (1 / ↑(√(π / a) / l) * ↑(Th a l x))
  · have k := (Complex.hasSum_re this).mul_left (√(π/a)/l)
    --> k : HasSum (fun i => √(π / a) / l * (Complex.exp (↑(-(1 / (4 * a)) * (2 * π / l * ↑i) ^ 2) + ↑(2 * π / l * ↑i * x) * Complex.I)).re) (√(π / a) / l * (1 / ↑(√(π / a) / l) * ↑(Th a l x)).re)
    simp only [Complex.exp_add, ← Complex.ofReal_exp, one_div (_:ℂ), ← Complex.ofReal_inv, Complex.re_ofReal_mul, Complex.exp_ofReal_mul_I_re, Complex.ofReal_re] at k
    --> k : HasSum (fun i => √(π / a) / l * (rexp … * cos (2 * π / l * ↑i * x))) (√(π / a) / l * ((√(π / a) / l)⁻¹ * Th a l x))
    rwa [mul_inv_cancel_left₀ (by positivity)] at k
  --> this : … = 1 / ↑(√(π / a) / l) * ↑(Th a l x)
  --> ⊢ Summable fun n => Complex.exp (↑(-(1 / (4 * a)) * (2 * π / l * ↑n) ^ 2) + ↑(2 * π / l * ↑n * x) * Complex.I)
  · refine .of_norm ?_
    --> ⊢ Summable fun a_1 => ‖Complex.exp (↑(-(1 / (4 * a)) * (2 * π / l * ↑a_1) ^ 2) + ↑(2 * π / l * ↑a_1 * x) * Complex.I)‖
    simpa only [Complex.exp_add, norm_mul, Complex.norm_exp_ofReal_mul_I, Complex.norm_exp_ofReal, mul_one, gs, zero_add] using (Th_sum (a := 1/(4*a)) (l := 2*π/l) (by positivity) (by positivity) 0).summable
lemma Th_le (ha : 0 < a) (hl : 0 < l) (x) : Th a l x ≤ Th a l 0 :=
  hasSum_le (fun m => by unfold gs; gcongr _*(_*?_); simp [cos_le_one]) (poisson ha hl x) (poisson ha hl 0)
lemma Th_flat (ha : 0 < a) (hl : 0 < l) (x) : |Th a l x - √(π/a)/l| ≤ √(π/a)/l * (Th (1/(4*a)) (2*π/l) 0 - 1) := by
  refine ((poisson ha hl x).sub (hasSum_ite_eq 0 _)).norm_le_of_bounded (((Th_sum (by positivity) (by positivity) 0).sub (hasSum_ite_eq 0 1)).mul_left _) fun m => ?_
  --> m : ℤ
  --> ⊢ ‖√(π / a) / l * (gs (1 / (4 * a)) (2 * π / l * ↑m) * cos (2 * π / l * ↑m * x)) - if m = 0 then √(π / a) / l else 0‖ ≤ √(π / a) / l * (gs (1 / (4 * a)) (0 + 2 * π / l * ↑m) - if m = 0 then 1 else 0)
  split_ifs with h
  --> h : m = 0  ⊢ ‖… - √(π / a) / l‖ ≤ √(π / a) / l * (… - 1)
  · simp [h]
  --> h : ¬m = 0  ⊢ ‖… - 0‖ ≤ √(π / a) / l * (… - 0)
  · simp only [sub_zero, zero_add, norm_mul, norm_eq_abs, gs_abs]; unfold gs
    --> ⊢ |√(π / a) / l| * (rexp (-(1 / (4 * a)) * (2 * π / l * ↑m) ^ 2) * |cos (2 * π / l * ↑m * x)|) ≤ √(π / a) / l * rexp (-(1 / (4 * a)) * (2 * π / l * ↑m) ^ 2)
    grw [abs_cos_le_one, abs_of_pos (by positivity), mul_one]
lemma fin_le_Th (ha : 0 < a) (hl : 0 < l) (x) (n) : Σ[j<n] gs a (x-l*j) ≤ Th a l 0 := by
  refine le_trans (le_of_eq_of_le ?_ (sum_le_hasSum ((range n).image fun j : ℕ => -(j:ℤ)) (fun _ _ => gs_nn) (Th_sum ha hl x))) (Th_le ha hl x)
  --> ⊢ ∑ j ∈ range n, gs a (x - l * ↑j) = ∑ i ∈ image (fun j => -↑j) (range n), gs a (x + l * ↑i)
  rw [sum_image (by simp [Set.InjOn])]; /-> ⊢ ∑ j ∈ range n, gs a (x - l * ↑j) = ∑ x_1 ∈ range n, gs a (x + l * ↑(-↑x_1)) -/ simp [sub_eq_add_neg]

def ces (n : ℕ) (f : ℤ → ℝ) := (Σ[i<n] Σ[j<n] f (i-j))/n
def cw (n : ℕ) (k : ℤ) : ℝ := (n-k.natAbs:ℕ)/n
lemma cw_le (n k) : 0 ≤ cw n k ∧ cw n k ≤ 1 := ⟨by unfold cw; positivity, div_le_one_of_le₀ (by simp) (by simp)⟩
lemma ces_eq (n f) : HasSum (fun k => cw n k * f k) (ces n f) := by
  refine ((hasSum_sum fun (i : ℕ) _ => hasSum_sum fun (j : ℕ) _ => hasSum_ite_eq (i-j:ℤ) (f (i-j))).div_const (n:ℝ)).congr_fun fun k => ?_
  --> k : ℤ
  --> ⊢ cw n k * f k = (∑ i ∈ range n, ∑ i_1 ∈ range n, if k = ↑i - ↑i_1 then f (↑i - ↑i_1) else 0) / ↑n
  rw [cw, div_mul_eq_mul_div, ← sum_product', ← sum_filter]; congr 1
  --> ⊢ ↑(n - k.natAbs) * f k = ∑ a ∈ range n ×ˢ range n with k = ↑a.1 - ↑a.2, f (↑a.1 - ↑a.2)
  trans Σ[i<n-k.natAbs] f k
  --> ⊢ ↑(n - k.natAbs) * f k = ∑ i ∈ range (n - k.natAbs), f k
  · simp
  --> ⊢ ∑ i ∈ range (n - k.natAbs), f k = ∑ a ∈ range n ×ˢ range n with k = ↑a.1 - ↑a.2, f (↑a.1 - ↑a.2)
  refine sum_nbij' (fun i => (i+k.toNat, i+(-k).toNat)) (fun p => min p.1 p.2) ?_ ?_ ?_ ?_ fun i _ => by congr 1; dsimp only; /-> i : ℕ;  x✝ : i ∈ range (n - k.natAbs)  ⊢ k = ↑(i + k.toNat) - ↑(i + (-k).toNat) -/ omega
  --> ⊢ ∀ a ∈ range (n - k.natAbs), (a + k.toNat, a + (-k).toNat) ∈ {a ∈ range n ×ˢ range n | k = ↑a.1 - ↑a.2}
  all_goals simp only [mem_filter, mem_product, mem_range, Prod.ext_iff]; intros; omega
lemma ces_le {f S} (h : HasSum f S) (k : ∀ i, 0 ≤ f i) (n) : ces n f ≤ S := hasSum_le (fun i => mul_le_of_le_one_left (k i) (cw_le n i).2) (ces_eq n f) h
lemma ces_nn {f} (k : ∀ i, 0 ≤ f i) (n) : 0 ≤ ces n f := (ces_eq n f).nonneg fun i => mul_nonneg (cw_le n i).1 (k i)
lemma cw_lim (k) : Tendsto (cw · k) atTop (𝓝 1) := by
  have := (tendsto_const_div_atTop_nhds_zero_nat (k.natAbs:ℝ)).const_sub 1
  --> this : Tendsto (fun x => 1 - ↑k.natAbs / ↑x) atTop (𝓝 (1 - 0))
  rw [sub_zero] at this
  --> this : Tendsto (fun x => 1 - ↑k.natAbs / ↑x) atTop (𝓝 1)
  refine this.congr' ((eventually_gt_atTop k.natAbs).mono fun n h => ?_)
  --> n : ℕ;  h : k.natAbs < n  ⊢ 1 - ↑k.natAbs / ↑n = (fun x => cw x k) n
  simp only [cw]; /-> ⊢ 1 - ↑k.natAbs / ↑n = ↑(n - k.natAbs) / ↑n -/ rw [Nat.cast_sub h.le, sub_div, div_self (by simp; /-> ⊢ ¬n = 0 -/ omega)]
lemma ces_lim {f S} (h : HasSum f S) : Tendsto (ces · f) atTop (𝓝 S) := by
  simp only [← (ces_eq _ f).tsum_eq, ← h.tsum_eq]
  --> ⊢ Tendsto (fun x => ∑' (b : ℤ), cw x b * f b) atTop (𝓝 (∑' (b : ℤ), f b))
  refine tendsto_tsum_of_dominated_convergence h.summable.norm (fun k => by simpa using (cw_lim k).mul_const (f k)) (.of_forall fun n k => ?_)
  --> n : ℕ;  k : ℤ  ⊢ ‖cw n k * f k‖ ≤ ‖f k‖
  grw [norm_mul, norm_of_nonneg (cw_le n k).1, (cw_le n k).2, one_mul]
lemma hi_wave (t x : ℝ) : HI volume (fun u => gs 1 u / √π * cos (2*t*u*x)) (gs (t^2) x) :=
  ((hi_cos one_pos 0 (2*t*x) 0).cm (1/√π)).to (fun u => by ring_nf) (by simp [gs]; field_simp; /-> ⊢ rexp (-(2 ^ 2 * t ^ 2 * x ^ 2 / 4)) = rexp (-(t ^ 2 * x ^ 2)) -/ ring_nf)
/-- The Gaussian as a superposition of products. -/
def cas (x : ℝ) := cos x + sin x
@[fun_prop] lemma cas_cont : Continuous cas := by unfold cas; fun_prop
lemma cas_le (x) : |cas x| ≤ 2 := by grw [cas, abs_add_le, abs_cos_le_one, abs_sin_le_one]; norm_num
lemma cas_mul (x y) : cas x * cas y = cos (x-y) + sin (x+y) := by simp only [cas, cos_sub, sin_add]; ring
lemma hi_cas (h : 0 < a) (x y : ℝ) : HI volume (fun u => gs a u * (cas (x*u) * cas (y*u))) (√(π/a) * gs (1/(4*a)) (x-y)) :=
  ((hi_cos h 0 (x-y) 0).sub (hi_cos h 0 (x+y) (π/2))).to (fun u => by rw [cos_add_pi_div_two, cas_mul]; ring_nf) (by simp)
lemma poisson_cas (ha : 0 < a) (hl : 0 < l) (x y) : HasSum (fun m : ℤ => √(π/a)/l * gs (1/(4*a)) (2*π/l*m) * (cas (2*π/l*m*x) * cas (2*π/l*m*y))) (Th a l (x-y)) := by
  obtain ⟨S, h⟩ : Summable fun m : ℤ => gs (1/(4*a)) (2*π/l*m) * sin (2*π/l*m*(x+y)) :=
    (Th_sum (a := 1/(4*a)) (l := 2*π/l) (by positivity) (by positivity) 0).summable.of_norm_bounded fun m => by simp [gs_pos, abs_sin_le_one]
  obtain rfl : S = 0 := by
    have := ((Equiv.neg ℤ).hasSum_iff.2 h).neg; simp only [Function.comp, Equiv.neg_apply, Int.cast_neg, mul_neg, neg_mul, sin_neg, gs_neg, neg_neg] at this
    --> this : HasSum (fun b => gs (1 / (4 * a)) (2 * π / l * ↑b) * sin (2 * π / l * ↑b * (x + y))) (-S)
    linarith [h.unique this]
  have := (poisson ha hl (x-y)).add (h.mul_left (√(π/a)/l))
  --> this : HasSum (fun b => √(π / a) / l * (gs (1 / (4 * a)) (2 * π / l * ↑b) * cos (2 * π / l * ↑b * (x - y))) + √(π / a) / l * (gs (1 / (4 * a)) (2 * π / l * ↑b) * sin (2 * π / l * ↑b * (x + y)))) (Th a l (x - y) + √(π / a) / l * 0)
  rw [mul_zero, add_zero] at this
  --> this : HasSum … (Th a l (x - y))
  exact this.congr_fun fun m => by rw [cas_mul]; /-> m : ℤ  ⊢ … * (cos (2 * π / l * ↑m * x - 2 * π / l * ↑m * y) + sin (2 * π / l * ↑m * x + 2 * π / l * ↑m * y)) = √(π / a) / l * (gs (1 / (4 * a)) (2 * π / l * ↑m) * cos (2 * π / l * ↑m * (x - y))) + √(π / a) / l * (gs (1 / (4 * a)) (2 * π / l * ↑m) * sin (2 * π / l * ↑m * (x + y))) -/ ring_nf
def wid (m v : ℝ) := m/√(1+v*m^2)
lemma Jf_pd {ι : Type} (s : Finset ι) {m : ℝ} (hm : 0 ≤ m) (v : ι → ℝ) (hv : ∀ i, 0 ≤ v i) (c : ι → V) : PS s fun i j => Jf (wid m (v i + v j)) (rr (c i - c j)) := by
  intro q
  --> q : ι → ℝ  ⊢ 0 ≤ qf s (fun i j => Jf (wid m (v i + v j)) (rr (c i - c j))) q
  have A {v} (h : 0 ≤ v) (r) : HI (volume.restrict (.Ioc 0 m)) (fun t => 2/√π * (gs (wid t v^2) r * (1/√(1+v*t^2))^3)) (Jf (wid m v) r) := by
    have n (t : ℝ) : √(1+v*t^2) ≠ 0 := by positivity
    rw [Jf_eq]; refine HI.cm ⟨Continuous.integrableOn_Ioc (by unfold wid; fun_prop (disch := exact n)), ?_⟩ _
    --> ⊢ ∫ (x : ℝ) in Set.Ioc 0 m, gs (wid x v ^ 2) r * (1 / √(1 + v * x ^ 2)) ^ 3 = ∫ (t : ℝ) in 0..wid m v, gs (t ^ 2) r
    rw [← intervalIntegral.integral_of_le hm]
    --> ⊢ ∫ (x : ℝ) in 0..m, gs (wid x v ^ 2) r * (1 / √(1 + v * x ^ 2)) ^ 3 = ∫ (t : ℝ) in 0..wid m v, gs (t ^ 2) r
    refine (intervalIntegral.integral_comp_mul_deriv (g := fun t => gs (t^2) r) (f := (wid · v)) (fun t _ => ?_) (Continuous.continuousOn (by fun_prop (disch := exact n))) (by fun_prop)).trans (by simp [wid])
    --> t : ℝ;  x✝ : t ∈ Set.uIcc 0 m  ⊢ HasDerivAt (fun x => wid x v) ((1 / √(1 + v * t ^ 2)) ^ 3) t
    refine ((hasDerivAt_id' t).fun_div ((((hasDerivAt_pow 2 t).const_mul v).const_add 1).sqrt (by positivity)) (n t)).congr_deriv ?_
    --> ⊢ (1 * √(1 + v * t ^ 2) - t * (v * (↑2 * t ^ (2 - 1)) / (2 * √(1 + v * t ^ 2)))) / √(1 + v * t ^ 2) ^ 2 = (1 / √(1 + v * t ^ 2)) ^ 3
    have e := sq_sqrt (x := 1+v*t^2) (by positivity)
    --> e : √(1 + v * t ^ 2) ^ 2 = 1 + v * t ^ 2
    have := n t
    --> this : √(1 + v * t ^ 2) ≠ 0
    generalize √(1+v*t^2) = w at *; norm_num; field_simp; /-> w : ℝ;  e : w ^ 2 = 1 + v * t ^ 2;  this : w ≠ 0  ⊢ w ^ 2 - t ^ 2 * v = 1 -/ linarith
  refine ((HI.sum s fun i _ => HI.sum s fun j _ => (A (add_nonneg (hv i) (hv j)) (rr (c i - c j))).cm (q i*q j)).nn fun t => ?_).trans_eq (by unfold qf; /-> ⊢ ∑ i ∈ s, ∑ i_1 ∈ s, q i * q i_1 * Jf (wid m (v i + v i_1)) (rr (c i - c i_1)) = ∑ i ∈ s, ∑ j ∈ s, q i * … i j * q j -/ sum_perm)
  --> t : ℝ
  --> ⊢ 0 ≤ ∑ i ∈ s, ∑ i_1 ∈ s, q i * q i_1 * (2 / √π * (gs (wid t (v i + v i_1) ^ 2) (rr (c i - c i_1)) * (1 / √(1 + (v i + v i_1) * t ^ 2)) ^ 3))
  have B (i j d) : HI volume (fun u => gs 1 u/√π * ((gs (v i*t^2) u * cas (2*t*c i d*u)) * (gs (v j*t^2) u * cas (2*t*c j d*u)))) (gs (wid t (v i+v j)^2) ((c i-c j) d) * (1/√(1+(v i+v j)*t^2))) := by
    have p : 0 < 1+(v i+v j)*t^2 := by have := hv i; have := hv j; /-> this✝ : 0 ≤ v i;  this : 0 ≤ v j -/ positivity
    refine ((hi_cas p (2*t*c i d) (2*t*c j d)).cm (1/√π)).to (fun u => by simp only [add_mul, gs_add]; ring) ?_
    --> ⊢ 1 / √π * (√(π / (1 + (v i + v j) * t ^ 2)) * gs (1 / (4 * (1 + (v i + v j) * t ^ 2))) (2 * t * c i d - 2 * t * c j d)) = … * (1 / √(1 + (v i + v j) * t ^ 2))
    rw [wid, div_pow, sq_sqrt p.le, sqrt_div pi_nonneg]
    --> ⊢ 1 / √π * (√π / √(1 + (v i + v j) * t ^ 2) * …) = gs (t ^ 2 / (1 + (v i + v j) * t ^ 2)) ((c i - c j) d) * (1 / √(1 + (v i + v j) * t ^ 2))
    generalize 1+(v i+v j)*t^2 = w at p; simp only [gs, Pi.sub_apply]; field_simp; /-> w : ℝ;  p : 0 < w  ⊢ rexp (-(2 ^ 2 * t ^ 2 * (c i d - c j d) ^ 2 / (4 * w))) = rexp (-(t ^ 2 * (c i d - c j d) ^ 2 / w)) -/ ring_nf
  have := (HI.wsq (s := s) (g := fun u : V => ∏ d, gs 1 (u d)/√π) (f := fun i u => ∏ d, gs (v i*t^2) (u d) * cas (2*t*c i d*u d))
    (fun i _ j _ => (HI.pi (B i j)).to (fun u => by simp only [prod_mul_distrib]) rfl) q).nn fun u => by unfold gs; /-> u : V  ⊢ 0 ≤ (∏ d, rexp (-1 * u d ^ 2) / √π) * (∑ i ∈ s, q i * ∏ d, rexp (-(v i * t ^ 2) * u d ^ 2) * cas (2 * t * c i d * u d)) ^ 2 -/ positivity
  --> this : 0 ≤ qf s (fun i j => ∏ i_1, gs (wid t (v i + v j) ^ 2) ((c i - c j) i_1) * (1 / √(1 + (v i + v j) * t ^ 2))) q
  refine (mul_nonneg (a := 2/√π) (by positivity) this).trans_eq ?_
  --> ⊢ 2 / √π * qf s (fun i j => ∏ i_1, gs (wid t (v i + v j) ^ 2) ((c i - c j) i_1) * (1 / √(1 + (v i + v j) * t ^ 2))) q = …
  simp only [qf, gs_rr, Fin.prod_univ_three, mul_sum]; sum_perm

end Z
end

/-! ## KA -/
noncomputable section open MeasureTheory Finset Real Filter Topology Numerics set_option maxHeartbeats 1000000 set_option autoImplicit false namespace Z
def fs (s o : ℕ) := o+(o+s)%2
def ss (s o : ℕ) : ℝ := if (o+s)%2 = 0 then 1 else -1
def cs (p : ℕ) (x : ℝ) := if p = 0 then cos x else sin x
def ang (K m : ℕ) := π*m/(2*K+1)
def T1 (K s m p j : ℕ) := √((if m = 0 then 1 else 2)/(2*K+1)) * cs p (ang K m*(2*j+s:ℕ))
def P1 (s j p o : ℕ) := if fs s o = 2*j+s then ss s o^p else 0
def E1 (K s m p o : ℕ) := T1 K s m p (fs s o/2) * ss s o^p
def nv (K s p j : ℕ) : ℝ := (1+(-1)^p*if j+j+s = 0 ∨ j+j+s = 2*K+1 then 1 else 0)/2
variable {K s p : ℕ}
lemma dirichlet (h : ℤ) (k : h.natAbs ≤ 2*K+1) : Σ[m<K+1] (if m = 0 then 1 else 2)/(2*K+1) * cos (2*ang K m*h) = if h = 0 ∨ h.natAbs = 2*K+1 then 1 else 0 := by
  have A (y : ℝ) (K : ℕ) : sin y * Σ[m<K+1] (if m = 0 then 1 else 2) * cos (2*m*y) = sin ((2*K+1)*y) := by
    induction K with
    --> k : h.natAbs ≤ 2 * K + 1
    --> ⊢ sin y * ∑ m ∈ range (0 + 1), (if m = 0 then 1 else 2) * cos (2 * ↑m * y) = sin ((2 * ↑0 + 1) * y)
    | zero => simp
    | succ K ih =>
      --> ih : sin y * ∑ m ∈ range (K + 1), (if m = 0 then 1 else 2) * cos (2 * ↑m * y) = sin ((2 * ↑K + 1) * y)
      --> ⊢ sin y * ∑ m ∈ range (K + 1 + 1), (if m = 0 then 1 else 2) * cos (2 * ↑m * y) = sin ((2 * ↑(K + 1) + 1) * y)
      rw [sum_range_succ, mul_add, ih, show (2*K+1)*y = 2*(K+1:ℕ)*y-y by push_cast; ring, add_one_mul, sin_add, sin_sub]; simp; /-> ⊢ sin (2 * (↑K + 1) * y) * cos y - cos (2 * (↑K + 1) * y) * sin y + sin y * (2 * cos (2 * (↑K + 1) * y)) = sin (2 * (↑K + 1) * y) * cos y + cos (2 * (↑K + 1) * y) * sin y -/ ring
  have e (m) : 2*ang K m*h = 2*m*(π*h/(2*K+1)) := by unfold ang; /-> ⊢ 2 * (π * ↑m / (2 * ↑K + 1)) * ↑h = 2 * ↑m * (π * ↑h / (2 * ↑K + 1)) -/ ring
  simp only [div_mul_eq_mul_div, ← sum_div, e]; rw [div_eq_iff (by positivity)]
  --> ⊢ ∑ i ∈ range (K + 1), (if i = 0 then 1 else 2) * cos (2 * ↑i * (π * ↑h / (2 * ↑K + 1))) = (if h = 0 ∨ h.natAbs = 2 * K + 1 then 1 else 0) * (2 * ↑K + 1)
  split_ifs with z
  --> z : h = 0 ∨ h.natAbs = 2 * K + 1
  --> ⊢ ∑ i ∈ range (K + 1), (if i = 0 then 1 else 2) * cos (2 * ↑i * (π * ↑h / (2 * ↑K + 1))) = 1 * (2 * ↑K + 1)
  · obtain ⟨q, rfl⟩ : (2*K+1:ℤ) ∣ h := by obtain z | z := z; simp [z]; /-> z : h.natAbs = 2 * K + 1 -/ exact Int.natAbs_dvd_natAbs.1 (dvd_of_eq (by omega))
    --> ⊢ ∑ i ∈ range (K + 1), (if i = 0 then 1 else 2) * cos (2 * ↑i * (π * ↑((2 * ↑K + 1) * q) / (2 * ↑K + 1))) = 1 * (2 * ↑K + 1)
    have this (m : ℕ) : cos (2*m*(π*((2*K+1)*q:ℤ)/(2*K+1))) = 1 := Eq.trans (congrArg _ (by push_cast; field_simp)) (cos_int_mul_two_pi (m*q))
    simp only [this]; /-> ⊢ ∑ x ∈ range (K + 1), (if x = 0 then 1 else 2) * 1 = 1 * (2 * ↑K + 1) -/ simp [sum_range_succ', mul_comm]
  --> z : ¬(h = 0 ∨ h.natAbs = 2 * K + 1)
  --> ⊢ ∑ i ∈ range (K + 1), (if i = 0 then 1 else 2) * cos (2 * ↑i * (π * ↑h / (2 * ↑K + 1))) = 0 * (2 * ↑K + 1)
  rw [zero_mul]; refine (mul_eq_zero.1 ((A _ _).trans (Eq.trans (congrArg _ (by field_simp)) (sin_int_mul_pi h)))).resolve_left fun n => ?_
  --> n : sin (π * ↑h / (2 * ↑K + 1)) = 0  ⊢ False
  obtain ⟨q, n⟩ := sin_eq_zero_iff.1 n
  --> q : ℤ;  n : ↑q * π = π * ↑h / (2 * ↑K + 1)
  field_simp at n; norm_cast at n
  --> n : q * ↑(2 * K + 1) = h
  exact z (.inl (Int.eq_zero_of_dvd_of_natAbs_lt_natAbs (Dvd.intro_left _ n) (by omega)))
lemma T1_o (hs : s < 2) (hp : p < 2) {i j} (a : i < K+1) (b : j < K+1) : Σ[m<K+1] T1 K s m p i * T1 K s m p j = if i = j then nv K s p i else 0 := by
  refine Eq.trans ?_ ((congrArg₂ (fun x y : ℝ => (x+(-1)^p*y)/2) (dirichlet (K := K) (i-j) (by omega)) (dirichlet (K := K) (i+j+s) (by omega))).trans ?_)
  --> ⊢ … = (∑ m ∈ range (K + 1), (if m = 0 then 1 else 2) / (2 * ↑K + 1) * cos (2 * ang K m * ↑(↑i - ↑j)) + (-1) ^ p * ∑ m ∈ range (K + 1), (if m = 0 then 1 else 2) / (2 * ↑K + 1) * cos (2 * ang K m * ↑(↑i + ↑j + ↑s))) / 2
  · simp only [mul_sum, ← sum_add_distrib, sum_div]; refine pull0 fun m _ => ?_
    --> m : ℕ;  x✝ : m ∈ range (K + 1)
    --> ⊢ T1 K s m p i * T1 K s m p j = (… + (-1) ^ p * (… * cos (2 * ang K m * ↑(↑i + ↑j + ↑s)))) / 2
    rw [T1, T1, mul_mul_mul_comm, mul_self_sqrt (by positivity), show 2*ang K m*(i-j:ℤ) = ang K m*(2*i+s:ℕ)-ang K m*(2*j+s:ℕ) by push_cast; /-> ⊢ 2 * ang K m * (↑i - ↑j) = ang K m * (2 * ↑i + ↑s) - ang K m * (2 * ↑j + ↑s) -/ ring,
      show 2*ang K m*(i+j+s:ℤ) = ang K m*(2*i+s:ℕ)+ang K m*(2*j+s:ℕ) by push_cast; ring, cos_add, cos_sub]
    --> ⊢ … * (cs p (ang K m * ↑(2 * i + s)) * cs p (ang K m * ↑(2 * j + s))) = (… * (cos (ang K m * ↑(2 * i + s)) * cos (ang K m * ↑(2 * j + s)) + sin (ang K m * ↑(2 * i + s)) * sin (ang K m * ↑(2 * j + s))) + (-1) ^ p * ((if m = 0 then 1 else 2) / (2 * ↑K + 1) * (cos (ang K m * ↑(2 * i + s)) * cos (ang K m * ↑(2 * j + s)) - sin (ang K m * ↑(2 * i + s)) * sin (ang K m * ↑(2 * j + s))))) / 2
    interval_cases p <;> simp only [cs, one_ne_zero, if_true, if_false] <;> ring
  --> ⊢ ((if ↑i - ↑j = 0 ∨ (↑i - ↑j).natAbs = 2 * K + 1 then 1 else 0) + (-1) ^ p * if ↑i + ↑j + ↑s = 0 ∨ (↑i + ↑j + ↑s).natAbs = 2 * K + 1 then 1 else 0) / 2 = if i = j then nv K s p i else 0
  · unfold nv; /-> ⊢ … = if i = j then (1 + (-1) ^ p * if i + i + s = 0 ∨ i + i + s = 2 * K + 1 then 1 else 0) / 2 else 0 -/ split_ifs <;> first | omega | simp
lemma E1_o (hs : s < 2) {i j} (a : i < 2*K+1) (b : j < 2*K+1) : Σ[p<2] Σ[m<K+1] E1 K s m p i * E1 K s m p j = if i = j then 1 else 0 := by
  simp only [E1, mul_mul_mul_comm (T1 ..), ← sum_mul]
  --> ⊢ ∑ x ∈ range 2, (∑ i_1 ∈ range (K + 1), T1 K s i_1 x (fs s i / 2) * T1 K s i_1 x (fs s j / 2)) * (ss s i ^ x * ss s j ^ x) = if i = j then 1 else 0
  rw [rc fun p hp => by rw [T1_o hs hp (by unfold fs; omega) (by unfold fs; /-> p : ℕ;  hp : p < 2  ⊢ (j + (j + s) % 2) / 2 < K + 1 -/ omega)]]
  --> ⊢ ∑ i_1 ∈ range 2, (if fs s i / 2 = fs s j / 2 then nv K s i_1 (fs s i / 2) else 0) * (ss s i ^ i_1 * ss s j ^ i_1) = if i = j then 1 else 0
  simp only [sum_range_succ, sum_range_zero, nv, ss, zero_add, pow_zero, pow_one, mul_one]
  --> ⊢ (if fs s i / 2 = fs s j / 2 then (1 + 1 * if fs s i / 2 + fs s i / 2 + s = 0 ∨ fs s i / 2 + fs s i / 2 + s = 2 * K + 1 then 1 else 0) / 2 else 0) + (if fs s i / 2 = fs s j / 2 then (1 + -1 * if fs s i / 2 + fs s i / 2 + s = 0 ∨ fs s i / 2 + fs s i / 2 + s = 2 * K + 1 then 1 else 0) / 2 else 0) * ((if (i + s) % 2 = 0 then 1 else -1) * if (j + s) % 2 = 0 then 1 else -1) = if i = j then 1 else 0
  have : fs s i = i+(i+s)%2 ∧ fs s j = j+(j+s)%2 := ⟨rfl, rfl⟩
  split_ifs <;> first | omega | norm_num
lemma E1_eq (hs : s < 2) (hp : p < 2) (m o) : E1 K s m p o = √((if m = 0 then 1 else 2)/(2*K+1)) * cs p (ang K m*(ss s o*fs s o)) := by
  rw [E1, T1, show 2*(fs s o/2)+s = fs s o by unfold fs; omega, mul_assoc]; congr 1
  --> ⊢ cs p (ang K m * ↑(fs s o)) * ss s o ^ p = cs p (ang K m * (ss s o * ↑(fs s o)))
  unfold ss; /-> ⊢ cs p (ang K m * ↑(fs s o)) * (if (o + s) % 2 = 0 then 1 else -1) ^ p = cs p (ang K m * ((if (o + s) % 2 = 0 then 1 else -1) * ↑(fs s o))) -/ interval_cases p <;> split_ifs <;> simp [cs]
lemma E1_rot (hp : p < 2) (m o) : E1 K 1 m p o = Σ[q<2] Rt (cos (ang K m)) (sin (ang K m)) p q * E1 K 0 m q o := by
  have : ss 1 o*fs 1 o = -(1+ss 0 o*fs 0 o) := by obtain h | h := o.mod_two_eq_zero_or_one <;> simp [ss, fs, Nat.add_mod, h] <;> ring
  rw [sum_range_succ, sum_range_one, E1_eq, E1_eq, E1_eq, this, mul_neg, mul_add] <;> try omega
  --> ⊢ √((if m = 0 then 1 else 2) / (2 * ↑K + 1)) * cs p (-(ang K m * 1 + ang K m * (ss 0 o * ↑(fs 0 o)))) = Rt (cos (ang K m)) (sin (ang K m)) p 0 * (√((if m = 0 then 1 else 2) / (2 * ↑K + 1)) * cs 0 (ang K m * (ss 0 o * ↑(fs 0 o)))) + Rt (cos (ang K m)) (sin (ang K m)) p 1 * (√((if m = 0 then 1 else 2) / (2 * ↑K + 1)) * cs 1 (ang K m * (ss 0 o * ↑(fs 0 o))))
  generalize √_ = w; /-> w : ℝ  ⊢ w * … = … * (w * …) + … * (w * …) -/ interval_cases p <;> simp [cs, Rt, cos_add, sin_add] <;> ring
lemma E1_T (hs : s < 2) (m p) {o} (h : o < 2*K+1) : E1 K s m p o = Σ[j<K+1] T1 K s m p j * P1 s j p o := by
  have this (j) : fs s o = 2*j+s ↔ fs s o/2 = j := by unfold fs; /-> ⊢ o + (o + s) % 2 = 2 * j + s ↔ (o + (o + s) % 2) / 2 = j -/ omega
  simp only [P1, this, mul_ite, mul_zero, sum_ite_eq]; /-> ⊢ E1 K s m p o = if fs s o / 2 ∈ range (K + 1) then T1 K s m p (fs s o / 2) * ss s o ^ p else 0 -/ rw [if_pos (mem_range.2 (by unfold fs; omega)), E1]
lemma E1_odd (hs : s < 2) (m) (f : ℕ → ℝ) : Σ[o<2*K+1] E1 K s m 1 o * f (fs s o) = 0 := by
  let g (o) := min (2*fs s o-1-o) (2*K)
  have A (o) (h : o ∈ range (2*K+1)) : E1 K s m 1 o * f (fs s o) + E1 K s m 1 (g o) * f (fs s (g o)) = 0 := by
    rw [mem_range] at h
    --> h : o < 2 * K + 1
    simp only [E1_eq hs one_lt_two, show fs s (g o) = fs s o by unfold g fs; omega]; generalize √_ = w
    --> w : ℝ
    --> ⊢ w * cs 1 (ang K m * (ss s o * ↑(fs s o))) * f (fs s o) + w * cs 1 (ang K m * (ss s (g o) * ↑(fs s o))) * f (fs s o) = 0
    obtain k | k | k : fs s o = 0 ∨ fs s o = 2*K+1 ∨ ((g o+s)%2 = 0 ↔ ¬(o+s)%2 = 0) := by unfold g fs; /-> ⊢ o + (o + s) % 2 = 0 ∨ o + (o + s) % 2 = 2 * K + 1 ∨ ((min (2 * (o + (o + s) % 2) - 1 - o) (2 * K) + s) % 2 = 0 ↔ ¬(o + s) % 2 = 0) -/ omega
    · simp [k, cs]
    · have : ang K m*fs s o = m*π := by rw [k, ang]; push_cast; /-> ⊢ π * ↑m / (2 * ↑K + 1) * (2 * ↑K + 1) = ↑m * π -/ field_simp
      unfold ss; /-> ⊢ w * cs 1 (ang K m * ((if (o + s) % 2 = 0 then 1 else -1) * ↑(fs s o))) * f (fs s o) + w * cs 1 (ang K m * ((if (g o + s) % 2 = 0 then 1 else -1) * ↑(fs s o))) * f (fs s o) = 0 -/ split_ifs <;> simp [cs, this]
    · simp only [ss, k]; /-> ⊢ w * cs 1 (ang K m * ((if (o + s) % 2 = 0 then 1 else -1) * ↑(fs s o))) * f (fs s o) + w * cs 1 (ang K m * ((if ¬(o + s) % 2 = 0 then 1 else -1) * ↑(fs s o))) * f (fs s o) = 0 -/ split_ifs <;> simp [cs]
  refine sum_involution (fun o _ => g o) A (fun o h k e => k (by have := A o h; rw [e] at this; linarith)) (by simp [g]) fun o h => ?_
  --> o : ℕ;  h : o ∈ range (2 * K + 1)  ⊢ g (g o) = o
  rw [mem_range] at h
  --> h : o < 2 * K + 1
  change min (2*fs s (g o)-1-g o) _ = _
  --> ⊢ min (2 * fs s (g o) - 1 - g o) (2 * K) = o
  rw [show fs s (g o) = fs s o by unfold g fs; omega]; unfold g fs; /-> ⊢ min (2 * (o + (o + s) % 2) - 1 - min (2 * (o + (o + s) % 2) - 1 - o) (2 * K)) (2 * K) = o -/ omega
lemma tb2 (p d) : tb p d < 2 := Nat.mod_lt _ two_pos
lemma sum8 (f : (Fin 3 → ℕ) → ℝ) : ∑ p ∈ cube 2, f p = Σ[p<8] f fun d => tb p d := by
  rw [show cube 2 = (range 8).image fun p (d : Fin 3) => tb p d by decide, sum_image (by decide)]
lemma qf_frame {ι κ α : Type} [DecidableEq κ] {S : Finset ι} {T : Finset κ} {A : ι → κ → ℝ} {n : κ → ℝ} (h : ∀ i ∈ T, ∀ j ∈ T, ∑ m ∈ S, A m i * A m j = if i = j then n i else 0) (U : Finset α) (M) (x : κ → α → ℝ) :
    ∑ m ∈ S, qf U M (fun a => ∑ i ∈ T, A m i * x i a) = ∑ i ∈ T, n i * qf U M (x i) := by
  trans ∑ i ∈ T, ∑ j ∈ T, (∑ m ∈ S, A m i * A m j) * ∑ a ∈ U, ∑ b ∈ U, x i a * M a b * x j b
  --> ⊢ … = ∑ i ∈ T, ∑ j ∈ T, (∑ m ∈ S, A m i * A m j) * ∑ a ∈ U, ∑ b ∈ U, x i a * M a b * x j b
  · unfold qf; /-> ⊢ ∑ m ∈ S, ∑ i ∈ U, ∑ j ∈ U, (fun a => ∑ i ∈ T, A m i * x i a) i * M i j * (fun a => ∑ i ∈ T, A m i * x i a) j = … -/ sring
  --> ⊢ ∑ i ∈ T, ∑ j ∈ T, (∑ m ∈ S, A m i * A m j) * ∑ a ∈ U, ∑ b ∈ U, x i a * M a b * x j b = ∑ i ∈ T, n i * qf U M (x i)
  · simp +contextual [h, qf]
abbrev I3 := Fin 3 → ℕ
def E3 (K s) (m : I3) (p) (o : I3) := ∏ d : Fin 3, E1 K s (m d) (tb p d) (o d)
def XB (K) (x : I3 → ℕ → ℝ) (s m p a) := ∑ o ∈ cube (2*K+1), E3 K s m p o * x o a
def YY (K : ℕ) (x : I3 → ℕ → ℝ) (s) (j : I3) (p a) := ∑ o ∈ cube (2*K+1), (∏ d : Fin 3, P1 s (j d) (tb p d) (o d)) * x o a
lemma parseval (hs : s < 2) (U M x) : ∑ m ∈ cube (K+1), Σ[p<8] qf U M (XB K x s m p) = ∑ o ∈ cube (2*K+1), qf U M (x o) := by
  rw [← sum_product_right']
  --> ⊢ ∑ x_1 ∈ range 8 ×ˢ cube (K + 1), qf U M (XB K x s x_1.2 x_1.1) = ∑ o ∈ cube (2 * K + 1), qf U M (x o)
  refine (qf_frame (n := fun _ => ∏ d : Fin 3, 1) (A := fun (m : ℕ × I3) => E3 K s m.2 m.1) (fun i a j b => ?_) _ _ _).trans (by simp)
  --> i : I3;  a : i ∈ cube (2 * K + 1);  j : I3;  b : j ∈ cube (2 * K + 1)
  --> ⊢ ∑ m ∈ range 8 ×ˢ cube (K + 1), E3 K s m.2 m.1 i * E3 K s m.2 m.1 j = if i = j then ∏ d, 1 else 0
  simp only [← prod_delta, ← fun d => E1_o hs (mem_cube.1 a d) (mem_cube.1 b d), prod_pw, sum8, sum_product, prod_mul_distrib, E3]
lemma parseval2 (hs : s < 2) (U M x p) (f : ℕ → ℕ) : ∑ m ∈ cube (K+1), qf U M (fun a => XB K x s m p (f a)) = ∑ j ∈ cube (K+1), (∏ d : Fin 3, nv K s (tb p d) (j d)) * qf U M fun a => YY K x s j p (f a) := by
  refine Eq.trans (pull0 fun m _ => qf_congr' fun a _ => ?_) (qf_frame (A := fun (m j : I3) => ∏ d : Fin 3, T1 K s (m d) (tb p d) (j d)) (fun i a j b => ?_) _ _ _)
  --> m : Fin 3 → ℕ;  x✝¹ : m ∈ cube (K + 1);  a : ℕ;  x✝ : a ∈ U
  --> ⊢ XB K x s m p (f a) = ∑ i ∈ cube (K + 1), (∏ d, T1 K s (m d) (tb p ↑d) (i d)) * YY K x s i p (f a)
  · simp only [YY, mul_sum]; refine (pull1 fun o h => ?_).symm
    --> o : Fin 3 → ℕ;  h : o ∈ cube (2 * K + 1)
    --> ⊢ ∑ j ∈ cube (K + 1), (∏ d, T1 K s (m d) (tb p ↑d) (j d)) * ((∏ d, P1 s (j d) (tb p ↑d) (o d)) * x o (f a)) = E3 K s m p o * x o (f a)
    simp only [E3, fun m p d => E1_T hs m p (mem_cube.1 h d), prod_pw, prod_mul_distrib]; /-> ⊢ … = (∑ x ∈ pw 3 (range (K + 1)), (∏ x_1, T1 K s (m x_1) (tb p ↑x_1) (x x_1)) * ∏ x_1, P1 s (x x_1) (tb p ↑x_1) (o x_1)) * x o (f a) -/ sring
  --> i : I3;  a : i ∈ cube (K + 1);  j : I3;  b : j ∈ cube (K + 1)
  --> ⊢ ∑ m ∈ cube (K + 1), (∏ d, T1 K s (m d) (tb p ↑d) (i d)) * ∏ d, T1 K s (m d) (tb p ↑d) (j d) = if i = j then ∏ d, nv K s (tb p ↑d) (i d) else 0
  · simp only [← prod_delta, ← fun d : Fin 3 => T1_o hs (tb2 p d) (mem_cube.1 a d) (mem_cube.1 b d), prod_pw, prod_mul_distrib]
lemma E3_bessel (hs : s < 2) {m} (h : m ∈ cube (K+1)) (z : ℕ → ℝ) : ∑ o ∈ cube (2*K+1), (Σ[p<8] z p * E3 K s m p o)^2 ≤ Σ[p<8] z p^2 := by
  let x (o) (_ : ℕ) := Σ[p<8] z p * E3 K s m p o
  have A := parseval (K := K) hs {0} (fun _ _ => 1) x
  --> A : ∑ m ∈ cube (K + 1), ∑ p ∈ range 8, qf {0} (fun x x_1 => 1) (XB K x s m p) = ∑ o ∈ cube (2 * K + 1), qf {0} (fun x x_1 => 1) (x o)
  simp only [qf, sum_singleton, mul_one, ← sq] at A
  --> A : ∑ x_1 ∈ cube (K + 1), ∑ p ∈ range 8, XB K x s x_1 p 0 ^ 2 = ∑ o ∈ cube (2 * K + 1), x o 0 ^ 2
  have B := (single_le_sum (fun _ _ => by positivity) h).trans_eq A
  --> B : ∑ p ∈ range 8, XB K x s m p 0 ^ 2 ≤ ∑ o ∈ cube (2 * K + 1), x o 0 ^ 2
  have C : ∑ o ∈ cube (2*K+1), x o 0^2 = Σ[p<8] z p * XB K x s m p 0 := by simp only [XB, x]; /-> ⊢ ∑ x ∈ cube (2 * K + 1), (∑ p ∈ range 8, z p * E3 K s m p x) ^ 2 = ∑ x ∈ range 8, z x * ∑ x_1 ∈ cube (2 * K + 1), E3 K s m x x_1 * ∑ p ∈ range 8, z p * E3 K s m p x_1 -/ sring
  have D := rl (n := 8) fun p _ => two_mul_le_add_sq (z p) (XB K x s m p 0)
  --> D : ∑ i ∈ range 8, 2 * z i * XB K x s m i 0 ≤ ∑ i ∈ range 8, (z i ^ 2 + XB K x s m i 0 ^ 2)
  simp only [mul_assoc, ← mul_sum, sum_add_distrib] at D
  --> D : 2 * ∑ i ∈ range 8, z i * XB K x s m i 0 ≤ ∑ x ∈ range 8, z x ^ 2 + ∑ x_1 ∈ range 8, XB K x s m x_1 0 ^ 2
  change ∑ o ∈ _, x o 0^2 ≤ _; /-> ⊢ ∑ o ∈ cube (2 * K + 1), x o 0 ^ 2 ≤ ∑ p ∈ range 8, z p ^ 2 -/ linarith
lemma XB_rot (x) (m : I3) (p a) : XB K x 1 m p a = Σ[q<8] (∏ d : Fin 3, Rt (cos (ang K (m d))) (sin (ang K (m d))) (tb p d) (tb q d)) * XB K x 0 m q a := by
  simp only [XB, E3, E1_rot (tb2 _ _), prod_pw, sum8, prod_mul_distrib]; /-> ⊢ ∑ x_1 ∈ cube (2 * K + 1), (∑ x ∈ range 8, (∏ x_2, Rt (cos (ang K (m x_2))) (sin (ang K (m x_2))) (tb p ↑x_2) (tb x ↑x_2)) * ∏ x_2, E1 K 0 (m x_2) (tb x ↑x_2) (x_1 x_2)) * x x_1 a = ∑ q ∈ range 8, … * ∑ o ∈ cube (2 * K + 1), (∏ d, E1 K 0 (m d) (tb q ↑d) (o d)) * x o a -/ sring
lemma E3_odd (hs : s < 2) (k : Fin 3) (h : tb p k = 1) (m) (f : ℕ → I3 → ℝ) : ∑ o ∈ cube (2*K+1), E3 K s m p o * f (fs s (o k)) (Function.update o k 0) = 0 := by
  have u (a b c i : ℕ) : Function.update ![a,b,c] 0 i = ![i,b,c] ∧ Function.update ![a,b,c] 1 i = ![a,i,c] ∧ Function.update ![a,b,c] 2 i = ![a,b,i] := by simp [funext_iff, Fin.forall_fin_succ]
  have this (m o) := E1_odd (K := K) hs m (f · o)
  --> this : ∀ (m : ℕ) (o : I3), ∑ o_1 ∈ range (2 * K + 1), E1 K s m 1 o_1 * f (fs s o_1) o = 0
  fin_cases k <;> simp at h <;> simp [sum_pw3, E3, Fin.prod_univ_three, u, h, mul_assoc]
  --> h : tb p 0 = 1
  --> ⊢ ∑ x ∈ range (2 * K + 1), ∑ x_1 ∈ range (2 * K + 1), ∑ k ∈ range (2 * K + 1), E1 K s (m 0) 1 x * (E1 K s (m 1) (tb p 1) x_1 * (E1 K s (m 2) (tb p 2) k * f (fs s x) ![0, x_1, k])) = 0
  · rw [pull2 fun _ _ => pull1 fun _ _ => rfl]; /-> ⊢ ∑ i ∈ range (2 * K + 1), ∑ i_1 ∈ range (2 * K + 1), ∑ j ∈ range (2 * K + 1), E1 K s (m 0) 1 j * (E1 K s (m 1) (tb p 1) i_1 * (E1 K s (m 2) (tb p 2) i * f (fs s j) ![0, i_1, i])) = 0 -/ simp [mul_left_comm (E1 K s _ 1 _), ← mul_sum, this]
  --> h : tb p 1 = 1
  --> ⊢ ∑ x ∈ range (2 * K + 1), ∑ x_1 ∈ range (2 * K + 1), ∑ k ∈ range (2 * K + 1), E1 K s (m 0) (tb p 0) x * (E1 K s (m 1) 1 x_1 * (E1 K s (m 2) (tb p 2) k * f (fs s x_1) ![x, 0, k])) = 0
  · rw [pull2 fun _ _ => rfl]; /-> ⊢ ∑ i ∈ range (2 * K + 1), ∑ j ∈ range (2 * K + 1), ∑ k ∈ range (2 * K + 1), E1 K s (m 0) (tb p 0) j * (E1 K s (m 1) 1 k * (E1 K s (m 2) (tb p 2) i * f (fs s k) ![j, 0, i])) = 0 -/ simp [mul_left_comm (E1 K s _ 1 _), ← mul_sum, this]
  --> h : tb p 2 = 1
  --> ⊢ ∑ x ∈ range (2 * K + 1), ∑ x_1 ∈ range (2 * K + 1), ∑ k ∈ range (2 * K + 1), E1 K s (m 0) (tb p 0) x * (E1 K s (m 1) (tb p 1) x_1 * (E1 K s (m 2) 1 k * f (fs s k) ![x, x_1, 0])) = 0
  · simp [← mul_sum, this]

def hat (v : ℕ) (t : ℝ) := sin (max 0 (kd-|t-v*kd|))/kq
def la (v t) := if v = kM+1 then 1 - Σ[u<kM+1] hat u t else hat v t
lemma sum_la (t) (f : ℕ → ℝ) : Σ[v<kM+2] la v t * f v = Σ[v<kM+1] hat v t * f v + (1 - Σ[u<kM+1] hat u t) * f (kM+1) := by
  rw [sum_range_succ, rc fun v h => by rw [la, if_neg h.ne], la, if_pos rfl]
lemma riemann {f : ℝ → ℝ} (c : Continuous f) (b : BM f) : Tendsto (fun K : ℕ => (Σ[m<K+1] f (ang K m))/(K+1)) atTop (𝓝 (2/π * ∫ x in 0..π/2, f x)) := by
  have B (K : ℕ) : BM fun x : ℝ => f (ang K ⌊x⌋₊) := b.comp ((measurable_of_countable (ang K)).comp Nat.measurable_floor)
  have A (K : ℕ) : (Σ[m<K+1] f (ang K m))/(K+1) = ∫ x in (0:ℝ)..1, f (ang K ⌊x*(K+1)⌋₊) := by
    have := intervalIntegral.sum_integral_adjacent_intervals (a := Nat.cast) (n := K+1) (μ := volume) fun _ _ => ⟨(B K).int, (B K).int⟩
    --> this : ∑ k ∈ range (K + 1), ∫ (x : ℝ) in ↑k..↑(k + 1), f (ang K ⌊x⌋₊) = ∫ (x : ℝ) in ↑0..↑(K + 1), f (ang K ⌊x⌋₊)
    push_cast at this
    --> this : ∑ x ∈ range (K + 1), ∫ (x : ℝ) in ↑x..↑x + 1, f (ang K ⌊x⌋₊) = ∫ (x : ℝ) in 0..↑K + 1, f (ang K ⌊x⌋₊)
    rw [intervalIntegral.integral_comp_mul_right (fun x => f (ang K ⌊x⌋₊)) (by positivity), zero_mul, one_mul, ← this, div_eq_inv_mul]
    --> ⊢ (↑K + 1)⁻¹ * ∑ m ∈ range (K + 1), f (ang K m) = (↑K + 1)⁻¹ • ∑ x ∈ range (K + 1), ∫ (x : ℝ) in ↑x..↑x + 1, f (ang K ⌊x⌋₊)
    refine congrArg _ (pull0 fun m _ => ?_)
    --> m : ℕ;  x✝ : m ∈ range (K + 1)  ⊢ f (ang K m) = ∫ (x : ℝ) in ↑m..↑m + 1, f (ang K ⌊x⌋₊)
    rw [intervalIntegral.integral_of_le (by simp), ← integral_Ico_eq_integral_Ioc, setIntegral_congr_fun (g := fun _ => f (ang K m)) measurableSet_Ico fun x h => by simp only [Nat.floor_eq_on_Ico m x h]]; /-> ⊢ f (ang K m) = ∫ (x : ℝ) in Set.Ico (↑m) (↑m + 1), f (ang K m) ∂volume -/ simp
  obtain ⟨C, hC⟩ := b.b
  --> C : ℝ;  hC : ∀ (x : ℝ), |f x| ≤ C
  simp only [A]; rw [show 2/π * ∫ x in 0..π/2, f x = ∫ x in 0..1, f (π/2*x) by simp]
  --> ⊢ Tendsto (fun K => ∫ (x : ℝ) in 0..1, f (ang K ⌊x * (↑K + 1)⌋₊)) atTop (𝓝 (∫ (x : ℝ) in 0..1, f (π / 2 * x)))
  refine intervalIntegral.tendsto_integral_filter_of_dominated_convergence (fun _ => C) (.of_forall fun K => ((B K).comp (by fun_prop)).m.aestronglyMeasurable) (by simp [hC]) (by simp) (.of_forall fun x h => (c.tendsto _).comp ?_)
  --> x : ℝ;  h : x ∈ Set.uIoc 0 1  ⊢ Tendsto (fun n => ang n ⌊x * (↑n + 1)⌋₊) atTop (𝓝 (π / 2 * x))
  have n := tendsto_atTop_add_const_right _ (1:ℝ) tendsto_natCast_atTop_atTop
  --> n : Tendsto (fun x => ↑x + 1) atTop atTop
  have := ((((tendsto_nat_floor_mul_div_atTop (a := x) (by simp at h; linarith)).const_mul π).div (tendsto_inv_atTop_zero.const_sub 2) (by simp)).comp n)
  --> this : Tendsto (((fun x_1 => π * (↑⌊x * x_1⌋₊ / x_1)) / fun x => 2 - x⁻¹) ∘ fun x => ↑x + 1) atTop (𝓝 (π * x / (2 - 0)))
  convert this using 2 with K
  --> K : ℕ
  --> ⊢ ang K ⌊x * (↑K + 1)⌋₊ = (((fun x_1 => π * (↑⌊x * x_1⌋₊ / x_1)) / fun x => 2 - x⁻¹) ∘ fun x => ↑x + 1) K
  · simp only [ang, Function.comp, Pi.div_apply]; rw [← mul_div_assoc, div_div]; congr 1; field_simp; /-> ⊢ 2 * ↑K + 1 = 2 * (↑K + 1) - 1 -/ ring
  --> ⊢ π / 2 * x = π * x / (2 - 0)
  · ring
variable [HF]
lemma kd_p : 0 < kd ∧ kd < π ∧ kM*kd = π/2 ∧ 0 < kq := by
  have : (1:ℝ) ≤ kM := mod_cast F_kM.1
  have a : 0 < kd := by unfold kd; /-> ⊢ 0 < π / 2 / ↑kM -/ positivity
  have b : kd < π := by unfold kd; field_simp; /-> ⊢ 1 < 2 * ↑kM -/ linarith
  exact ⟨a, b, by unfold kd; field_simp, mul_pos two_pos (sin_pos_of_pos_of_lt_pi (by linarith) (by linarith))⟩
lemma hat_eq {j : ℕ} {t} (a : j*kd ≤ t) (b : t ≤ (j+1:ℕ)*kd) (v) : hat v t = dl v j * (sin (kd-(t-j*kd))/kq) + dl v (j+1) * (sin (t-j*kd)/kq) := by
  have := kd_p.1; push_cast at b; unfold hat
  --> this : 0 < kd;  b : t ≤ (↑j + 1) * kd  ⊢ sin (max 0 (kd - |t - ↑v * kd|)) / kq = …
  obtain h | rfl | rfl | h : v+1 ≤ j ∨ v = j ∨ v = j+1 ∨ j+2 ≤ v := by omega
  · rw [dl, dl, if_neg (by omega), if_neg (by omega), max_eq_left (by rify at h; nlinarith [le_abs_self (t-v*kd)])]; /-> ⊢ sin 0 / kq = 0 * (sin (kd - (t - ↑j * kd)) / kq) + 0 * (sin (t - ↑j * kd) / kq) -/ simp
  --> ⊢ … = dl v v * (sin (kd - (t - ↑v * kd)) / kq) + dl v (v + 1) * (sin (t - ↑v * kd) / kq)
  · rw [abs_of_nonneg (by linarith), max_eq_right (by linarith)]; /-> ⊢ sin (kd - (t - ↑v * kd)) / kq = … -/ simp [dl]
  --> ⊢ sin (max 0 (kd - |t - ↑(j + 1) * kd|)) / kq = dl (j + 1) j * (sin (kd - (t - ↑j * kd)) / kq) + dl (j + 1) (j + 1) * (sin (t - ↑j * kd) / kq)
  · push_cast; rw [abs_of_nonpos (by linarith), max_eq_right (by linarith)]; simp [dl]; /-> ⊢ sin (kd - ((↑j + 1) * kd - t)) / kq = sin (t - ↑j * kd) / kq -/ ring_nf
  · rw [dl, dl, if_neg (by omega), if_neg (by omega), max_eq_left (by rify at h; nlinarith [neg_le_abs (t-v*kd)])]; simp
lemma la_spec {m} (h : m < K+1) : (∀ v, 0 ≤ la v (ang K m)) ∧ ∀ p q, Rt (cos (ang K m)) (sin (ang K m)) p q = Σ[v<kM+2] la v (ang K m) * Rv v p q := by
  obtain ⟨d0, d1, d2, q0⟩ := kd_p
  --> d0 : 0 < kd;  d1 : kd < π;  d2 : ↑kM * kd = π / 2;  q0 : 0 < kq
  obtain ⟨j, hj, a, b⟩ := grid (r := ang K m) (fun j => j*kd) kM (by simp [ang]; positivity) (by simp only [d2, ang]; have := Nat.le_of_lt_succ h; rify at this; field_simp; /-> this : ↑m ≤ ↑K  ⊢ ↑m * 2 < 2 * ↑K + 1 -/ linarith)
  --> j : ℕ;  hj : j < kM;  a : ↑j * kd ≤ ang K m;  b : ang K m ≤ ↑(j + 1) * kd
  generalize ang K m = t at *
  --> t : ℝ;  a : ↑j * kd ≤ t;  b : t ≤ ↑(j + 1) * kd
  --> ⊢ (∀ (v : ℕ), 0 ≤ la v t) ∧ ∀ (p q : ℕ), Rt (cos t) (sin t) p q = ∑ v ∈ range (kM + 2), la v t * Rv v p q
  refine ⟨fun v => ?_, fun p q => ?_⟩
  --> v : ℕ  ⊢ 0 ≤ la v t
  · unfold la; split_ifs
    --> h✝ : v = kM + 1  ⊢ 0 ≤ 1 - ∑ u ∈ range (kM + 1), hat u t
    · simp [hat_eq a b, dl, sum_add_distrib, hj, hj.le]
      --> ⊢ sin (kd - (t - ↑j * kd)) / kq + sin (t - ↑j * kd) / kq ≤ 1
      rw [← add_div, div_le_one q0, sin_add_sin, sub_add_cancel]; /-> ⊢ 2 * sin (kd / 2) * cos ((kd - (t - ↑j * kd) - (t - ↑j * kd)) / 2) ≤ kq -/ exact mul_le_of_le_one_right q0.le (cos_le_one _)
    --> h✝ : ¬v = kM + 1  ⊢ 0 ≤ hat v t
    · exact div_nonneg (sin_nonneg_of_nonneg_of_le_pi (le_max_left _ _) (max_le pi_nonneg (by linarith [abs_nonneg (t-v*kd)]))) q0.le
  --> p q : ℕ
  have := sin_pos_of_pos_of_lt_pi d0 d1
  --> this : 0 < sin kd
  rw [sum_la]; simp [hat_eq a b, dl, add_mul, sum_add_distrib, hj, hj.le]
  --> ⊢ Rt (cos t) (sin t) p q = sin (kd - (t - ↑j * kd)) / kq * Rv j p q + sin (t - ↑j * kd) / kq * Rv (j + 1) p q + (1 - (sin (kd - (t - ↑j * kd)) / kq + sin (t - ↑j * kd) / kq)) * Rv (kM + 1) p q
  rw [Rv, Rv, Rv, if_neg (by omega), if_neg (by omega), if_pos rfl]
  --> ⊢ Rt (cos t) (sin t) p q = sin (kd - (t - ↑j * kd)) / kq * (kq / sin kd * Rt (cos (↑j * kd)) (sin (↑j * kd)) p q) + sin (t - ↑j * kd) / kq * (kq / sin kd * Rt (cos (↑(j + 1) * kd)) (sin (↑(j + 1) * kd)) p q) + … * 0
  obtain ⟨u, rfl⟩ := add_right_surjective (j*kd) t
  --> u : ℝ;  a : ↑j * kd ≤ (fun x => x + ↑j * kd) u;  b : (fun x => x + ↑j * kd) u ≤ ↑(j + 1) * kd
  --> ⊢ Rt (cos ((fun x => x + ↑j * kd) u)) (sin ((fun x => x + ↑j * kd) u)) p q = sin (kd - ((fun x => x + ↑j * kd) u - ↑j * kd)) / kq * … + sin ((fun x => x + ↑j * kd) u - ↑j * kd) / kq * … + (1 - (sin (kd - ((fun x => x + ↑j * kd) u - ↑j * kd)) / kq + sin ((fun x => x + ↑j * kd) u - ↑j * kd) / kq)) * 0
  simp only [add_sub_cancel_right, Nat.cast_succ, add_one_mul, cos_add, sin_add, sin_sub, Rt]; split_ifs <;> field_simp <;> ring
lemma la_lim (v) : Tendsto (fun K : ℕ => (Σ[m<K+1] la v (ang K m))/(K+1)) atTop (𝓝 (kw v)) := by
  have A (v) : Tendsto (fun K : ℕ => (Σ[m<K+1] hat v (ang K m))/(K+1)) atTop (𝓝 (kw0 v)) := by
    have c : Continuous (hat v) := by unfold hat; /-> ⊢ Continuous fun t => sin (max 0 (kd - |t - ↑v * kd|)) / kq -/ fun_prop
    convert riemann c ⟨c.measurable, 1/|kq|, fun x => by grw [hat, abs_div, abs_sin_le_one]⟩ using 2
    --> ⊢ kw0 v = 2 / π * ∫ (x : ℝ) in 0..π / 2, hat v x
    have := intervalIntegral.sum_integral_adjacent_intervals (a := fun j => j*kd) (n := kM) (μ := volume) fun _ _ => c.intervalIntegrable _ _
    --> this : ∑ k ∈ range kM, ∫ (x : ℝ) in ↑k * kd..↑(k + 1) * kd, hat v x = ∫ (x : ℝ) in ↑0 * kd..↑kM * kd, hat v x
    simp only [Nat.cast_zero, zero_mul, kd_p] at this
    --> this : ∑ k ∈ range kM, ∫ (x : ℝ) in ↑k * kd..↑(k + 1) * kd, hat v x = ∫ (x : ℝ) in 0..π / 2, hat v x
    rw [← this]; refine congrArg _ (pull0 fun j _ => ?_)
    --> j : ℕ;  x✝ : j ∈ range kM
    --> ⊢ (dl v j + dl v (j + 1)) * (1 - cos kd) / kq = ∫ (x : ℝ) in ↑j * kd..↑(j + 1) * kd, hat v x
    rw [intervalIntegral.integral_eq_sub_of_hasDerivAt (f := fun t => dl v j * (cos (kd-(t-j*kd))/kq) - dl v (j+1) * (cos (t-j*kd)/kq)) (fun t h => ?_) (c.intervalIntegrable _ _)]
    --> ⊢ … = dl v j * (cos (kd - (↑(j + 1) * kd - ↑j * kd)) / kq) - dl v (j + 1) * (cos (↑(j + 1) * kd - ↑j * kd) / kq) - (dl v j * (cos (kd - (↑j * kd - ↑j * kd)) / kq) - dl v (j + 1) * (cos (↑j * kd - ↑j * kd) / kq))
    · simp [add_mul]; /-> ⊢ (dl v j * (1 - cos kd) + dl v (j + 1) * (1 - cos kd)) / kq = dl v j * kq⁻¹ - dl v (j + 1) * (cos kd / kq) - (dl v j * (cos kd / kq) - dl v (j + 1) * kq⁻¹) -/ ring
    --> t : ℝ;  h : t ∈ Set.uIcc (↑j * kd) (↑(j + 1) * kd)
    --> ⊢ HasDerivAt (fun t => dl v j * (cos (kd - (t - ↑j * kd)) / kq) - dl v (j + 1) * (cos (t - ↑j * kd) / kq)) (hat v t) t
    rw [Set.uIcc_of_le (by simp [kd_p])] at h
    --> h : t ∈ Set.Icc (↑j * kd) (↑(j + 1) * kd)
    have D := (hasDerivAt_id' t).sub_const (j*kd)
    --> D : HasDerivAt (fun x => x - ↑j * kd) 1 t
    exact ((((D.const_sub _).cos.div_const _).const_mul _).fun_sub ((D.cos.div_const _).const_mul _)).congr_deriv (by rw [hat_eq h.1 h.2]; /-> ⊢ dl v j * (-sin (kd - (t - ↑j * kd)) * -1 / kq) - dl v (j + 1) * (-sin (t - ↑j * kd) * 1 / kq) = dl v j * (sin (kd - (t - ↑j * kd)) / kq) + dl v (j + 1) * (sin (t - ↑j * kd) / kq) -/ ring)
  unfold la kw; split_ifs
  swap; /-> h✝ : ¬v = kM + 1  ⊢ Tendsto (fun K => (∑ x ∈ range (K + 1), hat v (ang K x)) / (↑K + 1)) atTop (𝓝 (kw0 v)) -/ exact A v
  --> h✝ : v = kM + 1
  --> ⊢ Tendsto (fun K => (∑ x ∈ range (K + 1), (1 - ∑ u ∈ range (kM + 1), hat u (ang K x))) / (↑K + 1)) atTop (𝓝 (1 - ∑ u ∈ range (kM + 1), kw0 u))
  refine ((tendsto_finset_sum _ fun v _ => A v).const_sub 1).congr fun K => ?_
  --> K : ℕ  ⊢ 1 - ∑ c ∈ range (kM + 1), (∑ m ∈ range (K + 1), hat c (ang K m)) / (↑K + 1) = …
  rw [sum_sub_distrib, sum_comm, ← sum_div]; simp; /-> ⊢ 1 - (∑ i ∈ range (kM + 1), ∑ m ∈ range (K + 1), hat i (ang K m)) / (↑K + 1) = (↑K + 1 - ∑ y ∈ range (kM + 1), ∑ x ∈ range (K + 1), hat y (ang K x)) / (↑K + 1) -/ field_simp
omit [HF] in
lemma qf_flat (a b) (M : ℕ → ℕ → ℕ → ℕ → ℝ) (x : ℕ → ℕ → ℝ) : qf (range (a*b)) (fun i j => M (i/b) (i%b) (j/b) (j%b)) (fun i => x (i/b) (i%b)) = qf (range a ×ˢ range b) (fun i j => M i.1 i.2 j.1 j.2) fun i => x i.1 i.2 := by
  have this (f : ℕ × ℕ → ℝ) := (sum_product _ _ f).trans (sum_divmod a b _).symm
  --> this : ∀ (f : ℕ × ℕ → ℝ), ∑ x ∈ range a ×ˢ range b, f x = ∑ i ∈ range (a * b), f (i / b, i % b)
  simp only [qf, this]
def Zfn (o k : ℕ) (z y : ℕ → ℕ → ℕ → ℝ) := Σ[s<2] Σ[p<8] Σ[i<k] z s p i * y s p (o+i)
def Zl (y : ℕ → ℕ → ℕ → ℝ) (s p) := Σ[i<5] (zl p i * y s p (kn+i))^2
def Zq (y) (v : I3) := Σ[g<2] Σ[n<zN g (v 0) (v 1) (v 2)] Zfn kc kz (fun s p i => ((-1)^g)^s * ZZ (zO g (v 0) (v 1) (v 2)+n) p i) y^2 + Σ[s<2] Σ[p<8] Zl y s p
def Hop (y : ℕ → ℕ → ℕ → ℝ) (R : ℕ → ℕ → ℝ) := 2 * Σ[p<8] Σ[i<kc] hsg i * y 1 p i * Σ[q<8] R p q * y 0 q i
lemma vertex {v} (h : v ∈ cube (kM+2)) (y : ℕ → ℕ → ℕ → ℝ) : 0 ≤ Σ[s<2] Σ[p<8] (qf (range kn) (KD s p) (y s p) - Zl y s p) + Hop y (fun p q => ∏ d : Fin 3, Rv (v d) (tb p d) (tb q d)) + Zq y v := by
  rw [mem_cube] at h
  --> h : ∀ (d : Fin 3), v d < kM + 2
  let R (p q) := ∏ d : Fin 3, Rv (v d) (tb p d) (tb q d)
  have B (g) (hg : g < 2) (w : ℕ → ℕ → ℝ) : 0 ≤ Σ[p<8] qf (range kn) (KDd p) (w p) + (-1)^g * Σ[p<8] Σ[i<kc] Σ[q<8] hsg i * R p q * w p i * w q i + 2 * Σ[n<zN g (v 0) (v 1) (v 2)] (Σ[p<8] Σ[i<kz] ZZ (zO g (v 0) (v 1) (v 2)+n) p i * w p (kc+i))^2 := by
    have A := (ps (F_Bl (v 1+(kM+2)*v 0) (by nlinarith [h 0, h 1]) _ (h 2) g hg) _).trans_eq (qf_flat _ _ _ w)
    --> A : 0 ≤ qf (range 8 ×ˢ range kn) (fun i j => Bl g ((v 1 + (kM + 2) * v 0) / (kM + 2)) ((v 1 + (kM + 2) * v 0) % (kM + 2)) (v 2) i.1 i.2 j.1 j.2) fun i => w i.1 i.2
    rw [Nat.add_mul_div_left _ _ (by simp), Nat.add_mul_mod_self_left, Nat.div_eq_of_lt (h 1), Nat.mod_eq_of_lt (h 1), zero_add] at A
    --> A : 0 ≤ qf (range 8 ×ˢ range kn) (fun i j => Bl g (v 0) (v 1) (v 2) i.1 i.2 j.1 j.2) fun i => w i.1 i.2
    refine A.trans_eq ?_; simp only [qf, sum_product, Bl, mul_add, add_mul, sum_add_distrib]
    have mr (n k) (h : k ∈ range n) : k < n := mem_range.1 h
    have nl (k) : ¬kc+k < kc := by omega
    have mk (k) (h : k ∈ range kc) : k ∈ range kn := range_mono (Nat.le_add_right _ _) h
    congrm ?_+?_+?_
    --> ⊢ ∑ x ∈ range 8, ∑ x_1 ∈ range kn, ∑ x_2 ∈ range 8, ∑ x_3 ∈ range kn, (w x x_1 * if x = x_2 then KDd x x_1 x_3 else 0) * w x_2 x_3 = ∑ p ∈ range 8, ∑ i ∈ range kn, ∑ j ∈ range kn, w p i * KDd p i j * w p j
    · simp +contextual [-mem_range]
    --> ⊢ ∑ x ∈ range 8, ∑ x_1 ∈ range kn, ∑ x_2 ∈ range 8, ∑ x_3 ∈ range kn, (w x x_1 * if x_1 < kc ∧ x_1 = x_3 then (-1) ^ g * hsg x_1 * (Rv (v 0) (tb x 0) (tb x_2 0) * Rv (v 1) (tb x 1) (tb x_2 1) * Rv (v 2) (tb x 2) (tb x_2 2)) else 0) * w x_2 x_3 = …
    · simp [R, ite_and, Fin.prod_univ_three]
      --> ⊢ (∑ x ∈ range 8, ∑ x_1 ∈ range kn, if x_1 < kc then if x_1 < kn then ∑ x_2 ∈ range 8, w x x_1 * ((-1) ^ g * hsg x_1 * …) * w x_2 x_1 else 0 else 0) = (-1) ^ g * ∑ x ∈ range 8, ∑ x_1 ∈ range kc, ∑ x_2 ∈ range 8, hsg x_1 * (Rv (v 0) (tb x 0) (tb x_2 0) * Rv (v 1) (tb x 1) (tb x_2 1) * Rv (v 2) (tb x 2) (tb x_2 2)) * w x x_1 * w x_2 x_1
      simp +contextual only [kn, sum_range_add _ kc, mr kc, fun k h => (mr _ _ (mk k h) : k < kc+kz), nl, if_true, if_false, sum_const_zero, add_zero]
      --> ⊢ ∑ x ∈ range 8, ∑ x_1 ∈ range kc, … = …
      sring
    --> ⊢ ∑ x ∈ range 8, ∑ x_1 ∈ range kn, ∑ x_2 ∈ range 8, ∑ x_3 ∈ range kn, (w x x_1 * if x_1 < kc ∨ x_3 < kc then 0 else 2 * ∑ x_4 ∈ range (zN g (v 0) (v 1) (v 2)), ZZ (zO g (v 0) (v 1) (v 2) + x_4) x (x_1 - kc) * ZZ (zO g (v 0) (v 1) (v 2) + x_4) x_2 (x_3 - kc)) * w x_2 x_3 = …
    · simp only [ite_or, kn, sum_range_add _ kc, nl, if_false, Nat.add_sub_cancel_left]
      simp +contextual only [mr kc, if_true, mul_zero, zero_mul, sum_const_zero, zero_add]
      --> ⊢ ∑ x ∈ range 8, ∑ x_1 ∈ range kz, ∑ x_2 ∈ range 8, ∑ x_3 ∈ range kz, w x (kc + x_1) * (2 * ∑ x_4 ∈ range (zN g (v 0) (v 1) (v 2)), ZZ (zO g (v 0) (v 1) (v 2) + x_4) x x_1 * ZZ (zO g (v 0) (v 1) (v 2) + x_4) x_2 x_3) * w x_2 (kc + x_3) = …
      sring
  have A := rn fun g h => B g h fun p i => Σ[s<2] ((-1)^g)^s * y s p i
  rw [sum_add_distrib, sum_add_distrib] at A
  rw [← mul_nonneg_iff_of_pos_left two_pos]; refine A.trans_eq ?_
  simp only [sum_sub_distrib, Zq]; rw [show ∀ a b c d : ℝ, 2*(a-b+c+(d+b)) = 2*a+2*c+2*d by intros; /-> a✝ b✝ c✝ d✝ : ℝ  ⊢ 2 * (a✝ - b✝ + c✝ + (d✝ + b✝)) = 2 * a✝ + 2 * c✝ + 2 * d✝ -/ ring]
  congrm ?_+?_+?_
  --> ⊢ (∑ x ∈ range 2, ∑ p ∈ range 8, qf (range kn) (KDd p) fun i => ∑ s ∈ range 2, ((-1) ^ x) ^ s * y s p i) = 2 * ∑ x ∈ range 2, ∑ x_1 ∈ range 8, qf (range kn) (KD x x_1) (y x x_1)
  · simp only [sum_range_succ _ 1, sum_range_one]; simp only [qf, KD, ← sum_add_distrib]; sring
  --> ⊢ ∑ x ∈ range 2, (-1) ^ x * ∑ p ∈ range 8, ∑ i ∈ range kc, ∑ q ∈ range 8, (hsg i * R p q * ∑ s ∈ range 2, ((-1) ^ x) ^ s * y s p i) * ∑ s ∈ range 2, ((-1) ^ x) ^ s * y s q i = 2 * …
  · have s (p q) : R q p = R p q := prod_congr rfl fun d _ => by
      --> p q : ℕ;  d : Fin 3;  x✝ : d ∈ univ  ⊢ Rv (v d) (tb q ↑d) (tb p ↑d) = Rv (v d) (tb p ↑d) (tb q ↑d)
      by_cases e : tb p d = tb q d
      --> e : tb p ↑d = tb q ↑d
      · rw [e]
      --> e : ¬tb p ↑d = tb q ↑d
      · simp [Rv, Rt, e, Ne.symm e]
    have a : Hop y R = Σ[p<8] Σ[i<kc] Σ[q<8] 2 * hsg i * R p q * y 1 p i * y 0 q i := by unfold Hop; /-> ⊢ 2 * ∑ p ∈ range 8, ∑ i ∈ range kc, hsg i * y 1 p i * ∑ q ∈ range 8, R p q * y 0 q i = … -/ sring
    have b : Hop y R = Σ[p<8] Σ[i<kc] Σ[q<8] 2 * hsg i * R q p * y 0 p i * y 1 q i := by unfold Hop; sring
    rw [two_mul]; refine Eq.trans ?_ (congrArg₂ (·+·) a b).symm
    --> ⊢ … = ∑ p ∈ range 8, ∑ i ∈ range kc, ∑ q ∈ range 8, 2 * hsg i * R p q * y 1 p i * y 0 q i + ∑ p ∈ range 8, ∑ i ∈ range kc, ∑ q ∈ range 8, 2 * hsg i * R q p * y 0 p i * y 1 q i
    simp only [sum_range_succ _ 1, sum_range_one]; simp only [mul_sum, ← sum_add_distrib]
    refine pull0 fun p _ => ?_; refine pull0 fun i _ => ?_; refine pull0 fun q _ => ?_
    --> p : ℕ;  x✝² : p ∈ range 8;  i : ℕ;  x✝¹ : i ∈ range kc;  q : ℕ;  x✝ : q ∈ range 8
    --> ⊢ (-1) ^ 0 * (hsg i * R p q * (((-1) ^ 0) ^ 0 * y 0 p i + ((-1) ^ 0) ^ 1 * y 1 p i) * (((-1) ^ 0) ^ 0 * y 0 q i + ((-1) ^ 0) ^ 1 * y 1 q i)) + (-1) ^ 1 * (hsg i * R p q * (((-1) ^ 1) ^ 0 * y 0 p i + ((-1) ^ 1) ^ 1 * y 1 p i) * (((-1) ^ 1) ^ 0 * y 0 q i + ((-1) ^ 1) ^ 1 * y 1 q i)) = … + …
    rw [s p q]; /-> ⊢ … = … + 2 * hsg i * R p q * y 0 p i * y 1 q i -/ ring
  --> ⊢ ∑ x ∈ range 2, 2 * ∑ n ∈ range (zN x (v 0) (v 1) (v 2)), (∑ p ∈ range 8, ∑ i ∈ range kz, ZZ (zO x (v 0) (v 1) (v 2) + n) p i * ∑ s ∈ range 2, ((-1) ^ x) ^ s * y s p (kc + i)) ^ 2 = 2 * ∑ g ∈ range 2, ∑ n ∈ range (zN g (v 0) (v 1) (v 2)), Zfn kc kz (fun s p i => ((-1) ^ g) ^ s * ZZ (zO g (v 0) (v 1) (v 2) + n) p i) y ^ 2
  · rw [← mul_sum]; /-> ⊢ 2 * ∑ i ∈ range 2, ∑ n ∈ range (zN i (v 0) (v 1) (v 2)), (∑ p ∈ range 8, ∑ i_1 ∈ range kz, ZZ (zO i (v 0) (v 1) (v 2) + n) p i_1 * ∑ s ∈ range 2, ((-1) ^ i) ^ s * y s p (kc + i_1)) ^ 2 = … -/ exact congrArg _ (pull0 fun _ _ => pull0 fun _ _ => congrArg (·^2) (by unfold Zfn; /-> x✝³ : ℕ;  x✝² : x✝³ ∈ range 2;  x✝¹ : ℕ;  x✝ : x✝¹ ∈ range (zN x✝³ (v 0) (v 1) (v 2))  ⊢ ∑ p ∈ range 8, ∑ i ∈ range kz, ZZ (zO x✝³ (v 0) (v 1) (v 2) + x✝¹) p i * ∑ s ∈ range 2, ((-1) ^ x✝³) ^ s * y s p (kc + i) = ∑ s ∈ range 2, ∑ p ∈ range 8, ∑ i ∈ range kz, (fun s p i => ((-1) ^ x✝³) ^ s * ZZ (zO x✝³ (v 0) (v 1) (v 2) + x✝¹) p i) s p i * y s p (kc + i) -/ sring))
def KX (X : ℕ → ℕ → ℕ → ℝ) (s p i) := Σ[a<nF] KR s i a * X s p a
lemma split (hs : s < 2) (hp : p < 8) (X : ℕ → ℕ → ℕ → ℝ) (h : ∀ a < nF, msk s p a = 0 ∨ X s p a = (0:ℝ)) : qf (range kn) (KD s p) (KX X s p) - Zl (KX X) s p ≤ qf (range nF) (Asp s) (X s p) + 8 * qf (range nB) (Cp p) fun a => X s p (a+nB*s) := by
  have A := ps (F_split p hp s hs) (X s p)
  --> A : 0 ≤ qf (range nF) (fun a b => ((Asp s a b + 8 * if a / nB = s ∧ b / nB = s then Cp p (a % nB) (b % nB) else 0) - ∑ i ∈ range kn, KR s i a * DR s p i b + if a = b then msk s p a else 0) + ∑ i ∈ range 5, zl p i * KR s (kn + i) a * (zl p i * KR s (kn + i) b)) (X s p)
  rw [qf_add, qf_add, qf_sub, qf_add, qf_mul, qf_diag, sum_eq_zero fun a k => by simpa using h a (mem_range.1 k), add_zero, sub_add, sub_nonneg] at A
  --> A : qf (range nF) (fun a b => …) (X s p) - qf (range nF) (fun a b => …) (X s p) ≤ qf (range nF) (Asp s) (X s p) + 8 * qf (range nF) (fun a b => if a / nB = s ∧ b / nB = s then Cp p (a % nB) (b % nB) else 0) (X s p)
  have S (f : ℕ → ℝ) : Σ[a<nF] (if a/nB = s then f a else 0) = Σ[a<nB] f (a+nB*s) := by
    rw [← sum_filter, show {a ∈ range nF | a/nB = s} = Ico (nB*s) (nB*s+nB) by ext; have := F_mu.2.1; have k := F_kM.2.1; simp [Nat.div_eq_iff k]; interval_cases s <;> omega, sum_Ico_eq_sum_range]; /-> ⊢ ∑ k ∈ range (nB * s + nB - nB * s), f (nB * s + k) = ∑ a ∈ range nB, f (a + nB * s) -/ simp [add_comm]
  refine le_of_eq_of_le (by unfold Zl qf KX DR; congr 1 <;> sring) (A.trans_eq ?_)
  --> ⊢ qf (range nF) (Asp s) (X s p) + 8 * qf (range nF) (fun a b => if a / nB = s ∧ b / nB = s then Cp p (a % nB) (b % nB) else 0) (X s p) = …
  simp [qf, ite_and, S]; /-> ⊢ ∑ x ∈ range nB, ∑ x_1 ∈ range nB, X s p (x + nB * s) * Cp p (x % nB) (x_1 % nB) * X s p (x_1 + nB * s) = ∑ x ∈ range nB, ∑ x_1 ∈ range nB, X s p (x + nB * s) * Cp p x x_1 * X s p (x_1 + nB * s) -/ exact rc fun _ a => rc fun _ b => by rw [Nat.mod_eq_of_lt a, Nat.mod_eq_of_lt b]
def LA (K) (m v : I3) := ∏ d, la (v d) (ang K (m d))
lemma LA_nn {m} (h : m ∈ cube (K+1)) (v) : 0 ≤ LA K m v := prod_nonneg fun d _ => (la_spec (mem_cube.1 h d)).1 _
lemma bloch (x) (H : ∀ s < 2, ∀ m p, ∀ a < nF, msk s p a = 0 ∨ XB K x s m p a = 0) : 0 ≤ ∑ o ∈ cube (2*K+1), qf (range nF) A2 (x o) +
    Σ[s<2] ∑ j ∈ cube (K+1), Σ[p<8] 8 * (∏ d : Fin 3, nv K s (tb p d) (j d)) * qf (range nB) (Cp p) (fun a => YY K x s j p (a+nB*s)) + ∑ m ∈ cube (K+1), ∑ v ∈ cube (kM+2), LA K m v * Zq (KX (XB K x · m)) v := by
  have A (m) (h : m ∈ cube (K+1)) : 0 ≤ Σ[s<2] Σ[p<8] (qf (range nF) (Asp s) (XB K x s m p) + 8 * qf (range nB) (Cp p) fun a => XB K x s m p (a+nB*s)) +
      Σ[p<8] qf (range nF) (fun a b => 2 * Σ[i<kc] hsg i * KR 1 i a * KR 0 i b) (XB K x 1 m p) + ∑ v ∈ cube (kM+2), LA K m v * Zq (KX (XB K x · m)) v := by
    refine (sum_nonneg fun v k => mul_nonneg (LA_nn h v) (vertex k (KX (XB K x · m)))).trans ?_
    --> ⊢ ∑ i ∈ cube (kM + 2), LA K m i * ((∑ s ∈ range 2, ∑ p ∈ range 8, (qf (range kn) (KD s p) (KX (fun x_1 => XB K x x_1 m) s p) - Zl (KX fun x_1 => XB K x x_1 m) s p) + Hop (KX fun x_1 => XB K x x_1 m) fun p q => ∏ d, Rv (i d) (tb p ↑d) (tb q ↑d)) + Zq (KX fun x_1 => XB K x x_1 m) i) ≤ …
    simp only [mul_add]; rw [sum_add_distrib, sum_add_distrib, ← sum_mul]
    --> ⊢ ((∑ i ∈ cube (kM + 2), LA K m i) * … + ∑ x_1 ∈ cube (kM + 2), LA K m x_1 * Hop (KX fun x_2 => XB K x x_2 m) fun p q => ∏ d, Rv (x_1 d) (tb p ↑d) (tb q ↑d)) + ∑ x_1 ∈ cube (kM + 2), LA K m x_1 * Zq (KX fun x_2 => XB K x x_2 m) x_1 ≤ …
    have this (t) : Σ[v<kM+2] la v t = 1 := by simpa using sum_la t 1
    rw [show ∑ v ∈ cube (kM+2), LA K m v = 1 from (prod_pw _ fun d v => la v (ang K (m d))).symm.trans (by simp [this]), one_mul]
    refine add_le_add (add_le_add (rl fun s hs => rl fun p hp => split hs hp _ (H s hs m p)) (le_of_eq ?_)) le_rfl
    --> ⊢ (∑ x_1 ∈ cube (kM + 2), …) = …
    trans Hop (KX (XB K x · m)) fun p q => ∏ d : Fin 3, Rt (cos (ang K (m d))) (sin (ang K (m d))) (tb p d) (tb q d)
    --> ⊢ … = Hop (KX fun x_1 => XB K x x_1 m) fun p q => ∏ d, Rt (cos (ang K (m d))) (sin (ang K (m d))) (tb p ↑d) (tb q ↑d)
    · simp only [fun d => (la_spec (mem_cube.1 h d)).2, prod_pw, prod_mul_distrib, Hop, LA]; sring
    --> ⊢ (Hop (KX fun x_1 => XB K x x_1 m) fun p q => ∏ d, Rt (cos (ang K (m d))) (sin (ang K (m d))) (tb p ↑d) (tb q ↑d)) = …
    simp only [qf, Hop, KX]; conv_rhs => enter [2,p,2,a,2,b,2]; rw [XB_rot]
    sring
  refine (sum_nonneg A).trans_eq ?_
  --> ⊢ ∑ i ∈ cube (K + 1), (∑ s ∈ range 2, ∑ p ∈ range 8, (qf (range nF) (Asp s) (XB K x s i p) + 8 * qf (range nB) (Cp p) fun a => XB K x s i p (a + nB * s)) + ∑ p ∈ range 8, qf (range nF) (fun a b => 2 * ∑ i ∈ range kc, hsg i * KR 1 i a * KR 0 i b) (XB K x 1 i p) + ∑ v ∈ cube (kM + 2), LA K i v * Zq (KX fun x_1 => XB K x x_1 i) v) = …
  simp only [sum_add_distrib]; congr 1; rw [add_right_comm]; congr 1
  --> ⊢ ∑ x_1 ∈ cube (K + 1), ∑ x_2 ∈ range 2, ∑ x_3 ∈ range 8, qf (range nF) (Asp x_2) (XB K x x_2 x_1 x_3) + ∑ x_1 ∈ cube (K + 1), ∑ p ∈ range 8, qf (range nF) … (XB K x 1 x_1 p) = …
  · rw [sum_comm, rc fun s hs => parseval hs _ _ _, parseval one_lt_two]; unfold Asp; simp [sum_range_succ _ 1, qf_sub]; ring
  --> ⊢ (∑ x_1 ∈ cube (K + 1), ∑ x_2 ∈ range 2, ∑ x_3 ∈ range 8, 8 * qf (range nB) (Cp x_3) fun a => XB K x x_2 x_1 x_3 (a + nB * x_2)) = …
  refine pull1 fun s hs => (pull1 fun p _ => ?_).trans sum_comm
  --> s : ℕ;  hs : s ∈ range 2;  p : ℕ;  x✝ : p ∈ range 8
  --> ⊢ (∑ j ∈ cube (K + 1), 8 * qf (range nB) (Cp p) fun a => XB K x s j p (a + nB * s)) = ∑ y ∈ cube (K + 1), (8 * ∏ d, nv K s (tb p ↑d) (y d)) * qf (range nB) (Cp p) fun a => YY K x s y p (a + nB * s)
  simp only [mul_assoc, ← mul_sum]; /-> ⊢ (8 * ∑ i ∈ cube (K + 1), qf (range nB) (Cp p) fun a => XB K x s i p (a + nB * s)) = 8 * ∑ i ∈ cube (K + 1), (∏ d, nv K s (tb p ↑d) (i d)) * qf (range nB) (Cp p) fun a => YY K x s i p (a + nB * s) -/ rw [parseval2 (mem_range.1 hs)]

end Z
end

/-! ## Leg -/
noncomputable section open MeasureTheory Finset Real Filter Topology Numerics set_option maxHeartbeats 1000000 set_option autoImplicit false namespace Z
section
variable {X ι : Type} [MeasurableSpace X] [TopologicalSpace X] [OpensMeasurableSpace X] [T2Space X]
class CM (μ : Measure X) : Prop extends IsFiniteMeasure μ where
  k : ∃ K, IsCompact K ∧ μ.restrict K = μ
lemma hc (μ : Measure X) [c : CM μ] (f : X → ℝ) (h : Continuous f := by fun_prop) : HI μ f (∫ x, f x ∂μ) := by
  obtain ⟨K, a, b⟩ := c.k
  --> K : Set X;  a : IsCompact K;  b : μ.restrict K = μ
  exact hI (b ▸ h.continuousOn.integrableOn_compact (μ := μ) a)
lemma proj {μ : Measure X} [DecidableEq ι] {s : Finset ι} {φ : ι → X → ℝ} (o : ∀ i ∈ s, ∀ j ∈ s, HI μ (fun x => φ i x * φ j x) (if i = j then 1 else 0))
    {f g : X → ℝ} {a b : ι → ℝ} {e} (ha : ∀ i ∈ s, HI μ (fun x => φ i x * f x) (a i)) (hb : ∀ i ∈ s, HI μ (fun x => φ i x * g x) (b i)) (h : HI μ (fun x => f x * g x) e) (c d : ι → ℝ) :
    HI μ (fun x => (f x - ∑ i ∈ s, c i * φ i x) * (g x - ∑ i ∈ s, d i * φ i x)) (e - ∑ i ∈ s, a i * b i + ∑ i ∈ s, (a i-c i)*(b i-d i)) := by
  refine (((h.sub (.sum s fun i k => (ha i k).cm (d i))).sub (.sum s fun i k => (hb i k).cm (c i))).add (HI.bil o c d)).to (fun x => ?_) ?_
  --> x : X
  --> ⊢ f x * g x - ∑ i ∈ s, d i * (φ i x * f x) - ∑ i ∈ s, c i * (φ i x * g x) + (∑ i ∈ s, c i * φ i x) * ∑ j ∈ s, d j * φ j x = …
  · simp only [← mul_assoc, ← sum_mul]; /-> ⊢ f x * g x - (∑ i ∈ s, d i * φ i x) * f x - (∑ i ∈ s, c i * φ i x) * g x + … = (f x - ∑ i ∈ s, c i * φ i x) * (g x - ∑ j ∈ s, d j * φ j x) -/ ring
  --> ⊢ (e - ∑ i ∈ s, d i * a i - ∑ i ∈ s, c i * b i + ∑ i ∈ s, c i * ∑ j ∈ s, d j * if i = j then 1 else 0) = e - ∑ i ∈ s, a i * b i + ∑ i ∈ s, (a i - c i) * (b i - d i)
  · simp +contextual [mul_sub, sub_mul, mul_comm (d _)]; /-> ⊢ e - ∑ x ∈ s, a x * d x - ∑ i ∈ s, c i * b i + ∑ x ∈ s, c x * d x = e - ∑ i ∈ s, a i * b i + (∑ x ∈ s, a x * b x - ∑ x ∈ s, c x * b x - (∑ x ∈ s, a x * d x - ∑ x ∈ s, c x * d x)) -/ ring
end
def mab (a b : ℝ) : Measure ℝ := volume.restrict (.Icc a b)
instance cmI (a b) : CM (mab a b) := { toIsFiniteMeasure := by unfold mab; infer_instance, k := ⟨.Icc a b, isCompact_Icc, by simp [mab]⟩ }
instance cmD (a : ℝ) : CM (.dirac a) := { k := ⟨{a}, isCompact_singleton, by simp⟩ }
instance cmP {m} (μ : Fin m → Measure ℝ) [c : ∀ i, CM (μ i)] : CM (.pi μ) where
  k := by
    --> ⊢ ∃ K, IsCompact K ∧ (Measure.pi μ).restrict K = Measure.pi μ
    choose K a b using fun i => (c i).k
    --> K : Fin m → Set ℝ;  a : ∀ (i : Fin m), IsCompact (K i);  b : ∀ (i : Fin m), (μ i).restrict (K i) = μ i
    exact ⟨_, isCompact_univ_pi a, by simp only [Measure.restrict_pi_pi, b]⟩
lemma ftc {a b} (h : a ≤ b) {f g : ℝ → ℝ} (d : ∀ x, HasDerivAt f (g x) x) (c : Continuous g := by fun_prop) : HI (mab a b) g (f b - f a) :=
  ⟨(hc _ _ c).i, by rw [mab, integral_Icc_eq_integral_Ioc, ← intervalIntegral.integral_of_le h, intervalIntegral.integral_eq_sub_of_hasDerivAt (fun x _ => d x) (c.intervalIntegrable _ _)]⟩
def Lg : ℕ → ℝ → ℝ
  | 0, _ => 1
  | n+1, x => ((2*n+1)*(x*Lg n x) - n*Lg (n-1) x)/(n+1)
def Ld (n x) := Σ[j<n] dco n j * Lg j x
lemma Lg_rec (n : ℕ) (x) : (n+1)*Lg (n+1) x = (2*n+1)*(x*Lg n x) - n*Lg (n-1) x := by rw [Lg]; /-> ⊢ (↑n + 1) * (((2 * ↑n + 1) * (x * Lg n x) - ↑n * Lg (n - 1) x) / (↑n + 1)) = … -/ field_simp
lemma Ld_rec (n : ℕ) (x) : Ld (n+1) x = Ld (n-1) x + (2*n+1)*Lg n x := by
  obtain _ | n := n
  --> ⊢ Ld (0 + 1) x = Ld (0 - 1) x + (2 * ↑0 + 1) * Lg 0 x
  · simp [Ld, dco]
  --> ⊢ Ld (n + 1 + 1) x = Ld (n + 1 - 1) x + (2 * ↑(n + 1) + 1) * Lg (n + 1) x
  rw [Ld, sum_range_succ, sum_range_succ, dco, dco, if_neg (by omega), if_pos (by omega), zero_mul, add_zero]; congr 1
  --> ⊢ ∑ x_1 ∈ range n, dco (n + 1 + 1) x_1 * Lg x_1 x = Ld (n + 1 - 1) x
  exact rc fun j _ => by rw [dco, dco, show (n+1+1+j)%2 = (n+1-1+j)%2 by omega]
lemma Ld_x (n : ℕ) (x) : x*Ld n x = Ld (n-1) x + n*Lg n x ∧ (1-x^2)*Ld n x = (n+1)*(x*Lg n x-Lg (n+1) x) := by
  induction n with
  --> ⊢ x * Ld 0 x = Ld (0 - 1) x + ↑0 * Lg 0 x ∧ (1 - x ^ 2) * Ld 0 x = (↑0 + 1) * (x * Lg 0 x - Lg (0 + 1) x)
  | zero => simp [Ld, Lg]
  | succ n ih =>
    --> ih : x * Ld n x = Ld (n - 1) x + ↑n * Lg n x ∧ (1 - x ^ 2) * Ld n x = (↑n + 1) * (x * Lg n x - Lg (n + 1) x)
    --> ⊢ x * Ld (n + 1) x = Ld (n + 1 - 1) x + ↑(n + 1) * Lg (n + 1) x ∧ (1 - x ^ 2) * Ld (n + 1) x = (↑(n + 1) + 1) * (x * Lg (n + 1) x - Lg (n + 1 + 1) x)
    have := Lg_rec (n+1) x
    --> this : (↑(n + 1) + 1) * Lg (n + 1 + 1) x = (2 * ↑(n + 1) + 1) * (x * Lg (n + 1) x) - ↑(n + 1) * Lg (n + 1 - 1) x
    rw [Ld_rec]; push_cast at this ⊢
    --> this : (↑n + 1 + 1) * Lg (n + 1 + 1) x = (2 * (↑n + 1) + 1) * (x * Lg (n + 1) x) - (↑n + 1) * Lg n x
    --> ⊢ x * (Ld (n - 1) x + (2 * ↑n + 1) * Lg n x) = Ld n x + (↑n + 1) * Lg (n + 1) x ∧ (1 - x ^ 2) * (Ld (n - 1) x + (2 * ↑n + 1) * Lg n x) = (↑n + 1 + 1) * …
    exact ⟨by linear_combination -x*ih.1-ih.2, by linear_combination this-(1-x^2)*ih.1+x*ih.2⟩
lemma Lg_der (n x) : HasDerivAt (Lg n) (Ld n x) x := by
  induction' n using Nat.strong_induction_on with n ih
  --> ih : ∀ m < n, HasDerivAt (Lg m) (Ld m x) x
  obtain _ | n := n
  --> ih : ∀ m < 0, HasDerivAt (Lg m) (Ld m x) x  ⊢ HasDerivAt (Lg 0) (Ld 0 x) x
  · rw [funext Lg.eq_1]; /-> ⊢ HasDerivAt (fun x => 1) (Ld 0 x) x -/ exact hasDerivAt_const _ _
  --> ih : ∀ m < n + 1, HasDerivAt (Lg m) (Ld m x) x  ⊢ HasDerivAt (Lg (n + 1)) (Ld (n + 1) x) x
  rw [funext (Lg.eq_2 · n)]
  --> ⊢ HasDerivAt (fun x => ((2 * ↑n + 1) * (x * Lg n x) - ↑n * Lg (n - 1) x) / (↑n + 1)) (Ld (n + 1) x) x
  refine (((((hasDerivAt_id' x).fun_mul (ih n (by omega))).const_mul _).fun_sub ((ih _ (by omega)).const_mul _)).div_const _).congr_deriv ?_
  --> ⊢ ((2 * ↑n + 1) * (1 * Lg n x + x * Ld n x) - ↑n * Ld (n - 1) x) / (↑n + 1) = Ld (n + 1) x
  rw [Ld_rec, (Ld_x n x).1]; field_simp; /-> ⊢ (2 * ↑n + 1) * (Lg n x + (Ld (n - 1) x + ↑n * Lg n x)) - ↑n * Ld (n - 1) x = (↑n + 1) * (Ld (n - 1) x + (2 * ↑n + 1) * Lg n x) -/ ring
@[fun_prop] lemma Lg_c (n) : Continuous (Lg n) := continuous_iff_continuousAt.2 fun x => (Lg_der n x).continuousAt
@[fun_prop] lemma Ld_c (n) : Continuous (Ld n) := by unfold Ld; /-> ⊢ Continuous fun x => ∑ j ∈ range n, dco n j * Lg j x -/ fun_prop
lemma Lg_end {x} (h : x^2 = 1) (n) : Lg n x = x^n := by
  induction n with
  --> ⊢ Lg 0 x = x ^ 0
  | zero => simp [Lg]
  | succ n ih =>
    --> ih : Lg n x = x ^ n  ⊢ Lg (n + 1) x = x ^ (n + 1)
    have := (Ld_x n x).2; rw [h, ih] at this
    --> this : (1 - 1) * Ld n x = (↑n + 1) * (x * x ^ n - Lg (n + 1) x)
    exact mul_left_cancel₀ (a := (n+1:ℝ)) (by positivity) (by linear_combination this)
lemma Lg_span (p : Polynomial ℝ) : ∃ c : ℕ → ℝ, ∀ᶠ K in atTop, ∀ x, Σ[i<K] c i * Lg i x = p.eval x := by
  let S := Submodule.span ℝ (.range Lg)
  have m (n) : Lg n ∈ S := Submodule.subset_span ⟨n, rfl⟩
  have X : S ≤ S.comap (LinearMap.mulLeft ℝ id) := Submodule.span_le.2 (Set.range_subset_iff.2 fun n => by
    --> n : ℕ  ⊢ Lg n ∈ ↑(Submodule.comap (LinearMap.mulLeft ℝ id) S)
    change id * Lg n ∈ S
    convert S.smul_mem (1/(2*n+1):ℝ) (add_mem (S.smul_mem (n+1:ℝ) (m (n+1))) (S.smul_mem (n:ℝ) (m (n-1)))) using 1
    --> ⊢ id * Lg n = (1 / (2 * ↑n + 1)) • ((↑n + 1) • Lg (n + 1) + ↑n • Lg (n - 1))
    ext x; simp [Lg_rec, -smul_add]; /-> x : ℝ  ⊢ x * Lg n x = (2 * ↑n + 1)⁻¹ * ((2 * ↑n + 1) * (x * Lg n x)) -/ field_simp)
  have : (p.eval ·) ∈ S := by
    induction p using Polynomial.induction_on with
    --> a : ℝ  ⊢ (fun x => Polynomial.eval x (Polynomial.C a)) ∈ S
    | C a => convert S.smul_mem a (m 0) using 1; ext; /-> ⊢ Polynomial.eval x✝ (Polynomial.C a) = (a • Lg 0) x✝ -/ simp [Lg]
    --> q : Polynomial ℝ;  a : (fun x => Polynomial.eval x p) ∈ S;  b : (fun x => Polynomial.eval x q) ∈ S
    --> ⊢ (fun x => Polynomial.eval x (p + q)) ∈ S
    | add p q a b => simp only [Polynomial.eval_add]; /-> ⊢ (fun x => Polynomial.eval x p + Polynomial.eval x q) ∈ S -/ exact add_mem a b
    --> n : ℕ;  a : ℝ;  h : (fun x => Polynomial.eval x (Polynomial.C a * Polynomial.X ^ n)) ∈ S
    --> ⊢ (fun x => Polynomial.eval x (Polynomial.C a * Polynomial.X ^ (n + 1))) ∈ S
    | monomial n a h => convert Submodule.mem_comap.1 (X h) using 1; ext; simp; /-> ⊢ a * x✝ ^ (n + 1) = x✝ * (a * x✝ ^ n) -/ ring
  obtain ⟨c, h⟩ := Finsupp.mem_span_range_iff_exists_finsupp.1 this
  --> c : ℕ →₀ ℝ;  h : (c.sum fun i a => a • Lg i) = fun x => Polynomial.eval x p
  refine ⟨c, (tendsto_finset_range.eventually_ge_atTop c.support).mono fun K k x => ?_⟩
  --> K : ℕ;  k : c.support ⊆ range K;  x : ℝ
  rw [Finsupp.sum_of_support_subset _ k _ (by simp)] at h; /-> h : ∑ x ∈ range K, c x • Lg x = fun x => Polynomial.eval x p -/ simpa using congrFun h x
def xi (a b x : ℝ) := (2*x-(a+b))/(b-a)
@[fun_prop] lemma xi_c (a b) : Continuous (xi a b) := by unfold xi; /-> ⊢ Continuous fun x => (2 * x - (a + b)) / (b - a) -/ fun_prop
lemma xi_der (a b x) : HasDerivAt (xi a b) (2/(b-a)) x := ((hasDerivAt_const_mul 2).sub_const _).div_const _
def Le (a b : ℝ) (n x) := √(nr (b-a) n) * Lg n (xi a b x)
@[fun_prop] lemma Le_c (a b n) : Continuous (Le a b n) := by unfold Le; /-> ⊢ Continuous fun x => √(nr (b - a) n) * Lg n (xi a b x) -/ fun_prop
variable {a b : ℝ} (h : a < b) {f g : ℝ → ℝ}
include h
lemma xi_ab : xi a b a = -1 ∧ xi a b b = 1 := by have := sub_pos.2 h; unfold xi; /-> this : 0 < b - a  ⊢ (2 * a - (a + b)) / (b - a) = -1 ∧ (2 * b - (a + b)) / (b - a) = 1 -/ constructor <;> field_simp <;> ring
lemma nr_pos (n) : 0 < nr (b-a) n := by have := sub_pos.2 h; unfold nr; /-> this : 0 < b - a  ⊢ 0 < (2 * ↑n + 1) / (b - a) -/ positivity
lemma Lg_o {m n : ℕ} (e : m ≠ n) : HI (mab a b) (fun x => Lg m (xi a b x) * Lg n (xi a b x)) 0 := by
  have D (m n : ℕ) (x) := (Lg_der m x).fun_mul ((((hasDerivAt_id' x).fun_mul (Lg_der n x)).fun_sub (Lg_der (n+1) x)).const_mul (n+1:ℝ))
  --> D : ∀ (m n : ℕ) (x : ℝ), HasDerivAt (fun i => Lg m i * ((↑n + 1) * (i * Lg n i - Lg (n + 1) i))) (Ld m x * ((↑n + 1) * (x * Lg n x - Lg (n + 1) x)) + Lg m x * ((↑n + 1) * (1 * Lg n x + x * Ld n x - Ld (n + 1) x))) x
  have E (x) := ((D m n x).fun_sub (D n m x)).congr_deriv (g' := (m-n)*(m+n+1)*(Lg m x*Lg n x)) (by simp only [← (Ld_x _ x).2, (Ld_x _ x).1, Ld_rec]; /-> x : ℝ  ⊢ Ld m x * ((1 - x ^ 2) * Ld n x) + Lg m x * ((↑n + 1) * (1 * Lg n x + (Ld (n - 1) x + ↑n * Lg n x) - (Ld (n - 1) x + (2 * ↑n + 1) * Lg n x))) - (Ld n x * ((1 - x ^ 2) * Ld m x) + Lg n x * ((↑m + 1) * (1 * Lg m x + (Ld (m - 1) x + ↑m * Lg m x) - (Ld (m - 1) x + (2 * ↑m + 1) * Lg m x)))) = (↑m - ↑n) * (↑m + ↑n + 1) * (Lg m x * Lg n x) -/ ring)
  --> E : ∀ (x : ℝ), HasDerivAt (fun i => Lg m i * ((↑n + 1) * (i * Lg n i - Lg (n + 1) i)) - Lg n i * ((↑m + 1) * (i * Lg m i - Lg (m + 1) i))) ((↑m - ↑n) * (↑m + ↑n + 1) * (Lg m x * Lg n x)) x
  have := sub_pos.2 h; have : (m-n:ℝ) ≠ 0 := sub_ne_zero.2 (mod_cast e)
  exact ((ftc h.le fun x => (E _).comp x (xi_der a b x)).cm ((b-a)/2/(m-n)/(m+n+1))).to (fun x => by field_simp) (by simp only [Function.comp, ← (Ld_x _ _).2, xi_ab h]; /-> ⊢ (b - a) / 2 / (↑m - ↑n) / (↑m + ↑n + 1) * (Lg m 1 * ((1 - 1 ^ 2) * Ld n 1) - Lg n 1 * ((1 - 1 ^ 2) * Ld m 1) - (Lg m (-1) * ((1 - (-1) ^ 2) * Ld n (-1)) - Lg n (-1) * ((1 - (-1) ^ 2) * Ld m (-1)))) = 0 -/ ring)
lemma Le_o (m n : ℕ) : HI (mab a b) (fun x => Le a b m x * Le a b n x) (if m = n then 1 else 0) := by
  simp only [Le, mul_mul_mul_comm √_]; split_ifs with e
  swap; /-> e : ¬m = n  ⊢ HI (mab a b) (fun x => √(nr (b - a) m) * √(nr (b - a) n) * (Lg m (xi a b x) * Lg n (xi a b x))) 0 -/ exact ((Lg_o h e).cm _).to (fun _ => rfl) (mul_zero _)
  --> e : m = n
  --> ⊢ HI (mab a b) (fun x => √(nr (b - a) m) * √(nr (b - a) n) * (Lg m (xi a b x) * Lg n (xi a b x))) 1
  subst e; rw [mul_self_sqrt (nr_pos h _).le]
  --> ⊢ HI (mab a b) (fun x => nr (b - a) m * (Lg m (xi a b x) * Lg m (xi a b x))) 1
  have := sub_pos.2 h
  --> this : 0 < b - a
  induction m with
  --> ⊢ HI (mab a b) (fun x => nr (b - a) 0 * (Lg 0 (xi a b x) * Lg 0 (xi a b x))) 1
  | zero => exact ((ftc h.le hasDerivAt_id').cm (1/(b-a))).to (by simp [nr, Lg]) (by field_simp)
  | succ n ih =>
    --> ih : HI (mab a b) (fun x => nr (b - a) n * (Lg n (xi a b x) * Lg n (xi a b x))) 1
    --> ⊢ HI (mab a b) (fun x => nr (b - a) (n + 1) * (Lg (n + 1) (xi a b x) * Lg (n + 1) (xi a b x))) 1
    have k : HI (mab a b) (fun x => Lg (n-1) (xi a b x) * Lg (n+1) (xi a b x)) 0 := Lg_o h (by omega)
    refine (ih.add ((((Lg_o h (m := n) (n := n+1+1) (by omega)).cm ((2*n+1)*(n+2))).sub (k.cm ((2*n+3)*n))).cm (1/(n+1)/(b-a)))).to (fun x => ?_) (by simp)
    --> x : ℝ
    --> ⊢ nr (b - a) n * (Lg n (xi a b x) * Lg n (xi a b x)) + 1 / (↑n + 1) / (b - a) * ((2 * ↑n + 1) * (↑n + 2) * (Lg n (xi a b x) * Lg (n + 1 + 1) (xi a b x)) - (2 * ↑n + 3) * ↑n * (Lg (n - 1) (xi a b x) * Lg (n + 1) (xi a b x))) = …
    generalize xi a b x = y; simp only [Lg, nr, Nat.add_sub_cancel]; push_cast; field_simp; /-> y : ℝ  ⊢ (2 * ↑n + 1) * Lg n y ^ 2 * (↑n + 1) ^ 2 * (↑n + 1 + 1) + ((2 * ↑n + 1) * Lg n y * (↑n + 2) * ((2 * (↑n + 1) + 1) * y * ((2 * ↑n + 1) * Lg n y * y - ↑n * Lg (n - 1) y) - Lg n y * (↑n + 1) ^ 2) - ↑n * Lg (n - 1) y * ((2 * ↑n + 1) * Lg n y * y - ↑n * Lg (n - 1) y) * (↑n + 1 + 1) * (2 * ↑n + 3)) = (2 * (↑n + 1) + 1) * ((2 * ↑n + 1) * Lg n y * y - ↑n * Lg (n - 1) y) ^ 2 * (↑n + 1 + 1) -/ ring
lemma Le_proj (hf : Continuous f) (K) (c : ℕ → ℝ) : HI (mab a b) (fun x => (f x - Σ[i<K] c i * Le a b i x)^2)
    ((∫ x, f x^2 ∂mab a b) - Σ[i<K] (∫ x, Le a b i x * f x ∂mab a b)^2 + Σ[i<K] ((∫ x, Le a b i x * f x ∂mab a b)-c i)^2) := by
  simp only [sq]; /-> ⊢ HI (mab a b) (fun x => … * (f x - ∑ i ∈ range K, c i * Le a b i x)) (∫ (x : ℝ), f x * f x ∂mab a b - ∑ x ∈ range K, (∫ (x_1 : ℝ), Le a b x x_1 * f x_1 ∂mab a b) * ∫ (x_1 : ℝ), Le a b x x_1 * f x_1 ∂mab a b + ∑ x ∈ range K, (∫ (x_1 : ℝ), Le a b x x_1 * f x_1 ∂mab a b - c x) * (∫ (x_1 : ℝ), Le a b x x_1 * f x_1 ∂mab a b - c x)) -/ exact proj (fun i _ j _ => Le_o h i j) (fun _ _ => hc _ _) (fun _ _ => hc _ _) (hc _ _) c c
lemma Le_bessel (hf : Continuous f) (K) : Σ[i<K] (∫ x, Le a b i x * f x ∂mab a b)^2 ≤ ∫ x, f x^2 ∂mab a b := by
  simpa using (Le_proj h hf K fun i => ∫ x, Le a b i x * f x ∂mab a b).nn fun _ => sq_nonneg _
lemma Le_complete (hf : Continuous f) {C} (N) (H : ∀ K, Σ[i<N+K] (∫ x, Le a b i x * f x ∂mab a b)^2 ≤ C) : ∫ x, f x^2 ∂mab a b ≤ C := by
  refine le_of_forall_pos_le_add fun e he => ?_
  --> e : ℝ;  he : 0 < e  ⊢ ∫ (x : ℝ), f x ^ 2 ∂mab a b ≤ C + e
  have := sub_pos.2 h
  --> this : 0 < b - a
  obtain ⟨p, hp⟩ := exists_polynomial_near_of_continuousOn a b f hf.continuousOn √(e/(b-a)) (by positivity)
  --> p : Polynomial ℝ;  hp : ∀ x ∈ Set.Icc a b, |Polynomial.eval x p - f x| < √(e / (b - a))
  obtain ⟨c, k⟩ := Lg_span (p.comp (.C ((a+b)/2) + .C ((b-a)/2) * .X))
  --> c : ℕ → ℝ
  --> k : ∀ᶠ (K : ℕ) in atTop, ∀ (x : ℝ), ∑ i ∈ range K, c i * Lg i x = Polynomial.eval x (p.comp (Polynomial.C ((a + b) / 2) + Polynomial.C ((b - a) / 2) * Polynomial.X))
  obtain ⟨K, k⟩ := eventually_atTop.1 k
  --> K : ℕ;  k : ∀ (b_1 : ℕ), K ≤ b_1 → ∀ (x : ℝ), ∑ i ∈ range b_1, c i * Lg i x = …
  have A := (Le_proj h hf (N+K) fun i => c i/√(nr (b-a) i)).ae ((ftc h.le hasDerivAt_id').cm (e/(b-a))) (ae_restrict_of_forall_mem measurableSet_Icc fun x hx => by
    --> x : ℝ;  hx : x ∈ Set.Icc a b
    --> ⊢ (f x - ∑ i ∈ range (N + K), c i / √(nr (b - a) i) * Le a b i x) ^ 2 ≤ e / (b - a) * 1
    simp only [Le, ← mul_assoc, div_mul_cancel₀ _ (sqrt_pos.2 (nr_pos h _)).ne', k (N+K) (by omega)]
    --> ⊢ (f x - Polynomial.eval (xi a b x) (p.comp (Polynomial.C ((a + b) / 2) + Polynomial.C ((b - a) / 2) * Polynomial.X))) ^ 2 ≤ e / (b - a) * 1
    convert (le_sqrt (abs_nonneg _) (by positivity)).1 (hp x hx).le using 1 <;> simp [xi]; field_simp; /-> ⊢ (f x - Polynomial.eval ((a + b + (2 * x - (a + b))) / 2) p) ^ 2 = (Polynomial.eval x p - f x) ^ 2 -/ ring)
  --> A : ∫ (x : ℝ), f x ^ 2 ∂mab a b - ∑ i ∈ range (N + K), (∫ (x : ℝ), Le a b i x * f x ∂mab a b) ^ 2 + ∑ i ∈ range (N + K), (∫ (x : ℝ), Le a b i x * f x ∂mab a b - c i / √(nr (b - a) i)) ^ 2 ≤ e / (b - a) * (b - a)
  grw [← rn (g := fun _ => (_-_)^2) fun _ _ => sq_nonneg _, H, div_mul_cancel₀ _ this.ne'] at A; /-> A : ∫ (x : ℝ), f x ^ 2 ∂mab a b - C + 0 ≤ e -/ linarith
lemma Le_parts (d : ∀ x, HasDerivAt f (g x) x) (hf : Continuous f) (hg : Continuous g) (k) : ∫ x, Lg k (xi a b x) * g x ∂mab a b = f b - (-1)^k * f a - 2/(b-a) * ∫ x, Ld k (xi a b x) * f x ∂mab a b := by
  rw [((ftc h.le fun x => ((Lg_der k _).comp x (xi_der a b x)).fun_mul (d x)).sub ((hc _ fun x => Ld k (xi a b x) * f x).cm (2/(b-a)))).ev fun x => by simp; /-> x : ℝ  ⊢ Lg k (xi a b x) * g x = Ld k (xi a b x) * (2 / (b - a)) * f x + Lg k (xi a b x) * g x - 2 / (b - a) * (Ld k (xi a b x) * f x) -/ ring]
  --> ⊢ (Lg k ∘ xi a b) b * f b - (Lg k ∘ xi a b) a * f a - … = f b - (-1) ^ k * f a - 2 / (b - a) * ∫ (x : ℝ), Ld k (xi a b x) * f x ∂mab a b
  simp [xi_ab h, Lg_end]
lemma Le_Ld (hf : Continuous f) (k) : ∫ x, Ld k (xi a b x) * f x ∂mab a b = Σ[j<k] dco k j/√(nr (b-a) j) * ∫ x, Le a b j x * f x ∂mab a b :=
  (HI.sum _ fun j _ => (hc _ _).cm _).ev fun x => by simp only [Le, ← mul_assoc, div_mul_cancel₀ _ (sqrt_pos.2 (nr_pos h _)).ne', Ld, sum_mul]
lemma poincare (d : ∀ x, HasDerivAt f (g x) x) (hf : Continuous f) (hg : Continuous g) {N o t} (H : 0 < N ∧ 0 < o ∧ 0 < t ∧ pen o (b-a) t (N+1) + pen o (b-a) (1/t) (N-1) ≤ tau * nr (b-a) (N+1)) :
    o * ((∫ x, f x^2 ∂mab a b) - Σ[i<N] (∫ x, Le a b i x * f x ∂mab a b)^2) + Σ[k<N+1] (tau * nr (b-a) k - if N ≤ k+1 then pen o (b-a) t k else 0) * (∫ x, Lg k (xi a b x) * g x ∂mab a b)^2 ≤ tau * ∫ x, g x^2 ∂mab a b := by
  obtain ⟨n0, o0, t0, H⟩ := H
  --> n0 : 0 < N;  o0 : 0 < o;  t0 : 0 < t
  --> H : pen o (b - a) t (N + 1) + pen o (b - a) (1 / t) (N - 1) ≤ tau * nr (b - a) (N + 1)
  obtain _ | n := N
  --> n0 : 0 < 0;  H : pen o (b - a) t (0 + 1) + pen o (b - a) (1 / t) (0 - 1) ≤ tau * nr (b - a) (0 + 1)
  --> ⊢ o * (∫ (x : ℝ), f x ^ 2 ∂mab a b - ∑ i ∈ range 0, …) + ∑ k ∈ range (0 + 1), (tau * nr (b - a) k - if 0 ≤ k + 1 then pen o (b - a) t k else 0) * … ≤ tau * ∫ (x : ℝ), g x ^ 2 ∂mab a b
  · omega
  --> n : ℕ;  n0 : 0 < n + 1
  --> H : pen o (b - a) t (n + 1 + 1) + pen o (b - a) (1 / t) (n + 1 - 1) ≤ tau * nr (b - a) (n + 1 + 1)
  --> ⊢ o * (∫ (x : ℝ), f x ^ 2 ∂mab a b - ∑ i ∈ range (n + 1), …) + ∑ k ∈ range (n + 1 + 1), (tau * nr (b - a) k - if n + 1 ≤ k + 1 then pen o (b - a) t k else 0) * … ≤ tau * ∫ (x : ℝ), g x ^ 2 ∂mab a b
  have p := sub_pos.2 h
  --> p : 0 < b - a
  have ta : 0 < tau := by norm_num [tau]
  have S (f : ℝ → ℝ) (i) : (∫ x, Le a b i x * f x ∂mab a b)^2 = nr (b-a) i * (∫ x, Lg i (xi a b x) * f x ∂mab a b)^2 := by
    simp only [Le, mul_assoc, integral_const_mul, mul_pow, sq_sqrt (nr_pos h _).le]
  have B := Le_bessel h hg
  --> B : ∀ (K : ℕ), ∑ i ∈ range K, (∫ (x : ℝ), Le a b i x * g x ∂mab a b) ^ 2 ≤ ∫ (x : ℝ), g x ^ 2 ∂mab a b
  obtain ⟨v, hv⟩ : ∃ v : ℕ → ℝ, ∀ k, ∫ x, Lg k (xi a b x) * g x ∂mab a b = v k := ⟨_, fun _ => rfl⟩
  have R (k) : o * (∫ x, Le a b (k+1) x * f x ∂mab a b)^2 ≤ pen o (b-a) t k * v k^2 + pen o (b-a) (1/t) k * v (k+2)^2 := by
    have : ∫ x, Lg (k+1) (xi a b x) * f x ∂mab a b = (b-a)/2/(2*k+3)*(v k-v (k+2)) := by
      simp only [← hv, Le_parts h d hf hg]
      --> ⊢ … = (b - a) / 2 / (2 * ↑k + 3) * (f b - (-1) ^ k * f a - 2 / (b - a) * ∫ (x : ℝ), Ld k (xi a b x) * f x ∂mab a b - (f b - (-1) ^ (k + 2) * f a - 2 / (b - a) * ∫ (x : ℝ), Ld (k + 2) (xi a b x) * f x ∂mab a b))
      rw [((hc (mab a b) fun x => Ld k (xi a b x) * f x).add ((hc _ fun x => Lg (k+1) (xi a b x) * f x).cm (2*k+3))).ev (g := fun x => Ld (k+2) _ * _) fun x => by rw [Ld_rec]; push_cast; /-> x : ℝ  ⊢ (Ld k (xi a b x) + (2 * (↑k + 1) + 1) * Lg (k + 1) (xi a b x)) * f x = Ld k (xi a b x) * f x + (2 * ↑k + 3) * (Lg (k + 1) (xi a b x) * f x) -/ ring]
      --> ⊢ … = (b - a) / 2 / (2 * ↑k + 3) * (… - (f b - (-1) ^ (k + 2) * f a - 2 / (b - a) * (∫ (x : ℝ), Ld k (xi a b x) * f x ∂mab a b + (2 * ↑k + 3) * ∫ (x : ℝ), Lg (k + 1) (xi a b x) * f x ∂mab a b)))
      field_simp; /-> ⊢ (∫ (x : ℝ), Lg (k + 1) (xi a b x) * f x ∂mab a b) * 2 * (2 * ↑k + 3) = (b - a) * (f b - (-1) ^ k * f a) - 2 * … - ((b - a) * (f b - f a * (-1) ^ (k + 2)) - 2 * (… + (∫ (x : ℝ), Lg (k + 1) (xi a b x) * f x ∂mab a b) * (2 * ↑k + 3))) -/ ring
    rw [S, this, nr, pen, pen, show (2*(k+1:ℕ)+1:ℝ) = 2*k+3 by push_cast; ring]; field_simp; /-> ⊢ (v k - v (k + 2)) ^ 2 * t * 4 ≤ 2 ^ 2 * (v k ^ 2 * t * (1 + t) + v (k + 2) ^ 2 * (t + 1)) -/ linarith [sq_nonneg (t*v k+v (k+2))]
  simp only [S, hv] at B; simp only [hv]
  --> B : ∀ (K : ℕ), ∑ x ∈ range K, nr (b - a) x * v x ^ 2 ≤ ∫ (x : ℝ), g x ^ 2 ∂mab a b
  --> ⊢ … + ∑ x ∈ range (n + 1 + 1), (tau * nr (b - a) x - if n + 1 ≤ x + 1 then pen o (b - a) t x else 0) * v x ^ 2 ≤ tau * ∫ (x : ℝ), g x ^ 2 ∂mab a b
  let Q (m) := o * Σ[i< m+1] (∫ x, Le a b i x * f x ∂mab a b)^2 + pen o (b-a) t m * v m^2 + pen o (b-a) t (m+1) * v (m+1)^2 - tau * Σ[k< m+2] nr (b-a) k * v k^2
  have M (m) (hm : n ≤ m) : Q m ≤ Q n := by
    induction m, hm using Nat.le_induction with
    --> ⊢ Q n ≤ Q n
    | base => rfl
    | succ m hm ih =>
      --> ih : Q m ≤ Q n  ⊢ Q (m + 1) ≤ Q n
      refine le_trans ?_ ih
      --> ⊢ Q (m + 1) ≤ Q m
      have : pen o (b-a) t (m+2) + pen o (b-a) (1/t) m ≤ tau * nr (b-a) (m+2) := le_trans (b := pen o (b-a) t (n+2) + pen o (b-a) (1/t) n) (by unfold pen; gcongr <;> omega) (H.trans (by unfold nr; /-> ⊢ tau * ((2 * ↑(n + 1 + 1) + 1) / (b - a)) ≤ tau * ((2 * ↑(m + 2) + 1) / (b - a)) -/ grw [hm]))
      simp only [Q]; rw [sum_range_succ _ (m+1), sum_range_succ _ (m+2)]
      linarith [R m, mul_le_mul_of_nonneg_right this (sq_nonneg (v (m+2)))]
  have := Le_complete h hf (C := (Q n + tau * ∫ x, g x^2 ∂mab a b)/o) (n+1) fun K => by
    --> K : ℕ  ⊢ ∑ i ∈ range (n + 1 + K), … ≤ (Q n + tau * ∫ (x : ℝ), g x ^ 2 ∂mab a b) / o
    grw [le_div_iff₀ o0, ← M (n+K) (by omega), ← B (n+K+2), Nat.add_right_comm]
    --> ⊢ (∑ i ∈ range (n + K + 1), …) * o ≤ Q (n + K) + tau * ∑ x ∈ range (n + K + 2), nr (b - a) x * v x ^ 2
    have this (k) : 0 ≤ pen o (b-a) t k * v k^2 := by unfold pen; /-> ⊢ 0 ≤ o * (b - a) * (1 + t) / (4 * (2 * ↑k + 3)) * v k ^ 2 -/ positivity
    simp only [Q]; /-> ⊢ … ≤ o * ∑ i ∈ range (n + K + 1), (∫ (x : ℝ), Le a b i x * f x ∂mab a b) ^ 2 + pen o (b - a) t (n + K) * v (n + K) ^ 2 + pen o (b - a) t (n + K + 1) * v (n + K + 1) ^ 2 - tau * ∑ k ∈ range (n + K + 2), nr (b - a) k * v k ^ 2 + tau * ∑ k ∈ range (n + K + 2), nr (b - a) k * v k ^ 2 -/ linarith [this (n+K), this (n+K+1)]
  --> this : ∫ (x : ℝ), f x ^ 2 ∂mab a b ≤ (Q n + tau * ∫ (x : ℝ), g x ^ 2 ∂mab a b) / o
  rw [le_div_iff₀ o0] at this
  --> this : (∫ (x : ℝ), f x ^ 2 ∂mab a b) * o ≤ Q n + tau * ∫ (x : ℝ), g x ^ 2 ∂mab a b
  simp only [sub_mul, sum_sub_distrib, mul_assoc, ← mul_sum]
  --> ⊢ … + (tau * ∑ i ∈ range (n + 1 + 1), nr (b - a) i * v i ^ 2 - ∑ x ∈ range (n + 1 + 1), (if n + 1 ≤ x + 1 then pen o (b - a) t x else 0) * v x ^ 2) ≤ tau * ∫ (x : ℝ), g x ^ 2 ∂mab a b
  rw [sum_range_succ fun _ => ite _ _ _ * _, sum_range_succ fun _ => ite _ _ _ * _, sum_eq_zero (f := fun _ => ite _ _ _ * _) fun k hk => by simp [(mem_range.1 hk).not_ge]]
  --> ⊢ … + (… - (0 + (if n + 1 ≤ n + 1 then pen o (b - a) t n else 0) * v n ^ 2 + (if n + 1 ≤ n + 1 + 1 then pen o (b - a) t (n + 1) else 0) * v (n + 1) ^ 2)) ≤ tau * ∫ (x : ℝ), g x ^ 2 ∂mab a b
  simp only [Q] at this; simp; /-> this : (∫ (x : ℝ), f x ^ 2 ∂mab a b) * o ≤ o * ∑ i ∈ range (n + 1), (∫ (x : ℝ), Le a b i x * f x ∂mab a b) ^ 2 + pen o (b - a) t n * v n ^ 2 + pen o (b - a) t (n + 1) * v (n + 1) ^ 2 - tau * ∑ k ∈ range (n + 2), nr (b - a) k * v k ^ 2 + tau * ∫ (x : ℝ), g x ^ 2 ∂mab a b  ⊢ … + (… - (pen o (b - a) t n * v n ^ 2 + pen o (b - a) t (n + 1) * v (n + 1) ^ 2)) ≤ tau * ∫ (x : ℝ), g x ^ 2 ∂mab a b -/ linarith

end Z
end

/-! ## BA -/
noncomputable section open MeasureTheory Finset Real Filter Topology Numerics set_option maxHeartbeats 1000000 set_option autoImplicit false namespace Z
def me (e : ℕ) := mab (bp e) (bp (e+1))
def mi (i : ℕ) := if i < 22 then me (el i) else .dirac (bp (5*(i-22)))
instance cmE (e) : CM (me e) := cmI _ _
instance cmJ (i) : CM (mi i) := by unfold mi; /-> ⊢ CM (if i < 22 then me (el i) else Measure.dirac (bp (5 * (i - 22)))) -/ split_ifs <;> infer_instance
def Pb (i : ℕ) : ℝ → ℝ := if i < 22 then Le (bp (el i)) (bp (el i+1)) (dg i) else fun _ => 1
@[fun_prop] lemma Pb_c (i) : Continuous (Pb i) := by unfold Pb; /-> ⊢ Continuous (if i < 22 then Le (bp (el i)) (bp (el i + 1)) (dg i) else fun x => 1) -/ split_ifs <;> fun_prop
abbrev mb := mab 0 1.46
def m1 (i) (f : ℝ → ℝ) := ∫ x, Pb i x * f x ∂mi i
lemma mab_add {a b c} (h : a ≤ b) (k : b ≤ c) : mab a b + mab b c = mab a c := by
  simp only [mab, ← Measure.restrict_congr_set Ioc_ae_eq_Icc]
  --> ⊢ volume.restrict (Set.Ioc a b) + volume.restrict (Set.Ioc b c) = volume.restrict (Set.Ioc a c)
  rw [← Measure.restrict_union (Set.Ioc_disjoint_Ioc_of_le le_rfl) measurableSet_Ioc, Set.Ioc_union_Ioc_eq_Ioc h k]
lemma mab_sum (g : ℕ → ℝ) (n) (h : ∀ i < n, g i ≤ g (i+1)) : g 0 ≤ g n ∧ ∑ i ∈ range n, mab (g i) (g (i+1)) = mab (g 0) (g n) := by
  induction n with
  --> h : ∀ i < 0, g i ≤ g (i + 1)  ⊢ g 0 ≤ g 0 ∧ ∑ i ∈ range 0, mab (g i) (g (i + 1)) = mab (g 0) (g 0)
  | zero => simp [mab]
  | succ n ih =>
    --> ih : (∀ i < n, g i ≤ g (i + 1)) → g 0 ≤ g n ∧ ∑ i ∈ range n, mab (g i) (g (i + 1)) = mab (g 0) (g n)
    --> h : ∀ i < n + 1, g i ≤ g (i + 1)
    --> ⊢ g 0 ≤ g (n + 1) ∧ ∑ i ∈ range (n + 1), mab (g i) (g (i + 1)) = mab (g 0) (g (n + 1))
    obtain ⟨a, b⟩ := ih fun i _ => h i (by omega)
    --> a : g 0 ≤ g n;  b : ∑ i ∈ range n, mab (g i) (g (i + 1)) = mab (g 0) (g n)
    exact ⟨a.trans (h n (by simp)), by rw [sum_range_succ, b, mab_add a (h n (by simp))]⟩
def rw1 (c) (w : ℕ → ℝ) (f : ℝ → ℝ) := (Σ[e<5] w e * ∫ x, f x^2 ∂me e) - Σ[i<bN c] w (el i) * m1 i f^2
def slk (c s) (x : ℕ → ℝ) := x (22+s) - Σ[i<bN c] kT c s i * x i
def Q1 (c) (x : ℕ → ℝ) := Σ[s<bN c] (Σ[i<bN c] kL c s i * x i)^2 + Σ[s<2] kap c s * slk c s x^2
macro:max "Fn" m:term:max : term => `((Fin $m → ℝ) → ℝ)
variable {m : ℕ}
abbrev mE (E : Fin m → ℕ) := Measure.pi fun d => me (E d)
abbrev mB (m) := Measure.pi fun _ : Fin m => mb
def PI (I : Fin m → ℕ) : Fn m := fun x => ∏ d, Pb (I d) (x d)
@[fun_prop] lemma PI_c (I : Fin m → ℕ) : Continuous (PI I) := by unfold PI; /-> ⊢ Continuous fun x => ∏ d, Pb (I d) (x d) -/ fun_prop
def cf (F : Fn m) (I : Fin m → ℕ) := ∫ x, PI I x * F x ∂.pi fun d => mi (I d)
def lam (i : ℕ) (F : Fn (m+1)) : Fn m := fun z => m1 i fun x => F (Fin.cons x z)
lemma lam_c {F : Fn (m+1)} (h : Continuous F) (i) : Continuous (lam i F) := by
  obtain ⟨K, a, b⟩ := (cmJ i).k
  --> K : Set ℝ;  a : IsCompact K;  b : (mi i).restrict K = mi i
  unfold lam m1; rw [← b]; /-> ⊢ Continuous fun z => ∫ (x : ℝ) in K, Pb i x * (fun x => F (Fin.cons x z)) x ∂mi i -/ exact continuous_parametric_integral_of_continuous (by fun_prop) a
lemma cf_cons {F : Fn (m+1)} (h : Continuous F) (i I) : cf F (Fin.cons i I) = cf (lam i F) I := by
  rw [cf, ← (int_cons (hc _ _).i).e]
  --> ⊢ (∫ (x : Fin m → ℝ), ∫ (y : ℝ), PI (Fin.cons i I) (Fin.cons y x) * F (Fin.cons y x) ∂mi (Fin.cons i I 0) ∂Measure.pi fun i_1 => mi (Fin.cons i I i_1.succ)) = cf (lam i F) I
  simp only [cf, lam, m1, PI, Fin.prod_univ_succ, Fin.cons_zero, Fin.cons_succ, ← integral_const_mul]; congr! 4; /-> x✝¹ : Fin m → ℝ;  x✝ : ℝ  ⊢ (Pb i x✝ * ∏ x, Pb (I x) (x✝¹ x)) * F (Fin.cons x✝ x✝¹) = (∏ d, Pb (I d) (x✝¹ d)) * (Pb i x✝ * F (Fin.cons x✝ x✝¹)) -/ ring
def RW (c) (w : (Fin m → ℕ) → ℝ) (F : Fn m) := (∑ E ∈ pw m (range 5), w E * ∫ x, F x^2 ∂mE E) - ∑ I ∈ pw m (range (bN c)), w (el ∘ I) * cf F I ^2
structure Der (F : Fn m) (g : Fin m → Fn m) : Prop where
  c : Continuous F
  d : ∀ k, Continuous (g k)
  b : ∀ k, ∃ C, ∀ x, |g k x| ≤ C
  h : ∀ k x t, HasDerivAt (fun s => F (Function.update x k s)) (g k (Function.update x k t)) t
lemma Der.lam {F : Fn (m+1)} {g} (h : Der F g) (i) : Der (lam i F) fun k => lam i (g k.succ) := by
  obtain ⟨c, d, b, h⟩ := h
  --> c : Continuous F;  d : ∀ (k : Fin (m + 1)), Continuous (g k)
  --> b : ∀ (k : Fin (m + 1)), ∃ C, ∀ (x : Fin (m + 1) → ℝ), |g k x| ≤ C
  --> h : ∀ (k : Fin (m + 1)) (x : Fin (m + 1) → ℝ) (t : ℝ), HasDerivAt (fun s => F (Function.update x k s)) (g k (Function.update x k t)) t
  choose C b using b
  --> C : Fin (m + 1) → ℝ;  b : ∀ (k : Fin (m + 1)) (x : Fin (m + 1) → ℝ), |g k x| ≤ C k
  have B (k x y) : ‖Pb i x * g k y‖ ≤ ‖Pb i x‖ * C k := by grw [norm_mul, ← b k y]; /-> ⊢ ‖Pb i x‖ * ‖g k y‖ ≤ ‖Pb i x‖ * |g k y| -/ rfl
  refine ⟨lam_c c i, fun k => lam_c (d _) i, fun k => ⟨_, fun z => norm_integral_le_of_norm_le (hc (mi i) fun x => ‖Pb i x‖ * C k.succ).i (.of_forall fun x => B _ x _)⟩, fun k z t => ?_⟩
  --> k : Fin m;  z : Fin m → ℝ;  t : ℝ
  --> ⊢ HasDerivAt (fun s => Z.lam i F (Function.update z k s)) (Z.lam i (g k.succ) (Function.update z k t)) t
  refine (hasDerivAt_integral_of_dominated_loc_of_deriv_le (F' := fun t x => Pb i x * g k.succ (Fin.cons x (Function.update z k t))) univ_mem (.of_forall fun _ => (hc _ _).i.1) (hc _ _).i (hc _ _).i.1 (.of_forall fun x t _ => B _ x _) (hc _ _).i (.of_forall fun x t _ => ?_)).2
  --> x : ℝ;  x✝ : t ∈ Set.univ
  --> ⊢ HasDerivAt (fun x_1 => Pb i x * (fun x => F (Fin.cons x (Function.update z k x_1))) x) (Pb i x * g k.succ (Fin.cons x (Function.update z k t))) t
  simp only [Fin.cons_update]; /-> ⊢ HasDerivAt (fun x_1 => Pb i x * F (Function.update (Fin.cons x z) k.succ x_1)) (Pb i x * g k.succ (Function.update (Fin.cons x z) k.succ t)) t -/ exact (h _ _ _).const_mul _
lemma tile {ι : Type} (s : Fin m → Finset ι) (μ : Fin m → ι → Measure ℝ) [∀ d i, CM (μ d i)] (ν : Fin m → Measure ℝ) [∀ d, CM (ν d)] (h : ∀ d, ∑ i ∈ s d, μ d i = ν d) {F : Fn m} (c : Continuous F) :
    ∑ E ∈ Fintype.piFinset s, ∫ x, F x ∂.pi (fun d => μ d (E d)) = ∫ x, F x ∂.pi ν := by
  rw [← integral_finset_sum_measure fun _ _ => (hc _ _).i]; congr 1
  --> ⊢ (∑ i ∈ Fintype.piFinset s, Measure.pi fun d => μ d (i d)) = Measure.pi ν
  exact (Measure.pi_eq fun t _ => by simp [← h, prod_univ_sum]).symm
variable [HF] {c : ℕ}
lemma me_sum : ∑ e ∈ range 5, me e = mb := (mab_sum bp 5 fun e h => (F_bp e h).le).2
lemma mE_sum {F : Fn m} (h : Integrable F (mB m)) : ∑ E ∈ pw m (range 5), ∫ x, F x ∂mE E = ∫ x, F x ∂mB m := by
  have : mB m = ∑ E ∈ pw m (range 5), mE E := Measure.pi_eq fun t _ => by simp [← me_sum, prod_univ_sum]
  rw [this] at h ⊢; /-> h : Integrable F (∑ E ∈ pw m (range 5), mE E)  ⊢ ∑ E ∈ pw m (range 5), ∫ (x : Fin m → ℝ), F x ∂mE E = ∫ (x : Fin m → ℝ), F x ∂∑ E ∈ pw m (range 5), mE E -/ rw [integral_finset_sum_measure (integrable_finset_sum_measure.1 h)]
lemma mb_sum (f : ℝ → ℝ) (h : Continuous f := by fun_prop) : ∫ x, f x ∂mb = Σ[e<5] ∫ x, f x ∂me e := by
  rw [← me_sum, integral_finset_sum_measure fun _ _ => (hc _ _).i]
lemma m1_face (s f) : m1 (22+s) f = f (bp (5*s)) := by simp [m1, mi, Pb]
variable (c2 : c < 2)
include c2
lemma lt22 {i} (h : i < bN c) : i < 22 := h.trans_le (F_bN c c2).2.1
lemma sum_el (f : ℕ → ℝ) : Σ[i<bN c] f i = Σ[e<5] Σ[n<nd c e] f (bx e n) := by
  rw [sum_sigma']; have A := F_el c c2; have B := F_bx c c2
  --> A : ∀ i < bN c, el i < 5 ∧ dg i < nd c (el i) ∧ bx (el i) (dg i) = i
  --> B : ∀ e < 5, ∀ n < nd c e, bx e n < bN c ∧ el (bx e n) = e ∧ dg (bx e n) = n
  --> ⊢ ∑ i ∈ range (bN c), f i = ∑ x ∈ (range 5).sigma fun e => range (nd c e), f (bx x.fst x.snd)
  refine sum_nbij' (fun x => ⟨el x, dg x⟩) (fun p => bx p.1 p.2) ?_ ?_ ?_ ?_ ?_ <;> simp +contextual [A, B]
lemma m1_bx {e n} (h : e < 5) (k : n < nd c e) (f) : m1 (bx e n) f = ∫ x, Le (bp e) (bp (e+1)) n x * f x ∂me e := by
  obtain ⟨a, b⟩ := F_bx c c2 e h n k
  --> a : bx e n < bN c;  b : el (bx e n) = e ∧ dg (bx e n) = n
  simp [m1, mi, Pb, lt22 c2 a, b]
lemma rw1_eq (w f) : rw1 c w f = Σ[e<5] w e * ((∫ x, f x^2 ∂me e) - Σ[n<nd c e] (∫ x, Le (bp e) (bp (e+1)) n x * f x ∂me e)^2) := by
  rw [rw1, sum_el c2, ← sum_sub_distrib]; refine rc fun e h => ?_
  --> e : ℕ;  h : e < 5
  --> ⊢ w e * ∫ (x : ℝ), f x ^ 2 ∂me e - ∑ n ∈ range (nd c e), w (el (bx e n)) * m1 (bx e n) f ^ 2 = …
  rw [mul_sub, mul_sum, rc fun n k => by rw [m1_bx c2 h k, (F_bx c c2 e h n k).2.1]]
lemma rw1_mono {w v : ℕ → ℝ} {f} (hf : Continuous f) (h : ∀ e < 5, w e ≤ v e) : rw1 c w f ≤ rw1 c v f := by
  simp only [rw1_eq c2]; /-> ⊢ ∑ e ∈ range 5, w e * (∫ (x : ℝ), f x ^ 2 ∂me e - ∑ n ∈ range (nd c e), (∫ (x : ℝ), Le (bp e) (bp (e + 1)) n x * f x ∂me e) ^ 2) ≤ ∑ e ∈ range 5, v e * (∫ (x : ℝ), f x ^ 2 ∂me e - ∑ n ∈ range (nd c e), (∫ (x : ℝ), Le (bp e) (bp (e + 1)) n x * f x ∂me e) ^ 2) -/ exact rl fun e k => mul_le_mul_of_nonneg_right (h e k) (sub_nonneg.2 (Le_bessel (F_bp e k) hf _))
lemma bessel1 {f} (hf : Continuous f) : Σ[i<bN c] m1 i f^2 ≤ ∫ x, f x^2 ∂mb := by
  rw [mb_sum _]; /-> ⊢ ∑ i ∈ range (bN c), m1 i f ^ 2 ≤ ∑ e ∈ range 5, ∫ (x : ℝ), f x ^ 2 ∂me e -/ simpa [rw1] using rw1_mono c2 (w := 0) (v := 1) hf (by simp)
lemma ineq1 {f g : ℝ → ℝ} (d : ∀ x, HasDerivAt f (g x) x) (hf : Continuous f) (hg : Continuous g) : rw1 c (om c) f + Q1 c (m1 · f) ≤ ∫ x, tau * g x^2 + 0.00002 * f x^2 ∂mb := by
  let x (i) := if i < bN c then m1 i f else if i < 22 then 0 else f (bp (i-22))
  have N := (F_bN c c2).2.1
  --> N : bN c ≤ 22
  have D {j} (h : j < 28) : Σ[i<28] dl j i * x i = x j := by simp [dl, h]
  have D1 {j} (h : j < bN c) : Σ[i<28] dl j i * x i = m1 j f := by rw [D (by omega)]; /-> ⊢ x j = m1 j f -/ simp [x, h]
  have D2 {e} (h : e < 6) : Σ[i<28] dl (22+e) i * x i = f (bp e) := by rw [D (by omega)]; simp [x]; /-> ⊢ 22 + e < bN c → m1 (22 + e) f = f (bp e) -/ omega
  have D3 {n} (a : ℕ → ℝ) (b : ℕ → ℕ) (h : ∀ j < n, b j < bN c) : Σ[i<28] (Σ[j<n] a j * dl (b j) i) * x i = Σ[j<n] a j * m1 (b j) f := by
    simp only [sum_mul]; refine pull1 fun j k => ?_
    --> j : ℕ;  k : j ∈ range n  ⊢ ∑ j_1 ∈ range 28, a j * dl (b j) j_1 * x j_1 = a j * m1 (b j) f
    rw [← D1 (h j (mem_range.1 k))]; /-> ⊢ ∑ j_1 ∈ range 28, a j * dl (b j) j_1 * x j_1 = a j * ∑ i ∈ range 28, dl (b j) i * x i -/ sring
  have P := ps (F_K1 c c2) x
  --> P : 0 ≤ qf (range 28) (fun i j => K1 c i j) x
  simp only [K1, qf_sub, qf_add, qf_sum] at P
  rw [qf_mul, qf_sum] at P; simp only [qf_one] at P
  --> P : 0 ≤ ∑ x_1 ∈ range 5, ∑ k ∈ range (nd c x_1 + 1), qf (range 28) (fun i j => (tau * nr (hh x_1) k - if nd c x_1 ≤ k + 1 then pen (om c x_1) (hh x_1) (tw c x_1) k else 0) * (kV x_1 k i * kV x_1 k j)) x + 2e-5 * ∑ x_1 ∈ range 22, (∑ i ∈ range 28, dl x_1 i * x i) ^ 2 - ∑ x_1 ∈ range (bN c), (∑ i ∈ range 28, kLv c x_1 i * x i) ^ 2 - ∑ k ∈ range 2, qf (range 28) (fun i j => kap c k * (kTv c k i * kTv c k j)) x
  have qq (a : ℝ) (v : ℕ → ℝ) : qf (range 28) (fun i j => a * (v i * v j)) x = a * (Σ[i<28] v i * x i)^2 := by rw [qf_mul, qf_one]
  simp only [qq, kLv, D3 _ (fun j => j) fun _ h => h] at P
  --> P : 0 ≤ ∑ x_1 ∈ range 5, ∑ x_2 ∈ range (nd c x_1 + 1), (tau * nr (hh x_1) x_2 - if nd c x_1 ≤ x_2 + 1 then pen (om c x_1) (hh x_1) (tw c x_1) x_2 else 0) * (∑ i ∈ range 28, kV x_1 x_2 i * x i) ^ 2 + … - ∑ x ∈ range (bN c), (∑ j ∈ range (bN c), kL c x j * m1 j f) ^ 2 - ∑ x_1 ∈ range 2, kap c x_1 * (∑ i ∈ range 28, kTv c x_1 i * x i) ^ 2
  have a : Σ[s<22] (Σ[i<28] dl s i * x i)^2 = Σ[i<bN c] m1 i f^2 := by
    rw [rc fun s h => by rw [D (by omega)], ← sum_subset (range_mono N) (by simp +contextual [x, not_lt_of_ge])]; /-> ⊢ ∑ x_1 ∈ range (bN c), x x_1 ^ 2 = ∑ i ∈ range (bN c), m1 i f ^ 2 -/ exact rc (by simp +contextual [x])
  have b : Σ[s<2] kap c s * (Σ[i<28] kTv c s i * x i)^2 = Σ[s<2] kap c s * slk c s (m1 · f)^2 := rc fun s h => by
    --> s : ℕ;  h : s < 2
    --> ⊢ kap c s * (∑ i ∈ range 28, kTv c s i * x i) ^ 2 = kap c s * (slk c s fun x => m1 x f) ^ 2
    simp only [kTv, sub_mul, sum_sub_distrib, D3 _ (fun j => j) fun _ h => h, slk, m1_face]; /-> ⊢ kap c s * (∑ x_1 ∈ range 28, dl (22 + 5 * s) x_1 * x x_1 - ∑ j ∈ range (bN c), kT c s j * m1 j f) ^ 2 = kap c s * (f (bp (5 * s)) - ∑ j ∈ range (bN c), kT c s j * m1 j f) ^ 2 -/ rw [D2 (by omega)]
  have e {e k} (h : e < 5) (l : k < nd c e+1) : Σ[i<28] kV e k i * x i = ∫ x, Lg k (xi (bp e) (bp (e+1)) x) * g x ∂me e := by
    simp only [kV, sub_mul, sum_sub_distrib, mul_assoc, ← mul_sum]
    --> ⊢ ∑ x_1 ∈ range 28, dl (22 + (e + 1)) x_1 * x x_1 - (-1) ^ k * ∑ i ∈ range 28, dl (22 + e) i * x i - 2 / hh e * ∑ i ∈ range 28, (∑ j ∈ range k, dco k j / √(nr (hh e) j) * dl (bx e j) i) * x i = …
    rw [D2 (by omega), D2 (by omega), D3 _ _ fun j _ => (F_bx c c2 e h j (by omega)).1, me, Le_parts (F_bp e h) d hf hg, Le_Ld (F_bp e h) hf, rc fun j _ => by rw [m1_bx c2 h (by omega)]]; /-> ⊢ f (bp (e + 1)) - (-1) ^ k * f (bp e) - 2 / hh e * ∑ i ∈ range k, dco k i / √(nr (hh e) i) * ∫ (x : ℝ), Le (bp e) (bp (e + 1)) i x * f x ∂me e = f (bp (e + 1)) - (-1) ^ k * f (bp e) - 2 / (bp (e + 1) - bp e) * ∑ j ∈ range k, dco k j / √(nr (bp (e + 1) - bp e) j) * ∫ (x : ℝ), Le (bp e) (bp (e + 1)) j x * f x ∂mab (bp e) (bp (e + 1)) -/ rfl
  rw [a, b, rc fun _ h => rc fun _ l => by rw [e h l]] at P
  --> P : 0 ≤ ∑ i ∈ range 5, ∑ i_1 ∈ range (nd c i + 1), (tau * nr (hh i) i_1 - if nd c i ≤ i_1 + 1 then pen (om c i) (hh i) (tw c i) i_1 else 0) * (∫ (x : ℝ), Lg i_1 (xi (bp i) (bp (i + 1)) x) * g x ∂me i) ^ 2 + 2e-5 * ∑ i ∈ range (bN c), m1 i f ^ 2 - … - ∑ s ∈ range 2, kap c s * (slk c s fun x => m1 x f) ^ 2
  have Q := rl fun e h => poincare (F_bp e h) d hf hg (F_om c c2 e h)
  rw [sum_add_distrib, ← mul_sum] at Q
  rw [(((hc mb fun x => g x^2).cm _).add ((hc _ fun x => f x^2).cm _)).e, mb_sum _, rw1_eq c2, Q1]
  --> ⊢ ∑ e ∈ range 5, om c e * (∫ (x : ℝ), f x ^ 2 ∂me e - ∑ n ∈ range (nd c e), (∫ (x : ℝ), Le (bp e) (bp (e + 1)) n x * f x ∂me e) ^ 2) + (∑ s ∈ range (bN c), (∑ i ∈ range (bN c), kL c s i * m1 i f) ^ 2 + ∑ s ∈ range 2, kap c s * (slk c s fun x => m1 x f) ^ 2) ≤ tau * ∑ e ∈ range 5, ∫ (x : ℝ), g x ^ 2 ∂me e + 2e-5 * ∫ (x : ℝ), f x ^ 2 ∂mb
  unfold me; unfold me hh at P; linarith [bessel1 c2 hf]
lemma besselm {F : Fn m} (h : Continuous F) : ∑ I ∈ pw m (range (bN c)), cf F I ^2 ≤ ∫ x, F x^2 ∂mB m := by
  induction m with
  --> F : (Fin 0 → ℝ) → ℝ  ⊢ ∑ I ∈ pw 0 (range (bN c)), cf F I ^ 2 ≤ ∫ (x : Fin 0 → ℝ), F x ^ 2 ∂mB 0
  | zero => simp [cf, mB, Measure.pi_of_empty _ ![], PI, pw]
  | succ m ih =>
    --> ih : ∀ {F : (Fin m → ℝ) → ℝ}, Continuous F → ∑ I ∈ pw m (range (bN c)), cf F I ^ 2 ≤ ∫ (x : Fin m → ℝ), F x ^ 2 ∂mB m
    --> F : (Fin (m + 1) → ℝ) → ℝ
    --> ⊢ ∑ I ∈ pw (m + 1) (range (bN c)), cf F I ^ 2 ≤ ∫ (x : Fin (m + 1) → ℝ), F x ^ 2 ∂mB (m + 1)
    have := lam_c h
    --> this : ∀ (i : ℕ), Continuous (lam i F)
    simp only [sum_pw_succ, cf_cons h]
    --> ⊢ ∑ x ∈ range (bN c), ∑ x_1 ∈ pw m (range (bN c)), cf (lam x F) x_1 ^ 2 ≤ …
    exact (rl fun i _ => ih (this i)).trans ((HI.sum _ fun i _ => hc _ _).le (int_cons (hc (mB (m+1)) fun x => F x^2).i) fun z => bessel1 c2 (by fun_prop))
lemma besselQ {F : ℕ → Fn m} (h : ∀ i, Continuous (F i)) : ∑ I ∈ pw m (range (bN c)), Q1 c (fun i => cf (F i) I) ≤ ∫ x, Q1 c (F · x) ∂mB m := by
  have A (I i) : HI (.pi fun d => mi (I d)) (fun x => PI I x * F i x) (cf (F i) I) := hc _ _
  have B (a : ℕ → ℝ) (I) := (HI.sum (range (bN c)) fun i _ => (A I i).cm (a i)).to (g := fun x => PI I x * Σ[i<bN c] a i * F i x) (fun x => by sring) rfl
  --> B : ∀ (a : ℕ → ℝ) (I : Fin m → ℕ), HI (Measure.pi fun d => mi (I d)) (fun x => PI I x * ∑ i ∈ range (bN c), a i * F i x) (∑ i ∈ range (bN c), a i * cf (F i) I)
  simp only [Q1, slk]
  --> ⊢ ∑ I ∈ pw m (range (bN c)), (∑ x ∈ range (bN c), (∑ x_1 ∈ range (bN c), kL c x x_1 * cf (F x_1) I) ^ 2 + ∑ x ∈ range 2, kap c x * (cf (F (22 + x)) I - ∑ x_1 ∈ range (bN c), kT c x x_1 * cf (F x_1) I) ^ 2) ≤ ∫ (x : Fin m → ℝ), ∑ x_1 ∈ range (bN c), (∑ x_2 ∈ range (bN c), kL c x_1 x_2 * F x_2 x) ^ 2 + ∑ x_1 ∈ range 2, kap c x_1 * (F (22 + x_1) x - ∑ x_2 ∈ range (bN c), kT c x_1 x_2 * F x_2 x) ^ 2 ∂mB m
  rw [(HI.add (.sum _ fun s _ => hc _ _) (.sum _ fun s _ => (hc _ _).cm _)).e, sum_add_distrib]
  refine add_le_add ?_ ?_ <;> rw [sum_comm] <;> refine rl fun s hs => ?_
  --> s : ℕ;  hs : s < bN c
  --> ⊢ ∑ x ∈ pw m (range (bN c)), (∑ x_1 ∈ range (bN c), kL c s x_1 * cf (F x_1) x) ^ 2 ≤ ∫ (x : Fin m → ℝ), (∑ x_1 ∈ range (bN c), kL c s x_1 * F x_1 x) ^ 2 ∂mB m
  · refine le_trans (le_of_eq ?_) (besselm c2 (by fun_prop)); /-> ⊢ … = ∑ I ∈ pw m (range (bN c)), cf (fun x => ∑ x_1 ∈ range (bN c), kL c s x_1 * F x_1 x) I ^ 2 -/ exact pull0 fun I _ => by rw [← (B _ I).e]; /-> I : Fin m → ℕ;  x✝ : I ∈ pw m (range (bN c))  ⊢ (∫ (x : Fin m → ℝ), PI I x * ∑ i ∈ range (bN c), kL c s i * F i x ∂Measure.pi fun d => mi (I d)) ^ 2 = … -/ rfl
  --> s : ℕ;  hs : s < 2
  --> ⊢ ∑ x ∈ pw m (range (bN c)), kap c s * (cf (F (22 + s)) x - ∑ x_1 ∈ range (bN c), kT c s x_1 * cf (F x_1) x) ^ 2 ≤ kap c s * ∫ (x : Fin m → ℝ), (F (22 + s) x - ∑ x_1 ∈ range (bN c), kT c s x_1 * F x_1 x) ^ 2 ∂mB m
  rw [← mul_sum]; refine mul_le_mul_of_nonneg_left (le_trans (le_of_eq ?_) (besselm c2 (by fun_prop))) (by have := F_bN c c2; /-> this : 0 < bN c ∧ bN c ≤ 22 ∧ 0 < kap c 0 ∧ 0 < kap c 1  ⊢ 0 ≤ kap c s -/ interval_cases s <;> linarith)
  --> ⊢ ∑ i ∈ pw m (range (bN c)), (cf (F (22 + s)) i - ∑ x ∈ range (bN c), kT c s x * cf (F x) i) ^ 2 = ∑ I ∈ pw m (range (bN c)), cf (fun x => F (22 + s) x - …) I ^ 2
  exact pull0 fun I _ => by simp only [← ((A I _).sub (B _ I)).e, ← mul_sub]; /-> I : Fin m → ℕ;  x✝ : I ∈ pw m (range (bN c))  ⊢ (∫ (x : Fin m → ℝ), PI I x * (F (22 + s) x - ∑ i ∈ range (bN c), kT c s i * F i x) ∂Measure.pi fun d => mi (I d)) ^ 2 = … -/ rfl
lemma ineqm {F : Fn m} {g} (h : Der F g) (w : (Fin m → ℕ) → ℝ) (hw : ∀ E k, w E ≤ om c (E k)) :
    RW c w F + ∑ k, ∑ I ∈ pw m (range (bN c)), (if I k = 0 then Q1 c fun i => cf F (Function.update I k i) else 0) ≤ ∑ k, ∫ x, tau * g k x^2 + 0.00002 * F x^2 ∂mB m := by
  induction m with
  --> F : (Fin 0 → ℝ) → ℝ;  g : Fin 0 → (Fin 0 → ℝ) → ℝ;  w : (Fin 0 → ℕ) → ℝ
  --> hw : ∀ (E : Fin 0 → ℕ) (k : Fin 0), w E ≤ om c (E k)
  --> ⊢ (RW c w F + ∑ k, ∑ I ∈ pw 0 (range (bN c)), …) ≤ ∑ k, ∫ (x : Fin 0 → ℝ), tau * g k x ^ 2 + 2e-5 * F x ^ 2 ∂mB 0
  | zero => simp [RW, cf, mE, Measure.pi_of_empty _ ![], PI, pw]; /-> ⊢ w default * F ![] ^ 2 ≤ w (el ∘ default) * F ![] ^ 2 -/ exact le_of_eq (by congr 2; /-> ⊢ default = el ∘ default -/ subsingleton)
  | succ m ih =>
  --> ih : ∀ {F : (Fin m → ℝ) → ℝ} {g : Fin m → (Fin m → ℝ) → ℝ}, Der F g → ∀ (w : (Fin m → ℕ) → ℝ), (∀ (E : Fin m → ℕ) (k : Fin m), w E ≤ om c (E k)) → (RW c w F + ∑ k, ∑ I ∈ pw m (range (bN c)), if I k = 0 then Q1 c fun i => cf F (Function.update I k i) else 0) ≤ ∑ k, ∫ (x : Fin m → ℝ), tau * g k x ^ 2 + 2e-5 * F x ^ 2 ∂mB m
  --> F : (Fin (m + 1) → ℝ) → ℝ;  g : Fin (m + 1) → (Fin (m + 1) → ℝ) → ℝ;  w : (Fin (m + 1) → ℕ) → ℝ
  --> hw : ∀ (E : Fin (m + 1) → ℕ) (k : Fin (m + 1)), w E ≤ om c (E k)
  --> ⊢ (RW c w F + ∑ k, ∑ I ∈ pw (m + 1) (range (bN c)), …) ≤ ∑ k, ∫ (x : Fin (m + 1) → ℝ), tau * g k x ^ 2 + 2e-5 * F x ^ 2 ∂mB (m + 1)
  have cF := h.c; have cg := h.d; have cl := lam_c cF; have cl' := fun k => lam_c (cg k)
  --> cF : Continuous F;  cg : ∀ (k : Fin (m + 1)), Continuous (g k);  cl : ∀ (i : ℕ), Continuous (lam i F)
  --> cl' : ∀ (k : Fin (m + 1)) (i : ℕ), Continuous (lam i (g k))
  have A := rl (n := bN c) fun i _ => ih (h.lam i) (fun E => w (Fin.cons (el i) E)) fun E k => hw _ k.succ
  --> A : ∑ i ∈ range (bN c), (RW c (fun E => w (Fin.cons (el i) E)) (lam i F) + ∑ k, ∑ I ∈ pw m (range (bN c)), if I k = 0 then Q1 c fun i_1 => cf (lam i F) (Function.update I k i_1) else 0) ≤ ∑ i ∈ range (bN c), ∑ k, ∫ (x : Fin m → ℝ), tau * lam i (g k.succ) x ^ 2 + 2e-5 * lam i F x ^ 2 ∂mB m
  have R (μ : Fin m → Measure ℝ) [∀ d, CM (μ d)] (v : ℕ → ℝ) : HI (.pi μ) (fun z => rw1 c v fun x => F (Fin.cons x z)) ((Σ[e<5] v e * ∫ x, F x^2 ∂.pi (Fin.cons (me e) μ)) - Σ[i<bN c] v (el i) * ∫ z, lam i F z^2 ∂.pi μ) := by
    refine .sub (.sum _ fun e _ => .cm ?_ _) (.sum _ fun i _ => .cm (hc _ fun z => lam i F z^2) _)
    --> e : ℕ;  x✝ : e ∈ range 5
    --> ⊢ HI (Measure.pi μ) (fun z => ∫ (x : ℝ), (fun x => F (Fin.cons x z)) x ^ 2 ∂me e) (∫ (x : Fin (m + 1) → ℝ), F x ^ 2 ∂Measure.pi (Fin.cons (me e) μ))
    have : ∀ d, CM ((Fin.cons (me e) μ : _ → Measure ℝ) d) := Fin.cases (cmE e) ‹_›
    --> this : ∀ (d : Fin (m + 1)), CM (Fin.cons (me e) μ d)
    exact int_cons (μ := Fin.cons (me e) μ) (hc _ fun x => F x^2).i
  have B : RW c w F - Σ[i<bN c] RW c (fun E => w (Fin.cons (el i) E)) (lam i F) ≤ ∫ z, rw1 c (om c) (fun x => F (Fin.cons x z)) ∂mB m := by
    rw [← mE_sum (R _ _).i]
    --> ⊢ … ≤ ∑ E ∈ pw m (range 5), ∫ (x : Fin m → ℝ), rw1 c (om c) fun x_1 => F (Fin.cons x_1 x) ∂mE E
    refine le_trans (le_of_eq ?_) (sum_le_sum fun E _ => (R _ fun e => w (Fin.cons e E)).le (hI (R _ _).i) fun z => rw1_mono c2 (by fun_prop) fun e _ => hw _ 0)
    --> ⊢ … = ∑ i ∈ pw m (range 5), (∑ e ∈ range 5, w (Fin.cons e i) * ∫ (x : Fin (m + 1) → ℝ), F x ^ 2 ∂Measure.pi (Fin.cons (me e) fun d => me (i d)) - ∑ i_1 ∈ range (bN c), w (Fin.cons (el i_1) i) * ∫ (z : Fin m → ℝ), lam i_1 F z ^ 2 ∂Measure.pi fun d => me (i d))
    have this (e) (E : Fin m → ℕ) : mE (Fin.cons e E) = .pi (Fin.cons (me e) fun d => me (E d)) := congrArg _ (Fin.comp_cons me e E)
    simp only [RW, sum_pw_succ, cf_cons cF, Fin.comp_cons, sum_sub_distrib, sub_sub_sub_cancel_right, this]; congr 1 <;> exact sum_comm
  have C := ((hI (R (fun _ => mb) (om c)).i).add (hc _ (fun z => Q1 c (lam · F z)) (by unfold Q1 slk; fun_prop))).le (int_cons (hc (mB (m+1)) fun x => tau * g 0 x^2 + 0.00002 * F x^2).i) fun z =>
    ineq1 c2 (fun x => by simpa using h.h 0 (Fin.cons 0 z) x) (by fun_prop) (by fun_prop)
  --> C : ((∫ (x : Fin m → ℝ), rw1 c (om c) fun x_1 => F (Fin.cons x_1 x) ∂Measure.pi fun x => mb) + ∫ (x : Fin m → ℝ), Q1 c fun x_1 => lam x_1 F x ∂Measure.pi fun x => mb) ≤ ∫ (x : Fin (m + 1) → ℝ), tau * g 0 x ^ 2 + 2e-5 * F x ^ 2 ∂Measure.pi fun x => mb
  have D (k) : Σ[i<bN c] (∫ x, tau * lam i (g k) x^2 + 0.00002 * lam i F x^2 ∂mB m) ≤ ∫ x, tau * g k x^2 + 0.00002 * F x^2 ∂mB (m+1) :=
    (HI.sum _ fun i _ => hc _ _).le (int_cons (hc (mB (m+1)) fun x => tau * g k x^2 + 0.00002 * F x^2).i) fun z => by
      --> k : Fin (m + 1);  z : Fin m → ℝ
      --> ⊢ ∑ i ∈ range (bN c), (tau * lam i (g k) z ^ 2 + 2e-5 * lam i F z ^ 2) ≤ ∫ (y : ℝ), tau * g k (Fin.cons y z) ^ 2 + 2e-5 * F (Fin.cons y z) ^ 2 ∂mb
      rw [(((hc mb fun x => g k (Fin.cons x z)^2).cm _).add ((hc _ fun x => F (Fin.cons x z)^2).cm _)).e, sum_add_distrib, ← mul_sum, ← mul_sum, tau]
      --> ⊢ 0.499994 * ∑ i ∈ range (bN c), lam i (g k) z ^ 2 + 2e-5 * ∑ i ∈ range (bN c), lam i F z ^ 2 ≤ 0.499994 * ∫ (x : ℝ), g k (Fin.cons x z) ^ 2 ∂mb + 2e-5 * ∫ (x : ℝ), F (Fin.cons x z) ^ 2 ∂mb
      gcongr <;> exact bessel1 c2 (by fun_prop)
  rw [sum_add_distrib, sum_comm (t := univ), sum_comm (t := univ)] at A
  --> A : (∑ x ∈ range (bN c), RW c (fun E => w (Fin.cons (el x) E)) (lam x F) + ∑ y, ∑ x ∈ range (bN c), ∑ I ∈ pw m (range (bN c)), if I y = 0 then Q1 c fun i => cf (lam x F) (Function.update I y i) else 0) ≤ ∑ y, ∑ x ∈ range (bN c), ∫ (x_1 : Fin m → ℝ), tau * lam x (g y.succ) x_1 ^ 2 + 2e-5 * lam x F x_1 ^ 2 ∂mB m
  simp only [Fin.sum_univ_succ, sum_pw_succ, Fin.cons_zero, Fin.cons_succ, Fin.update_cons_zero, ← Fin.cons_update, cf_cons cF, sum_ite_irrel, sum_const_zero, sum_ite_eq', mem_range, (F_bN c c2).1, if_true]
  --> ⊢ RW c w F + ((∑ x ∈ pw m (range (bN c)), Q1 c fun i => cf (lam i F) x) + ∑ x, ∑ x_1 ∈ range (bN c), ∑ x_2 ∈ pw m (range (bN c)), if x_2 x = 0 then Q1 c fun i => cf (lam x_1 F) (Function.update x_2 x i) else 0) ≤ ∫ (x : Fin (m + 1) → ℝ), tau * g 0 x ^ 2 + 2e-5 * F x ^ 2 ∂mB (m + 1) + ∑ i, ∫ (x : Fin (m + 1) → ℝ), tau * g i.succ x ^ 2 + 2e-5 * F x ^ 2 ∂mB (m + 1)
  linarith [besselQ c2 cl, sum_le_sum (s := univ) fun (k : Fin m) _ => D k.succ]

end Z
end

/-! ## Fock -/
noncomputable section open MeasureTheory Finset Real Filter Topology Numerics set_option maxHeartbeats 1000000 set_option autoImplicit false namespace Z
section
variable {X : Type} [MeasurableSpace X] (μ : Measure X) [IsFiniteMeasure μ]
inductive Plot {Ω : Type} [MeasurableSpace Ω] : (Ω → List X) → Prop
  | nil : Plot fun _ => []
  | cons {f L} : Measurable f → Plot L → Plot fun w => f w :: L w
section
variable {Ω Ω' : Type} [MeasurableSpace Ω] [MeasurableSpace Ω'] {L K : Ω → List X}
lemma Plot.comp (h : Plot L) {g : Ω' → Ω} (m : Measurable g) : Plot fun w => L (g w) := by
  induction h with
  --> ⊢ Plot fun w => (fun x => []) (g w)
  | nil => exact .nil
  --> f✝ : Ω → X;  a : Measurable f✝;  a✝ : Plot L✝;  c : Plot fun w => L✝ (g w)
  --> ⊢ Plot fun w => (fun w => f✝ w :: L✝ w) (g w)
  | cons a _ c => exact .cons (a.comp m) c
lemma Plot.app (h : Plot L) (k : Plot K) : Plot fun w => L w ++ K w := by
  induction h with
  --> ⊢ Plot fun w => (fun x => []) w ++ K w
  | nil => exact k
  --> f✝ : Ω → X;  a : Measurable f✝;  a✝ : Plot L✝;  c : Plot fun w => L✝ w ++ K w
  --> ⊢ Plot fun w => (fun w => f✝ w :: L✝ w) w ++ K w
  | cons a _ c => exact .cons a c
lemma Plot.ofFn (n) : Plot fun x : Fin n → X => List.ofFn x := by
  induction n with
  | zero => simpa using Plot.nil
  --> ih : Plot fun x => List.ofFn x
  | succ n ih => simp only [List.ofFn_succ]; /-> ⊢ Plot fun x => x 0 :: List.ofFn fun i => x i.succ -/ exact .cons (by fun_prop) (ih.comp (by fun_prop))
end
structure Good (F : List X → ℝ) : Prop where
  p : ∀ {Ω : Type} [MeasurableSpace Ω] {L : Ω → List X}, Plot L → BM fun w => F (L w)
def Anti (F : List X → ℝ) := ∀ l x y z, F (l ++ x :: y :: z) = -F (l ++ y :: x :: z)
def an (f : X → ℝ) (F : List X → ℝ) (z : List X) := ∫ y, f y * F (y :: z) ∂μ
def cr (f : X → ℝ) (F : List X → ℝ) : List X → ℝ
  | [] => 0
  | y :: z => f y * F z - cr f (fun l => F (y :: l)) z
variable {f g : X → ℝ} {F G H : List X → ℝ}
lemma Good.sl (h : Good F) (y) : Good fun l => F (y :: l) := ⟨fun p => h.p (.cons measurable_const p)⟩
lemma Anti.sl (h : Anti F) (y) : Anti fun l => F (y :: l) := fun l => h (y :: l)
lemma Good.an (h : Good F) (b : BM f) : Good (an μ f F) :=
  ⟨fun p => BM.integral ((b.comp measurable_snd).mul (h.p (.cons measurable_snd (p.comp measurable_fst))))⟩
lemma Good.cr (h : Good F) (b : BM f) : Good (cr f F) := by
  refine ⟨fun {Ω} _ L p => ?_⟩
  --> Ω : Type;  x✝ : MeasurableSpace Ω;  L : Ω → List X;  p : Plot L  ⊢ BM fun w => Z.cr f F (L w)
  suffices ∀ K : Ω → List X, Plot K → BM fun w => Z.cr f (fun l => F (K w ++ l)) (L w) from this _ .nil
  --> ⊢ ∀ (K : Ω → List X), Plot K → BM fun w => Z.cr f (fun l => F (K w ++ l)) (L w)
  induction p with
  --> ⊢ ∀ (K : Ω → List X), Plot K → BM fun w => Z.cr f (fun l => F (K w ++ l)) ((fun x => []) w)
  | nil => exact fun _ _ => BM.const 0
  | cons a p c =>
    --> f✝ : Ω → X;  a : Measurable f✝;  p : Plot L✝
    --> c : ∀ (K : Ω → List X), Plot K → BM fun w => Z.cr f (fun l => F (K w ++ l)) (L✝ w)
    --> ⊢ ∀ (K : Ω → List X), Plot K → BM fun w => Z.cr f (fun l => F (K w ++ l)) ((fun w => f✝ w :: L✝ w) w)
    intro K k
    --> K : Ω → List X;  k : Plot K
    simpa [Z.cr] using ((b.comp a).mul (h.p (k.app p))).sub (c _ (k.app (.cons a .nil)))
lemma Good.one (h : Good F) (z) : BM fun y => F (y :: z) := by
  refine h.p (.cons measurable_id ?_)
  --> ⊢ Plot fun y => z
  induction z with
  --> ⊢ Plot fun y => []
  | nil => exact .nil
  --> a : X;  c : Plot fun y => tail✝  ⊢ Plot fun y => a :: tail✝
  | cons a _ c => exact .cons measurable_const c
lemma cr_mul (c : ℝ) (z) : cr f (fun l => c * F l) z = c * cr f F z := by
  induction z generalizing F with
  --> ⊢ cr f (fun l => c * F l) [] = c * cr f F []
  | nil => simp [cr]
  --> a : X;  ih : ∀ {F : List X → ℝ}, cr f (fun l => c * F l) z = c * cr f F z
  --> ⊢ cr f (fun l => c * F l) (a :: z) = c * cr f F (a :: z)
  | cons a z ih => simp only [cr, ih]; /-> ⊢ f a * (c * F z) - c * cr f (fun l => F (a :: l)) z = c * (f a * F z - cr f (fun l => F (a :: l)) z) -/ ring
lemma Anti.sw (h : Anti F) (x y z) : F (x :: y :: z) = -1 * F (y :: x :: z) := by simpa using h [] x y z
lemma Anti.an (h : Anti F) (f) : Anti (an μ f F) := fun l x y z => by
  --> ⊢ Z.an μ f F (l ++ x :: y :: z) = -Z.an μ f F (l ++ y :: x :: z)
  simp only [Z.an, ← List.cons_append, h _ x y, mul_neg, integral_neg]
lemma Anti.cr (h : Anti F) (f) : Anti (cr f F) := fun l x y z => by
  --> ⊢ Z.cr f F (l ++ x :: y :: z) = -Z.cr f F (l ++ y :: x :: z)
  induction l generalizing F with
  --> ⊢ Z.cr f F ([] ++ x :: y :: z) = -Z.cr f F ([] ++ y :: x :: z)
  | nil => simp only [List.nil_append, Z.cr, h.sw x y, cr_mul]; /-> ⊢ f x * F (y :: z) - (f y * F (x :: z) - -1 * Z.cr f (fun l => F (y :: x :: l)) z) = -(f y * F (x :: z) - (f x * F (y :: z) - Z.cr f (fun l => F (y :: x :: l)) z)) -/ ring
  --> a : X;  ih : ∀ {F : List X → ℝ}, Anti F → Z.cr f F (l ++ x :: y :: z) = -Z.cr f F (l ++ y :: x :: z)
  --> ⊢ Z.cr f F (a :: l ++ x :: y :: z) = -Z.cr f F (a :: l ++ y :: x :: z)
  | cons a l ih => simp only [List.cons_append, Z.cr, ih (h.sl a), h l x y]; /-> ⊢ f a * -F (l ++ y :: x :: z) - -Z.cr f (fun l => F (a :: l)) (l ++ y :: x :: z) = -(f a * F (l ++ y :: x :: z) - Z.cr f (fun l => F (a :: l)) (l ++ y :: x :: z)) -/ ring
lemma cr_int {K : X → List X → ℝ} (h : ∀ l, HI μ (K · l) (F l)) (z) : HI μ (fun y => cr f (K y) z) (cr f F z) := by
  induction z generalizing F K with
  --> ⊢ HI μ (fun y => cr f (K y) []) (cr f F [])
  | nil => constructor <;> simp [cr]
  --> a : X
  --> ih : ∀ {F : List X → ℝ} {K : X → List X → ℝ}, (∀ (l : List X), HI μ (fun x => K x l) (F l)) → HI μ (fun y => cr f (K y) z) (cr f F z)
  --> ⊢ HI μ (fun y => cr f (K y) (a :: z)) (cr f F (a :: z))
  | cons a z ih => exact ((h z).cm _).sub (ih fun l => h _)
lemma car (h : Good F) (a : BM f) (b : BM g) (z) : an μ f (cr g F) z = (∫ y, f y * g y ∂μ) * F z - cr g (an μ f F) z := by
  rw [mul_comm]
  --> ⊢ an μ f (cr g F) z = F z * ∫ (y : X), f y * g y ∂μ - cr g (an μ f F) z
  exact ((((a.mul b).hi μ).cm (F z)).sub (cr_int μ (fun l => (a.mul (h.one l)).hi μ) z)).ev fun y => by simp only [cr, cr_mul]; /-> y : X  ⊢ f y * (g y * F z - cr g (fun l => F (y :: l)) z) = F z * (f y * g y) - f y * cr g (fun l => F (y :: l)) z -/ ring
abbrev pm (n : ℕ) := Measure.pi fun _ : Fin n => μ
def ip (n) (F G : List X → ℝ) := ∫ x, F (List.ofFn x) * G (List.ofFn x) ∂pm μ n
lemma hip (n) (a : Good F) (b : Good G) : HI (pm μ n) (fun x => F (List.ofFn x) * G (List.ofFn x)) (ip μ n F G) :=
  ((a.p (.ofFn n)).mul (b.p (.ofFn n))).hi _
lemma ip_comm (n) (F G : List X → ℝ) : ip μ n F G = ip μ n G F := by simp only [ip, mul_comm]
lemma ip_cr (n) (a : Good F) (b : Good G) (c : BM f) : ip μ (n+1) (cr f F) G = ip μ n F (an μ f G) - ∫ y, ip μ n (cr f fun l => F (y :: l)) (fun l => G (y :: l)) ∂μ := by
  have p0 := (Plot.ofFn (X := X) n).comp (measurable_snd (α := X))
  --> p0 : Plot fun w => List.ofFn w.2
  have p := Plot.cons measurable_fst p0
  --> p : Plot fun w => w.1 :: List.ofFn w.2
  have h1 : BM fun w : X × (Fin n → X) => cr f (fun l => F (w.1 :: l)) (List.ofFn w.2) * G (w.1 :: List.ofFn w.2) := by
    simpa [cr] using (((c.comp measurable_fst).mul (a.p p0)).sub ((a.cr c).p p)).mul (b.p p)
  refine (int_cons (hip μ _ (a.cr c) b).i).eq ((hip μ n a (b.an μ c)).sub ⟨(h1.int (μ := μ.prod _)).integral_prod_right, (integral_integral_swap h1.int).symm⟩) fun z => ?_
  --> z : Fin n → X
  --> ⊢ ∫ (y : X), cr f F (List.ofFn (Fin.cons y z)) * G (List.ofFn (Fin.cons y z)) ∂μ = F (List.ofFn z) * an μ f G (List.ofFn z) - ∫ (x : X), cr f (fun l => F ((x, z).1 :: l)) (List.ofFn (x, z).2) * G ((x, z).1 :: List.ofFn (x, z).2) ∂μ
  exact ((((c.mul (b.one _)).hi μ).cm _).sub ((h1.comp measurable_prodMk_right).hi μ)).ev fun y => by simp [cr]; /-> y : X  ⊢ (f y * F (List.ofFn fun i => z i) - cr f (fun l => F (y :: l)) (List.ofFn fun i => z i)) * G (y :: List.ofFn fun i => z i) = F (List.ofFn z) * (f y * G (y :: List.ofFn z)) - cr f (fun l => F (y :: l)) (List.ofFn z) * G (y :: List.ofFn z) -/ ring
lemma adj (n) (a : Good F) (b : Good G) (c : BM f) (h : Anti G) : ip μ (n+1) (cr f F) G = (n+1) * ip μ n F (an μ f G) := by
  induction n generalizing F G with
  --> ⊢ ip μ (0 + 1) (cr f F) G = (↑0 + 1) * ip μ 0 F (an μ f G)
  | zero => rw [ip_cr μ _ a b c]; /-> ⊢ ip μ 0 F (an μ f G) - ∫ (y : X), ip μ 0 (cr f fun l => F (y :: l)) fun l => G (y :: l) ∂μ = (↑0 + 1) * ip μ 0 F (an μ f G) -/ simp [ip, cr]
  | succ n ih =>
    --> ih : ∀ {F G : List X → ℝ}, Good F → Good G → Anti G → ip μ (n + 1) (cr f F) G = (↑n + 1) * ip μ n F (an μ f G)
    --> ⊢ ip μ (n + 1 + 1) (cr f F) G = (↑(n + 1) + 1) * ip μ (n + 1) F (an μ f G)
    rw [ip_cr μ _ a b c]
    --> ⊢ ip μ (n + 1) F (an μ f G) - ∫ (y : X), ip μ (n + 1) (cr f fun l => F (y :: l)) fun l => G (y :: l) ∂μ = …
    simp only [fun y => ih (a.sl y) (b.sl y) (h.sl y), integral_const_mul]
    --> ⊢ ip μ (n + 1) F (an μ f G) - (↑n + 1) * ∫ (a : X), ip μ n (fun l => F (a :: l)) (an μ f fun l => G (a :: l)) ∂μ = …
    have e (y z) : an μ f (fun l => G (y :: l)) z = - an μ f G (y :: z) := by simp [an, h.sw y, integral_neg]
    have p := Plot.cons measurable_fst ((Plot.ofFn (X := X) n).comp (measurable_snd (α := X)))
    --> p : Plot fun w => w.1 :: List.ofFn w.2
    have : ∫ y, ip μ n (fun l => F (y :: l)) (an μ f fun l => G (y :: l)) ∂μ = - ip μ (n+1) F (an μ f G) := by
      simp only [ip, e, mul_neg, integral_neg]
      --> ⊢ -∫ (a : X), ∫ (a_1 : Fin n → X), F (a :: List.ofFn a_1) * an μ f G (a :: List.ofFn a_1) ∂pm μ n ∂μ = -∫ (x : Fin (n + 1) → X), F (List.ofFn x) * an μ f G (List.ofFn x) ∂pm μ (n + 1)
      rw [← (int_cons (hip μ _ a (b.an μ c)).i).e, integral_integral_swap (by exact ((a.p p).mul ((b.an μ c).p p)).int)]; /-> ⊢ -∫ (y : Fin n → X), ∫ (x : X), F (x :: List.ofFn y) * an μ f G (x :: List.ofFn y) ∂μ ∂pm μ n = -∫ (x : Fin n → X), ∫ (y : X), F (List.ofFn (Fin.cons y x)) * an μ f G (List.ofFn (Fin.cons y x)) ∂μ ∂Measure.pi fun i => μ -/ simp
    rw [this]; push_cast; /-> ⊢ ip μ (n + 1) F (an μ f G) - (↑n + 1) * -ip μ (n + 1) F (an μ f G) = (↑n + 1 + 1) * ip μ (n + 1) F (an μ f G) -/ ring
lemma ip_lin (n) {K : List X → ℝ} {c} (a : Good F) (b : Good G) (d : Good H) (e : ∀ z, K z = c * F z - G z) : ip μ n K H = c * ip μ n F H - ip μ n G H :=
  (((hip μ n a d).cm c).sub (hip μ n b d)).ev fun x => by rw [e]; /-> ⊢ (c * F (List.ofFn x) - G (List.ofFn x)) * H (List.ofFn x) = c * (F (List.ofFn x) * H (List.ofFn x)) - G (List.ofFn x) * H (List.ofFn x) -/ ring
structure St (F : List X → ℝ) : Prop where
  g : Good F
  a : Anti F
lemma St.an (h : St F) (b : BM f) : St (an μ f F) := ⟨h.g.an μ b, h.a.an μ f⟩
lemma St.cr (h : St F) (b : BM f) : St (cr f F) := ⟨h.g.cr b, h.a.cr f⟩
def ov (f g : X → ℝ) := ∫ y, f y * g y ∂μ
lemma ov_comm (f g : X → ℝ) : ov μ f g = ov μ g f := by simp only [ov, mul_comm]
lemma ip_car (n) (a : St F) (b : St G) (c : BM f) (d : BM g) : ip μ n (an μ f (cr g F)) G = ov μ f g * ip μ n F G - ip μ n (cr g (an μ f F)) G :=
  ip_lin μ n a.g ((a.an μ c).cr d).g b.g (car μ a.g c d)
lemma key (n) (a : St F) (b : St G) (c : BM f) (d : BM g) : ip μ (n+2) (cr f F) (cr g G) = (n+2) * (ov μ f g * ip μ (n+1) F G - (n+1) * ip μ n (an μ g F) (an μ f G)) := by
  rw [adj μ _ a.g (b.cr d).g c (b.cr d).a, ip_comm, ip_car μ _ b a c d, adj μ _ (b.an μ c).g a.g d a.a, ip_comm, ip_comm μ n]; push_cast; /-> ⊢ (↑n + 1 + 1) * … = (↑n + 2) * (ov μ f g * ip μ (n + 1) F G - (↑n + 1) * ip μ n (an μ g F) (an μ f G)) -/ ring
def IsGram {ι : Type} (K : ι → ι → ℝ) := ∃ (n : ℕ) (c : ℝ) (v : ι → List X → ℝ), 0 ≤ c ∧ (∀ i, Good (v i)) ∧ ∀ i j, K i j = c * ip μ n (v i) (v j)
section
variable {μ} {ι κ σ : Type} {K : ι → ι → ℝ}
lemma IsGram.use [Fintype σ] (h : IsGram μ K) {s : Finset κ} {Y} (p : PS s Y) (w : σ → ℝ) (e : κ → σ → ι) :
    0 ≤ ∑ i ∈ s, ∑ j ∈ s, Y i j * ∑ a, w a * ∑ b, w b * K (e i a) (e j b) := by
  obtain ⟨n, c, v, hc, g, h⟩ := h
  --> n : ℕ;  c : ℝ;  v : ι → List X → ℝ;  hc : 0 ≤ c;  g : ∀ (i : ι), Good (v i)
  --> h : ∀ (i j : ι), K i j = c * ip μ n (v i) (v j)
  have := (HI.sum s fun i _ => HI.sum s fun j _ => (HI.bil (s := univ) (t := univ) (fun a _ b _ => hip μ n (g (e i a)) (g (e j b))) w w).cm (Y i j)).nn fun x =>
    (p fun i => ∑ a, w a * v (e i a) (List.ofFn x)).trans_eq (by unfold qf; /-> x : Fin n → X  ⊢ ∑ i ∈ s, ∑ j ∈ s, (fun i => ∑ a, w a * v (e i a) (List.ofFn x)) i * Y i j * (fun i => ∑ a, w a * v (e i a) (List.ofFn x)) j = ∑ i ∈ s, ∑ i_1 ∈ s, Y i i_1 * ((∑ i_2, w i_2 * v (e i i_2) (List.ofFn x)) * ∑ j, w j * v (e i_1 j) (List.ofFn x)) -/ sum_perm)
  --> this : 0 ≤ ∑ i ∈ s, ∑ i_1 ∈ s, Y i i_1 * ∑ i_2, w i_2 * ∑ j, w j * ip μ n (v (e i i_2)) (v (e i_1 j))
  refine (mul_nonneg hc this).trans_eq ?_
  --> ⊢ c * ∑ i ∈ s, ∑ i_1 ∈ s, Y i i_1 * ∑ i_2, w i_2 * ∑ j, w j * ip μ n (v (e i i_2)) (v (e i_1 j)) = …
  simp only [h]; /-> ⊢ … = ∑ x ∈ s, ∑ x_1 ∈ s, Y x x_1 * ∑ x_2, w x_2 * ∑ x_3, w x_3 * (c * ip μ n (v (e x x_2)) (v (e x_1 x_3))) -/ sring
end
def r1 (n : ℕ) (F : List X → ℝ) (f g : X → ℝ) := (n+2) * ip μ (n+1) (an μ f F) (an μ g F)
def r2 (n : ℕ) (F : List X → ℝ) (a b c d : X → ℝ) := (n+2) * (n+1) * ip μ n (an μ b (an μ a F)) (an μ d (an μ c F))
variable {n : ℕ} {ι : Type} {u : ι → X → ℝ}
lemma pauli (h : St F) (o : ip μ (n+2) F F = 1) (b : BM f) : r1 μ n F f f ≤ ov μ f f := by
  have : 0 ≤ ip μ (n+1+2) (cr f F) (cr f F) := integral_nonneg fun _ => mul_self_nonneg _
  rw [key μ _ h h b b, o, mul_nonneg_iff_of_pos_left (by positivity)] at this
  --> this : 0 ≤ ov μ f f * 1 - (↑(n + 1) + 1) * ip μ (n + 1) (an μ f F) (an μ f F)
  unfold r1; push_cast at this; /-> this : 0 ≤ ov μ f f * 1 - (↑n + 1 + 1) * ip μ (n + 1) (an μ f F) (an μ f F)  ⊢ (↑n + 2) * ip μ (n + 1) (an μ f F) (an μ f F) ≤ ov μ f f -/ linarith
lemma ipE (h : St F) (a : BM f) (b : BM g) : ip μ (n+2) (cr f (an μ g F)) F = r1 μ n F f g := by
  rw [adj μ _ (h.an μ b).g h.g a h.a, ip_comm, r1]; push_cast; /-> ⊢ (↑n + 1 + 1) * ip μ (n + 1) (an μ f F) (an μ g F) = (↑n + 2) * ip μ (n + 1) (an μ f F) (an μ g F) -/ ring
lemma ipEE (h : St F) (b : ∀ i, BM (u i)) (p q r s) : ip μ (n+2) (cr (u p) (an μ (u q) F)) (cr (u r) (an μ (u s) F)) = ov μ (u p) (u r) * r1 μ n F (u q) (u s) - r2 μ n F (u q) (u r) (u s) (u p) := by
  rw [key μ _ (h.an μ (b q)) (h.an μ (b s)) (b p) (b r), r1, r2]; /-> ⊢ (↑n + 2) * (ov μ (u p) (u r) * ip μ (n + 1) (an μ (u q) F) (an μ (u s) F) - (↑n + 1) * ip μ n (an μ (u r) (an μ (u q) F)) (an μ (u p) (an μ (u s) F))) = ov μ (u p) (u r) * ((↑n + 2) * ip μ (n + 1) (an μ (u q) F) (an μ (u s) F)) - (↑n + 2) * (↑n + 1) * ip μ n (an μ (u r) (an μ (u q) F)) (an μ (u p) (an μ (u s) F)) -/ ring
lemma an_an (h : St F) (a : BM f) (b : BM g) (z) : an μ f (an μ g F) z = - an μ g (an μ f F) z := by
  have p : Plot fun w : X × X => z := by
    induction z with
    --> ⊢ Plot fun w => []
    | nil => exact .nil
    --> a : X;  c : Plot fun w => tail✝  ⊢ Plot fun w => a :: tail✝
    | cons a _ c => exact .cons measurable_const c
  simp only [an, ← integral_const_mul, ← integral_neg]
  --> ⊢ ∫ (y : X), ∫ (a : X), f y * (g a * F (a :: y :: z)) ∂μ ∂μ = ∫ (a : X), ∫ (a_1 : X), -(g a * (f a_1 * F (a_1 :: a :: z))) ∂μ ∂μ
  rw [integral_integral_swap (by exact ((a.comp measurable_fst).mul ((b.comp measurable_snd).mul (h.g.p (.cons measurable_snd (.cons measurable_fst p))))).int)]
  --> ⊢ ∫ (y : X), ∫ (x : X), f x * (g y * F (y :: x :: z)) ∂μ ∂μ = …
  congr! 4; rw [h.a.sw]; /-> x✝¹ x✝ : X  ⊢ f x✝ * (g x✝¹ * (-1 * F (x✝ :: x✝¹ :: z))) = -(g x✝¹ * (f x✝ * F (x✝ :: x✝¹ :: z))) -/ ring
lemma r2_sw (h : St F) (a : BM f) (b : BM g) (c d) : r2 μ n F c d f g = - r2 μ n F c d g f := by
  simp [r2, ip, an_an μ h a b, integral_neg]
lemma r2_comm (a b c d) : r2 μ n F a b c d = r2 μ n F c d a b := by rw [r2, ip_comm, r2]
lemma gramP (h : St F) (b : ∀ i, BM (u i)) : IsGram μ fun i j : ι × ι => r2 μ n F (u i.1) (u i.2) (u j.1) (u j.2) :=
  ⟨n, (n+2)*(n+1), _, by positivity, fun i => ((h.an μ (b i.1)).an μ (b i.2)).g, fun _ _ => rfl⟩
lemma ip_sh (h : St F) (o : ip μ (n+2) F F = 1) (b : ∀ i, BM (u i)) (p q r s) (c d : ℝ) :
    ip μ (n+2) (fun z => c * F z - cr (u p) (an μ (u q) F) z) (fun z => d * F z - cr (u r) (an μ (u s) F) z) =
    c*d - c * r1 μ n F (u r) (u s) - d * r1 μ n F (u p) (u q) + (ov μ (u p) (u r) * r1 μ n F (u q) (u s) - r2 μ n F (u q) (u r) (u s) (u p)) := by
  have g (p q) := ((h.an μ (b q)).cr (b p)).g
  --> g : ∀ (p q : ι), Good (cr (u p) (an μ (u q) F))
  have := ((((hip μ (n+2) h.g h.g).cm (c*d)).sub ((hip μ _ (g r s) h.g).cm c)).sub ((hip μ _ (g p q) h.g).cm d)).add (hip μ _ (g p q) (g r s))
  rw [o, ipE μ h (b _) (b _), ipE μ h (b _) (b _), ipEE μ h b, mul_one] at this
  exact this.ev fun x => by ring
lemma gramG (t : ℝ) (h : St F) (o : ip μ (n+2) F F = 1) (b : ∀ i, BM (u i)) : IsGram μ fun i j : ι × ι =>
    ov μ (u i.1) (u j.1) * r1 μ n F (u i.2) (u j.2) - r2 μ n F (u i.2) (u j.1) (u j.2) (u i.1) - (2*t-t^2) * r1 μ n F (u i.1) (u i.2) * r1 μ n F (u j.1) (u j.2) :=
  ⟨n+2, 1, fun i z => t * r1 μ n F (u i.1) (u i.2) * F z - cr (u i.1) (an μ (u i.2) F) z, by positivity,
    fun i => ⟨fun p => ((h.g.p p).cm _).sub (((h.an μ (b _)).cr (b _)).g.p p)⟩, fun i j => by rw [ip_sh μ h o b]; ring⟩
lemma gramQ (h : St F) (o : ip μ (n+2) F F = 1) (b : ∀ i, BM (u i)) : IsGram μ fun i j : ι × ι =>
    r2 μ n F (u i.1) (u i.2) (u j.1) (u j.2) + ov μ (u i.1) (u j.1) * (ov μ (u i.2) (u j.2) - r1 μ n F (u i.2) (u j.2)) - ov μ (u i.2) (u j.2) * r1 μ n F (u i.1) (u j.1)
    - ov μ (u i.1) (u j.2) * (ov μ (u i.2) (u j.1) - r1 μ n F (u i.2) (u j.1)) + ov μ (u i.2) (u j.1) * r1 μ n F (u i.1) (u j.2) := by
  refine ⟨n+2+2, 1/((n+4)*(n+3)), _, by positivity, fun i => ((h.cr (b i.2)).cr (b i.1)).g, fun ⟨p,q⟩ ⟨r,s⟩ => ?_⟩
  --> x✝¹ x✝ : ι × ι;  p q r s : ι
  --> ⊢ (fun i j => …) (p, q) (r, s) = 1 / ((↑n + 4) * (↑n + 3)) * ip μ (n + 2 + 2) (cr (u (p, q).1) (cr (u (p, q).2) F)) (cr (u (r, s).1) (cr (u (r, s).2) F))
  dsimp only
  --> ⊢ r2 μ n F (u p) (u q) (u r) (u s) + ov μ (u p) (u r) * (ov μ (u q) (u s) - r1 μ n F (u q) (u s)) - ov μ (u q) (u s) * r1 μ n F (u p) (u r) - ov μ (u p) (u s) * (ov μ (u q) (u r) - r1 μ n F (u q) (u r)) + ov μ (u q) (u r) * r1 μ n F (u p) (u s) = 1 / ((↑n + 4) * (↑n + 3)) * ip μ (n + 2 + 2) (cr (u p) (cr (u q) F)) (cr (u r) (cr (u s) F))
  rw [key μ _ (h.cr (b _)) (h.cr (b _)) (b _) (b _), key μ (n+1) h h (b _) (b _), funext (car μ h.g (b _) (b _)), funext (car μ h.g (b _) (b _)), ip_sh μ h o b, o,
    r2_comm μ (u r), ← ov, ← ov, ov_comm μ (u r)]
  --> ⊢ … = 1 / ((↑n + 4) * (↑n + 3)) * ((↑(n + 2) + 2) * (ov μ (u p) (u r) * ((↑(n + 1) + 2) * (ov μ (u q) (u s) * 1 - (↑(n + 1) + 1) * ip μ (n + 1) (an μ (u s) F) (an μ (u q) F))) - (↑(n + 2) + 1) * (ov μ (u q) (u r) * ov μ (u p) (u s) - ov μ (u q) (u r) * r1 μ n F (u s) (u p) - ov μ (u p) (u s) * r1 μ n F (u q) (u r) + (ov μ (u q) (u s) * r1 μ n F (u r) (u p) - r2 μ n F (u p) (u q) (u r) (u s)))))
  simp only [r1, ip_comm μ _ (an μ (u s) F), ip_comm μ _ (an μ (u r) F) (an μ (u p) F)]; push_cast; field_simp; ring
end

/-- Spin-summed consequences. -/
def dot4 {ι : Type} (s : Finset ι) (Y K : ι → ι → ℝ) := ∑ i ∈ s, ∑ j ∈ s, Y i j * K i j
abbrev NN := ℕ × ℕ
def PQG (s : Finset NN) (S g : ℕ → ℕ → ℝ) (D : NN → NN → ℝ) := ∀ Y, PS s Y → 0 ≤ dot4 s Y D ∧
  0 ≤ dot4 s Y (fun i j => D i j + S i.1 j.1 * (4*S i.2 j.2 - 2*g i.2 j.2) - 2*S i.2 j.2*g i.1 j.1 - S i.1 j.2*(2*S i.2 j.1 - g i.2 j.1) + S i.2 j.1*g i.1 j.2) ∧
  0 ≤ dot4 s Y (fun i j => S i.1 j.1 * g i.2 j.2 + D (i.2,j.1) (i.1,j.2) - g i.1 i.2 * g j.1 j.2) ∧
  0 ≤ dot4 s Y (fun i j => 3*S i.1 j.1 * g i.2 j.2 - D (i.2,j.1) (i.1,j.2) - D (i.2,j.1) (j.2,i.1) - D (j.1,i.2) (i.1,j.2))
abbrev XS := V × Bool
section
variable (ν : Measure V) [IsFiniteMeasure ν]
abbrev sm : Measure XS := ν.prod .count
lemma int_sm {f : XS → ℝ} (h : BM f) : ∫ x, f x ∂sm ν = ∑ s, ∫ x, f (x,s) ∂ν := by
  rw [integral_prod_symm _ h.int, integral_count]
def spn (f : V → ℝ) (s : Bool) (x : XS) := (if x.2 = s then 1 else 0) * f x.1
variable {f g : V → ℝ} {F : List XS → ℝ} {n : ℕ}
lemma BM.spn (h : BM f) (s) : BM (spn f s) :=
  (BM.comp (f := fun t => if t = s then 1 else 0) ⟨.of_discrete, 1, fun t => by split_ifs <;> simp⟩ measurable_snd).mul (h.comp measurable_fst)
lemma int_spn (h : BM f) {G : XS → ℝ} (k : BM G) (s) : ∫ x, spn f s x * G x ∂sm ν = ∫ x, f x * G (x,s) ∂ν := by
  rw [int_sm ν ((h.spn s).mul k)]; /-> ⊢ ∑ s_1, ∫ (x : V), spn f s (x, s_1) * G (x, s_1) ∂ν = ∫ (x : V), f x * G (x, s) ∂ν -/ cases s <;> simp [spn]
lemma ov_spn (h : BM f) (k : BM g) (s t) : ov (sm ν) (spn f s) (spn g t) = if s = t then ov ν f g else 0 := by
  rw [ov, int_spn ν h (k.spn t)]; /-> ⊢ ∫ (x : V), f x * spn g t (x, s) ∂ν = if s = t then ov ν f g else 0 -/ split_ifs with e <;> simp [spn, e, ov]
def R1 (n F) (f g : V → ℝ) := ∑ s, r1 (sm ν) n F (spn f s) (spn g s)
def R2 (n F) (u : ℕ → V → ℝ) (i j : NN) := ∑ s, ∑ t, r2 (sm ν) n F (spn (u i.1) s) (spn (u i.2) t) (spn (u j.1) s) (spn (u j.2) t)
lemma pqg (h : St F) (o : ip (sm ν) (n+2) F F = 1) {u : ℕ → V → ℝ} (b : ∀ i, BM (u i)) (s) :
    PQG s (fun p q => ov ν (u p) (u q)) (fun p q => R1 ν n F (u p) (u q)) (R2 ν n F u) := by
  intro Y hY
  --> Y : NN → NN → ℝ;  hY : PS s Y  ⊢ (long)
  have X (i j : NN) : R2 ν n F u (j.1,i.2) (i.1,j.2) = R2 ν n F u (i.2,j.1) (j.2,i.1) := pull1 fun s _ => pull0 fun t _ => by
    --> hY : PS s✝ Y;  i j : NN;  s : Bool;  x✝¹ : s ∈ univ;  t : Bool;  x✝ : t ∈ univ
    --> ⊢ r2 (sm ν) n F (spn (u (j.1, i.2).1) t) (spn (u (j.1, i.2).2) s) (spn (u (i.1, j.2).1) t) (spn (u (i.1, j.2).2) s) = r2 (sm ν) n F (spn (u (i.2, j.1).1) s) (spn (u (i.2, j.1).2) t) (spn (u (j.2, i.1).1) s) (spn (u (j.2, i.1).2) t)
    rw [r2_sw _ h ((b _).spn _) ((b _).spn _), r2_comm, r2_sw _ h ((b _).spn _) ((b _).spn _), r2_comm, neg_neg]
  simp only [X]
  have B (i : ℕ × Bool) := (b i.1).spn i.2
  --> B : ∀ (i : ℕ × Bool), BM (spn (u i.1) i.2)  ⊢ (long)
  have U {K} (k : IsGram (sm ν) K) (s t : Bool) := k.use hY (fun _ : Unit => 1) fun i _ => ((i.1,s),(i.2,t))
  --> U : ∀ {K : (ℕ × Bool) × ℕ × Bool → (ℕ × Bool) × ℕ × Bool → ℝ}, IsGram (sm ν) K → ∀ (s_1 t : Bool), 0 ≤ ∑ i ∈ s, ∑ j ∈ s, Y i j * ∑ a, 1 * ∑ b, 1 * K ((i.1, s_1), i.2, t) ((j.1, s_1), j.2, t)
  --> ⊢ (long)
  have U2 {K} (k : IsGram (sm ν) K) := add_nonneg (add_nonneg (U k true true) (U k true false)) (add_nonneg (U k false true) (U k false false))
  have G := fun t => gramG _ t h o B
  --> G : ∀ (t : ℝ), IsGram (sm ν) fun i j => ov (sm ν) (spn (u i.1.1) i.1.2) (spn (u j.1.1) j.1.2) * r1 (sm ν) n F (spn (u i.2.1) i.2.2) (spn (u j.2.1) j.2.2) - r2 (sm ν) n F (spn (u i.2.1) i.2.2) (spn (u j.1.1) j.1.2) (spn (u j.2.1) j.2.2) (spn (u i.1.1) i.1.2) - (2 * t - t ^ 2) * r1 (sm ν) n F (spn (u i.1.1) i.1.2) (spn (u i.2.1) i.2.2) * r1 (sm ν) n F (spn (u j.1.1) j.1.2) (spn (u j.2.1) j.2.2)
  --> ⊢ (long)
  have W (t w) := (G t).use hY w fun i s => ((i.1,s),(i.2,s))
  have G2 := add_nonneg (U (G 0) true false) (U (G 0) false true)
  refine ⟨(U2 (gramP (n := n) _ h B)).trans_eq ?_, (U2 (gramQ _ h o B)).trans_eq ?_, (W 1 1).trans_eq ?_, (add_nonneg (W 0 fun s => if s then 1 else -1) (add_nonneg G2 G2)).trans_eq ?_⟩
  all_goals
    simp only [dot4, ← sum_add_distrib]
    refine pull0 fun i _ => pull0 fun j _ => ?_
    have e (s t) := r2_sw (n := n) (sm ν) h ((b i.1).spn s) ((b j.2).spn t)
    simp [R1, R2, ov_spn ν (b _) (b _), e, -mul_eq_mul_left_iff]; ring
lemma two_body (h : St F) {u : ℕ → V → ℝ} (b : ∀ i, BM (u i)) {s W} {w : V × V → ℝ} (hw : BM w)
    (H : ∀ G, BM G → qf s W (fun i : NN => ∫ x, u i.1 x.1 * u i.2 x.2 * G x ∂ν.prod ν) ≤ ∫ x, w x * G x^2 ∂ν.prod ν) :
    dot4 s W (R2 ν n F u) ≤ (n+2)*(n+1) * ∫ x, w ((x 0).1, (x 1).1) * F (List.ofFn x)^2 ∂pm (sm ν) (n+2) := by
  have g (i : NN) (s t) := ((h.an (sm ν) ((b i.1).spn s)).an (sm ν) ((b i.2).spn t)).g
  --> g : ∀ (i : NN) (s t : Bool), Good (an (sm ν) (spn (u i.2) t) (an (sm ν) (spn (u i.1) s) F))
  have A := (HI.sum univ fun a _ => HI.sum univ fun c _ => HI.sum s fun i _ => HI.sum s fun j _ => (hip (sm ν) n (g i c a) (g j c a)).cm (W i j))
  --> A : HI (pm (sm ν) n) (fun x => ∑ i, ∑ i_1, ∑ i_2 ∈ s, ∑ i_3 ∈ s, W i_2 i_3 * (an (sm ν) (spn (u i_2.2) i) (an (sm ν) (spn (u i_2.1) i_1) F) (List.ofFn x) * an (sm ν) (spn (u i_3.2) i) (an (sm ν) (spn (u i_3.1) i_1) F) (List.ofFn x))) (∑ i, ∑ i_1, ∑ i_2 ∈ s, ∑ i_3 ∈ s, W i_2 i_3 * ip (sm ν) n (an (sm ν) (spn (u i_2.2) i) (an (sm ν) (spn (u i_2.1) i_1) F)) (an (sm ν) (spn (u i_3.2) i) (an (sm ν) (spn (u i_3.1) i_1) F)))
  have B : BM fun x : Fin (n+2) → XS => w ((x 0).1, (x 1).1) * F (List.ofFn x)^2 := (hw.comp (by fun_prop)).mul (h.g.p (.ofFn _)).sq
  have := A.le (int_cons (int_cons (μ := fun _ => sm ν) B.int).i) fun z => by
    --> z : Fin n → XS
    --> ⊢ ∑ i, ∑ i_1, ∑ i_2 ∈ s, ∑ i_3 ∈ s, W i_2 i_3 * (an (sm ν) (spn (u i_2.2) i) (an (sm ν) (spn (u i_2.1) i_1) F) (List.ofFn z) * an (sm ν) (spn (u i_3.2) i) (an (sm ν) (spn (u i_3.1) i_1) F) (List.ofFn z)) ≤ ∫ (y : XS), ∫ (y_1 : XS), w ((Fin.cons y_1 (Fin.cons y z) 0).1, (Fin.cons y_1 (Fin.cons y z) 1).1) * F (List.ofFn (Fin.cons y_1 (Fin.cons y z))) ^ 2 ∂sm ν ∂sm ν
    have k : BM fun p : XS × XS => F (p.1 :: p.2 :: List.ofFn z) := h.g.p (.cons measurable_fst (.cons measurable_snd ((Plot.ofFn n).comp measurable_const)))
    have k2 : BM fun p : XS × XS => w (p.1.1,p.2.1) * F (p.1 :: p.2 :: List.ofFn z)^2 := (hw.comp (by fun_prop)).mul k.sq
    simp only [List.ofFn_cons, Fin.cons_zero, Fin.cons_one]
    --> ⊢ … ≤ ∫ (y : XS), ∫ (y_1 : XS), w (y_1.1, y.1) * F (y_1 :: y :: List.ofFn z) ^ 2 ∂sm ν ∂sm ν
    rw [int_sm ν (BM.integral (by exact k2.comp measurable_swap))]
    --> ⊢ … ≤ ∑ s, ∫ (x : V), ∫ (y : XS), w (y.1, (x, s).1) * F (y :: (x, s) :: List.ofFn z) ^ 2 ∂sm ν ∂ν
    refine sum_le_sum fun a _ => ?_
    --> a : Bool;  x✝ : a ∈ univ
    --> ⊢ ∑ i, ∑ i_1 ∈ s, ∑ i_2 ∈ s, W i_1 i_2 * (an (sm ν) (spn (u i_1.2) a) (an (sm ν) (spn (u i_1.1) i) F) (List.ofFn z) * an (sm ν) (spn (u i_2.2) a) (an (sm ν) (spn (u i_2.1) i) F) (List.ofFn z)) ≤ ∫ (x : V), ∫ (y : XS), w (y.1, (x, a).1) * F (y :: (x, a) :: List.ofFn z) ^ 2 ∂sm ν ∂ν
    have m (c : Bool) : Measurable fun p : V × V => ((p.1,c),(p.2,a)) := by fun_prop
    refine le_of_le_of_eq ?_ ((HI.sum univ fun c _ => ⟨((k2.comp (m c)).int (μ := ν.prod ν)).integral_prod_right, (integral_prod_symm _ (k2.comp (m c)).int).symm⟩).ev fun y => int_sm ν (k2.comp (measurable_prodMk_right (y := (y,a))))).symm
    --> ⊢ … ≤ ∑ i, ∫ (z_1 : V × V), w (((z_1.1, i), z_1.2, a).1.1, ((z_1.1, i), z_1.2, a).2.1) * F (((z_1.1, i), z_1.2, a).1 :: ((z_1.1, i), z_1.2, a).2 :: List.ofFn z) ^ 2 ∂ν.prod ν
    refine sum_le_sum fun c _ => le_of_eq_of_le ?_ (H _ (k.comp (m c)))
    --> c : Bool;  x✝ : c ∈ univ
    --> ⊢ ∑ i ∈ s, ∑ i_1 ∈ s, W i i_1 * (an (sm ν) (spn (u i.2) a) (an (sm ν) (spn (u i.1) c) F) (List.ofFn z) * an (sm ν) (spn (u i_1.2) a) (an (sm ν) (spn (u i_1.1) c) F) (List.ofFn z)) = qf s W fun i => ∫ (x : V × V), u i.1 x.1 * u i.2 x.2 * F (((x.1, c), x.2, a).1 :: ((x.1, c), x.2, a).2 :: List.ofFn z) ∂ν.prod ν
    have e (i : NN) : an (sm ν) (spn (u i.2) a) (an (sm ν) (spn (u i.1) c) F) (List.ofFn z) = ∫ x, u i.1 x.1 * u i.2 x.2 * F ((x.1,c) :: (x.2,a) :: List.ofFn z) ∂ν.prod ν := by
      rw [an, int_spn ν (b _) ((h.g.an _ ((b _).spn _)).one _), integral_prod_symm _ (by exact ((((b _).comp measurable_fst).mul ((b _).comp measurable_snd)).mul (k.comp (m c))).int)]
      --> ⊢ ∫ (x : V), u i.2 x * an (sm ν) (spn (u i.1) c) F ((x, a) :: List.ofFn z) ∂ν = ∫ (y : V), ∫ (x : V), u i.1 (x, y).1 * u i.2 (x, y).2 * F (((x, y).1, c) :: ((x, y).2, a) :: List.ofFn z) ∂ν ∂ν
      simp only [an, int_spn ν (b _) (h.g.one _), ← integral_const_mul]; congr! 4; /-> x✝¹ x✝ : V  ⊢ u i.2 x✝¹ * (u i.1 x✝ * F ((x✝, c) :: (x✝¹, a) :: List.ofFn z)) = u i.1 x✝ * u i.2 x✝¹ * F ((x✝, c) :: (x✝¹, a) :: List.ofFn z) -/ ring
    simp only [e, qf]; sum_perm
  --> this : ∑ i, ∑ i_1, ∑ i_2 ∈ s, ∑ i_3 ∈ s, W i_2 i_3 * ip (sm ν) n (an (sm ν) (spn (u i_2.2) i) (an (sm ν) (spn (u i_2.1) i_1) F)) (an (sm ν) (spn (u i_3.2) i) (an (sm ν) (spn (u i_3.1) i_1) F)) ≤ ∫ (x : Fin (n + 1) → XS), ∫ (y : XS), w ((Fin.cons y x 0).1, (Fin.cons y x 1).1) * F (List.ofFn (Fin.cons y x)) ^ 2 ∂sm ν ∂Measure.pi fun i => sm ν
  rw [(int_cons (μ := fun _ => sm ν) B.int).e] at this
  --> this : … ≤ ∫ (x : Fin (n + 1 + 1) → XS), w ((x 0).1, (x 1).1) * F (List.ofFn x) ^ 2 ∂Measure.pi fun x => sm ν
  grw [← this]; apply le_of_eq; simp only [dot4, R2, r2]; /-> ⊢ ∑ i ∈ s, ∑ j ∈ s, W i j * ∑ s, ∑ t, (↑n + 2) * (↑n + 1) * ip (sm ν) n (an (sm ν) (spn (u i.2) t) (an (sm ν) (spn (u i.1) s) F)) (an (sm ν) (spn (u j.2) t) (an (sm ν) (spn (u j.1) s) F)) = (↑n + 2) * (↑n + 1) * ∑ i, ∑ i_1, ∑ i_2 ∈ s, ∑ i_3 ∈ s, W i_2 i_3 * ip (sm ν) n (an (sm ν) (spn (u i_2.2) i) (an (sm ν) (spn (u i_2.1) i_1) F)) (an (sm ν) (spn (u i_3.2) i) (an (sm ν) (spn (u i_3.1) i_1) F)) -/ sring
end

end Z
end

/-! ## Mom -/
noncomputable section open MeasureTheory Finset Real Filter Topology Numerics set_option maxHeartbeats 1000000 set_option autoImplicit false namespace Z
lemma mom0 : mom 0 = 1 := by rw [mom]; simp
lemma momS (n) : mom (n+1) = n * mom (n-1) := by rw [mom]; cases n <;> simp
lemma gs_der (a c x : ℝ) : HasDerivAt (fun x => gs a (x-c)) (-2*a*(x-c) * gs a (x-c)) x :=
  ((((hasDerivAt_id' x).sub_const c).fun_pow 2).const_mul (-a)).exp.congr_deriv (by simp [gs]; /-> ⊢ rexp (-(a * (x - c) ^ 2)) * (a * (2 * (x - c))) = 2 * a * (x - c) * rexp (-(a * (x - c) ^ 2)) -/ ring)
lemma hi_mom {a : ℝ} (h : 0 < a) (c) (n : ℕ) : HI volume (fun x => (x-c)^n * gs a (x-c)) (√(π/a) * (mom n * (1/√(2*a))^n)) := by
  have i (n : ℕ) : Integrable fun x => (x-c)^n * gs a (x-c) := by
    simpa [gs] using (integrable_rpow_mul_exp_neg_mul_sq h (s := n) (by linarith [n.cast_nonneg (α := ℝ)])).comp_sub_right c
  induction' n using Nat.strong_induction_on with n ih
  --> ih : ∀ m < n, HI volume (fun x => (x - c) ^ m * gs a (x - c)) (√(π / a) * (mom m * (1 / √(2 * a)) ^ m))
  obtain _ | n := n
  --> ih : ∀ m < 0, HI volume (fun x => (x - c) ^ m * gs a (x - c)) (√(π / a) * (mom m * (1 / √(2 * a)) ^ m))
  --> ⊢ HI volume (fun x => (x - c) ^ 0 * gs a (x - c)) (√(π / a) * (mom 0 * (1 / √(2 * a)) ^ 0))
  · simpa [mom0] using hi_gs h c
  --> ih : ∀ m < n + 1, HI volume (fun x => (x - c) ^ m * gs a (x - c)) (√(π / a) * (mom m * (1 / √(2 * a)) ^ m))
  --> ⊢ HI volume (fun x => (x - c) ^ (n + 1) * gs a (x - c)) (√(π / a) * (mom (n + 1) * (1 / √(2 * a)) ^ (n + 1)))
  have A := ((ih (n-1) (by omega)).cm n).sub ((hI (i (n+1))).cm (2*a))
  --> A : HI volume (fun x => ↑n * ((x - c) ^ (n - 1) * gs a (x - c)) - 2 * a * ((x - c) ^ (n + 1) * gs a (x - c))) (↑n * (√(π / a) * (mom (n - 1) * (1 / √(2 * a)) ^ (n - 1))) - 2 * a * ∫ (x : ℝ), (x - c) ^ (n + 1) * gs a (x - c))
  have := integral_eq_zero_of_hasDerivAt_of_integrable (fun x => ((((hasDerivAt_id' x).sub_const c).fun_pow n).fun_mul (gs_der a c x)).congr_deriv (by ring)) A.i (i n)
  --> this : ∫ (x : ℝ), ↑n * ((x - c) ^ (n - 1) * gs a (x - c)) - 2 * a * ((x - c) ^ (n + 1) * gs a (x - c)) = 0
  rw [A.e, sub_eq_zero] at this
  --> this : ↑n * (√(π / a) * (mom (n - 1) * (1 / √(2 * a)) ^ (n - 1))) = 2 * a * ∫ (x : ℝ), (x - c) ^ (n + 1) * gs a (x - c)
  refine ⟨i _, mul_left_cancel₀ (by positivity) (this.symm.trans ?_)⟩
  --> ⊢ ↑n * (√(π / a) * (mom (n - 1) * (1 / √(2 * a)) ^ (n - 1))) = 2 * a * …
  rw [momS]; obtain _ | n := n
  --> ih : ∀ m < 0 + 1, HI volume (fun x => (x - c) ^ m * gs a (x - c)) (√(π / a) * (mom m * (1 / √(2 * a)) ^ m))
  --> A : HI volume (fun x => ↑0 * ((x - c) ^ (0 - 1) * gs a (x - c)) - 2 * a * ((x - c) ^ (0 + 1) * gs a (x - c))) (↑0 * (√(π / a) * (mom (0 - 1) * (1 / √(2 * a)) ^ (0 - 1))) - 2 * a * ∫ (x : ℝ), (x - c) ^ (0 + 1) * gs a (x - c))
  --> this : ↑0 * (√(π / a) * (mom (0 - 1) * (1 / √(2 * a)) ^ (0 - 1))) = 2 * a * ∫ (x : ℝ), (x - c) ^ (0 + 1) * gs a (x - c)
  --> ⊢ ↑0 * (√(π / a) * (mom (0 - 1) * (1 / √(2 * a)) ^ (0 - 1))) = 2 * a * (√(π / a) * (↑0 * mom (0 - 1) * (1 / √(2 * a)) ^ (0 + 1)))
  · simp
  --> ih : ∀ m < n + 1 + 1, HI volume (fun x => (x - c) ^ m * gs a (x - c)) (√(π / a) * (mom m * (1 / √(2 * a)) ^ m))
  --> A : HI volume (fun x => ↑(n + 1) * ((x - c) ^ (n + 1 - 1) * gs a (x - c)) - 2 * a * ((x - c) ^ (n + 1 + 1) * gs a (x - c))) (↑(n + 1) * (√(π / a) * (mom (n + 1 - 1) * (1 / √(2 * a)) ^ (n + 1 - 1))) - 2 * a * ∫ (x : ℝ), (x - c) ^ (n + 1 + 1) * gs a (x - c))
  --> this : ↑(n + 1) * (√(π / a) * (mom (n + 1 - 1) * (1 / √(2 * a)) ^ (n + 1 - 1))) = 2 * a * ∫ (x : ℝ), (x - c) ^ (n + 1 + 1) * gs a (x - c)
  --> ⊢ ↑(n + 1) * (√(π / a) * (mom (n + 1 - 1) * (1 / √(2 * a)) ^ (n + 1 - 1))) = 2 * a * (√(π / a) * (↑(n + 1) * mom (n + 1 - 1) * (1 / √(2 * a)) ^ (n + 1 + 1)))
  rw [pow_add _ n 2, div_pow _ _ 2, sq_sqrt (by positivity), Nat.add_sub_cancel]; /-> ⊢ ↑(n + 1) * (√(π / a) * (mom n * (1 / √(2 * a)) ^ n)) = 2 * a * (√(π / a) * (↑(n + 1) * mom n * ((1 / √(2 * a)) ^ n * (1 ^ 2 / (2 * a))))) -/ field_simp
lemma gs_mul {a b : ℝ} (h : a+b ≠ 0) (c d x) : gs a (x-c) * gs b (x-d) = gs (a*b/(a+b)) (c-d) * gs (a+b) (x-(a*c+b*d)/(a+b)) := by
  simp only [gs, ← exp_add]; congr 1; field_simp; ring
lemma HI.shear {f g : ℝ → ℝ} {a b} (h : HI volume f a) (k : HI volume g b) (c : ℝ) : HI volume (fun x : ℝ × ℝ => f x.1 * g (x.2-c*x.1)) (a*b) :=
  (h.prod k).mp (e := ⟨⟨fun x => (x.1,x.2-c*x.1), fun x => (x.1,x.2+c*x.1), fun _ => by simp, fun _ => by simp⟩, by dsimp; fun_prop, by dsimp; /-> ⊢ Measurable fun x => (x.1, x.2 + c * x.1) -/ fun_prop⟩)
    ((MeasurePreserving.id volume).skew_product (g := fun x y => y-c*x) (by fun_prop) (.of_forall fun x => (measurePreserving_sub_right volume _).map_eq))
lemma HI.sh {X : Type} [MeasurableSpace X] [AddGroup X] [MeasurableAdd X] {μ : Measure X} [μ.IsAddRightInvariant] {f a} (h : HI μ f a) (c : X) : HI μ (fun x => f (x-c)) a :=
  h.mp (e := .subRight c) (measurePreserving_sub_right _ c)
instance invR : (volume : Measure (ℝ × ℝ)).IsAddRightInvariant := inferInstanceAs (Measure.IsAddRightInvariant (volume.prod volume))
instance invV : (volume : Measure (V × V)).IsAddRightInvariant := inferInstanceAs (Measure.IsAddRightInvariant (volume.prod volume))
abbrev Z3 := Fin 3 → ℤ
lemma hs_pi {m} {f : Fin m → ℤ → ℝ} {a : Fin m → ℝ} (h : ∀ d, HasSum (f d) (a d)) : HasSum (fun D : Fin m → ℤ => ∏ d, f d (D d)) (∏ d, a d) := by
  induction m with
  --> f : Fin 0 → ℤ → ℝ;  a : Fin 0 → ℝ;  h : ∀ (d : Fin 0), HasSum (f d) (a d)
  | zero => simpa using hasSum_fintype fun _ : Fin 0 → ℤ => (1:ℝ)
  | succ m ih =>
    --> ih : ∀ {f : Fin m → ℤ → ℝ} {a : Fin m → ℝ}, (∀ (d : Fin m), HasSum (f d) (a d)) → HasSum (fun D => ∏ d, f d (D d)) (∏ d, a d)
    --> f : Fin (m + 1) → ℤ → ℝ;  a : Fin (m + 1) → ℝ;  h : ∀ (d : Fin (m + 1)), HasSum (f d) (a d)
    have k := ih fun d => h d.succ
    --> k : HasSum (fun D => ∏ d, f d.succ (D d)) (∏ d, a d.succ)
    have s := summable_mul_of_summable_norm (h 0).summable.norm k.summable.norm
    --> s : Summable fun x => f 0 x.1 * ∏ d, f d.succ (x.2 d)
    have := HasSum.mul (h 0) k s
    --> this : HasSum (fun x => f 0 x.1 * ∏ d, f d.succ (x.2 d)) (a 0 * ∏ d, a d.succ)
    rw [← (Fin.consEquiv fun _ => ℤ).hasSum_iff]
    --> ⊢ HasSum ((fun D => ∏ d, f d (D d)) ∘ ⇑(Fin.consEquiv fun x => ℤ)) (∏ d, a d)
    simpa [Fin.prod_univ_succ, Function.comp_def] using this
lemma hs_seg (J : ℕ) (f : ℤ → ℝ) : HasSum (fun n : ℤ => if n.natAbs ≤ J then f n else 0) (Σ[j<2*J+1] f (j-J)) := by
  have := sum_split (f := fun n : ℤ => if n.natAbs ≤ J then f n else 0) J (hasSum_zero.congr_fun fun n => if_neg (by omega)) (hasSum_zero.congr_fun fun n => if_neg (by omega))
  --> this : HasSum (fun n => if n.natAbs ≤ J then f n else 0) ((0 + ∑ j ∈ range (2 * J + 1), if (↑j - ↑J).natAbs ≤ J then f (↑j - ↑J) else 0) + 0)
  rwa [zero_add, add_zero, rc fun i hi => if_pos (by omega)] at this
lemma hs_box (J : ℕ) (f : (Fin 3 → ℕ) → ℝ) : HasSum (fun D : Z3 => if ∀ d, (D d).natAbs ≤ J then f fun d => (D d+J).toNat else 0) (∑ I ∈ cube (2*J+1), f I) := by
  refine (hasSum_sum fun (I : Fin 3 → ℕ) _ => hasSum_ite_eq (fun d => (I d-J:ℤ)) (f I)).congr_fun fun D => ?_
  --> D : Fin 3 → ℤ
  --> ⊢ (if ∀ (d : Fin 3), (D d).natAbs ≤ J then f fun d => (D d + ↑J).toNat else 0) = ∑ i ∈ cube (2 * J + 1), if D = fun d => ↑(i d) - ↑J then f i else 0
  split_ifs with h
  --> h : ∀ (d : Fin 3), (D d).natAbs ≤ J
  --> ⊢ (f fun d => (D d + ↑J).toNat) = ∑ i ∈ cube (2 * J + 1), if D = fun d => ↑(i d) - ↑J then f i else 0
  · rw [sum_eq_single_of_mem (fun d => (D d+J).toNat) (mem_cube.2 fun d => by have := h d; omega) fun I _ k => if_neg fun e => k (by simp [e]), if_pos (funext fun d => by have := h d; dsimp only; /-> d : Fin 3;  this : (D d).natAbs ≤ J  ⊢ D d = ↑(D d + ↑J).toNat - ↑J -/ omega)]
  --> h : ¬∀ (d : Fin 3), (D d).natAbs ≤ J
  --> ⊢ 0 = ∑ i ∈ cube (2 * J + 1), if D = fun d => ↑(i d) - ↑J then f i else 0
  · exact (sum_eq_zero fun I k => if_neg fun e => h fun d => by have := mem_cube.1 k d; simp only [e]; omega).symm
def lat (R : Fin 3 → ℕ) : V := fun d => 5.84 * R d
def st (t : Fin 3 → ℕ) : V := fun d => 2.92 * t d
def Zc (t : Fin 3 → ℕ) : ℝ := if t 0 = t 1 ∧ t 1 = t 2 then 16 else 1
def QQ (n) := fun a => (crystal n a).1
def PP (n) : (Fin 3 → Fin n) × Fin 8 → V := fun a => (crystal n a).2.ofLp
lemma geom (n) (f : ℝ → V → ℝ) : ∑ a, f (QQ n a) (PP n a) = ∑ R ∈ cube n, ∑ t ∈ cube 2, f (Zc t) (st t + lat R) := by
  rw [Fintype.sum_prod_type]
  --> ⊢ ∑ x, ∑ y, f (QQ n (x, y)) (PP n (x, y)) = ∑ R ∈ cube n, ∑ t ∈ cube 2, f (Zc t) (st t + lat R)
  refine sum_bij (fun R _ d => R d) (by simp) (by simp [funext_iff, Fin.ext_iff]) (fun R h => ⟨fun d => ⟨R d, mem_cube.1 h d⟩, by simp⟩) fun R _ => ?_
  --> R : Fin 3 → Fin n;  x✝ : R ∈ univ
  --> ⊢ ∑ y, f (QQ n (R, y)) (PP n (R, y)) = ∑ t ∈ cube 2, f (Zc t) (st t + lat fun d => ↑(R d))
  have e (i) : PP n (R,i) = st (![![0,0,0],![0,0,1],![0,1,0],![0,1,1],![1,0,0],![1,0,1],![1,1,0],![1,1,1]] i) + lat fun d => R d := by
    ext d; simp only [PP, crystal, block, Fin.sum_univ_three]
    --> d : Fin 3  ⊢ (long)
    fin_cases i <;> fin_cases d <;> simp [st, lat, mul_comm]
  simp [sum_pw3, sum_range_succ, Fin.sum_univ_eight, e, QQ, crystal, block, Zc, add_assoc]
lemma Zc_nn (t) : 0 ≤ Zc t := by unfold Zc; /-> ⊢ 0 ≤ if t 0 = t 1 ∧ t 1 = t 2 then 16 else 1 -/ positivity
lemma Zc_sum : ∑ t ∈ cube 2, Zc t = 38 := by simp [sum_pw3, sum_range_succ, Zc]; /-> ⊢ 16 + 1 + (1 + 1) + (1 + 1 + (1 + 16)) = 38 -/ norm_num
def av (n : ℕ) (k : V → ℝ) (z : V) := 1/n^3 * ∑ R ∈ cube n, ∑ T ∈ cube n, k (z + (lat R - lat T))
lemma ces3 (n : ℕ) (f : Fin 3 → ℤ → ℝ) : 1/n^3 * ∑ R ∈ cube n, ∑ T ∈ cube n, ∏ d, f d (R d - T d) = ∏ d, ces n (f d) := by
  simp only [ces, prod_div_distrib, prod_pw]; simp; /-> ⊢ (↑n ^ 3)⁻¹ * … = (∑ x ∈ pw 3 (range n), ∑ I ∈ pw 3 (range n), ∏ d, f d (↑(x d) - ↑(I d))) / ↑n ^ 3 -/ ring
lemma enn_av {n : ℕ} (h : n ≠ 0) (k : ℝ → ℝ → V → ℝ) : ∑ a, ∑ b, k (QQ n a) (QQ n b) (PP n a - PP n b) = n^3 * ∑ s ∈ cube 2, ∑ t ∈ cube 2, av n (k (Zc s) (Zc t)) (st s - st t) := by
  rw [geom n fun q p => ∑ b, k q (QQ n b) (p - PP n b)]
  --> ⊢ ∑ R ∈ cube n, ∑ t ∈ cube 2, ∑ b, k (Zc t) (QQ n b) (st t + lat R - PP n b) = …
  simp only [fun q p => geom n fun r s => k q r (p-s), av, ← mul_sum, add_sub_add_comm]
  --> ⊢ ∑ x ∈ cube n, ∑ x_1 ∈ cube 2, ∑ x_2 ∈ cube n, ∑ x_3 ∈ cube 2, k (Zc x_1) (Zc x_3) (st x_1 - st x_3 + (lat x - lat x_2)) = ↑n ^ 3 * (1 / ↑n ^ 3 * ∑ i ∈ cube 2, ∑ i_1 ∈ cube 2, ∑ R ∈ cube n, ∑ T ∈ cube n, k (Zc i) (Zc i_1) (st i - st i_1 + (lat R - lat T)))
  rw [← mul_assoc, mul_one_div_cancel (by positivity), one_mul]; /-> ⊢ ∑ x ∈ cube n, ∑ x_1 ∈ cube 2, ∑ x_2 ∈ cube n, ∑ x_3 ∈ cube 2, k (Zc x_1) (Zc x_3) (st x_1 - st x_3 + (lat x - lat x_2)) = ∑ i ∈ cube 2, ∑ i_1 ∈ cube 2, ∑ R ∈ cube n, ∑ T ∈ cube n, k (Zc i) (Zc i_1) (st i - st i_1 + (lat R - lat T)) -/ sum_perm

end Z
end

/-! ## SA -/
noncomputable section open MeasureTheory Finset Real Filter Topology Numerics set_option maxHeartbeats 1000000 set_option autoImplicit false namespace Z
def Pr : Finset NN := range nB ×ˢ range nB
lemma mem_Pr {i} : i ∈ Pr ↔ i.1 < nB ∧ i.2 < nB := by simp [Pr]
abbrev T5 := ℕ → ℕ → ℕ → ℕ → ℕ → ℝ
def XT (t : T5) (i j : NN) := Σ[e<21] t e (shl i.1) (shl i.2) (shl j.1) (shl j.2) * II (hrm i.1) (hrm i.2) (hrm j.1) (hrm j.2) e
def UM (e m i : ℕ) (p : NN) := if bA e i = shl p.1 ∧ bB e i = shl p.2 then CG e m (hrm p.1) (hrm p.2) else 0
def Ux (x : NN → ℝ) (e m i) := ∑ p ∈ Pr, UM e m i p * x p
def Ls : Finset (Σ _ : ℕ, NN) := (range 21).sigma fun e => range (bM e) ×ˢ range (bS e)
lemma sum_Ls (f : _ → ℝ) : ∑ l ∈ Ls, f l = Σ[e<21] Σ[m<bM e] Σ[i<bS e] f ⟨e,m,i⟩ := by simp only [Ls, sum_sigma, sum_product]
def FamT (f) (co : T5) (i j : NN) := Σ[k<nK f (sL (shl i.2)+sL (shl j.2))] co k (shl i.1) (shl i.2) (shl j.1) (shl j.2) * AT f k (hrm i.1) (hrm i.2) (hrm j.1) (hrm j.2)
def FamS (f : ℕ) (co : T5) : T5 := fun e a b c d => Σ[k<nK f (sL b+sL d)] co k a b c d * rcp (sL a) (sL b) (sL c) (sL d) f k e
def rd1 (p r : ℝ) (l m t k j : ℕ) := oc3 t k * sg1 (p+oA t k) (r+oA t k) (oD t k)^(l+3) * sg2 (r+oA t k)^(m+3) * (oD t k/(r+oA t k)*sg1 (p+oA t k) (r+oA t k) (oD t k)/sg2 (r+oA t k))^j
def Rad : T5 := fun j a b c d => sN a*sN c*(sN b*sN d) * Σ[t<nO+1] Σ[k<2] rd1 (sA a+sA c) (sA b+sA d) (sL a+sL c) (sL b+sL d) t k j
def WT := XT fun e a b c d => WB e (bI e a b) (bI e c d)
variable [HF]
lemma card_Pr : (Pr.card:ℝ) ≤ 40000 := by norm_cast; simp [Pr]; /-> ⊢ nB * nB ≤ 40000 -/ grw [F_nB.1]
lemma qf_XT (t : T5) (M : ℕ → ℕ → ℕ → ℝ) (h : ∀ e < 21, ∀ i < bS e, ∀ j < bS e, t e (bA e i) (bB e i) (bA e j) (bB e j) = M e i j) (x) :
    qf Pr (XT t) x = Σ[e<21] Σ[m<bM e] qf (range (bS e)) (M e) (Ux x e m) := by
  unfold XT; simp only [II, mul_sum, qf_sum]; refine rc fun e he => rc fun m hm => ?_
  --> e : ℕ;  he : e < 21;  m : ℕ;  hm : m < bM e
  --> ⊢ qf Pr (fun i j => t e (shl i.1) (shl i.2) (shl j.1) (shl j.2) * (CG e m (hrm i.1) (hrm i.2) * CG e m (hrm j.1) (hrm j.2))) x = qf (range (bS e)) (M e) (Ux x e m)
  have U {p} (hp : p ∈ Pr) (f : ℕ → ℕ → ℝ) : Σ[i<bS e] UM e m i p * f (bA e i) (bB e i) = CG e m (hrm p.1) (hrm p.2) * f (shl p.1) (shl p.2) := by
    obtain k | k := F_cg e he m hm _ (mem_Pr.1 hp).1 _ (mem_Pr.1 hp).2
    --> k : CG e m (hrm p.1) (hrm p.2) = 0
    · simp [UM, k]
    --> k : bI e (shl p.1) (shl p.2) < bS e ∧ bA e (bI e (shl p.1) (shl p.2)) = shl p.1 ∧ bB e (bI e (shl p.1) (shl p.2)) = shl p.2
    rw [sum_eq_single_of_mem _ (mem_range.2 k.1) fun i hi n => by rw [UM, if_neg fun l => n (by rw [← l.1, ← l.2, F_bI e he i (mem_range.1 hi)]), zero_mul]]; /-> ⊢ UM e m (bI e (shl p.1) (shl p.2)) p * f (bA e (bI e (shl p.1) (shl p.2))) (bB e (bI e (shl p.1) (shl p.2))) = … -/ simp [UM, k]
  rw [← qf_congr fun i hi j hj => h e he i (mem_range.1 hi) j (mem_range.1 hj)]
  --> ⊢ … = qf (range (bS e)) (fun i j => t e (bA e i) (bB e i) (bA e j) (bB e j)) (Ux x e m)
  trans qf Pr (fun p q => Σ[i<bS e] UM e m i p * Σ[j<bS e] UM e m j q * t e (bA e i) (bB e i) (bA e j) (bB e j)) x
  --> ⊢ … = qf Pr (fun p q => ∑ i ∈ range (bS e), UM e m i p * ∑ j ∈ range (bS e), UM e m j q * …) x
  · refine qf_congr fun p hp q hq => ?_
    --> p : NN;  hp : p ∈ Pr;  q : NN;  hq : q ∈ Pr
    --> ⊢ t e (shl p.1) (shl p.2) (shl q.1) (shl q.2) * (CG e m (hrm p.1) (hrm p.2) * CG e m (hrm q.1) (hrm q.2)) = …
    simp only [U hq]; rw [U hp fun a b => _ * t e a b _ _]; /-> ⊢ … = CG e m (hrm p.1) (hrm p.2) * (CG e m (hrm q.1) (hrm q.2) * t e (shl p.1) (shl p.2) (shl q.1) (shl q.2)) -/ ring
  --> ⊢ qf Pr (fun p q => ∑ i ∈ range (bS e), UM e m i p * ∑ j ∈ range (bS e), UM e m j q * …) x = qf (range (bS e)) (fun i j => t e (bA e i) (bB e i) (bA e j) (bB e j)) (Ux x e m)
  · unfold qf Ux; /-> ⊢ ∑ i ∈ Pr, ∑ j ∈ Pr, x i * … i j * x j = ∑ i ∈ range (bS e), ∑ j ∈ range (bS e), (∑ p ∈ Pr, UM e m i p * x p) * … i j * ∑ p ∈ Pr, UM e m j p * x p -/ sring
lemma ps_XT {t : T5} {M : ℕ → ℕ → ℕ → ℝ} (p : ∀ e < 21, psd (bS e) (M e)) (h : ∀ e < 21, ∀ i < bS e, ∀ j < bS e, t e (bA e i) (bB e i) (bA e j) (bB e j) = M e i j) : PS Pr (XT t) := fun x => by
  --> ⊢ 0 ≤ qf Pr (XT t) x
  rw [qf_XT t M h]; /-> ⊢ 0 ≤ ∑ e ∈ range 21, ∑ m ∈ range (bM e), qf (range (bS e)) (M e) (Ux x e m) -/ exact rn fun e he => rn fun _ _ => p e he _
lemma hml {p} (h : p < nB) : hrm p < nH := (F_orb p h).2.1
lemma shll {p} (h : p < nB) : shl p < nS := (F_orb p h).1
lemma II_sum {p q r s} (a : p < nH) (b : q < nH) (c : r < nH) (d : s < nH) (f : ℕ → ℝ) : Σ[e<hbn p q r s] f (hb0 p q r s+e) * II p q r s (hb0 p q r s+e) = Σ[e<21] f e * II p q r s e := by
  obtain ⟨h, k, _⟩ := F_II p a q b r c s d
  --> h : hb0 p q r s + hbn p q r s ≤ 21
  --> k : ∀ b < 21, hb0 p q r s ≤ b ∧ b < hb0 p q r s + hbn p q r s ∧ eqn p q = eqn r s ∧ eqn p r = eqn q s ∧ eqn p s = eqn q r ∨ II p q r s b = 0
  --> right✝ : ∀ f < 5, ∀ k < nK f (hL q + hL s), |AT f k p q r s - ∑ b ∈ range (hbn p q r s), rcp (hL p) (hL q) (hL r) (hL s) f k (hb0 p q r s + b) * II p q r s (hb0 p q r s + b)| ≤ 1e-29
  rw [← sum_subset (s₂ := range 21) (s₁ := Ico (hb0 p q r s) (hb0 p q r s+hbn p q r s)) (fun e => by simp; omega) fun e he n => by rw [(k e (mem_range.1 he)).resolve_left fun h => n (mem_Ico.2 ⟨h.1, h.2.1⟩), mul_zero], sum_Ico_eq_sum_range, Nat.add_sub_cancel_left]
lemma fam_near (f) (hf : f < 5) (co : T5) (h : ∀ a < nS, ∀ b < nS, ∀ c < nS, ∀ d < nS, ∀ k < nK f (sL b+sL d), |co k a b c d| ≤ 1000000000) :
    ∀ i ∈ Pr, ∀ j ∈ Pr, |XT (FamS f co) i j - FamT f co i j| ≤ 2.1e-19 := by
  intro ⟨p,q⟩ hi ⟨r,s⟩ hj
  --> p q : ℕ;  hi : (p, q) ∈ Pr;  r s : ℕ;  hj : (r, s) ∈ Pr
  --> ⊢ |XT (FamS f co) (p, q) (r, s) - FamT f co (p, q) (r, s)| ≤ 21e-20
  obtain ⟨a : p < _, b : q < _⟩ := mem_Pr.1 hi; obtain ⟨c : r < _, d : s < _⟩ := mem_Pr.1 hj
  --> a : p < nB;  b : q < nB;  c : r < nB;  d : s < nB
  have := (F_II _ (hml a) _ (hml b) _ (hml c) _ (hml d)).2.2 f hf
  --> this : ∀ k < nK f (hL (hrm q) + hL (hrm s)), |AT f k (hrm p) (hrm q) (hrm r) (hrm s) - ∑ b ∈ range (hbn (hrm p) (hrm q) (hrm r) (hrm s)), rcp (hL (hrm p)) (hL (hrm q)) (hL (hrm r)) (hL (hrm s)) f k (hb0 (hrm p) (hrm q) (hrm r) (hrm s) + b) * II (hrm p) (hrm q) (hrm r) (hrm s) (hb0 (hrm p) (hrm q) (hrm r) (hrm s) + b)| ≤ 1e-29
  simp only [II_sum (hml a) (hml b) (hml c) (hml d), fun p h => (F_orb p h).2.2.1, a, b, c, d] at this
  --> this : ∀ k < nK f (sL (shl q) + sL (shl s)), |… - ∑ e ∈ range 21, rcp (sL (shl p)) (sL (shl q)) (sL (shl r)) (sL (shl s)) f k e * II (hrm p) (hrm q) (hrm r) (hrm s) e| ≤ 1e-29
  refine le_trans (le_of_eq ?_) ((sum_near' (c := fun k => co k (shl p) (shl q) (shl r) (shl s)) fun k hk => this k (mem_range.1 hk)).trans ?_)
  --> ⊢ … = |∑ i ∈ range (nK f (sL (shl q) + sL (shl s))), co i (shl p) (shl q) (shl r) (shl s) * AT f i (hrm p) (hrm q) (hrm r) (hrm s) - ∑ i ∈ range (nK f (sL (shl q) + sL (shl s))), co i (shl p) (shl q) (shl r) (shl s) * ∑ e ∈ range 21, rcp (sL (shl p)) (sL (shl q)) (sL (shl r)) (sL (shl s)) f i e * II (hrm p) (hrm q) (hrm r) (hrm s) e|
  · rw [abs_sub_comm]; congr 2; simp only [XT, FamS]; /-> ⊢ ∑ x ∈ range 21, (∑ x_1 ∈ …, co x_1 (shl p) (shl q) (shl r) (shl s) * rcp (sL (shl p)) (sL (shl q)) (sL (shl r)) (sL (shl s)) f x_1 x) * II (hrm p) (hrm q) (hrm r) (hrm s) x = … -/ sring
  --> ⊢ (∑ i ∈ range (nK f (sL (shl q) + sL (shl s))), |co i (shl p) (shl q) (shl r) (shl s)|) * 1e-29 ≤ 21e-20
  have n : nK f (sL (shl q)+sL (shl s)) ≤ 21 := by have := (F_shl _ (shll b)).2; have := (F_shl _ (shll d)).2; unfold nK; /-> this✝ : sL (shl q) ≤ 5;  this : sL (shl s) ≤ 5  ⊢ (if f = 0 then sL (shl q) + sL (shl s) + 1 else if f = 3 then 1 else 21) ≤ 21 -/ split_ifs <;> omega
  grw [rl (h _ (shll a) _ (shll b) _ (shll c) _ (shll d)), sum_const, card_range, nsmul_eq_mul, n]; /-> ⊢ ↑21 * 1000000000 * 1e-29 ≤ 21e-20 -/ norm_num
lemma Om_near (x) : qf Pr (FamT 0 Rad) x ≤ Σ[e<21] Σ[m<bM e] qf (range (bS e)) (OmB e) (Ux x e m) + 1e-14 * ∑ p ∈ Pr, x p^2 := by
  refine (qf_near (fam_near 0 (by simp) Rad fun a ha b hb c hc d hd j hj => ?_) x).trans (add_le_add (qf_XT _ _ (fun e _ i hi j hj => ?_) _).le (by grw [card_Pr]; gcongr; /-> ⊢ 40000 * 21e-20 ≤ 1e-14 -/ norm_num))
  --> a : ℕ;  ha : a < nS;  b : ℕ;  hb : b < nS;  c : ℕ;  hc : c < nS;  d : ℕ;  hd : d < nS;  j : ℕ
  --> hj : j < nK 0 (sL b + sL d)  ⊢ |Rad j a b c d| ≤ 1000000000
  · wlog h : a ≤ c generalizing a c
    --> this : ∀ a < nS, ∀ c < nS, a ≤ c → |Rad j a b c d| ≤ 1000000000;  h : ¬a ≤ c
    · simpa only [Rad, add_comm (sA c), add_comm (sL c), mul_comm (sN c)] using this c hc a ha (by omega)
    --> h : a ≤ c
    wlog k : b ≤ d generalizing b d
    --> this : ∀ b < nS, ∀ d < nS, j < nK 0 (sL b + sL d) → b ≤ d → |Rad j a b c d| ≤ 1000000000;  k : ¬b ≤ d
    · simpa only [Rad, add_comm (sA d), add_comm (sL d), mul_comm (sN d)] using this d hd b hb (by rwa [add_comm]) (by omega)
    --> k : b ≤ d
    refine le_trans ?_ ((((F_rbd a ha b hb c hc d hd).resolve_left h.not_gt).resolve_left k.not_gt).trans (by norm_num))
    --> ⊢ |Rad j a b c d| ≤ |sN a * sN c * (sN b * sN d)| * ∑ t ∈ range (nO + 1), ∑ k ∈ range 2, rbd (sA a + sA c) (sA b + sA d) (sL a + sL c) (sL b + sL d) t k
    rw [Rad, abs_mul]; simp only [← sum_product']; grw [abs_sum_le_sum_abs]; gcongr
    --> i : ℕ × ℕ;  a✝ : i ∈ range (nO + 1) ×ˢ range 2
    --> ⊢ |rd1 (sA a + sA c) (sA b + sA d) (sL a + sL c) (sL b + sL d) i.1 i.2 j| ≤ rbd (sA a + sA c) (sA b + sA d) (sL a + sL c) (sL b + sL d) i.1 i.2
    simp only [rd1, rbd]; rw [abs_mul, abs_pow]
    exact mul_le_mul_of_nonneg_left ((pow_le_pow_left₀ (abs_nonneg _) (le_add_of_nonneg_left zero_le_one) _).trans (pow_le_pow_right₀ (by simp) (Nat.le_of_lt_succ hj))) (abs_nonneg _)
  --> e : ℕ;  x✝ : e < 21;  i : ℕ;  hi : i < bS e;  j : ℕ;  hj : j < bS e
  --> ⊢ FamS 0 Rad e (bA e i) (bB e i) (bA e j) (bB e j) = OmB e i j
  · rw [OmB, if_pos ⟨hi,hj⟩]; simp only [FamS, Rad, OmS, Om1, rd1, nK, if_true, mul_sum, sum_mul]
    exact pull1 fun _ _ => pull1 fun _ _ => pull0 fun _ _ => by simp only [mul_assoc]
def Ut (y : (Σ _ : ℕ, NN) → ℝ) (p) := ∑ l ∈ Ls, UM l.1 l.2.1 l.2.2 p * y l
lemma Ut_adj (x y) : ∑ p ∈ Pr, Ut y p * x p = ∑ l ∈ Ls, y l * Ux x l.1 l.2.1 l.2.2 := by unfold Ut Ux; /-> ⊢ ∑ p ∈ Pr, (∑ l ∈ Ls, UM l.fst l.snd.1 l.snd.2 p * y l) * x p = ∑ l ∈ Ls, y l * ∑ p ∈ Pr, UM l.fst l.snd.1 l.snd.2 p * x p -/ sring
lemma Om_Ut (y) : qf Pr (FamT 0 Rad) (Ut y) ≤ ∑ l ∈ Ls, y l * (Σ[j<bS l.1] OmB l.1 l.2.2 j * y ⟨l.1,l.2.1,j⟩ + 1e-13 * y l) := by
  have cL : (Ls.card:ℝ) ≤ 40000 := by norm_cast; /-> ⊢ #Ls ≤ 40000 -/ simpa [Ls] using F_nB.2
  obtain ⟨m, m0, m2⟩ : ∃ m, 0 ≤ m ∧ m^2 = ∑ l ∈ Ls, y l^2 := ⟨_, sqrt_nonneg _, sq_sqrt (by positivity)⟩
  have ym (l) (h : l ∈ Ls) : |y l| ≤ m := abs_le_of_sq_le_sq (m2 ▸ single_le_sum (f := (y ·^2)) (fun _ _ => sq_nonneg _) h) m0
  have A (l) (h : l ∈ Ls) : |Ux (Ut y) l.1 l.2.1 l.2.2 - y l| ≤ 4e-28*m := by
    have := sum_near' (s := Ls) (c := y) (e := 1e-32) (x := fun k => ∑ p ∈ Pr, UM l.1 l.2.1 l.2.2 p * UM k.1 k.2.1 k.2.2 p) (y := fun k => if l = k then 1 else 0) fun k hk => by
      --> k : (_ : ℕ) × NN;  hk : k ∈ Ls
      --> ⊢ |∑ p ∈ Pr, UM l.fst l.snd.1 l.snd.2 p * UM k.fst k.snd.1 k.snd.2 p - if l = k then 1 else 0| ≤ 1e-32
      obtain ⟨b,m,i⟩ := l; obtain ⟨c,n,j⟩ := k; simp [Ls] at h hk
      --> m0 : 0 ≤ m✝;  m2 : m✝ ^ 2 = ∑ l ∈ Ls, y l ^ 2;  ym : ∀ l ∈ Ls, |y l| ≤ m✝;  b m i c n j : ℕ
      --> h : b < 21 ∧ m < bM b ∧ i < bS b;  hk : c < 21 ∧ n < bM c ∧ j < bS c
      --> ⊢ |∑ p ∈ Pr, UM ⟨b, (m, i)⟩.fst ⟨b, (m, i)⟩.snd.1 ⟨b, (m, i)⟩.snd.2 p * UM ⟨c, (n, j)⟩.fst ⟨c, (n, j)⟩.snd.1 ⟨c, (n, j)⟩.snd.2 p - if ⟨b, (m, i)⟩ = ⟨c, (n, j)⟩ then 1 else 0| ≤ 1e-32
      by_cases e : bA b i = bA c j ∧ bB b i = bB c j
      --> e : bA b i = bA c j ∧ bB b i = bB c j
      · convert ((F_UU b h.1 i h.2.2 c hk.1 j hk.2.2).resolve_left (· e.1)).resolve_left (· e.2) m h.2.1 n hk.2.1 using 3
        --> ⊢ … = UU b m c n (bA b i) (bB b i)
        · simp only [Pr, sum_product, UU, UM, e, ite_sum_zero, ← ite_and, ite_zero_mul_ite_zero, and_self]
        --> ⊢ (if ⟨b, (m, i)⟩ = ⟨c, (n, j)⟩ then 1 else 0) = if b = c ∧ m = n ∧ i = j then 1 else 0
        · simp
      --> e : ¬(bA b i = bA c j ∧ bB b i = bB c j)
      · rw [if_neg (by rintro ⟨⟩; simp at e), sum_eq_zero fun p _ => by rw [UM, UM, ite_zero_mul_ite_zero, if_neg (by dsimp only; omega)]]; /-> ⊢ |0 - 0| ≤ 1e-32 -/ norm_num
    --> this : |∑ i ∈ Ls, y i * ∑ p ∈ Pr, UM l.fst l.snd.1 l.snd.2 p * UM i.fst i.snd.1 i.snd.2 p - ∑ i ∈ Ls, y i * if l = i then 1 else 0| ≤ (∑ i ∈ Ls, |y i|) * 1e-32
    refine le_trans (le_of_eq ?_) (this.trans ?_)
    --> ⊢ … = |∑ i ∈ Ls, y i * ∑ p ∈ Pr, UM l.fst l.snd.1 l.snd.2 p * UM i.fst i.snd.1 i.snd.2 p - ∑ i ∈ Ls, y i * if l = i then 1 else 0|
    · congr 2; unfold Ux Ut; sring; /-> ⊢ y l = ∑ i ∈ Ls, y i * if l = i then 1 else 0 -/ simp [h]
    --> ⊢ (∑ i ∈ Ls, |y i|) * 1e-32 ≤ 4e-28 * m
    · grw [sum_le_card_nsmul _ _ _ ym, nsmul_eq_mul, cL]; /-> ⊢ 40000 * m * 1e-32 ≤ 4e-28 * m -/ linarith
  have vm (l) (h : l ∈ Ls) : |Ux (Ut y) l.1 l.2.1 l.2.2| ≤ 2*m := by linarith [(abs_sub_abs_le_abs_sub _ _).trans (A l h), ym l h]
  have B (l) (h : l ∈ Ls) : Σ[j<bS l.1] Ux (Ut y) l.1 l.2.1 l.2.2 * OmB l.1 l.2.2 j * Ux (Ut y) l.1 l.2.1 j + 1e-14 * (y l * Ux (Ut y) l.1 l.2.1 l.2.2) + 9e-14 * y l^2 ≤ y l * (Σ[j<bS l.1] OmB l.1 l.2.2 j * y ⟨l.1,l.2.1,j⟩ + 1e-13 * y l) + 1e-19*m^2 := by
    have k := h; simp [Ls] at k
    --> k : l.fst < 21 ∧ l.snd.1 < bM l.fst ∧ l.snd.2 < bS l.fst
    have c : (bS l.1:ℝ) ≤ 40000 := by norm_cast; /-> ⊢ bS l.fst ≤ 40000 -/ exact (Nat.le_mul_of_pos_left _ (by omega)).trans ((single_le_sum (f := fun b => bM b*bS b) (by simp) (mem_range.2 k.1)).trans F_nB.2)
    have a := rl (n := bS l.1) (f := fun j => Ux (Ut y) l.1 l.2.1 l.2.2 * OmB l.1 l.2.2 j * Ux (Ut y) l.1 l.2.1 j - y l * (OmB l.1 l.2.2 j * y ⟨l.1,l.2.1,j⟩)) (g := fun _ => 2e-24*m^2) fun j hj => by
      --> j : ℕ;  hj : j < bS l.fst
      --> ⊢ … - y l * (OmB l.fst l.snd.2 j * y ⟨l.fst, (l.snd.1, j)⟩) ≤ 2e-24 * m ^ 2
      have h' : ⟨l.1,l.2.1,j⟩ ∈ Ls := by simp [Ls, k, hj]
      rw [show ∀ a b c d o : ℝ, a*o*b-c*(o*d) = o*(a*(b-d)+(a-c)*d) by intros; /-> ⊢ a✝ * o✝ * b✝ - c✝ * (o✝ * d✝) = o✝ * (a✝ * (b✝ - d✝) + (a✝ - c✝) * d✝) -/ ring]
      --> ⊢ OmB l.fst l.snd.2 j * (Ux (Ut y) l.fst l.snd.1 l.snd.2 * (Ux (Ut y) l.fst l.snd.1 j - y ⟨l.fst, (l.snd.1, j)⟩) + (Ux (Ut y) l.fst l.snd.1 l.snd.2 - y l) * y ⟨l.fst, (l.snd.1, j)⟩) ≤ 2e-24 * m ^ 2
      refine (le_abs_self _).trans ?_
      --> ⊢ |…| ≤ 2e-24 * m ^ 2
      grw [abs_mul, abs_add_le, abs_mul, abs_mul, A l h, A _ h', vm l h, ym _ h', F_OmB _ k.1 _ k.2.2 j hj]; /-> ⊢ 1000 * (2 * m * (4e-28 * m) + 4e-28 * m * m) ≤ 2e-24 * m ^ 2 -/ linarith [sq_nonneg m]
    --> a : ∑ i ∈ range (bS l.fst), (Ux (Ut y) l.fst l.snd.1 l.snd.2 * OmB l.fst l.snd.2 i * Ux (Ut y) l.fst l.snd.1 i - y l * (OmB l.fst l.snd.2 i * y ⟨l.fst, (l.snd.1, i)⟩)) ≤ ∑ i ∈ range (bS l.fst), 2e-24 * m ^ 2
    rw [sum_sub_distrib, ← mul_sum, sum_const, card_range, nsmul_eq_mul] at a
    --> a : ∑ x ∈ range (bS l.fst), Ux (Ut y) l.fst l.snd.1 l.snd.2 * OmB l.fst l.snd.2 x * Ux (Ut y) l.fst l.snd.1 x - y l * ∑ i ∈ range (bS l.fst), OmB l.fst l.snd.2 i * y ⟨l.fst, (l.snd.1, i)⟩ ≤ ↑(bS l.fst) * (2e-24 * m ^ 2)
    have b := mul_le_mul (ym l h) (A l h) (abs_nonneg _) m0
    --> b : |y l| * |Ux (Ut y) l.fst l.snd.1 l.snd.2 - y l| ≤ m * (4e-28 * m)
    rw [← abs_mul, abs_le] at b
    --> b : -(m * (4e-28 * m)) ≤ y l * (Ux (Ut y) l.fst l.snd.1 l.snd.2 - y l) ∧ y l * (Ux (Ut y) l.fst l.snd.1 l.snd.2 - y l) ≤ m * (4e-28 * m)
    linarith [mul_le_mul_of_nonneg_right c (sq_nonneg m), sq_nonneg m]
  have B := sum_le_sum B
  --> B : ∑ i ∈ Ls, (∑ j ∈ range (bS i.fst), Ux (Ut y) i.fst i.snd.1 i.snd.2 * OmB i.fst i.snd.2 j * Ux (Ut y) i.fst i.snd.1 j + 1e-14 * (y i * Ux (Ut y) i.fst i.snd.1 i.snd.2) + 9e-14 * y i ^ 2) ≤ ∑ i ∈ Ls, (y i * (∑ j ∈ range (bS i.fst), OmB i.fst i.snd.2 j * y ⟨i.fst, (i.snd.1, j)⟩ + 1e-13 * y i) + 1e-19 * m ^ 2)
  rw [sum_add_distrib, sum_add_distrib, sum_add_distrib, ← mul_sum, ← mul_sum, ← m2, ← Ut_adj, sum_const, nsmul_eq_mul, sum_Ls] at B
  simp only [← sq] at B
  --> B : ∑ x ∈ range 21, ∑ x_1 ∈ range (bM x), ∑ x_2 ∈ range (bS x), ∑ x_3 ∈ range (bS x), Ux (Ut y) x x_1 x_2 * OmB x x_2 x_3 * Ux (Ut y) x x_1 x_3 + 1e-14 * ∑ x ∈ Pr, Ut y x ^ 2 + 9e-14 * m ^ 2 ≤ ∑ x ∈ Ls, y x * (∑ j ∈ range (bS x.fst), OmB x.fst x.snd.2 j * y ⟨x.fst, (x.snd.1, j)⟩ + 1e-13 * y x) + ↑(#Ls) * (1e-19 * m ^ 2)
  grw [Om_near]; unfold qf
  --> ⊢ ∑ e ∈ range 21, ∑ m ∈ range (bM e), ∑ i ∈ range (bS e), ∑ j ∈ range (bS e), Ux (Ut y) e m i * OmB e i j * Ux (Ut y) e m j + 1e-14 * ∑ p ∈ Pr, Ut y p ^ 2 ≤ …
  linarith [mul_le_mul_of_nonneg_right cL (sq_nonneg m), sq_nonneg m]
lemma bazley (z) : ∃ t, qf Pr WT z ≤ ∑ p ∈ Pr, t p * z p - 1/2 * qf Pr (FamT 0 Rad) t := by
  use Ut fun l => Σ[i<bS l.1] gB l.1 i l.2.2 * Ux z l.1 l.2.1 i
  --> ⊢ qf Pr WT z ≤ ∑ p ∈ Pr, Ut (fun l => ∑ i ∈ range (bS l.fst), gB l.fst i l.snd.2 * Ux z l.fst l.snd.1 i) p * z p - 1 / 2 * qf Pr (FamT 0 Rad) (Ut fun l => ∑ i ∈ range (bS l.fst), gB l.fst i l.snd.2 * Ux z l.fst l.snd.1 i)
  grw [Om_Ut, Ut_adj, WT, qf_XT _ WB fun e h i a j b => by rw [F_bI e h i a, F_bI e h j b], mul_sum, ← sum_sub_distrib, sum_Ls]
  refine rl fun e _ => rl fun m _ => le_of_eq ?_
  --> e : ℕ;  x✝¹ : e < 21;  m : ℕ;  x✝ : m < bM e  ⊢ (long)
  rw [qf_congr fun i _ j hj => by rw [WB, rc fun k hk => by rw [OgB, if_pos ⟨hk, mem_range.1 hj⟩]]]
  simp only [qf, mul_sub, sub_mul, mul_add, add_mul, sum_add_distrib, sum_sub_distrib]; congrm ?_-(?_+?_) <;> sring
lemma Yf_eq (k) {p q r s} (a : p < nB) (b : q < nB) (c : r < nB) (d : s < nB) : XT (YS k) (p,q) (r,s) = Yf k p q r s :=
  (II_sum (hml a) (hml b) (hml c) (hml d) _).symm
lemma ps_Yf (k) (h : k < 3) : PS Pr fun i j => Yf k i.1 i.2 j.1 j.2 := fun x =>
  (ps_XT (t := YS k) (fun e he => F_Ypsd e he k h) (fun _ _ _ _ _ _ => rfl) x).trans_eq (qf_congr fun i a j b => Yf_eq k (mem_Pr.1 a).1 (mem_Pr.1 a).2 (mem_Pr.1 b).1 (mem_Pr.1 b).2)
lemma ps_res : PS Pr fun i j => WT i j - Yf 0 i.1 i.2 j.1 j.2 - (Yf 1 j.1 i.1 i.2 j.2 - Yf 2 j.1 i.1 i.2 j.2) + Yf 2 j.2 i.1 i.2 j.1 + Yf 2 j.1 i.2 i.1 j.2 := by
  intro x
  --> x : NN → ℝ  ⊢ 0 ≤ qf Pr (fun i j => …) x
  have A := ps_XT (t := PSh) F_Ppsd (fun _ _ _ a _ b => (if_pos ⟨a,b⟩).symm) x
  --> A : 0 ≤ qf Pr (XT PSh) x
  have B := qf_near (s := Pr) (N := XT PSh) (e := 9e-19) (M := fun i j => WT i j - Yf 0 i.1 i.2 j.1 j.2 - (Yf 1 j.1 i.1 i.2 j.2 - Yf 2 j.1 i.1 i.2 j.2) + Yf 2 j.2 i.1 i.2 j.1 + Yf 2 j.1 i.2 i.1 j.2 - if i = j then 4e-14 else 0) (fun i hi j hj => by
    --> i : NN;  hi : i ∈ Pr;  j : NN;  hj : j ∈ Pr
    --> ⊢ |(… - if i = j then 4e-14 else 0) - XT PSh i j| ≤ 9e-19
    have n1 := fam_near 1 (by simp) (coS 1) (fun a ha b hb c hc d hd k hk => (F_Ybd k hk c hc a ha b hb d hd).1) i hi j hj
    --> n1 : |XT (FamS 1 (coS 1)) i j - FamT 1 (coS 1) i j| ≤ 21e-20
    have n2 := fam_near 2 (by simp) (coS 2) (fun a ha b hb c hc d hd k hk => (F_Ybd k hk d hd a ha b hb c hc).2) i hi j hj
    --> n2 : |XT (FamS 2 (coS 2)) i j - FamT 2 (coS 2) i j| ≤ 21e-20
    have n4 := fam_near 4 (by simp) (coS 4) (fun a ha b hb c hc d hd k hk => (F_Ybd k hk c hc b hb a ha d hd).2) i hi j hj
    --> n4 : |XT (FamS 4 (coS 4)) i j - FamT 4 (coS 4) i j| ≤ 21e-20
    have e4 : FamT 4 (coS 4) i j = -XT (YS 2) (j.1,i.2) (i.1,j.2) := by simp [FamT, coS, nK, AT, XT]
    have n3 := fam_near 3 (by simp) (coS 3) (by intros; simp [coS]; split_ifs <;> norm_num) i hi j hj
    --> n3 : |XT (FamS 3 (coS 3)) i j - FamT 3 (coS 3) i j| ≤ 21e-20
    have e : XT PSh i j = WT i j - XT (YS 0) i j - XT (FamS 1 (coS 1)) i j - XT (FamS 2 (coS 2)) i j - XT (FamS 3 (coS 3)) i j - XT (FamS 4 (coS 4)) i j := by
      simp only [WT, XT, PSh, sub_mul, sum_sub_distrib, reS, FamS]
    obtain ⟨a,b⟩ := mem_Pr.1 hi; obtain ⟨c,d⟩ := mem_Pr.1 hj
    --> a : i.1 < nB;  b : i.2 < nB;  c : j.1 < nB;  d : j.2 < nB
    have e1 : FamT 1 (coS 1) i j = XT (YS 1) (j.1,i.1) (i.2,j.2) - XT (YS 2) (j.1,i.1) (i.2,j.2) := by simp [FamT, coS, nK, AT, XT, sub_mul]
    have e2 : FamT 2 (coS 2) i j = -XT (YS 2) (j.2,i.1) (i.2,j.1) := by simp [FamT, coS, nK, AT, XT, mul_sum, mul_assoc]
    have e3 : FamT 3 (coS 3) i j = if i = j then 4e-14 else 0 := by
      have u := (F_orb _ a).2.2.2 _ c; have v := (F_orb _ b).2.2.2 _ d
      --> u : shl i.1 ≠ shl j.1 ∨ hrm i.1 ≠ hrm j.1 ∨ i.1 = j.1
      --> v : shl i.2 ≠ shl j.2 ∨ hrm i.2 ≠ hrm j.2 ∨ i.2 = j.2
      clear * - u v; simp [FamT, coS, nK, AT, ← ite_and]; /-> ⊢ (if (hrm i.1 = hrm j.1 ∧ hrm i.2 = hrm j.2) ∧ shl i.1 = shl j.1 ∧ shl i.2 = shl j.2 then 4e-14 else 0) = if i = j then 4e-14 else 0 -/ exact if_congr (by grind) rfl rfl
    simp only [← Yf_eq, a, b, c, d, Prod.mk.eta]
    --> ⊢ |(WT i j - XT (YS 0) i j - (XT (YS 1) (j.1, i.1) (i.2, j.2) - XT (YS 2) (j.1, i.1) (i.2, j.2)) + XT (YS 2) (j.2, i.1) (i.2, j.1) + XT (YS 2) (j.1, i.2) (i.1, j.2) - if i = j then 4e-14 else 0) - XT PSh i j| ≤ 9e-19
    rw [abs_le] at n1 n2 n3 n4 ⊢; constructor <;> linarith) x
  --> B : qf Pr (XT PSh) x ≤ qf Pr (fun i j => WT i j - Yf 0 i.1 i.2 j.1 j.2 - (Yf 1 j.1 i.1 i.2 j.2 - Yf 2 j.1 i.1 i.2 j.2) + Yf 2 j.2 i.1 i.2 j.1 + Yf 2 j.1 i.2 i.1 j.2 - if i = j then 4e-14 else 0) x + ↑(#Pr) * 9e-19 * ∑ i ∈ Pr, x i ^ 2
  rw [qf_sub, qf_diag, ← mul_sum] at B
  --> B : qf Pr (XT PSh) x ≤ qf Pr (fun i j => …) x - 4e-14 * ∑ i ∈ Pr, x i ^ 2 + ↑(#Pr) * 9e-19 * ∑ i ∈ Pr, x i ^ 2
  have : 0 ≤ ∑ i ∈ Pr, x i^2 := by positivity
  nlinarith [card_Pr]
lemma CC_eq {x y} (a : x < nB) (b : y < nB) : CC x y = Σ[u<nB] Σ[v<nB] TC x y u v := by
  simp only [CC, ite_sum_zero]; refine rc fun u c => rc fun v d => ?_
  --> u : ℕ;  c : u < nB;  v : ℕ;  d : v < nB
  --> ⊢ (if par x = par y then if par u = par v then TC x y u v else 0 else 0) = TC x y u v
  obtain h | h := (F_par u c).2 v d
  swap; /-> h : SS u v = 0 ∧ g0 u v = 0 -/ simp [TC, h]
  --> h : par u = par v
  rw [if_pos h, ite_eq_left_iff]; intro n
  --> n : ¬par x = par y  ⊢ 0 = TC x y u v
  have Z (k) {p q r s} (a : p < nB) (b : q < nB) (c : r < nB) (d : s < nB) (n : ¬(eqn (hrm p) (hrm q) = eqn (hrm r) (hrm s) ∧ eqn (hrm p) (hrm r) = eqn (hrm q) (hrm s) ∧ eqn (hrm p) (hrm s) = eqn (hrm q) (hrm r))) : Yf k p q r s = 0 := by
    rw [← Yf_eq k a b c d]; /-> ⊢ XT (YS k) (p, q) (r, s) = 0 -/ exact sum_eq_zero fun e he => mul_eq_zero_of_right _ (((F_II _ (hml a) _ (hml b) _ (hml c) _ (hml d)).2.1 e (mem_range.1 he)).resolve_left fun h => n h.2.2)
  unfold par at h n
  --> h : hP (hrm u) = hP (hrm v);  n : ¬hP (hrm x) = hP (hrm y)
  simp (disch := first | assumption | simp [eqn, h, n]) only [TC, Z]; /-> ⊢ 0 = SS u v * (2 * 0 + 2 * 0 - 0 - 0 - 0 - 3 * 0) + g0 u v * (0 + 0) -/ simp
lemma site_alg {g D} (h : PQG Pr SS g D) : Csite + Σ[p<nB] Σ[q<nB] CC p q * g p q ≤ dot4 Pr WT D := by
  have e : Csite = Σ[x<nB] Σ[y<nB] Σ[u<nB] Σ[v<nB] Tc x y u v := by
    simp only [Csite, ite_sum_zero]; refine rc fun x a => rc fun y b => rc fun u c => rc fun v d => ?_
    --> x : ℕ;  a : x < nB;  y : ℕ;  b : y < nB;  u : ℕ;  c : u < nB;  v : ℕ;  d : v < nB
    --> ⊢ (if par x = par y then if par u = par v then Tc x y u v else 0 else 0) = Tc x y u v
    obtain h | h := (F_par u c).2 v d <;> obtain k | k := (F_par x a).2 y b <;> simp [Tc, h, k]
  rw [e, rc fun p a => rc fun q b => congrArg (· * g p q) (CC_eq a b)]
  --> ⊢ ∑ x ∈ range nB, ∑ y ∈ range nB, ∑ u ∈ range nB, ∑ v ∈ range nB, Tc x y u v + ∑ i ∈ range nB, ∑ i_1 ∈ range nB, (∑ u ∈ range nB, ∑ v ∈ range nB, TC i i_1 u v) * g i i_1 ≤ dot4 Pr WT D
  have P := (h _ ps_res).1
  --> P : 0 ≤ dot4 Pr (fun i j => WT i j - Yf 0 i.1 i.2 j.1 j.2 - (Yf 1 j.1 i.1 i.2 j.2 - Yf 2 j.1 i.1 i.2 j.2) + Yf 2 j.2 i.1 i.2 j.1 + Yf 2 j.1 i.2 i.1 j.2) D
  have Q := (h _ (ps_Yf 0 (by simp))).2.1
  --> Q : 0 ≤ dot4 Pr (fun i j => Yf 0 i.1 i.2 j.1 j.2) fun i j => D i j + SS i.1 j.1 * (4 * SS i.2 j.2 - 2 * g i.2 j.2) - 2 * SS i.2 j.2 * g i.1 j.1 - SS i.1 j.2 * (2 * SS i.2 j.1 - g i.2 j.1) + SS i.2 j.1 * g i.1 j.2
  have G0 := (h _ (ps_Yf 1 (by simp))).2.2.1
  --> G0 : 0 ≤ dot4 Pr (fun i j => Yf 1 i.1 i.2 j.1 j.2) fun i j => SS i.1 j.1 * g i.2 j.2 + D (i.2, j.1) (i.1, j.2) - g i.1 i.2 * g j.1 j.2
  have G1 := (h _ (ps_Yf 2 (by simp))).2.2.2
  --> G1 : 0 ≤ dot4 Pr (fun i j => Yf 2 i.1 i.2 j.1 j.2) fun i j => 3 * SS i.1 j.1 * g i.2 j.2 - D (i.2, j.1) (i.1, j.2) - D (i.2, j.1) (j.2, i.1) - D (j.1, i.2) (i.1, j.2)
  have G := ps_Yf 1 (by simp) fun i => g i.1 i.2 - g0 i.1 i.2
  --> G : 0 ≤ qf Pr (fun i j => Yf 1 i.1 i.2 j.1 j.2) fun i => g i.1 i.2 - g0 i.1 i.2
  let S (f : ℕ → ℕ → ℕ → ℕ → ℝ) := Σ[p<nB] Σ[q<nB] Σ[r<nB] Σ[s<nB] f p q r s
  have s1 (f) : S f = S fun p q r s => f q s p r := by simp only [S]; /-> ⊢ ∑ p ∈ range nB, ∑ q ∈ range nB, ∑ r ∈ range nB, ∑ s ∈ range nB, f p q r s = ∑ x ∈ range nB, ∑ x_1 ∈ range nB, ∑ x_2 ∈ range nB, ∑ x_3 ∈ range nB, f x_1 x_3 x x_2 -/ sum_perm
  have s2 (f) : S f = S fun p q r s => f p r q s := by simp only [S]; /-> ⊢ ∑ p ∈ range nB, ∑ q ∈ range nB, ∑ r ∈ range nB, ∑ s ∈ range nB, f p q r s = ∑ x ∈ range nB, ∑ x_1 ∈ range nB, ∑ x_2 ∈ range nB, ∑ x_3 ∈ range nB, f x x_2 x_1 x_3 -/ sum_perm
  have s3 (f) : S f = S fun p q r s => f q r p s := by simp only [S]; /-> ⊢ ∑ p ∈ range nB, ∑ q ∈ range nB, ∑ r ∈ range nB, ∑ s ∈ range nB, f p q r s = ∑ x ∈ range nB, ∑ x_1 ∈ range nB, ∑ x_2 ∈ range nB, ∑ x_3 ∈ range nB, f x_1 x_2 x x_3 -/ sum_perm
  have s4 (f) : S f = S fun p q r s => f p s q r := by simp only [S]; /-> ⊢ ∑ p ∈ range nB, ∑ q ∈ range nB, ∑ r ∈ range nB, ∑ s ∈ range nB, f p q r s = ∑ x ∈ range nB, ∑ x_1 ∈ range nB, ∑ x_2 ∈ range nB, ∑ x_3 ∈ range nB, f x x_3 x_1 x_2 -/ sum_perm
  have s5 (f) : S f = S fun p q r s => f r s p q := by simp only [S]; /-> ⊢ ∑ p ∈ range nB, ∑ q ∈ range nB, ∑ r ∈ range nB, ∑ s ∈ range nB, f p q r s = ∑ x ∈ range nB, ∑ x_1 ∈ range nB, ∑ x_2 ∈ range nB, ∑ x_3 ∈ range nB, f x_2 x_3 x x_1 -/ sum_perm
  have s6 (f) : S f = S fun p q r s => f q r s p := by simp only [S]; /-> ⊢ ∑ p ∈ range nB, ∑ q ∈ range nB, ∑ r ∈ range nB, ∑ s ∈ range nB, f p q r s = ∑ x ∈ range nB, ∑ x_1 ∈ range nB, ∑ x_2 ∈ range nB, ∑ x_3 ∈ range nB, f x_1 x_2 x_3 x -/ sum_perm
  have A := add_le_add (add_le_add (add_le_add (s1 fun x y u v => SS u v*((2*Yf 0 u x v y-Yf 1 u x v y-3*Yf 2 u x v y)*g x y-4*SS x y*Yf 0 u x v y)).le
    (s2 fun x y u v => SS u v*2*Yf 0 x u y v*g x y).le) (add_le_add (s3 fun x y u v => SS u v*Yf 0 u x y v*(2*SS x y-g x y)-(Yf 1 u x y v-Yf 2 u x y v)*D (x,y) (u,v)).le
    (s4 fun x y u v => -SS u v*Yf 0 x u v y*g x y).le)) (add_le_add (s5 fun x y u v => g0 u v*Yf 1 u v x y*(g x y-g0 x y)).le (s6 fun x y u v => Yf 2 v x y u*D (x,y) (u,v)).le)
  have s7 (f) : S f = S fun p q r s => f r q p s := by simp only [S]; /-> ⊢ ∑ p ∈ range nB, ∑ q ∈ range nB, ∑ r ∈ range nB, ∑ s ∈ range nB, f p q r s = ∑ x ∈ range nB, ∑ x_1 ∈ range nB, ∑ x_2 ∈ range nB, ∑ x_3 ∈ range nB, f x_2 x_1 x x_3 -/ sum_perm
  have A := add_le_add A (s7 fun x y u v => Yf 2 u y x v*D (x,y) (u,v)).le
  rw [← sub_nonneg] at A ⊢
  --> ⊢ 0 ≤ dot4 Pr WT D - (… + …)
  refine (add_nonneg (add_nonneg (add_nonneg A P) Q) (add_nonneg (add_nonneg G0 G1) G)).trans_eq ?_
  simp only [S, dot4, qf, Pr, sum_product, sum_mul, ← sum_add_distrib, ← sum_sub_distrib, TC, Tc]; sum_perm

end Z
end

/-! ## Many -/
noncomputable section open MeasureTheory Finset Real Filter Topology Numerics set_option maxHeartbeats 1000000 set_option autoImplicit false namespace Z
def ck (x : V) := 1/rr x
lemma ck_nn (x) : 0 ≤ ck x := one_div_nonneg.2 (rr_nn x)
@[fun_prop] lemma ck_m : Measurable ck := by unfold ck; /-> ⊢ Measurable fun x => 1 / rr x -/ fun_prop
lemma ck_comm (x y) : ck (x-y) = ck (y-x) := by rw [ck, rr_comm, ck]
structure BI (f : V → ℝ) : Prop where
  b : BM f
  i : Integrable f
section
variable {f g : V → ℝ}
lemma BI.mul (a : BI f) (b : BI g) : BI fun x => f x * g x := ⟨a.b.mul b.b, a.b.imul b.i⟩
lemma BI.ck0 (h : BI f) : ∃ C, ∀ c, Integrable (fun x => ck (x-c) * f x) ∧ ∫ x, ‖ck (x-c) * f x‖ ≤ C := by
  have i : IntegrableOn ck (Metric.ball 0 1) := by
    refine integrableOn_ball_of_norm_le_rpow (C := 1) (α := 1) (by simp) (by simp) (.of_forall fun x => ?_) ck_m.aestronglyMeasurable
    --> x : V  ⊢ ‖ck x‖ ≤ 1 * ‖x‖ ^ (-1)
    by_cases e : x = 0
    --> e : x = 0
    · simp [e, ck]
    --> e : ¬x = 0
    · rw [norm_of_nonneg (ck_nn x), ck, rpow_neg_one, one_mul, one_div]; /-> ⊢ (rr x)⁻¹ ≤ ‖x‖⁻¹ -/ exact inv_anti₀ (norm_pos_iff.2 e) (norm_le_rr x)
  obtain ⟨C, hC⟩ := h.b.b
  --> C : ℝ;  hC : ∀ (x : V), |f x| ≤ C
  have A (c : V) := (((hI (i.integrable_indicator measurableSet_ball)).mp (e := .subRight c) (measurePreserving_sub_right _ c)).cm C).add (hI h.i.norm)
  --> A : ∀ (c : V), HI volume (fun x => C * (Metric.ball 0 1).indicator ck ((MeasurableEquiv.subRight c) x) + ‖f x‖) ((C * ∫ (x : V), (Metric.ball 0 1).indicator ck x) + ∫ (x : V), ‖f x‖)
  have B (c x : V) : ‖ck (x-c) * f x‖ ≤ C * (Metric.ball 0 1).indicator ck (x-c) + ‖f x‖ := by
    rw [norm_mul, norm_of_nonneg (ck_nn _)]
    --> ⊢ ck (x - c) * ‖f x‖ ≤ C * (Metric.ball 0 1).indicator ck (x - c) + ‖f x‖
    by_cases e : ‖x-c‖ < 1 <;> simp [e]
    --> e : ‖x - c‖ < 1  ⊢ ck (x - c) * |f x| ≤ C * ck (x - c) + |f x|
    · nlinarith [hC x, abs_nonneg (f x), ck_nn (x-c)]
    --> e : ¬‖x - c‖ < 1  ⊢ ck (x - c) * |f x| ≤ |f x|
    · exact mul_le_of_le_one_left (abs_nonneg _) (div_le_one_of_le₀ (by linarith [norm_le_rr (x-c)]) (rr_nn _))
  have m := h.b.m
  --> m : Measurable f
  have I (c) : Integrable (fun x => ck (x-c) * f x) := (A c).i.mono' (Measurable.aestronglyMeasurable (by fun_prop)) (.of_forall (B c))
  exact ⟨_, fun c => ⟨I c, (hI (I c).norm).le (A c) (B c)⟩⟩
lemma BI.ck1 (h : BI f) (c) : Integrable fun x => ck (x-c) * f x := h.ck0.elim fun _ h => (h c).1
lemma BI.ck2 (h : BI f) (k : BI g) : Integrable fun x : V × V => ck (x.1-x.2) * (f x.1 * g x.2) := by
  obtain ⟨C, hC⟩ := h.ck0
  --> C : ℝ
  --> hC : ∀ (c : V), Integrable (fun x => ck (x - c) * f x) volume ∧ ∫ (x : V), ‖ck (x - c) * f x‖ ≤ C
  have := h.b.m; have := k.b.m
  --> this✝ : Measurable f;  this : Measurable g
  simp only [← mul_assoc]
  --> ⊢ Integrable (fun x => ck (x.1 - x.2) * f x.1 * g x.2) volume
  have m : AEStronglyMeasurable (fun x : V × V => ck (x.1-x.2) * f x.1 * g x.2) (volume.prod volume) := Measurable.aestronglyMeasurable (by fun_prop)
  refine (integrable_prod_iff' m).2 ⟨.of_forall fun y => (hC y).1.mul_const (g y), (k.i.norm.const_mul C).mono' m.prod_swap.norm.integral_prod_right' (.of_forall fun y => ?_)⟩
  --> y : V  ⊢ ‖∫ (x : V), ‖ck ((x, y).1 - (x, y).2) * f (x, y).1 * g (x, y).2‖‖ ≤ C * ‖g y‖
  rw [norm_of_nonneg (by positivity)]; simp only [norm_mul _ (g y), integral_mul_const]; /-> ⊢ (∫ (a : V), ‖ck (a - y) * f a‖) * ‖g y‖ ≤ C * ‖g y‖ -/ grw [(hC y).2]
end
variable {N : ℕ}
lemma marg1 {g : Fin N → V → ℝ} {a : Fin N → ℝ} (h : ∀ k, HI volume (g k) (a k)) (i) {w : V → ℝ} {b} (H : HI volume (fun x => w x * g i x) b) :
    HI volume (fun x : Fin N → V => w (x i) * ∏ k, g k (x k)) (b * ∏ k, if k = i then 1 else a k) := by
  refine (HI.pi (μ := fun _ => volume) (f := fun k x => (if k = i then w x else 1) * g k x) (a := fun k => (if k = i then b else 1) * if k = i then 1 else a k) fun k => ?_).to (fun x => ?_) ?_
  --> k : Fin N
  --> ⊢ HI volume (fun x => (if k = i then w x else 1) * g k x) ((if k = i then b else 1) * if k = i then 1 else a k)
  · split_ifs with e <;> simp [e, H, h]
  --> x : Fin N → V  ⊢ ∏ i_1, (if i_1 = i then w (x i_1) else 1) * g i_1 (x i_1) = w (x i) * ∏ k, g k (x k)
  all_goals rw [prod_mul_distrib]; simp
lemma marg2 {g : Fin N → V → ℝ} {a : Fin N → ℝ} (B : ∀ k, BI (g k)) (h : ∀ k, HI volume (g k) (a k)) {i j} (e : i ≠ j) :
    HI volume (fun x : Fin N → V => ck (x i - x j) * ∏ k, g k (x k)) ((∫ x : V × V, ck (x.1-x.2) * (g i x.1 * g j x.2)) * ∏ k, if k = i ∨ k = j then 1 else a k) := by
  obtain _ | n := N
  --> g : Fin 0 → V → ℝ;  a : Fin 0 → ℝ;  B : ∀ (k : Fin 0), BI (g k)
  --> h : ∀ (k : Fin 0), HI volume (g k) (a k);  i j : Fin 0
  · exact i.elim0
  --> n : ℕ;  g : Fin (n + 1) → V → ℝ;  a : Fin (n + 1) → ℝ;  B : ∀ (k : Fin (n + 1)), BI (g k)
  --> h : ∀ (k : Fin (n + 1)), HI volume (g k) (a k);  i j : Fin (n + 1)
  obtain ⟨i, rfl⟩ := Fin.exists_succAbove_eq e
  --> i : Fin n;  e : j.succAbove i ≠ j
  --> ⊢ HI volume (fun x => ck (x (j.succAbove i) - x j) * ∏ k, g k (x k)) ((∫ (x : V × V), ck (x.1 - x.2) * (g (j.succAbove i) x.1 * g j x.2)) * ∏ k, if k = j.succAbove i ∨ k = j then 1 else a k)
  have m (k) := (B k).b.m
  --> m : ∀ (k : Fin (n + 1)), Measurable (g k)
  have A (y) := (marg1 (fun k => h (j.succAbove k)) i (hI ((B _).ck1 y))).cm (g j y)
  --> A : ∀ (y : V), HI volume (fun x => g j y * (ck (x i - y) * ∏ k, g (j.succAbove k) (x k))) (g j y * ((∫ (x : V), ck (x - y) * g (j.succAbove i) x) * ∏ k, if k = i then 1 else a (j.succAbove k)))
  have B' (k) : BI fun x => ‖g k x‖ := ⟨⟨(m k).norm, by simpa using (B k).b.b⟩, (B k).i.norm⟩
  have A' (y) := (marg1 (fun k => hI (B' (j.succAbove k)).i) i (hI ((B' _).ck1 y))).cm ‖g j y‖
  --> A' : ∀ (y : V), HI volume (fun x => ‖g j y‖ * (ck (x i - y) * ∏ k, ‖g (j.succAbove k) (x k)‖)) (‖g j y‖ * ((∫ (x : V), ck (x - y) * ‖g (j.succAbove i) x‖) * ∏ k, if k = i then 1 else ∫ (x : V), ‖g (j.succAbove k) x‖))
  have I : Integrable (fun p : V × (Fin n → V) => g j p.1 * (ck (p.2 i - p.1) * ∏ k, g (j.succAbove k) (p.2 k))) (volume.prod volume) := by
    refine (integrable_prod_iff (Measurable.aestronglyMeasurable (by fun_prop))).2 ⟨.of_forall fun y => (A y).i, ?_⟩
    --> ⊢ Integrable (fun x => ∫ (y : Fin n → V), ‖g j (x, y).1 * (ck ((x, y).2 i - (x, y).1) * ∏ k, g (j.succAbove k) ((x, y).2 k))‖) volume
    simp only [norm_mul, norm_prod, norm_of_nonneg (ck_nn _), (A' _).e]
    --> ⊢ Integrable (fun x => ‖g j x‖ * ((∫ (x_1 : V), ck (x_1 - x) * ‖g (j.succAbove i) x_1‖) * ∏ k, if k = i then 1 else ∫ (x : V), ‖g (j.succAbove k) x‖)) volume
    simp only [← mul_assoc]; apply Integrable.mul_const
    --> ⊢ Integrable (fun x => ‖g j x‖ * ∫ (x_1 : V), ck (x_1 - x) * ‖g (j.succAbove i) x_1‖) volume
    simpa only [← mul_assoc, integral_mul_const, mul_comm ‖g j _‖] using ((B' (j.succAbove i)).ck2 (B' j)).integral_prod_right
  refine ((hI I).mp (volume_preserving_piFinSuccAbove (fun _ => V) j)).to (fun x => ?_) ?_
  --> x : Fin (n + 1) → V
  --> ⊢ g j ((MeasurableEquiv.piFinSuccAbove (fun x => V) j) x).1 * (ck (((MeasurableEquiv.piFinSuccAbove (fun x => V) j) x).2 i - ((MeasurableEquiv.piFinSuccAbove (fun x => V) j) x).1) * ∏ k, g (j.succAbove k) (((MeasurableEquiv.piFinSuccAbove (fun x => V) j) x).2 k)) = …
  · simp [Fin.prod_univ_succAbove _ j, Fin.removeNth]; /-> ⊢ g j (x j) * (ck (x (j.succAbove i) - x j) * ∏ x_1, g (j.succAbove x_1) (x (j.succAbove x_1))) = ck (x (j.succAbove i) - x j) * (g j (x j) * ∏ x_1, g (j.succAbove x_1) (x (j.succAbove x_1))) -/ ring
  --> ⊢ ∫ (x : V × (Fin n → V)), g j x.1 * (ck (x.2 i - x.1) * ∏ k, g (j.succAbove k) (x.2 k)) ∂volume.prod volume = … * …
  · rw [integral_prod _ I, Measure.volume_eq_prod, integral_prod_symm _ ((B _).ck2 (B _))]
    --> ⊢ ∫ (x : V) (y : Fin n → V), g j (x, y).1 * (ck ((x, y).2 i - (x, y).1) * ∏ k, g (j.succAbove k) ((x, y).2 k)) = (∫ (y : V) (x : V), ck ((x, y).1 - (x, y).2) * (g (j.succAbove i) (x, y).1 * g j (x, y).2)) * …
    simp only [(A _).e]
    --> ⊢ ∫ (x : V), g j x * ((∫ (x_1 : V), ck (x_1 - x) * g (j.succAbove i) x_1) * ∏ k, if k = i then 1 else a (j.succAbove k)) = (∫ (y : V) (x : V), ck (x - y) * (g (j.succAbove i) x * g j y)) * …
    simp [Fin.prod_univ_succAbove _ j, ← mul_assoc, integral_mul_const]; /-> ⊢ ∫ (a : V), g j a * ∫ (x : V), ck (x - a) * g (j.succAbove i) x = ∫ (y : V), (∫ (a : V), ck (a - y) * g (j.succAbove i) a) * g j y ∨ (∏ k, …) = 0 -/ simp [mul_comm]
lemma BI.ck3 {g : V → ℝ} (h : BI g) (i j : Fin N) : Integrable fun x : Fin N → V => ck (x i - x j) * ∏ k, g (x k) := by
  by_cases e : i = j
  --> e : i = j
  · simp [e, ck]
  --> e : ¬i = j
  · exact (marg2 (fun _ => h) (fun _ => hI h.i) e).i
lemma cs_int {F w : (Fin N → V) → ℝ} (c : Continuous F) (s : HasCompactSupport F) (h : ∀ g, BI g → Integrable fun x => w x * ∏ k, g (x k)) : Integrable fun x => w x * F x := by
  obtain ⟨R, _, hR⟩ := s.exists_pos_le_norm
  --> R : ℝ;  left✝ : 0 < R;  hR : ∀ (x : Fin N → V), R ≤ ‖x‖ → F x = 0
  refine ((BM.cs c s).muli (h ((Metric.closedBall 0 R).indicator 1) ⟨⟨measurable_one.indicator measurableSet_closedBall, 1, fun x => by unfold Set.indicator; /-> x : V  ⊢ |if x ∈ Metric.closedBall 0 R then 1 x else 0| ≤ 1 -/ split_ifs <;> simp⟩,
    (continuous_one.continuousOn.integrableOn_compact (isCompact_closedBall _ _)).integrable_indicator measurableSet_closedBall⟩)).congr (.of_forall fun x => ?_)
  --> x : Fin N → V
  --> ⊢ (fun x => (w x * ∏ k, (Metric.closedBall 0 R).indicator 1 (x k)) * F x) x = (fun x => w x * F x) x
  obtain e | e := le_total R ‖x‖
  --> e : R ≤ ‖x‖
  · simp [hR x e]
  --> e : ‖x‖ ≤ R
  · simp [fun k => (norm_le_pi_norm x k).trans e]
lemma cs_ck1 {F : (Fin N → V) → ℝ} (c : Continuous F) (s : HasCompactSupport F) (i p) : Integrable fun x => ck (x i - p) * F x :=
  cs_int c s fun g h => (marg1 (fun _ => hI h.i) i (hI (h.ck1 p))).i
variable {ι : Type} [Fintype ι]
def enn (Q : ι → ℝ) (P : ι → V) := (∑ a, ∑ b, Q a * Q b * ck (P a - P b))/2
def coul (Q : ι → ℝ) (P : ι → V) (x : Fin N → V) := 1/2 * ∑ i, ∑ j, ck (x i - x j) - ∑ i, ∑ a, Q a * ck (x i - P a) + enn Q P
lemma cs_coul {F : (Fin N → V) → ℝ} (c : Continuous F) (s : HasCompactSupport F) (Q : ι → ℝ) (P) : Integrable fun x => coul Q P x * F x :=
  (((((HI.sum univ fun i _ => HI.sum univ fun j _ => hI (cs_int c s fun g h => h.ck3 i j)).cm (1/2)).sub (HI.sum univ fun i _ => HI.sum univ fun a _ => (hI (cs_ck1 c s i (P a))).cm (Q a))).add
    ((hI (c.integrable_of_hasCompactSupport s)).cm (enn Q P))).to (fun x => by simp only [coul, add_mul, sub_mul, mul_assoc, sum_mul]) rfl).i
def dd (F : (Fin N → V) → ℝ) (i : Fin N) (k : Fin 3) (x : Fin N → V) := fderiv ℝ F x (Pi.single i (Pi.single k 1))
def d1 (f : V → ℝ) (k : Fin 3) (x : V) := fderiv ℝ f x (Pi.single k 1)
def AS (up : ℕ) (F : (Fin N → V) → ℝ) := ∀ i j : Fin N, i ≠ j → (i.val < up ↔ j.val < up) → ∀ x, F (x ∘ Equiv.swap i j) = -F x
structure Sv (up : ℕ) (F : (Fin N → V) → ℝ) : Prop where
  d : ContDiff ℝ (⊤:ℕ∞) F
  s : HasCompactSupport F
  a : AS up F
  n : ∫ x, F x^2 = 1
def kin (F : (Fin N → V) → ℝ) := ∫ x, ∑ i, ∑ k, dd F i k x^2
def Ev (W F : (Fin N → V) → ℝ) := 1/2 * kin F + ∫ x, W x * F x^2
lemma transfer [DecidableEq ι] (nu : ι → ℝ × Space) (N up) (B : ℝ) : (∀ ψ, IsState N up ψ → B ≤ energy (coulomb nu) ψ) ↔
    ∀ F : (Fin N → V) → ℝ, Sv up F → B ≤ Ev (coul (fun a => (nu a).1) fun a => (nu a).2.ofLp) F := by
  let L : (Fin N → Space) ≃L[ℝ] (Fin N → V) := .piCongrRight fun _ => EuclideanSpace.equiv _ _
  have I (f : (Fin N → V) → ℝ) : ∫ x, f x = ∫ x, f (L x) :=
    ((volume_preserving_pi fun _ : Fin N => PiLp.volume_preserving_ofLp (Fin 3)).integral_comp L.toHomeomorph.measurableEmbedding f).symm
  have n (x y : Space) : ‖x-y‖ = rr (x.ofLp-y.ofLp) := by simp [EuclideanSpace.norm_eq, rr]
  have C (x) : coulomb nu x = coul (fun a => (nu a).1) (fun a => (nu a).2.ofLp) (L x) := by
    simp only [coulomb, coul, n, enn]; congr 2
    --> ⊢ ∑ x_1, ∑ x_2 < x_1, 1 / rr ((x x_1).ofLp - (x x_2).ofLp) = 1 / 2 * ∑ i, ∑ j, ck (L x i - L x j)
    · change ∑ i, ∑ j ∈ Iio i, ck (L x i - L x j) = _
      --> ⊢ ∑ i, ∑ j < i, ck (L x i - L x j) = 1 / 2 * ∑ i, ∑ j, ck (L x i - L x j)
      have this (i j) : ck (L x i - L x j) = (if j ∈ Iio i then ck (L x i - L x j) else 0) + if i ∈ Iio j then ck (L x j - L x i) else 0 := by
        obtain h | h | h := lt_trichotomy i j
        --> h : i < j
        · simp [h, h.not_gt, ck_comm]
        --> h : i = j
        · simp [h, ck]
        --> h : j < i
        · simp [h, h.not_gt]
      conv_rhs => enter [2,2,i,2,j]; rw [this]
      --> ⊢ ∑ i, ∑ j < i, ck (L x i - L x j) = 1 / 2 * ∑ i, ∑ j, ((if j ∈ Iio i then ck (L x i - L x j) else 0) + if i ∈ Iio j then ck (L x j - L x i) else 0)
      simp only [sum_add_distrib]; rw [sum_comm (f := fun i j => ite (i ∈ Iio j) _ _)]; simp only [sum_ite_mem_eq]; /-> ⊢ ∑ i, ∑ j < i, ck (L x i - L x j) = 1 / 2 * (∑ i, ∑ j < i, ck (L x i - L x j) + ∑ i, ∑ j < i, ck (L x i - L x j)) -/ ring
    --> ⊢ ∑ x_1, ∑ x_2, (nu x_2).1 / rr ((x x_1).ofLp - (nu x_2).2.ofLp) = ∑ x_1, ∑ x_2, (nu x_2).1 * ck (L x x_1 - (nu x_2).2.ofLp)
    · simp only [ck, mul_one_div]; /-> ⊢ … = ∑ x_1, ∑ x_2, (nu x_2).1 / rr (L x x_1 - (nu x_2).2.ofLp) -/ rfl
    --> ⊢ ∑ x, ∑ x_1 ∈ {x}ᶜ, (nu x).1 * (nu x_1).1 / rr ((nu x).2.ofLp - (nu x_1).2.ofLp) = ∑ x, ∑ x_1, (nu x).1 * (nu x_1).1 * ck ((nu x).2.ofLp - (nu x_1).2.ofLp)
    · simp only [ck, mul_one_div]; /-> ⊢ … = ∑ x, ∑ x_1, (nu x).1 * (nu x_1).1 / rr ((nu x).2.ofLp - (nu x_1).2.ofLp) -/ exact pull0 fun a _ => sum_subset (subset_univ _) (by simp)
  have E (F) : energy (coulomb nu) (F ∘ L) = Ev (coul (fun a => (nu a).1) fun a => (nu a).2.ofLp) F := by
    have this (i k) : L (Pi.single i (EuclideanSpace.single k 1)) = Pi.single i (Pi.single k 1) := by
      ext j d; /-> j : Fin N;  d : Fin 3  ⊢ L (Pi.single i (EuclideanSpace.single k 1)) j d = Pi.single i (Pi.single k 1) j d -/ by_cases h : j = i <;> simp [L, h, Pi.single_apply]
    simp only [energy, kinetic, Ev, kin, I, C, L.comp_right_fderiv, dd]; /-> ⊢ (1 / 2 * ∫ (x : Fin N → Space), ∑ x_1, ∑ x_2, (fderiv ℝ F (L x) ∘SL ↑L) (Pi.single x_1 (EuclideanSpace.single x_2 1)) ^ 2) + ∫ (x : Fin N → Space), coul (fun a => (nu a).1) (fun a => (nu a).2.ofLp) (L x) * (F ∘ ⇑L) x ^ 2 = (1 / 2 * ∫ (x : Fin N → Space), ∑ i, ∑ k, (fderiv ℝ F (L x)) (Pi.single i (Pi.single k 1)) ^ 2) + ∫ (x : Fin N → Space), coul (fun a => (nu a).1) (fun a => (nu a).2.ofLp) (L x) * F (L x) ^ 2 -/ simp [this]
  have S (F) : IsState N up (F ∘ L) ↔ Sv up F := by
    refine ⟨fun ⟨a,b,c,d⟩ => ⟨L.contDiff_comp_iff.1 a, ?_, fun i j h k x => c i j h k (L.symm x), (I _).trans d⟩,
      fun ⟨a,b,c,d⟩ => ⟨L.contDiff_comp_iff.2 a, b.comp_homeomorph L.toHomeomorph, fun i j h k x => c i j h k (L x), (I _).symm.trans d⟩⟩
    --> x✝ : IsState N up (F ∘ ⇑L);  a : ContDiff ℝ (↑⊤) (F ∘ ⇑L);  b : HasCompactSupport (F ∘ ⇑L)
    --> c : ∀ (i j : Fin N), i ≠ j → (↑i < up ↔ ↑j < up) → ∀ (x : Fin N → Space), (F ∘ ⇑L) (x ∘ ⇑(Equiv.swap i j)) = -(F ∘ ⇑L) x
    --> d : ∫ (x : Fin N → Space), (F ∘ ⇑L) x ^ 2 = 1  ⊢ HasCompactSupport F
    exact b.comp_homeomorph L.symm.toHomeomorph
  exact ⟨fun h F s => E F ▸ h _ ((S F).2 s), fun h ψ s => (h _ ((S (ψ ∘ L.symm)).1 s)).trans_eq (E _).symm⟩
lemma dd_cont {F : (Fin N → V) → ℝ} (h : ContDiff ℝ (⊤:ℕ∞) F) (i k) : Continuous (dd F i k) := (h.continuous_fderiv (by simp)).clm_apply continuous_const
lemma d1_cont {F : V → ℝ} (h : ContDiff ℝ (⊤:ℕ∞) F) (k) : Continuous (d1 F k) := (h.continuous_fderiv (by simp)).clm_apply continuous_const
lemma dd_sl {F : (Fin N → V) → ℝ} (h : ContDiff ℝ (⊤:ℕ∞) F) (i k x) : dd F i k x = d1 (fun y => F (Function.update x i y)) k (x i) := by
  have := ((h.differentiable (by simp) _).hasFDerivAt.comp (x i) (hasFDerivAt_update (i := i) x (x i))).fderiv
  --> this : fderiv ℝ (F ∘ Function.update x i) (x i) = fderiv ℝ F (Function.update x i (x i)) ∘SL ContinuousLinearMap.pi (Pi.single i (ContinuousLinearMap.id ℝ V))
  simp only [Function.comp_def] at this
  --> this : fderiv ℝ (fun x_1 => F (Function.update x i x_1)) (x i) = …
  simp [d1, this, dd]; congr 1; ext1 j; by_cases e : j = i
  --> j : Fin N;  e : j = i
  --> ⊢ Pi.single i (Pi.single k 1) j = (Pi.single i (ContinuousLinearMap.id ℝ V) j) (Pi.single k 1)
  · subst e; /-> this : fderiv ℝ (fun x_1 => F (Function.update x j x_1)) (x j) = fderiv ℝ F (Function.update x j (x j)) ∘SL ContinuousLinearMap.pi (Pi.single j (ContinuousLinearMap.id ℝ V))  ⊢ Pi.single j (Pi.single k 1) j = (Pi.single j (ContinuousLinearMap.id ℝ V) j) (Pi.single k 1) -/ simp
  --> j : Fin N;  e : ¬j = i
  --> ⊢ Pi.single i (Pi.single k 1) j = (Pi.single i (ContinuousLinearMap.id ℝ V) j) (Pi.single k 1)
  · simp [e]
lemma cutoff {up B} {W F : (Fin N → V) → ℝ} (H : ∀ F, Sv up F → B ≤ Ev W F) (d : ContDiff ℝ (⊤:ℕ∞) F) (a : AS up F) {n t v}
    (hn : HI volume (fun x => F x^2) n) (p : 0 < n) (ht : HI volume (fun x => ∑ i, ∑ k, dd F i k x^2) t) (hv : HI volume (fun x => W x * F x^2) v) : B ≤ (1/2*t+v)/n := by
  obtain ⟨X, xd, xs, x0, xp⟩ : ∃ X : (Fin N → V) → ℝ, ContDiff ℝ (⊤:ℕ∞) X ∧ HasCompactSupport X ∧ X 0 = 1 ∧ ∀ x (p : Equiv.Perm (Fin N)), X (x ∘ p) = X x := by
    have b : ContDiffBump (0:V) := default
    refine ⟨fun x => ∏ i, b (x i), contDiff_prod fun i _ => b.contDiff.comp (by fun_prop), .intro (isCompact_univ_pi fun _ => b.hasCompactSupport) fun x h => ?_,
      by simp [b.one_of_mem_closedBall (Metric.mem_closedBall_self b.rIn_pos.le)], fun x p => Equiv.prod_comp p fun i => b (x i)⟩
    --> x : Fin N → V;  h : x ∉ Set.univ.pi fun x => tsupport ↑b  ⊢ ∏ i, ↑b (x i) = 0
    obtain ⟨i, h⟩ := not_forall.1 (mt Set.mem_univ_pi.2 h)
    --> i : Fin N;  h : x i ∉ tsupport ↑b
    exact prod_eq_zero (mem_univ i) (image_eq_zero_of_notMem_tsupport h)
  let G (e : ℝ) (x) := X (e • x) * F x
  have gd (e) : ContDiff ℝ (⊤:ℕ∞) (G e) := by unfold G; /-> ⊢ ContDiff ℝ ↑⊤ fun x => X (e • x) * F x -/ fun_prop
  have xc := xd.continuous; have fc := d.continuous; have xc' := dd_cont xd; have fc' := dd_cont d
  --> xc : Continuous X;  fc : Continuous F;  xc' : ∀ (i : Fin N) (k : Fin 3), Continuous (dd X i k)
  --> fc' : ∀ (i : Fin N) (k : Fin 3), Continuous (dd F i k)
  obtain ⟨C, hC⟩ := (BM.cs xc xs).sq.b
  --> C : ℝ;  hC : ∀ (x : Fin N → V), |X x ^ 2| ≤ C
  obtain ⟨D, hD⟩ : ∃ D, ∀ x, |∑ i, ∑ k, dd X i k x^2| ≤ D := (BM.sum fun i _ => BM.sum fun k _ => (BM.cs (xc' i k) (xs.fderiv_apply ℝ _)).sq).b
  have L {w : _ → ℝ} {v} (h : HI volume (fun x => w x * F x^2) v) : Tendsto (fun e => ∫ x, w x * G e x^2) (𝓝 0) (𝓝 v) := by
    simp only [G, mul_pow, mul_left_comm (w _)]
    --> ⊢ Tendsto (fun e => ∫ (x : Fin N → V), X (e • x) ^ 2 * (w x * F x ^ 2)) (𝓝 0) (𝓝 v)
    exact (continuous_of_dominated (fun e => (Continuous.aestronglyMeasurable (by fun_prop)).fun_mul h.i.1) (fun e => .of_forall fun x => by grw [norm_mul, norm_eq_abs, hC]) (h.i.norm.const_mul C) (.of_forall fun x => by fun_prop)).tendsto' _ _ (by simp [x0, h.e])
  have dG (e i k x) : dd (G e) i k x = X (e • x) * dd F i k x + F x * (e * dd X i k (e • x)) := by
    have := (((xd.differentiable (by simp) _).hasFDerivAt.comp x ((hasFDerivAt_id x).const_smul e)).fun_mul (d.differentiable (by simp) _).hasFDerivAt).fderiv
    --> this : fderiv ℝ (fun i => (X ∘ (e • id)) i * F i) x = (X ∘ (e • id)) x • fderiv ℝ F x + F x • fderiv ℝ X ((e • id) x) ∘SL (e • ContinuousLinearMap.id ℝ (Fin N → V))
    simp at this; /-> this : fderiv ℝ (fun i => X (e • i) * F i) x = X (e • x) • fderiv ℝ F x + F x • e • fderiv ℝ X (e • x) -/ simp [dd, G, this]
  have K : ContinuousAt (fun e => kin (G e)) 0 := by
    simp only [kin, dG]
    --> ⊢ ContinuousAt (fun e => ∫ (x : Fin N → V), ∑ x_1, ∑ x_2, (X (e • x) * dd F x_1 x_2 x + F x * (e * dd X x_1 x_2 (e • x))) ^ 2) 0
    refine continuousAt_of_dominated (.of_forall fun e => Continuous.aestronglyMeasurable (by fun_prop)) ?_ ((ht.cm (2*C)).add (hn.cm (2*D))).i (.of_forall fun x => Continuous.continuousAt (by fun_prop))
    --> ⊢ ∀ᶠ (x : ℝ) in 𝓝 0, ∀ᵐ (a : Fin N → V), ‖∑ x_1, ∑ x_2, (X (x • a) * dd F x_1 x_2 a + F a * (x * dd X x_1 x_2 (x • a))) ^ 2‖ ≤ 2 * C * ∑ i, ∑ k, dd F i k a ^ 2 + 2 * D * F a ^ 2
    filter_upwards [((continuous_pow 2).tendsto (0:ℝ)).eventually_le_const (u := 1) (by simp)] with e he
    --> e : ℝ;  he : e ^ 2 ≤ 1
    --> ⊢ ∀ᵐ (a : Fin N → V), ‖∑ x, ∑ x_1, (X (e • a) * dd F x x_1 a + F a * (e * dd X x x_1 (e • a))) ^ 2‖ ≤ …
    filter_upwards with x
    --> x : Fin N → V
    --> ⊢ ‖∑ x_1, ∑ x_2, (X (e • x) * dd F x_1 x_2 x + F x * (e * dd X x_1 x_2 (e • x))) ^ 2‖ ≤ 2 * C * ∑ i, ∑ k, dd F i k x ^ 2 + 2 * D * F x ^ 2
    grw [norm_of_nonneg (by positivity), ← hC (e • x), ← hD (e • x), ← le_abs_self, ← le_abs_self]
    --> ⊢ … ≤ 2 * X (e • x) ^ 2 * ∑ i, ∑ k, dd F i k x ^ 2 + (2 * ∑ i, ∑ k, dd X i k (e • x) ^ 2) * F x ^ 2
    simp only [mul_sum, sum_mul, ← sum_add_distrib]; gcongr with i _ k
    --> i : Fin N;  a✝¹ : i ∈ univ;  k : Fin 3;  a✝ : k ∈ univ
    --> ⊢ (X (e • x) * dd F i k x + F x * (e * dd X i k (e • x))) ^ 2 ≤ 2 * X (e • x) ^ 2 * dd F i k x ^ 2 + 2 * dd X i k (e • x) ^ 2 * F x ^ 2
    nlinarith [sq_nonneg (X (e • x) * dd F i k x - F x * (e * dd X i k (e • x))), mul_le_mul_of_nonneg_left he (sq_nonneg (F x * dd X i k (e • x)))]
  rw [ContinuousAt, show kin (G 0) = t by simp [G, x0, kin, ht.e]] at K
  --> K : Tendsto (fun e => kin (G e)) (𝓝 0) (𝓝 t)
  have M := @L (fun _ => 1) n (by simpa)
  --> M : Tendsto (fun e => ∫ (x : Fin N → V), 1 * G e x ^ 2) (𝓝 0) (𝓝 n)
  simp only [one_mul] at M
  --> M : Tendsto (fun e => ∫ (x : Fin N → V), G e x ^ 2) (𝓝 0) (𝓝 n)
  refine ge_of_tendsto (x := 𝓝[≠] 0) ((((K.const_mul _).add (L hv)).div M p.ne').mono_left nhdsWithin_le_nhds) ?_
  --> ⊢ ∀ᶠ (c : ℝ) in 𝓝[≠] 0, B ≤ ((fun x => 1 / 2 * kin (G x) + ∫ (x_1 : Fin N → V), W x_1 * G x x_1 ^ 2) / fun e => ∫ (x : Fin N → V), G e x ^ 2) c
  filter_upwards [self_mem_nhdsWithin, nhdsWithin_le_nhds (M.eventually_const_lt p)] with e he (q : 0 < ∫ x, G e x^2)
  --> e : ℝ;  he : e ∈ {0}ᶜ;  q : 0 < ∫ (x : Fin N → V), G e x ^ 2
  --> ⊢ B ≤ ((fun x => 1 / 2 * kin (G x) + ∫ (x_1 : Fin N → V), W x_1 * G x x_1 ^ 2) / fun e => ∫ (x : Fin N → V), G e x ^ 2) e
  obtain ⟨c, hc⟩ : ∃ c : ℝ, c^2 = (∫ x, G e x^2)⁻¹ := ⟨_, sq_sqrt (by positivity)⟩
  refine (H (fun x => c * G e x) ⟨contDiff_const.mul (gd e), ((xs.comp_smul he).mul_right).mul_left, fun i j h k x => ?_, ?_⟩).trans_eq ?_
  --> i j : Fin N;  h : i ≠ j;  k : ↑i < up ↔ ↑j < up;  x : Fin N → V
  --> ⊢ c * G e (x ∘ ⇑(Equiv.swap i j)) = -(c * G e x)
  · have : X (e • x ∘ Equiv.swap i j) = _ := xp (e • x) _
    --> this : X (e • x ∘ ⇑(Equiv.swap i j)) = X (e • x)
    simp [G, a i j h k, this]
  --> ⊢ ∫ (x : Fin N → V), (c * G e x) ^ 2 = 1
  · simp [mul_pow, integral_const_mul, hc, q.ne']
  --> ⊢ (Ev W fun x => c * G e x) = …
  · simp [Ev, kin, dd, fderiv_const_mul ((gd e).differentiable (by simp) _), mul_pow, ← mul_sum, mul_left_comm (W _), integral_const_mul, hc]; /-> ⊢ 2⁻¹ * ((∫ (x : Fin N → V), G e x ^ 2)⁻¹ * ∫ (a : Fin N → V), ∑ i, ∑ i_1, (fderiv ℝ (G e) a) (Pi.single i (Pi.single i_1 1)) ^ 2) + (∫ (x : Fin N → V), G e x ^ 2)⁻¹ * ∫ (a : Fin N → V), W a * G e a ^ 2 = ((2⁻¹ * ∫ (x : Fin N → V), ∑ i, ∑ k, (fderiv ℝ (G e) x) (Pi.single i (Pi.single k 1)) ^ 2) + ∫ (x : Fin N → V), W x * G e x ^ 2) / ∫ (x : Fin N → V), G e x ^ 2 -/ ring

end Z
end

/-! ## Slater -/
noncomputable section open MeasureTheory Finset Real Filter Topology Numerics set_option maxHeartbeats 1000000 set_option autoImplicit false namespace Z
lemma pipage {ι : Type} [Fintype ι] (L : ι → ℝ) (M : ι → ι → ℝ) (h0 : ∀ i, M i i = 0) (hM : ∀ i j, 0 ≤ M i j + M j i) (m : ℕ) (n : ι → ℝ)
    (hn : ∀ i, 0 ≤ n i ∧ n i ≤ 1) (hs : ∑ i, n i = m) : ∃ e : Fin m ↪ ι, ∑ i, L (e i) + ∑ i, ∑ j, M (e i) (e j) ≤ ∑ i, n i * L i + qf univ M n := by
  classical
  induction' hT : univ.filter (fun i => ¬(n i = 0 ∨ n i = 1)) using Finset.strongInduction with T ih generalizing n
  --> T : Finset ι
  --> ih : ∀ t ⊂ T, ∀ (n : ι → ℝ), (∀ (i : ι), 0 ≤ n i ∧ n i ≤ 1) → ∑ i, n i = ↑m → {i | ¬(n i = 0 ∨ n i = 1)} = t → ∃ e, ∑ i, L (e i) + ∑ i, ∑ j, M (e i) (e j) ≤ ∑ i, n i * L i + qf univ M n
  --> hT : {i | ¬(n i = 0 ∨ n i = 1)} = T
  subst hT
  --> ih : ∀ t ⊂ {i | ¬(n i = 0 ∨ n i = 1)}, …
  by_cases h : ∀ i, n i = 0 ∨ n i = 1
  --> h : ∀ (i : ι), n i = 0 ∨ n i = 1
  · obtain ⟨A, rfl⟩ : ∃ A : Finset ι, n = fun i => if i ∈ A then 1 else 0 := ⟨univ.filter (n · = 1), funext fun i => by obtain h | h := h i <;> simp [h]⟩
    --> ⊢ ∃ e, … ≤ ∑ i, (fun i => if i ∈ A then 1 else 0) i * L i + qf univ M fun i => if i ∈ A then 1 else 0
    let e := (A.equivFinOfCardEq (n := m) (by simpa using hs)).symm
    have this (f : ι → ℝ) : ∑ i, f (e i) = ∑ i ∈ A, f i := (e.sum_comp (f ·)).trans (sum_coe_sort _ _)
    refine ⟨e.toEmbedding.trans (.subtype _), ?_⟩
    --> ⊢ ∑ i, L ((e.toEmbedding.trans (Function.Embedding.subtype fun x => x ∈ A)) i) + ∑ i, ∑ j, M ((e.toEmbedding.trans (Function.Embedding.subtype fun x => x ∈ A)) i) ((e.toEmbedding.trans (Function.Embedding.subtype fun x => x ∈ A)) j) ≤ …
    simp [qf]; simp only [← this]; /-> ⊢ ∑ x, L ↑(e x) + ∑ x, ∑ x_1, M ↑(e x) ↑(e x_1) ≤ ∑ x, L ↑(e x) + ∑ x, ∑ x_1, M ↑(e x) ↑(e x_1) -/ rfl
  --> h : ¬∀ (i : ι), n i = 0 ∨ n i = 1
  obtain ⟨i, hi⟩ := not_forall.1 h
  --> i : ι;  hi : ¬(n i = 0 ∨ n i = 1)
  obtain ⟨j, e, hj⟩ : ∃ j, j ≠ i ∧ ¬(n j = 0 ∨ n j = 1) := by
    by_contra! k
    --> k : ∀ (j : ι), j ≠ i → n j = 0 ∨ n j = 1  ⊢ False
    obtain ⟨z, hz⟩ : ∑ j ∈ univ.erase i, n j ∈ (Int.castRingHom ℝ).range := sum_mem fun j h => by obtain h | h := k j (ne_of_mem_erase h) <;> simp only [h, zero_mem, one_mem]
    obtain ⟨z, hz⟩ : ∃ z : ℤ, n i = z := ⟨m-z, by simp at hz ⊢; /-> hz : ↑z = ∑ j, n j - n i  ⊢ n i = ↑m - ↑z -/ linarith⟩
    have := hn i; rw [hz] at this hi; norm_cast at this hi; /-> this : 0 ≤ z ∧ z ≤ 1;  hi : ¬(z = 0 ∨ z = 1) -/ omega
  let d (k) : ℝ := (if k = i then 1 else 0) - if k = j then 1 else 0
  obtain ⟨s, S⟩ : ∃ s, ∀ t, ∑ k, (n k+t*d k) * L k + qf univ M (fun k => n k+t*d k) = ∑ i, n i * L i + qf univ M n + t*s + t^2*qf univ M d :=
    ⟨∑ k, d k*L k + ∑ k, ∑ l, (d k*n l+n k*d l)*M k l, fun t => by
      --> t : ℝ
      --> ⊢ (∑ k, (n k + t * d k) * L k + qf univ M fun k => n k + t * d k) = ∑ i, n i * L i + qf univ M n + t * (∑ k, d k * L k + ∑ k, ∑ l, (d k * n l + n k * d l) * M k l) + t ^ 2 * qf univ M d
      trans (∑ i, n i * L i + t*∑ k, d k*L k) + (qf univ M n + t*∑ k, ∑ l, (d k*n l+n k*d l)*M k l + t^2*qf univ M d)
      --> ⊢ … = ∑ i, n i * L i + t * ∑ k, d k * L k + (qf univ M n + t * … + t ^ 2 * qf univ M d)
      · congr 1 <;> simp only [qf, mul_sum, ← sum_add_distrib] <;> sum_perm
      --> ⊢ ∑ i, n i * L i + t * ∑ k, d k * L k + (qf univ M n + t * … + t ^ 2 * qf univ M d) = ∑ i, n i * L i + qf univ M n + t * (∑ k, d k * L k + ∑ k, ∑ l, (d k * n l + n k * d l) * M k l) + t ^ 2 * qf univ M d
      · ring⟩
  have q : qf univ M d ≤ 0 := by simp [qf, d, mul_sub, sub_mul, h0]; /-> ⊢ -M j i ≤ M i j -/ linarith [hM i j]
  have a := hn i; have b := hn j
  --> a : 0 ≤ n i ∧ n i ≤ 1;  b : 0 ≤ n j ∧ n j ≤ 1
  obtain ⟨t, t1, t2, t3, t4⟩ : ∃ t, t*s ≤ 0 ∧ (0 ≤ n i+t ∧ n i+t ≤ 1) ∧ (0 ≤ n j-t ∧ n j-t ≤ 1) ∧ ((n i+t = 0 ∨ n i+t = 1) ∨ (n j-t = 0 ∨ n j-t = 1)) := by
    clear * - a b
    obtain h | h := le_total s 0
    --> h : s ≤ 0
    · exact ⟨min (1-n i) (n j), mul_nonpos_of_nonneg_of_nonpos (by grind) h, by grind⟩
    --> h : 0 ≤ s
    · exact ⟨-min (n i) (1-n j), mul_nonpos_of_nonpos_of_nonneg (by grind) h, by grind⟩
  refine (ih _ ((ssubset_iff_of_subset fun k => ?_).2 ?_) (fun k => n k+t*d k) (fun k => ?_) (by simp [sum_add_distrib, d, ← mul_sum, hs]) rfl).imp fun e h => h.trans (by rw [S]; /-> e : Fin m ↪ ι;  h : ∑ i, L (e i) + ∑ i, ∑ j, M (e i) (e j) ≤ ∑ i, (n i + t * d i) * L i + qf univ M fun k => n k + t * d k  ⊢ ∑ i, n i * L i + qf univ M n + t * s + t ^ 2 * qf univ M d ≤ ∑ i, n i * L i + qf univ M n -/ nlinarith [sq_nonneg t])
  --> k : ι  ⊢ k ∈ {i | ¬(n i + t * d i = 0 ∨ n i + t * d i = 1)} → k ∈ {i | ¬(n i = 0 ∨ n i = 1)}
  all_goals clear ih S q; simp only [d, mem_filter, mem_univ, true_and]
  --> ⊢ ¬(n k + t * ((if k = i then 1 else 0) - if k = j then 1 else 0) = 0 ∨ n k + t * ((if k = i then 1 else 0) - if k = j then 1 else 0) = 1) → ¬(n k = 0 ∨ n k = 1)
  · grind
  --> ⊢ ∃ x, ¬(n x = 0 ∨ n x = 1) ∧ ¬¬(n x + t * ((if x = i then 1 else 0) - if x = j then 1 else 0) = 0 ∨ n x + t * ((if x = i then 1 else 0) - if x = j then 1 else 0) = 1)
  · obtain k | k := t4
    --> k : n i + t = 0 ∨ n i + t = 1
    · exact ⟨i, by grind⟩
    --> k : n j - t = 0 ∨ n j - t = 1
    · exact ⟨j, by grind⟩
  --> ⊢ 0 ≤ n k + t * ((if k = i then 1 else 0) - if k = j then 1 else 0) ∧ n k + t * ((if k = i then 1 else 0) - if k = j then 1 else 0) ≤ 1
  · have := hn k; /-> this : 0 ≤ n k ∧ n k ≤ 1 -/ split_ifs <;> subst_vars <;> constructor <;> linarith
structure Nice (f : V → ℝ) : Prop where
  d : ContDiff ℝ (⊤:ℕ∞) f
  b : BI f
  g : ∀ k, BI (d1 f k)
variable {ι κ : Type}
lemma BI.sum {f : κ → V → ℝ} {s : Finset κ} (h : ∀ i ∈ s, BI (f i)) (c : κ → ℝ) : BI fun x => ∑ i ∈ s, c i * f i x :=
  ⟨.sum fun i k => (h i k).b.cm _, isum fun i k => (h i k).i.const_mul _⟩
lemma d1_sum {f : κ → V → ℝ} {s : Finset κ} (h : ∀ i ∈ s, Nice (f i)) (c : κ → ℝ) (k) : d1 (fun x => ∑ i ∈ s, c i * f i x) k = fun x => ∑ i ∈ s, c i * d1 (f i) k x := by
  ext x; rw [d1, (HasFDerivAt.fun_sum fun i k => ((h i k).d.differentiable (by simp) x).hasFDerivAt.const_mul (c i)).fderiv]; /-> x : V  ⊢ (∑ i ∈ s, c i • fderiv ℝ (f i) x) (Pi.single k 1) = ∑ i ∈ s, c i * d1 (f i) k x -/ simp [d1]
lemma Nice.sum {f : κ → V → ℝ} {s : Finset κ} (h : ∀ i ∈ s, Nice (f i)) (c : κ → ℝ) : Nice fun x => ∑ i ∈ s, c i * f i x :=
  ⟨ContDiff.sum fun i k => contDiff_const.mul (h i k).d, .sum (fun i k => (h i k).b) c, fun k => by rw [d1_sum h]; /-> ⊢ BI fun x => ∑ i ∈ s, c i * d1 (f i) k x -/ exact .sum (fun i l => (h i l).g k) c⟩
variable [Fintype ι] (Q : ι → ℝ) (P : ι → V)
def hone (f : V → ℝ) := 1/2 * (∑ k, ∫ x, d1 f k x * d1 f k x) - ∑ a, Q a * ∫ x, ck (x-P a) * (f x * f x)
def eri (a b c d : V → ℝ) := ∫ x : V × V, ck (x.1-x.2) * (a x.1 * b x.1 * (c x.2 * d x.2))
lemma heri {a b c d} (A : Nice a) (B : Nice b) (C : Nice c) (D : Nice d) : HI volume (fun x : V × V => ck (x.1-x.2) * (a x.1 * b x.1 * (c x.2 * d x.2))) (eri a b c d) := hI ((A.b.mul B.b).ck2 (C.b.mul D.b))
def sgn {N} (p : Equiv.Perm (Fin N)) : ℝ := (p.sign : ℤ)
lemma sgn_mul {N} (p q : Equiv.Perm (Fin N)) : sgn (p*q) = sgn p * sgn q := by simp [sgn]
lemma sgn_sq {N} (p : Equiv.Perm (Fin N)) : sgn p * sgn p = 1 := by rw [← sgn_mul]; simp only [sgn, map_mul, Int.units_mul_self]; simp
lemma sgn_sq' {N} (p : Equiv.Perm (Fin N)) (x) : sgn p * (sgn p * x) = x := by rw [← mul_assoc, sgn_sq, one_mul]
lemma sgn_swap {N} {i j : Fin N} (h : i ≠ j) : sgn (Equiv.swap i j) = -1 := by simp [sgn, h]
lemma perm_eq1 {N} {p q : Equiv.Perm (Fin N)} {i} (h : ∀ k, k ≠ i → p k = q k) : p = q := by
  ext1 k; by_cases e : k = i
  --> k : Fin N;  e : k = i  ⊢ p k = q k
  · subst e; by_cases e : p.symm (q k) = k
    --> h : ∀ (k_1 : Fin N), k_1 ≠ k → p k_1 = q k_1;  e : (Equiv.symm p) (q k) = k
    · exact (p.symm_apply_eq.1 e).symm
    --> h : ∀ (k_1 : Fin N), k_1 ≠ k → p k_1 = q k_1;  e : ¬(Equiv.symm p) (q k) = k
    · exact absurd (q.injective (by simpa using (h _ e).symm)) e
  --> k : Fin N;  e : ¬k = i  ⊢ p k = q k
  · exact h k e
lemma slater {N up B} (H : ∀ F : (Fin N → V) → ℝ, Sv up F → B ≤ Ev (coul Q P) F) (f : Fin N → V → ℝ) (n : ∀ i, Nice (f i))
    (o : ∀ i j : Fin N, (i.val < up ↔ j.val < up) → ∫ x, f i x * f j x = if i = j then 1 else 0) :
    B ≤ ∑ i, hone Q P (f i) + 1/2 * ∑ i, ∑ j, (eri (f i) (f i) (f j) (f j) - if (i.val < up ↔ j.val < up) then eri (f i) (f j) (f j) (f i) else 0) + enn Q P := by
  obtain ⟨Y, hY⟩ : ∃ Y : Finset (Equiv.Perm (Fin N)), ∀ p, p ∈ Y ↔ ∀ k, (p k).val < up ↔ k.val < up := ⟨univ.filter fun p => ∀ k, (p k).val < up ↔ k.val < up, by simp⟩
  have sw {p} (h : p ∈ Y) (i j : Fin N) : p * Equiv.swap i j ∈ Y ↔ (i.val < up ↔ j.val < up) := by
    simp only [hY, Equiv.Perm.mul_apply, (hY p).1 h]; clear * -
    --> ⊢ (∀ (k : Fin N), ↑((Equiv.swap i j) k) < up ↔ ↑k < up) ↔ (↑i < up ↔ ↑j < up)
    exact ⟨fun h => by simpa using h j, fun h k => by grind⟩
  let F (x : Fin N → V) := ∑ p ∈ Y, sgn p * ∏ k, f (p k) (x k)
  have fd : ContDiff ℝ (⊤:ℕ∞) F := ContDiff.sum fun p _ => contDiff_const.mul (contDiff_prod fun k _ => (n _).d.comp (by fun_prop))
  have b (i j) := (n i).b.mul (n j).b
  --> b : ∀ (i j : Fin N), BI fun x => f i x * f j x
  have O {p q} (hp : p ∈ Y) (hq : q ∈ Y) (k) : HI volume (fun x => f (p k) x * f (q k) x) (if p k = q k then 1 else 0) := ⟨(b _ _).i, o _ _ (by rw [(hY p).1 hp, (hY q).1 hq])⟩
  have p1 (p q : Equiv.Perm (Fin N)) (i) : ∏ k, (if k = i then 1 else if p k = q k then 1 else 0 : ℝ) = if p = q then 1 else 0 := by
    simp only [← ite_or, prod_boole]; congr 1; /-> ⊢ (∀ i_1 ∈ univ, i_1 = i ∨ p i_1 = q i_1) = (p = q) -/ exact propext ⟨fun h => perm_eq1 fun k => (h k (mem_univ _)).resolve_left, by simp +contextual⟩
  have p2 (p q : Equiv.Perm (Fin N)) {i j} (e : i ≠ j) : ∏ k, (if k = i ∨ k = j then 1 else if p k = q k then 1 else 0 : ℝ) = (if p = q then 1 else 0) + if p * Equiv.swap i j = q then 1 else 0 := by
    clear * - e
    by_cases a : p = q
    --> a : p = q
    · simp [a, e]
    --> a : ¬p = q
    by_cases b : p * Equiv.swap i j = q
    --> b : p * Equiv.swap i j = q
    · rw [if_neg a, if_pos b, zero_add, ← b]; /-> ⊢ (∏ k, if k = i ∨ k = j then 1 else if p k = (p * Equiv.swap i j) k then 1 else 0) = 1 -/ exact prod_eq_one fun k _ => by simp +contextual [Equiv.swap_apply_def]
    --> b : ¬p * Equiv.swap i j = q
    rw [if_neg a, if_neg b, zero_add]; by_contra h
    --> h : ¬(∏ k, if k = i ∨ k = j then 1 else if p k = q k then 1 else 0) = 0  ⊢ False
    have h (k) (a : k ≠ i) (b : k ≠ j) : p k = q k := by simpa [a, b] using prod_ne_zero_iff.1 h k (mem_univ _)
    obtain ⟨l, hl⟩ := p.surjective (q j)
    --> l : Fin N;  hl : p l = q j
    by_cases c : l = j
    --> c : l = j
    · exact a (perm_eq1 (i := i) (by grind))
    --> c : ¬l = j
    by_cases d : l = i
    --> d : l = i
    · exact b (perm_eq1 (i := i) fun k => by rw [Equiv.Perm.mul_apply]; /-> k : Fin N  ⊢ k ≠ i → p ((Equiv.swap i j) k) = q k -/ grind)
    --> d : ¬l = i
    exact c (q.injective (by grind))
  have SQ {w : (Fin N → V) → ℝ} {M : _ → _ → ℝ} (h : ∀ p ∈ Y, ∀ q ∈ Y, HI volume (fun x => w x * ∏ k, f (p k) (x k) * f (q k) (x k)) (M p q)) : HI volume (fun x => w x * F x^2) (∑ p ∈ Y, ∑ q ∈ Y, sgn p * (sgn q * M p q)) :=
    (HI.wsq (by simpa only [prod_mul_distrib] using h) sgn).to (fun _ => rfl) (by unfold qf; /-> w : (Fin N → V) → ℝ;  M : Equiv.Perm (Fin N) → Equiv.Perm (Fin N) → ℝ;  h : ∀ p ∈ Y, ∀ q ∈ Y, HI volume (fun x => w x * ∏ k, f (p k) (x k) * f (q k) (x k)) (M p q)  ⊢ ∑ i ∈ Y, ∑ j ∈ Y, sgn i * M i j * sgn j = ∑ p ∈ Y, ∑ q ∈ Y, sgn p * (sgn q * M p q) -/ sum_perm)
  have A0 : HI volume (fun x => F x^2) Y.card := (SQ fun p hp q hq => (HI.pi (O hp hq)).cm 1).to (by simp) (by simp +contextual [prod_delta, sgn_sq])
  have A1 (i c) : HI volume (fun x => ck (x i-c) * F x^2) (∑ p ∈ Y, ∫ x, ck (x-c) * (f (p i) x * f (p i) x)) :=
    (SQ fun p hp q hq => marg1 (O hp hq) i (hI ((b _ _).ck1 c))).to (by simp) (pull0 fun p h => by simp [p1, sgn_sq', h])
  let W (i j : Fin N) := eri (f i) (f i) (f j) (f j) - if (i.val < up ↔ j.val < up) then eri (f i) (f j) (f j) (f i) else 0
  have A2 (i j) : HI volume (fun x => ck (x i-x j) * F x^2) (∑ p ∈ Y, W (p i) (p j)) := by
    by_cases e : i = j
    --> e : i = j
    · constructor <;> simp [e, ck, W]
    --> e : ¬i = j
    refine (SQ fun p hp q hq => marg2 (fun _ => b _ _) (O hp hq) e).to (by simp) (pull0 fun p h => ?_)
    --> p : Equiv.Perm (Fin N);  h : p ∈ Y
    --> ⊢ ∑ q ∈ Y, sgn p * (sgn q * ((∫ (x : V × V), ck (x.1 - x.2) * (f (p i) x.1 * f (q i) x.1 * (f (p j) x.2 * f (q j) x.2))) * ∏ k, if k = i ∨ k = j then 1 else if p k = q k then 1 else 0)) = W (p i) (p j)
    simp [p2 _ _ e, mul_add, sum_add_distrib, h, sw h, sgn_mul, sgn_swap e, sgn_sq', W, (hY p).1 h, eri]
    split_ifs <;> ring
  have A3 (i d) : HI volume (fun x => dd F i d x^2) (∑ p ∈ Y, ∫ x, d1 (f (p i)) d x * d1 (f (p i)) d x) := by
    have pe (a : ℝ) (g : Fin N → ℝ) : ∏ k, (if k = i then a else g k) = (∏ k, if k = i then 1 else g k) * a := by
      rw [← prod_erase_mul _ _ (mem_univ i), ← prod_erase_mul _ _ (mem_univ i)]; simp only [if_true, mul_one]; congr 1; /-> ⊢ (∏ x ∈ univ.erase i, if x = i then a else g x) = ∏ x ∈ univ.erase i, if x = i then 1 else g x -/ exact prod_congr rfl (by simp +contextual)
    refine (HI.sq (s := Y) (f := fun p (x : Fin N → V) => ∏ k, (if k = i then d1 (f (p i)) d (x k) else f (p k) (x k))) (M := fun p q => ∏ k, if k = i then ∫ x, d1 (f (p i)) d x * d1 (f (q i)) d x else if p k = q k then 1 else 0) (fun p hp q hq => ?_) sgn).to (fun x => ?_) (pull0 fun p h => ?_)
    --> p : Equiv.Perm (Fin N);  hp : p ∈ Y;  q : Equiv.Perm (Fin N);  hq : q ∈ Y
    --> ⊢ HI volume (fun x => (∏ k, if k = i then d1 (f (p i)) d (x k) else f (p k) (x k)) * ∏ k, if k = i then d1 (f (q i)) d (x k) else f (q k) (x k)) (∏ k, if k = i then ∫ (x : V), d1 (f (p i)) d x * d1 (f (q i)) d x else if p k = q k then 1 else 0)
    · simp only [← prod_mul_distrib]
      --> ⊢ HI volume (fun x => ∏ x_1, (if x_1 = i then d1 (f (p i)) d (x x_1) else f (p x_1) (x x_1)) * if x_1 = i then d1 (f (q i)) d (x x_1) else f (q x_1) (x x_1)) …
      refine HI.pi (f := fun k x => (if k = i then d1 (f (p i)) d x else f (p k) x) * (if k = i then d1 (f (q i)) d x else f (q k) x)) fun k => ?_
      --> k : Fin N
      --> ⊢ HI volume (fun x => (if k = i then d1 (f (p i)) d x else f (p k) x) * if k = i then d1 (f (q i)) d x else f (q k) x) (if k = i then … else if p k = q k then 1 else 0)
      by_cases e : k = i <;> simp only [e, if_true, if_false]
      --> e : k = i
      --> ⊢ HI volume (fun x => d1 (f (p i)) d x * d1 (f (q i)) d x) (∫ (x : V), d1 (f (p i)) d x * d1 (f (q i)) d x)
      exacts [hI (((n _).g _).mul ((n _).g _)).i, O hp hq k]
    --> x : Fin N → V
    --> ⊢ (∑ i_1 ∈ Y, sgn i_1 * ∏ k, if k = i then d1 (f (i_1 i)) d (x k) else f (i_1 k) (x k)) ^ 2 = dd F i d x ^ 2
    · have this (y) : F (Function.update x i y) = ∑ p ∈ Y, (sgn p * ∏ k, if k = i then 1 else f (p k) (x k)) * f (p i) y := pull0 fun p _ => by
        --> y : V;  p : Equiv.Perm (Fin N);  x✝ : p ∈ Y
        --> ⊢ sgn p * ∏ k, f (p k) (Function.update x i y k) = (sgn p * ∏ k, if k = i then 1 else f (p k) (x k)) * f (p i) y
        rw [mul_assoc, ← pe]; congr! 2 with k; /-> k : Fin N;  a✝ : k ∈ univ  ⊢ f (p k) (Function.update x i y k) = if k = i then f (p i) y else f (p k) (x k) -/ split_ifs with e <;> simp [e]
      simp only [dd_sl fd, this]; rw [d1_sum fun _ _ => n _]; congr 1
      --> ⊢ … = (fun x_1 => ∑ i_1 ∈ Y, (sgn i_1 * ∏ k, if k = i then 1 else f (i_1 k) (x k)) * d1 (f (i_1 i)) d x_1) (x i)
      refine pull0 fun p _ => ?_
      --> p : Equiv.Perm (Fin N);  x✝ : p ∈ Y
      --> ⊢ (sgn p * ∏ k, if k = i then d1 (f (p i)) d (x k) else f (p k) (x k)) = (sgn p * ∏ k, if k = i then 1 else f (p k) (x k)) * d1 (f (p i)) d (x i)
      rw [mul_assoc, ← pe]; congr! 2 with k; /-> k : Fin N;  a✝ : k ∈ univ  ⊢ (if k = i then d1 (f (p i)) d (x k) else f (p k) (x k)) = if k = i then d1 (f (p i)) d (x i) else f (p k) (x k) -/ split_ifs with e <;> simp [e]
    --> p : Equiv.Perm (Fin N);  h : p ∈ Y
    --> ⊢ ∑ j ∈ Y, sgn p * (fun p q => ∏ k, if k = i then ∫ (x : V), d1 (f (p i)) d x * d1 (f (q i)) d x else if p k = q k then 1 else 0) p j * sgn j = …
    · simp only [pe (∫ _, _), p1]; /-> ⊢ ∑ x ∈ Y, sgn p * ((if p = x then 1 else 0) * ∫ (x_1 : V), d1 (f (p i)) d x_1 * d1 (f (x i)) d x_1) * sgn x = … -/ simp [h, mul_right_comm (sgn p), sgn_sq]
  have c : (0:ℝ) < Y.card := mod_cast card_pos.2 ⟨1, by simp [hY]⟩
  refine (cutoff H fd (fun i j e k x => ?_) A0 c (.sum _ fun i _ => .sum _ fun d _ => A3 i d)
    (((((HI.sum univ fun i _ => HI.sum univ fun j _ => A2 i j).cm (1/2)).sub (HI.sum univ fun i _ => HI.sum univ fun a _ => (A1 i (P a)).cm (Q a))).add
    (A0.cm (enn Q P))).to (fun x => by simp only [coul, add_mul, sub_mul, mul_assoc, sum_mul]) rfl)).trans_eq ?_
  --> i j : Fin N;  e : i ≠ j;  k : ↑i < up ↔ ↑j < up;  x : Fin N → V  ⊢ F (x ∘ ⇑(Equiv.swap i j)) = -F x
  · simp only [F, ← sum_neg_distrib]
    --> ⊢ ∑ p ∈ Y, sgn p * ∏ k, f (p k) ((x ∘ ⇑(Equiv.swap i j)) k) = ∑ x_1 ∈ Y, -(sgn x_1 * ∏ k, f (x_1 k) (x k))
    refine sum_equiv (.mulRight (Equiv.swap i j)) (fun p => ⟨fun h => (sw h i j).2 k, fun h => by simpa using (sw h i j).2 k⟩) fun p _ => ?_
    --> p : Equiv.Perm (Fin N);  x✝ : p ∈ Y
    --> ⊢ … = -(sgn ((Equiv.mulRight (Equiv.swap i j)) p) * ∏ k, f (((Equiv.mulRight (Equiv.swap i j)) p) k) (x k))
    rw [← Equiv.prod_comp (Equiv.swap i j)]; /-> ⊢ sgn p * ∏ i_1, f (p ((Equiv.swap i j) i_1)) ((x ∘ ⇑(Equiv.swap i j)) ((Equiv.swap i j) i_1)) = … -/ simp [sgn_mul, sgn_swap e]
  --> ⊢ ((1 / 2 * ∑ i, ∑ i_1, ∑ p ∈ Y, ∫ (x : V), d1 (f (p i)) i_1 x * d1 (f (p i)) i_1 x) + ((1 / 2 * ∑ i, ∑ i_1, ∑ p ∈ Y, W (p i) (p i_1) - ∑ i, ∑ i_1, Q i_1 * ∑ p ∈ Y, ∫ (x : V), ck (x - P i_1) * (f (p i) x * f (p i) x)) + enn Q P * ↑(#Y))) / ↑(#Y) = …
  have av (g : Fin N → ℝ) : ∑ p ∈ Y, ∑ i, g (p i) = Y.card * ∑ i, g i := by simp [Equiv.sum_comp _ g]
  have e1 : ∑ i, ∑ j, ∑ p ∈ Y, W (p i) (p j) = Y.card * ∑ i, ∑ j, W i j := by
    rw [← av]; /-> ⊢ ∑ i, ∑ j, ∑ p ∈ Y, W (p i) (p j) = ∑ p ∈ Y, ∑ i, ∑ j, W (p i) j -/ exact pull2 fun p _ => pull0 fun i _ => Equiv.sum_comp p _
  have e2 : ∑ i, ∑ d, ∑ p ∈ Y, ∫ x, d1 (f (p i)) d x * d1 (f (p i)) d x = Y.card * ∑ i, ∑ d, ∫ x, d1 (f i) d x * d1 (f i) d x := by rw [← av]; /-> ⊢ … = ∑ p ∈ Y, ∑ i, ∑ d, ∫ (x : V), d1 (f (p i)) d x * d1 (f (p i)) d x -/ sum_perm
  have e3 : ∑ i, ∑ a, Q a * ∑ p ∈ Y, ∫ x, ck (x-P a) * (f (p i) x * f (p i) x) = Y.card * ∑ i, ∑ a, Q a * ∫ x, ck (x-P a) * (f i x * f i x) := by rw [← av]; /-> ⊢ … = ∑ p ∈ Y, ∑ i, ∑ a, Q a * ∫ (x : V), ck (x - P a) * (f (p i) x * f (p i) x) -/ sring
  change _ = _ + 1/2 * ∑ i, ∑ j, W i j + _
  --> ⊢ … = ∑ i, hone Q P (f i) + 1 / 2 * ∑ i, ∑ j, W i j + enn Q P
  rw [e1, e2, e3, div_eq_iff c.ne']; simp only [hone, sum_sub_distrib, ← mul_sum]; /-> ⊢ 1 / 2 * (↑(#Y) * ∑ i, ∑ d, ∫ (x : V), d1 (f i) d x * d1 (f i) d x) + ((1 / 2 * (↑(#Y) * ∑ i, ∑ j, W i j) - ↑(#Y) * ∑ i, ∑ a, Q a * ∫ (x : V), ck (x - P a) * (f i x * f i x)) + enn Q P * ↑(#Y)) = (((1 / 2 * ∑ i, ∑ d, ∫ (x : V), d1 (f i) d x * d1 (f i) d x) - ∑ i, ∑ a, Q a * ∫ (x : V), ck (x - P a) * (f i x * f i x)) + 1 / 2 * ∑ i, ∑ j, W i j + enn Q P) * ↑(#Y) -/ ring

variable [Fintype κ] {m N : ℕ} {B : ℝ}
def EW (f : κ → V → ℝ) (w : κ → ℝ) := 2 * ∑ i, w i * hone Q P (f i) + qf univ (fun i j => 2*eri (f i) (f i) (f j) (f j) - eri (f i) (f j) (f j) (f i)) w + enn Q P
lemma lieb1 [DecidableEq κ] (hN : N = m+m) (H : ∀ F : (Fin N → V) → ℝ, Sv m F → B ≤ Ev (coul Q P) F) (f : κ → V → ℝ) (n : ∀ i, Nice (f i))
    (o : ∀ i j, ∫ x, f i x * f j x = if i = j then 1 else 0) (w : κ → ℝ) (hw : ∀ i, 0 ≤ w i ∧ w i ≤ 1) (hs : ∑ i, w i = m) : B ≤ EW Q P f w := by
  subst hN
  --> H : ∀ (F : (Fin (m + m) → V) → ℝ), Sv m F → B ≤ Ev (coul Q P) F
  let J (i j) := eri (f i) (f i) (f j) (f j)
  let K (i j) := eri (f i) (f j) (f j) (f i)
  have p (L) := pipage L (fun i j => 1/2 * (J i j - K i j)) (by simp [J, K]) (fun i j => by
    --> L : κ → ℝ;  i j : κ  ⊢ 0 ≤ 1 / 2 * (J i j - K i j) + 1 / 2 * (J j i - K j i)
    have A (i j) := ((heri (n i) (n i) (n j) (n j)).sub (heri (n i) (n j) (n j) (n i))).cm (1/2)
    --> A : ∀ (i j : κ), HI volume (fun x => 1 / 2 * (ck (x.1 - x.2) * (f i x.1 * f i x.1 * (f j x.2 * f j x.2)) - ck (x.1 - x.2) * (f i x.1 * f j x.1 * (f j x.2 * f i x.2)))) (1 / 2 * (eri (f i) (f i) (f j) (f j) - eri (f i) (f j) (f j) (f i)))
    exact ((A i j).add (A j i)).nn fun x => by linarith [mul_nonneg (ck_nn (x.1-x.2)) (sq_nonneg (f i x.1*f j x.2 - f j x.1*f i x.2))]) m w hw hs
  --> p : ∀ (L : κ → ℝ), ∃ e, ∑ i, L (e i) + ∑ i, ∑ j, 1 / 2 * (J (e i) (e j) - K (e i) (e j)) ≤ ∑ i, w i * L i + qf univ (fun i j => 1 / 2 * (J i j - K i j)) w
  obtain ⟨a, ha⟩ := p fun i => hone Q P (f i) + 1/2 * ∑ j, w j * (J i j + J j i)
  --> a : Fin m ↪ κ
  --> ha : ∑ i, (hone Q P (f (a i)) + 1 / 2 * ∑ j, w j * (J (a i) j + J j (a i))) + ∑ i, ∑ j, 1 / 2 * (J (a i) (a j) - K (a i) (a j)) ≤ ∑ i, w i * (hone Q P (f i) + 1 / 2 * ∑ j, w j * (J i j + J j i)) + qf univ (fun i j => 1 / 2 * (J i j - K i j)) w
  obtain ⟨b, hb⟩ := p fun j => hone Q P (f j) + 1/2 * ∑ i, (J (a i) j + J j (a i))
  --> b : Fin m ↪ κ
  --> hb : ∑ i, (hone Q P (f (b i)) + 1 / 2 * ∑ i_1, (J (a i_1) (b i) + J (b i) (a i_1))) + ∑ i, ∑ j, 1 / 2 * (J (b i) (b j) - K (b i) (b j)) ≤ ∑ i, w i * (hone Q P (f i) + 1 / 2 * ∑ i_1, (J (a i_1) i + J i (a i_1))) + qf univ (fun i j => 1 / 2 * (J i j - K i j)) w
  have S := slater Q P H (fun i => f (Fin.addCases a b i)) (fun _ => n _) (by
    --> ⊢ ∀ (i j : Fin (m + m)), (↑i < m ↔ ↑j < m) → ∫ (x : V), f (Fin.addCases (⇑a) (⇑b) i) x * f (Fin.addCases (⇑a) (⇑b) j) x = if i = j then 1 else 0
    simp only [o]; intro i j
    --> i j : Fin (m + m)
    --> ⊢ (↑i < m ↔ ↑j < m) → (if Fin.addCases (⇑a) (⇑b) i = Fin.addCases (⇑a) (⇑b) j then 1 else 0) = if i = j then 1 else 0
    induction i using Fin.addCases <;> induction j using Fin.addCases <;> simp [-Fin.natAdd_eq_addNat])
  --> S : B ≤ ∑ i, hone Q P (f (Fin.addCases (⇑a) (⇑b) i)) + 1 / 2 * ∑ i, ∑ j, (eri (f (Fin.addCases (⇑a) (⇑b) i)) (f (Fin.addCases (⇑a) (⇑b) i)) (f (Fin.addCases (⇑a) (⇑b) j)) (f (Fin.addCases (⇑a) (⇑b) j)) - if ↑i < m ↔ ↑j < m then eri (f (Fin.addCases (⇑a) (⇑b) i)) (f (Fin.addCases (⇑a) (⇑b) j)) (f (Fin.addCases (⇑a) (⇑b) j)) (f (Fin.addCases (⇑a) (⇑b) i)) else 0) + enn Q P
  have e1 : ∑ j, w j * (1/2 * ∑ i, (J (a i) j + J j (a i))) = ∑ i, 1/2 * ∑ j, w j * (J (a i) j + J j (a i)) := by sring
  have e2 : ∑ i, w i * (1/2 * ∑ j, w j * (J i j + J j i)) = 1/2 * qf univ J w + 1/2 * qf univ J w := by
    simp only [mul_add, sum_add_distrib, qf]; /-> ⊢ ∑ x, w x * (1 / 2 * ∑ x_1, w x_1 * J x x_1) + ∑ x, w x * (1 / 2 * ∑ x_1, w x_1 * J x_1 x) = 1 / 2 * ∑ i, ∑ j, w i * J i j * w j + 1 / 2 * ∑ i, ∑ j, w i * J i j * w j -/ congr 1 <;> sring
  simp only [mul_add _ (hone _ _ _)] at ha hb
  --> ha : … ≤ ∑ x, (w x * hone Q P (f x) + w x * (1 / 2 * ∑ j, w j * (J x j + J j x))) + …
  --> hb : … ≤ ∑ x, (w x * hone Q P (f x) + w x * (1 / 2 * ∑ i, (J (a i) x + J x (a i)))) + …
  rw [sum_add_distrib, sum_add_distrib, qf_mul, qf_sub] at ha hb
  --> ha : ∑ x, hone Q P (f (a x)) + ∑ x, 1 / 2 * ∑ j, w j * (J (a x) j + J j (a x)) + … ≤ ∑ x, w x * hone Q P (f x) + ∑ x, … + 1 / 2 * (qf univ J w - qf univ K w)
  --> hb : ∑ x, hone Q P (f (b x)) + ∑ x, 1 / 2 * ∑ i, (J (a i) (b x) + J (b x) (a i)) + … ≤ ∑ x, w x * hone Q P (f x) + ∑ x, … + 1 / 2 * (qf univ J w - qf univ K w)
  rw [e1] at hb; rw [e2] at ha
  --> ha : … ≤ ∑ x, w x * hone Q P (f x) + (1 / 2 * qf univ J w + 1 / 2 * qf univ J w) + 1 / 2 * (qf univ J w - qf univ K w)
  --> hb : … ≤ ∑ x, w x * hone Q P (f x) + ∑ i, 1 / 2 * ∑ j, w j * (J (a i) j + J j (a i)) + 1 / 2 * (qf univ J w - qf univ K w)
  simp [Fin.sum_univ_add, -Fin.natAdd_eq_addNat, sum_add_distrib, fun i : Fin m => i.2.not_ge] at S
  rw [EW, qf_sub, qf_mul]
  --> ⊢ B ≤ 2 * ∑ i, w i * hone Q P (f i) + (2 * qf univ (fun i j => eri (f i) (f i) (f j) (f j)) w - qf univ (fun i j => eri (f i) (f j) (f j) (f i)) w) + enn Q P
  simp only [← mul_sum, sum_add_distrib, sum_sub_distrib, J, K] at ha hb
  rw [sum_comm (f := fun i j => eri (f (a j)) (f (a j)) (f (b i)) (f (b i)))] at hb
  linarith
def EHF (g : V → V → ℝ) (t : ℝ) := t - 2 * (∑ a, Q a * ∫ x, ck (x-P a) * g x x) + (∫ x : V × V, ck (x.1-x.2) * (2 * (g x.1 x.1 * g x.2 x.2) - g x.1 x.2^2)) + enn Q P
lemma lieb (hN : N = m+m) (H : ∀ F : (Fin N → V) → ℝ, Sv m F → B ≤ Ev (coul Q P) F) (f : κ → V → ℝ) (n : ∀ i, Nice (f i))
    (o : ∀ c, qf univ (fun i j => ∫ x, f i x * f j x) c ≤ ∑ i, c i^2) (hs : ∑ i, ∫ x, f i x * f i x = m) :
    B ≤ EHF Q P (fun x y => ∑ i, f i x * f i y) (∑ k, ∑ i, ∫ x, d1 (f i) k x * d1 (f i) k x) := by
  classical
  obtain ⟨U, w, u1, u2, u3⟩ : ∃ (U : κ → κ → ℝ) (w : κ → ℝ), (∀ a b, ∑ i, U a i * U b i = if a = b then 1 else 0) ∧ (∀ i j, ∑ a, U a i * U a j = if i = j then 1 else 0) ∧ ∀ a i, ∑ j, U a j * ∫ x, f i x * f j x = w a * U a i := by
    have h : Matrix.IsHermitian (.of fun i j => ∫ x, f i x * f j x) := by ext i j; /-> i j : κ  ⊢ ….conjTranspose i j = Matrix.of (fun i j => ∫ (x : V), f i x * f j x) i j -/ simp [mul_comm]
    refine ⟨fun a i => h.eigenvectorBasis a i, h.eigenvalues, fun a b => ?_, fun a b => ?_, fun a i => ?_⟩
    --> a b : κ
    --> ⊢ ∑ i, (fun a i => (h.eigenvectorBasis a).ofLp i) a i * (fun a i => (h.eigenvectorBasis a).ofLp i) b i = if a = b then 1 else 0
    · exact congrFun₂ h.eigenvectorUnitary.2.1 a b
    --> a b : κ
    --> ⊢ ∑ a_1, (fun a i => (h.eigenvectorBasis a).ofLp i) a_1 a * (fun a i => (h.eigenvectorBasis a).ofLp i) a_1 b = if a = b then 1 else 0
    · exact congrFun₂ h.eigenvectorUnitary.2.2 a b
    --> a i : κ
    --> ⊢ ∑ j, (fun a i => (h.eigenvectorBasis a).ofLp i) a j * ∫ (x : V), f i x * f j x = h.eigenvalues a * (fun a i => (h.eigenvectorBasis a).ofLp i) a i
    · exact (pull0 fun _ _ => mul_comm _ _).trans (congrFun (h.mulVec_eigenvectorBasis a) i)
  have G (a b) : HI volume (fun x => (∑ i, U a i * f i x) * ∑ i, U b i * f i x) (if a = b then w b else 0) :=
    (HI.bil (fun i _ j _ => hI ((n i).b.mul (n j).b).i) _ _).to (fun _ => rfl) (by simp [u3, mul_left_comm _ (w b), ← mul_sum, u1])
  have w0 (a) : 0 ≤ w a := by simpa using (G a a).nn fun _ => mul_self_nonneg _
  have w1 (a) : w a ≤ 1 := by
    have := o (U a)
    --> this : qf univ (fun i j => ∫ (x : V), f i x * f j x) (U a) ≤ ∑ i, U a i ^ 2
    rw [(HI.sq (fun i _ j _ => hI ((n i).b.mul (n j).b).i) _).eq (G a a) fun _ => sq _] at this
    --> this : (if a = a then w a else 0) ≤ ∑ i, U a i ^ 2
    simpa [sq, u1] using this
  let g (a : {a // w a ≠ 0}) (x) := ∑ i, (√(w a))⁻¹ * U a i * f i x
  have ng (a) : Nice (g a) := .sum (fun i _ => n i) _
  have ww (a : {a // w a ≠ 0}) : (√(w a))⁻¹ * (√(w a))⁻¹ * w a = 1 := by rw [← mul_inv, mul_self_sqrt (w0 _), inv_mul_cancel₀ a.2]
  have z (x a) (h : w a = 0) : ∑ i, U a i * f i x = 0 := by
    have c := (Nice.sum (s := univ) (fun i _ => n i) (U a)).d.continuous
    --> c : Continuous fun x => ∑ i, U a i * f i x
    simpa using congrFun (Measure.eq_of_ae_eq ((integral_eq_zero_iff_of_nonneg (fun _ => mul_self_nonneg _) (G a a).i).1 (by simpa [h] using (G a a).e)) (c.mul c) continuous_zero) x
  have z' (k x a) (h : w a = 0) : ∑ i, U a i * d1 (f i) k x = 0 := by
    rw [← congrFun (d1_sum (fun i _ => n i) _ k) x]; /-> ⊢ d1 (fun x => ∑ i, U a i * f i x) k x = 0 -/ simp [z _ a h, d1]
  have T (p q : κ → ℝ) (h : ∀ a, w a = 0 → ∑ i, U a i * p i = 0) : ∑ i, p i * q i = ∑ a : {a // w a ≠ 0}, w a * ((∑ i, (√(w a))⁻¹ * U a i * p i) * ∑ i, (√(w a))⁻¹ * U a i * q i) := by
    trans ∑ a, (∑ i, U a i * p i) * ∑ i, U a i * q i
    --> ⊢ ∑ i, p i * q i = ∑ a, (∑ i, U a i * p i) * ∑ i, U a i * q i
    · trans ∑ i, ∑ j, p i * q j * ∑ a, U a i * U a j
      --> ⊢ ∑ i, p i * q i = ∑ i, ∑ j, p i * q j * ∑ a, U a i * U a j
      · simp [u2]
      --> ⊢ ∑ i, ∑ j, p i * q j * ∑ a, U a i * U a j = ∑ a, (∑ i, U a i * p i) * ∑ i, U a i * q i
      · sring
    --> ⊢ ∑ a, (∑ i, U a i * p i) * ∑ i, U a i * q i = …
    rw [← sum_filter_of_ne (p := (w · ≠ 0)) fun a _ k l => k (by simp [h a l]), sum_subtype (F := inferInstance) (p := (w · ≠ 0)) _ (by simp)]
    --> ⊢ ∑ a, (∑ i, U (↑a) i * p i) * ∑ i, U (↑a) i * q i = …
    refine pull0 fun a _ => ?_
    --> a : { x // w x ≠ 0 };  x✝ : a ∈ univ
    --> ⊢ (∑ i, U (↑a) i * p i) * ∑ i, U (↑a) i * q i = w ↑a * ((∑ i, (√(w ↑a))⁻¹ * U (↑a) i * p i) * ∑ i, (√(w ↑a))⁻¹ * U (↑a) i * q i)
    simp only [mul_assoc, ← mul_sum]; /-> ⊢ … = w ↑a * ((√(w ↑a))⁻¹ * ((∑ i, U (↑a) i * p i) * ((√(w ↑a))⁻¹ * ∑ i, U (↑a) i * q i))) -/ linear_combination (-(∑ i, U a i * p i) * ∑ i, U a i * q i) * ww a
  have T1 (x y) : ∑ i, f i x * f i y = ∑ a : {a // w a ≠ 0}, w a * (g a x * g a y) := T _ _ (z x)
  have T2 (k) : ∑ i, ∫ x, d1 (f i) k x * d1 (f i) k x = ∑ a : {a // w a ≠ 0}, w a * ∫ x, d1 (g a) k x * d1 (g a) k x :=
    (HI.sum _ fun i _ => hI (((n i).g k).mul ((n i).g k)).i).eq (.sum _ fun a _ => (hI (((ng a).g k).mul ((ng a).g k)).i).cm _) fun x => by
      --> k : Fin 3;  x : V  ⊢ ∑ i, d1 (f i) k x * d1 (f i) k x = ∑ i, w ↑i * (d1 (g i) k x * d1 (g i) k x)
      simp only [g, d1_sum fun i _ => n i]; /-> ⊢ ∑ i, d1 (f i) k x * d1 (f i) k x = ∑ x_1, w ↑x_1 * ((∑ i, (√(w ↑x_1))⁻¹ * U (↑x_1) i * d1 (f i) k x) * ∑ i, (√(w ↑x_1))⁻¹ * U (↑x_1) i * d1 (f i) k x) -/ exact T _ _ (z' k x)
  have og (a b) : ∫ x, g a x * g b x = if a = b then 1 else 0 := by
    rw [((G a b).cm ((√(w a))⁻¹ * (√(w b))⁻¹)).ev fun x => by simp only [g]; /-> x : V  ⊢ (∑ i, (√(w ↑a))⁻¹ * U (↑a) i * f i x) * ∑ i, (√(w ↑b))⁻¹ * U (↑b) i * f i x = (√(w ↑a))⁻¹ * (√(w ↑b))⁻¹ * ((∑ i, U (↑a) i * f i x) * ∑ i, U (↑b) i * f i x) -/ sring]
    --> ⊢ ((√(w ↑a))⁻¹ * (√(w ↑b))⁻¹ * if ↑a = ↑b then w ↑b else 0) = if a = b then 1 else 0
    by_cases e : a = b <;> simp only [Subtype.val_inj, e, if_true, if_false, ww, mul_zero]
  refine (lieb1 Q P hN H g ng og (w ·) (fun a => ⟨w0 _, w1 _⟩) (Eq.trans ?_ hs)).trans_eq ?_
  --> ⊢ ∑ i, w ↑i = ∑ i, ∫ (x : V), f i x * f i x
  · simpa only [og, if_true, mul_one] using (HI.sum _ fun a _ => (hI ((ng a).b.mul (ng a).b).i).cm _).eq (.sum _ fun i _ => hI ((n i).b.mul (n i).b).i) fun x => (T1 x x).symm
  --> ⊢ (EW Q P g fun x => w ↑x) = …
  clear_value g
  simp only [EW, EHF, T1, T2]; congr 2
  --> ⊢ 2 * ∑ x, w ↑x * hone Q P (g x) = (∑ x, ∑ a, w ↑a * ∫ (x_1 : V), d1 (g a) x x_1 * d1 (g a) x x_1) - 2 * ∑ x, Q x * ∫ (x_1 : V), ck (x_1 - P x) * ∑ a, w ↑a * (g a x_1 * g a x_1)
  · have this (c) : ∫ x, ck (x-c) * ∑ a : {a // w a ≠ 0}, w a * (g a x * g a x) = _ := (HI.sum univ fun a _ => (hI (((ng a).b.mul (ng a).b).ck1 c)).cm (w a)).ev fun x => by sring
    --> this : ∀ (c : V), ∫ (x : V), ck (x - c) * ∑ a, w ↑a * (g a x * g a x) = ∑ i, w ↑i * ∫ (x : V), ck (x - c) * (g i x * g i x)
    simp only [this, hone, mul_sub, sum_sub_distrib]; /-> ⊢ 2 * ∑ x, w ↑x * (1 / 2 * ∑ k, ∫ (x_1 : V), d1 (g x) k x_1 * d1 (g x) k x_1) - 2 * ∑ x, w ↑x * ∑ a, Q a * ∫ (x_1 : V), ck (x_1 - P a) * (g x x_1 * g x x_1) = … - 2 * ∑ x, Q x * ∑ i, w ↑i * ∫ (x_1 : V), ck (x_1 - P x) * (g i x_1 * g i x_1) -/ congr 1 <;> sring
  --> ⊢ (qf univ (fun i j => 2 * eri (g i) (g i) (g j) (g j) - eri (g i) (g j) (g j) (g i)) fun x => w ↑x) = ∫ (x : V × V), ck (x.1 - x.2) * (2 * ((∑ a, w ↑a * (g a x.1 * g a x.1)) * ∑ a, w ↑a * (g a x.2 * g a x.2)) - (∑ a, w ↑a * (g a x.1 * g a x.2)) ^ 2)
  · rw [(HI.sum univ fun i _ => HI.sum univ fun j _ => (((heri (ng i) (ng i) (ng j) (ng j)).cm 2).sub (heri (ng i) (ng j) (ng j) (ng i))).cm (w i*w j)).ev fun x => by
      --> x : V × V
      --> ⊢ … = ∑ i, ∑ i_1, w ↑i * w ↑i_1 * (2 * (ck (x.1 - x.2) * (g i x.1 * g i x.1 * (g i_1 x.2 * g i_1 x.2))) - ck (x.1 - x.2) * (g i x.1 * g i_1 x.1 * (g i_1 x.2 * g i x.2)))
      simp only [mul_sub, sum_sub_distrib]; /-> ⊢ ck (x.1 - x.2) * (2 * …) - ck (x.1 - x.2) * … = ∑ x_1, ∑ x_2, w ↑x_1 * w ↑x_2 * (2 * (ck (x.1 - x.2) * (g x_1 x.1 * g x_1 x.1 * (g x_2 x.2 * g x_2 x.2)))) - ∑ x_1, ∑ x_2, w ↑x_1 * w ↑x_2 * (ck (x.1 - x.2) * (g x_1 x.1 * g x_2 x.1 * (g x_2 x.2 * g x_1 x.2))) -/ congr 1 <;> sring]
    --> ⊢ … = ∑ i, ∑ i_1, w ↑i * w ↑i_1 * (2 * eri (g i) (g i) (g i_1) (g i_1) - eri (g i) (g i_1) (g i_1) (g i))
    unfold qf; /-> ⊢ ∑ i, ∑ j, (fun x => w ↑x) i * … i j * (fun x => w ↑x) j = … -/ sum_perm

end Z
end

/-! ## LA -/
noncomputable section open MeasureTheory Finset Real Filter Topology Numerics set_option maxHeartbeats 1000000 set_option autoImplicit false namespace Z
def Sm (u : V → ℝ) := ContDiff ℝ (⊤:ℕ∞) u ∧ HasCompactSupport u
def CB (f : V → ℝ) := BM f ∧ HasCompactSupport f
/-- `Φ` is at most a positive form of finite rank and trace `c`. -/
def Dom (Φ : (V → ℝ) → ℝ) (c : ℝ) := ∃ (ι : Type) (_ : Fintype ι) (w : ι → ℝ) (f : ι → V → ℝ), (∀ i, 0 ≤ w i ∧ CB (f i)) ∧ ∑ i, w i * ov volume (f i) (f i) ≤ c ∧ ∀ u, Sm u → Φ u ≤ ∑ i, w i * ov volume (f i) u^2
section
variable {Φ Ψ : (V → ℝ) → ℝ} {a b : ℝ}
lemma Dom.mono (h : Dom Φ a) (k : ∀ u, Sm u → Ψ u ≤ Φ u) (l : a ≤ b) : Dom Ψ b := by
  obtain ⟨ι,_,w,f,x,y,z⟩ := h; /-> ι : Type;  w✝ : Fintype ι;  w : ι → ℝ;  f : ι → V → ℝ;  x : ∀ (i : ι), 0 ≤ w i ∧ CB (f i);  y : ∑ i, w i * ov volume (f i) (f i) ≤ a;  z : ∀ (u : V → ℝ), Sm u → Φ u ≤ ∑ i, w i * ov volume (f i) u ^ 2 -/ exact ⟨ι,_,w,f,x,y.trans l,fun u h => (k u h).trans (z u h)⟩
lemma Dom.add (h : Dom Φ a) (k : Dom Ψ b) : Dom (fun u => Φ u + Ψ u) (a+b) := by
  obtain ⟨ι,_,w,f,x,y,z⟩ := h; obtain ⟨κ,_,v,g,p,q,r⟩ := k
  --> ι : Type;  w✝¹ : Fintype ι;  w : ι → ℝ;  f : ι → V → ℝ;  x : ∀ (i : ι), 0 ≤ w i ∧ CB (f i)
  --> y : ∑ i, w i * ov volume (f i) (f i) ≤ a
  --> z : ∀ (u : V → ℝ), Sm u → Φ u ≤ ∑ i, w i * ov volume (f i) u ^ 2;  κ : Type;  w✝ : Fintype κ
  --> v : κ → ℝ;  g : κ → V → ℝ;  p : ∀ (i : κ), 0 ≤ v i ∧ CB (g i)
  --> q : ∑ i, v i * ov volume (g i) (g i) ≤ b
  --> r : ∀ (u : V → ℝ), Sm u → Ψ u ≤ ∑ i, v i * ov volume (g i) u ^ 2
  exact ⟨ι ⊕ κ,inferInstance,Sum.elim w v,Sum.elim f g,by simp [x,p],by simpa using add_le_add y q,fun u h => by simpa using add_le_add (z u h) (r u h)⟩
lemma Dom.cm (h : Dom Φ a) (k : 0 ≤ b) : Dom (fun u => b * Φ u) (b*a) := by
  obtain ⟨ι,_,w,f,x,y,z⟩ := h
  --> ι : Type;  w✝ : Fintype ι;  w : ι → ℝ;  f : ι → V → ℝ;  x : ∀ (i : ι), 0 ≤ w i ∧ CB (f i)
  --> y : ∑ i, w i * ov volume (f i) (f i) ≤ a
  --> z : ∀ (u : V → ℝ), Sm u → Φ u ≤ ∑ i, w i * ov volume (f i) u ^ 2
  refine ⟨ι,‹_›,(b*w ·),f,fun i => (x i).imp_left (mul_nonneg k),?_,fun u h => ?_⟩ <;> simp only [mul_assoc, ← mul_sum] <;> gcongr
  --> u : V → ℝ;  h : Sm u  ⊢ Φ u ≤ ∑ i, w i * ov volume (f i) u ^ 2
  exact z u h
lemma Dom.zero : Dom (fun _ => 0) 0 := ⟨Empty,inferInstance,0,0,by simp⟩
lemma Dom.sum {ι : Type} {Φ : ι → _} {a : ι → ℝ} (s : Finset ι) (h : ∀ i ∈ s, Dom (Φ i) (a i)) : Dom (fun u => ∑ i ∈ s, Φ i u) (∑ i ∈ s, a i) := by
  induction s using Finset.cons_induction with
  --> h : ∀ i ∈ ∅, Dom (Φ i) (a i)  ⊢ Dom (fun u => ∑ i ∈ ∅, Φ i u) (∑ i ∈ ∅, a i)
  | empty => exact .zero
  --> i : ι;  h✝ : i ∉ s;  ih : (∀ i ∈ s, Dom (Φ i) (a i)) → Dom (fun u => ∑ i ∈ s, Φ i u) (∑ i ∈ s, a i)
  --> h : ∀ i_1 ∈ cons i s h✝, Dom (Φ i_1) (a i_1)
  --> ⊢ Dom (fun u => ∑ i ∈ cons i s h✝, Φ i u) (∑ i ∈ cons i s h✝, a i)
  | cons i s _ ih => simp only [sum_cons]; /-> ⊢ Dom (fun u => Φ i u + ∑ i ∈ s, Φ i u) (a i + ∑ i ∈ s, a i) -/ exact (h i (by simp)).add (ih fun j k => h j (by simp [k]))
lemma Dom.one {f} (h : CB f) : Dom (fun u => ov volume f u^2) (ov volume f f) := ⟨Unit,inferInstance,1,fun _ => f,by simp [h]⟩
end
def nu (R : ℝ) : Measure V := volume.restrict (Metric.ball 0 R)
instance nuFin (R) : IsFiniteMeasure (nu R) := isFiniteMeasure_restrict.2 measure_ball_lt_top.ne
lemma nu_eq {R} {f : V → ℝ} (h : ∀ x, R ≤ ‖x‖ → f x = 0) : ∫ x, f x ∂nu R = ∫ x, f x := setIntegral_eq_integral_of_forall_compl_eq_zero (by simpa)
lemma cs_ev {X : Type} [NormedAddCommGroup X] {f : X → ℝ} (h : HasCompactSupport f) : ∀ᶠ R in atTop, ∀ x, R ≤ ‖x‖ → f x = 0 := by
  obtain ⟨R, _, h⟩ := h.exists_pos_le_norm
  --> R : ℝ;  left✝ : 0 < R;  h : ∀ (x : X), R ≤ ‖x‖ → f x = 0
  exact (eventually_ge_atTop R).mono fun _ k x l => h x (k.trans l)
variable {N up : ℕ}
def s0 (up : ℕ) (i : Fin N) : Bool := i.val < up
lemma young {ψ : (Fin N → V) → ℝ} (h : AS up ψ) (p : Equiv.Perm (Fin N)) (k : ∀ i, s0 up (p i) = s0 up i) (x) : ψ (x ∘ p) = sgn p * ψ x := by
  induction' e : p.support.card using Nat.strong_induction_on with n ih generalizing p x
  --> n : ℕ
  --> ih : ∀ m < n, ∀ (p : Equiv.Perm (Fin N)), (∀ (i : Fin N), s0 up (p i) = s0 up i) → ∀ (x : Fin N → V), #p.support = m → ψ (x ∘ ⇑p) = sgn p * ψ x
  --> e : #p.support = n
  by_cases o : p = 1
  --> o : p = 1
  · simp [o, sgn]
  --> o : ¬p = 1
  obtain ⟨i, hi : p i ≠ i⟩ := not_forall.1 (mt Equiv.ext o)
  --> i : Fin N;  hi : p i ≠ i
  have := ih _ (e ▸ p.card_support_swap_mul hi) (Equiv.swap i (p i) * p) (fun j => by rw [Equiv.Perm.mul_apply, Equiv.apply_swap_eq_self (k i).symm, k]) (x ∘ Equiv.swap i (p i)) rfl
  --> this : ψ ((x ∘ ⇑(Equiv.swap i (p i))) ∘ ⇑(Equiv.swap i (p i) * p)) = sgn (Equiv.swap i (p i) * p) * ψ (x ∘ ⇑(Equiv.swap i (p i)))
  rw [h _ _ hi.symm (by simpa [s0] using (k i).symm), sgn_mul, sgn_swap hi.symm] at this
  --> this : ψ ((x ∘ ⇑(Equiv.swap i (p i))) ∘ ⇑(Equiv.swap i (p i) * p)) = -1 * sgn p * -ψ x
  simpa [Function.comp_def] using this
lemma spinful {ψ : (Fin N → V) → ℝ} (h : AS up ψ) : ∃ (c : (Fin N → Bool) → ℝ) (q : (Fin N → Bool) → Equiv.Perm (Fin N)), ∑ s, c s^2 = 1 ∧
    ∀ (s : Fin N → Bool) (x : Fin N → V) (p : Equiv.Perm (Fin N)), c (s ∘ p) * ψ ((x ∘ p) ∘ q (s ∘ p)) = sgn p * (c s * ψ (x ∘ q s)) := by
  let P (s : Fin N → Bool) := ∃ q : Equiv.Perm (Fin N), ∀ i, s (q i) = s0 up i
  choose! q hq using fun s (h : P s) => h
  --> q : (Fin N → Bool) → Equiv.Perm (Fin N)
  --> hq : ∀ (s : Fin N → Bool), P s → ∀ (i : Fin N), s ((q s) i) = s0 up i
  let n : ℝ := ∑ s, if P s then 1 else 0
  have : 0 < n := sum_pos' (fun _ _ => by positivity) ⟨s0 up, mem_univ _, by rw [if_pos ⟨1, by simp⟩]; /-> ⊢ 0 < 1 -/ simp⟩
  refine ⟨fun s => (if P s then 1 else 0) * sgn (q s)/√n, q, ?_, fun s x p => ?_⟩
  --> ⊢ ∑ s, (fun s => (if P s then 1 else 0) * sgn (q s) / √n) s ^ 2 = 1
  · simp only [div_pow, mul_pow, sq (sgn _), sgn_sq, sq_sqrt this.le, ← sum_div]; rw [div_eq_one_iff_eq this.ne']; /-> ⊢ ∑ i, (if P i then 1 else 0) ^ 2 * 1 = n -/ simp [n]
  --> s : Fin N → Bool;  x : Fin N → V;  p : Equiv.Perm (Fin N)
  --> ⊢ (fun s => (if P s then 1 else 0) * sgn (q s) / √n) (s ∘ ⇑p) * ψ ((x ∘ ⇑p) ∘ ⇑(q (s ∘ ⇑p))) = sgn p * ((fun s => (if P s then 1 else 0) * sgn (q s) / √n) s * ψ (x ∘ ⇑(q s)))
  have e : P (s ∘ p) ↔ P s := ⟨fun ⟨q, h⟩ => ⟨p*q, h⟩, fun ⟨q, h⟩ => ⟨p⁻¹*q, by simpa⟩⟩
  simp only [e]; split_ifs with k
  swap; /-> k : ¬P s  ⊢ 0 * sgn (q (s ∘ ⇑p)) / √n * ψ ((x ∘ ⇑p) ∘ ⇑(q (s ∘ ⇑p))) = sgn p * (0 * sgn (q s) / √n * ψ (x ∘ ⇑(q s))) -/ simp
  --> k : P s
  --> ⊢ 1 * sgn (q (s ∘ ⇑p)) / √n * ψ ((x ∘ ⇑p) ∘ ⇑(q (s ∘ ⇑p))) = sgn p * (1 * sgn (q s) / √n * ψ (x ∘ ⇑(q s)))
  have := young h ((q s)⁻¹*p*q (s ∘ p)) (fun i => by rw [← hq s k, ← hq _ (e.2 k)]; simp) (x ∘ q s)
  --> this : ψ ((x ∘ ⇑(q s)) ∘ ⇑((q s)⁻¹ * p * q (s ∘ ⇑p))) = sgn ((q s)⁻¹ * p * q (s ∘ ⇑p)) * ψ (x ∘ ⇑(q s))
  rw [show (x ∘ q s) ∘ ⇑((q s)⁻¹*p*q (s ∘ p)) = (x ∘ p) ∘ q (s ∘ p) by ext; simp, sgn_mul, sgn_mul, show sgn (q s)⁻¹ = sgn (q s) by simp [sgn]] at this
  --> this : ψ ((x ∘ ⇑p) ∘ ⇑(q (s ∘ ⇑p))) = sgn (q s) * sgn p * sgn (q (s ∘ ⇑p)) * ψ (x ∘ ⇑(q s))
  rw [this]; /-> ⊢ 1 * sgn (q (s ∘ ⇑p)) / √n * (sgn (q s) * sgn p * sgn (q (s ∘ ⇑p)) * ψ (x ∘ ⇑(q s))) = … -/ linear_combination (sgn p*sgn (q s)*ψ (x ∘ q s)/√n) * sgn_sq (q (s ∘ p))
lemma toList {G : (Fin N → XS) → ℝ} (b : BM G) (h : ∀ x (p : Equiv.Perm (Fin N)), G (x ∘ p) = sgn p * G x) : ∃ F, St F ∧ ∀ x, F (List.ofFn x) = G x := by
  refine ⟨fun l => (if l.length = N then 1 else 0) * G fun i => l.getD i default, ⟨⟨fun {Ω} _ L p => ?_⟩, fun l x y z => ?_⟩, by simp⟩
  --> Ω : Type;  x✝ : MeasurableSpace Ω;  L : Ω → List XS;  p : Plot L
  --> ⊢ BM fun w => (if (L w).length = N then 1 else 0) * G fun i => (L w).getD (↑i) default
  · obtain ⟨⟨k, e⟩, m⟩ : (∃ k, ∀ w, (L w).length = k) ∧ ∀ i, Measurable fun w => (L w).getD i default := by
      induction p with
      --> ⊢ (∃ k, ∀ (w : Ω), ((fun x => []) w).length = k) ∧ ∀ (i : ℕ), Measurable fun w => ((fun x => []) w).getD i default
      | nil => exact ⟨⟨0, by simp⟩, by simp⟩
      --> f✝ : Ω → XS;  a : Measurable f✝;  a✝ : Plot L✝
      --> c : (∃ k, ∀ (w : Ω), (L✝ w).length = k) ∧ ∀ (i : ℕ), Measurable fun w => (L✝ w).getD i default
      --> ⊢ (∃ k, ∀ (w : Ω), ((fun w => f✝ w :: L✝ w) w).length = k) ∧ ∀ (i : ℕ), Measurable fun w => ((fun w => f✝ w :: L✝ w) w).getD i default
      | cons a _ c => exact ⟨c.1.elim fun k h => ⟨k+1, by simp [h]⟩, fun i => by cases i; /-> ⊢ Measurable fun w => ((fun w => f✝ w :: L✝ w) w).getD 0 default -/ exacts [a, c.2 _]⟩
    simp only [e]; /-> ⊢ BM fun w => (if k = N then 1 else 0) * G fun i => (L w).getD (↑i) default -/ exact (b.comp (measurable_pi_lambda _ fun i => m i)).cm _
  --> l : List XS;  x y : XS;  z : List XS
  --> ⊢ ((if (l ++ x :: y :: z).length = N then 1 else 0) * G fun i => (l ++ x :: y :: z).getD (↑i) default) = -((if (l ++ y :: x :: z).length = N then 1 else 0) * G fun i => (l ++ y :: x :: z).getD (↑i) default)
  simp only [List.length_append, List.length_cons]; split_ifs with e
  swap; /-> e : ¬l.length + (z.length + 1 + 1) = N  ⊢ (0 * G fun i => (l ++ x :: y :: z).getD (↑i) default) = -(0 * G fun i => (l ++ y :: x :: z).getD (↑i) default) -/ simp
  --> e : l.length + (z.length + 1 + 1) = N
  --> ⊢ (1 * G fun i => (l ++ x :: y :: z).getD (↑i) default) = -(1 * G fun i => (l ++ y :: x :: z).getD (↑i) default)
  rw [one_mul, ← neg_mul, ← sgn_swap (N := N) (i := ⟨l.length, by omega⟩) (j := ⟨l.length+1, by omega⟩) (by simp), ← h]
  --> ⊢ (G …) = G ((fun i => …) ∘ ⇑(Equiv.swap ⟨l.length, ⋯⟩ ⟨l.length + 1, ⋯⟩))
  congr 1; funext ⟨i, hi⟩; clear h b
  --> i : ℕ;  hi : i < N  ⊢ (l ++ x :: y :: z).getD (↑⟨i, hi⟩) default = … ⟨i, hi⟩
  simp only [Function.comp, Equiv.swap_apply_def, Fin.mk.injEq]; /-> ⊢ (l ++ x :: y :: z).getD i default = (l ++ y :: x :: z).getD (↑(if i = l.length then ⟨l.length + 1, ⋯⟩ else if i = l.length + 1 then ⟨l.length, ⋯⟩ else ⟨i, hi⟩)) default -/ split_ifs <;> grind
def spl (G : (Fin N → Bool) → (Fin N → V) → ℝ) (x : Fin N → XS) := G (fun i => (x i).2) fun i => (x i).1
lemma bm_spl {G : (Fin N → Bool) → _} (h : ∀ s, BM (G s)) : BM (spl G) := by
  have := BM.sum (s := univ) fun s _ => (BM.comp (f := fun t => if t = s then 1 else 0) ⟨.of_discrete, 1, fun t => by split_ifs <;> simp⟩ (g := fun (x : Fin N → XS) i => (x i).2) (by fun_prop)).mul ((h s).comp (g := fun (x : Fin N → XS) i => (x i).1) (by fun_prop))
  --> this : BM fun x => ∑ i, (if (fun i => (x i).2) = i then 1 else 0) * G i fun i => (x i).1
  unfold spl; /-> ⊢ BM fun x => G (fun i => (x i).2) fun i => (x i).1 -/ simpa using this
lemma hi_spl {G : (Fin N → Bool) → _} (h : ∀ s, BM (G s)) (R) : HI (pm (sm (nu R)) N) (spl G) (∑ s, ∫ x, G s x ∂pm (nu R) N) := by
  have := ((bm_spl h).hi _).mp (measurePreserving_arrowProdEquivProdArrow V Bool (Fin N) (fun _ => nu R) fun _ => .count).symm
  --> this : HI ((Measure.pi fun i => nu R).prod (Measure.pi fun i => Measure.count)) (fun y => spl G ((MeasurableEquiv.arrowProdEquivProdArrow V Bool (Fin N)).symm y)) (∫ (x : Fin N → XS), spl G x ∂Measure.pi fun i => (nu R).prod Measure.count)
  refine ⟨(bm_spl h).int, ?_⟩
  --> ⊢ ∫ (x : Fin N → XS), spl G x ∂pm (sm (nu R)) N = ∑ s, ∫ (x : Fin N → V), G s x ∂pm (nu R) N
  rw [← this.e, integral_prod_symm _ this.i, show Measure.pi (fun _ : Fin N => (.count : Measure Bool)) = .count from Measure.ext_of_singleton (by simp), integral_count]; /-> ⊢ (∑ a, ∫ (x : Fin N → V), spl G ((MeasurableEquiv.arrowProdEquivProdArrow V Bool (Fin N)).symm (x, a)) ∂Measure.pi fun i => nu R) = … -/ rfl
def loc (τ : ℝ) (U u : V → ℝ) (x : V) := τ * ∑ k, d1 u k x^2 + U x * u x^2
def loci (τ U) (ψ : (Fin N → V) → ℝ) (i) (x : Fin N → V) := loc τ U (fun y => ψ (Function.update x i y)) (x i)
variable {τ : ℝ} {U : V → ℝ}
lemma loc_mul (c u x) : loc τ U (fun y => c * u y) x = c^2 * loc τ U u x := by
  have : fderiv ℝ (fun y => c * u y) = _ := fderiv_const_smul_field (f := u) c
  --> this : (fderiv ℝ fun y => c * u y) = c • fderiv ℝ u
  simp [loc, d1, this, mul_pow, ← mul_sum]; /-> ⊢ τ * (c ^ 2 * ∑ i, (fderiv ℝ u x) (Pi.single i 1) ^ 2) + U x * (c ^ 2 * u x ^ 2) = c ^ 2 * (τ * ∑ k, (fderiv ℝ u x) (Pi.single k 1) ^ 2 + U x * u x ^ 2) -/ ring
lemma loci_perm (c) (ψ : (Fin N → V) → ℝ) (p : Equiv.Perm (Fin N)) (i x) : loci τ U (fun x => c * ψ (x ∘ p)) (p i) x = c^2 * loci τ U ψ i (x ∘ p) := by
  simp [loci, loc_mul, Function.update_comp_equiv]
lemma loci_eq {ψ : (Fin N → V) → ℝ} (h : ContDiff ℝ (⊤:ℕ∞) ψ) (i) : loci τ U ψ i = fun x => τ * ∑ k, dd ψ i k x^2 + U (x i) * ψ x^2 := by
  ext; /-> x✝ : Fin N → V  ⊢ loci τ U ψ i x✝ = τ * ∑ k, dd ψ i k x✝ ^ 2 + U (x✝ i) * ψ x✝ ^ 2 -/ simp [loci, loc, dd_sl h]
def pw2 (w : V × V → ℝ) (x : Fin N → V) := ∑ i, ∑ j ∈ univ.erase i, w (x i, x j)
lemma to_fock {n} {ψ : (Fin (n+2) → V) → ℝ} (h : Sv up ψ) (τ) (hU : BM U) {w} (hw : BM w) : ∀ᶠ R in atTop, ∃ (F : List XS → ℝ) (e : ℝ), St F ∧ ip (sm (nu R)) (n+2) F F = 1 ∧
    (∀ s (z : Fin (n+1) → XS), Sm (fun y => F ((y,s) :: List.ofFn z)) ∧ ∀ y, R ≤ ‖y‖ → F ((y,s) :: List.ofFn z) = 0) ∧
    HI (pm (sm (nu R)) (n+1)) (fun z => ∑ s, ∫ x, loc τ U (fun y => F ((y,s) :: List.ofFn z)) x) e ∧
    ∫ x, (∑ i, loci τ U ψ i x + pw2 w x * ψ x^2) = (n+2)*e + (n+2)*(n+1) * ∫ x, w ((x 0).1, (x 1).1) * F (List.ofFn x)^2 ∂pm (sm (nu R)) (n+2) := by
  obtain ⟨c, q, o, a⟩ := spinful h.a
  --> c : (Fin (n + 2) → Bool) → ℝ;  q : (Fin (n + 2) → Bool) → Equiv.Perm (Fin (n + 2))
  --> o : ∑ s, c s ^ 2 = 1
  --> a : ∀ (s : Fin (n + 2) → Bool) (x : Fin (n + 2) → V) (p : Equiv.Perm (Fin (n + 2))), c (s ∘ ⇑p) * ψ ((x ∘ ⇑p) ∘ ⇑(q (s ∘ ⇑p))) = sgn p * (c s * ψ (x ∘ ⇑(q s)))
  let G (s) (x : Fin (n+2) → V) := c s * ψ (x ∘ q s)
  have gd (s) : ContDiff ℝ (⊤:ℕ∞) (G s) := contDiff_const.mul (h.d.comp (contDiff_pi.2 fun i => contDiff_apply _ _ _))
  have gc (s) : HasCompactSupport (G s) := (h.s.comp_homeomorph (Homeomorph.piCongrLeft (Y := fun _ => V) (q s)).symm).mul_left
  have gc' (s i k) : HasCompactSupport (dd (G s) i k) := (gc s).fderiv_apply ℝ _
  have gb (s) := BM.cs (gd s).continuous (gc s)
  --> gb : ∀ (s : Fin (n + 2) → Bool), BM (G s)
  have lb (i s) : BM (loci τ U (G s) i) := by rw [loci_eq (gd s)]; /-> ⊢ BM fun x => τ * ∑ k, dd (G s) i k x ^ 2 + U (x i) * G s x ^ 2 -/ exact .add (.cm (.sum fun k _ => (BM.cs (dd_cont (gd s) i k) (gc' s i k)).sq) _) ((hU.comp (by fun_prop)).mul (gb s).sq)
  have ga (x) (p : Equiv.Perm _) : spl G (x ∘ p) = sgn p * spl G x := a (fun i => (x i).2) (fun i => (x i).1) p
  obtain ⟨F, hF, E⟩ := toList (bm_spl gb) ga
  --> F : List XS → ℝ;  hF : St F;  E : ∀ (x : Fin (n + 2) → XS), F (List.ofFn x) = spl G x
  filter_upwards [cs_ev h.s, eventually_all.2 fun i => eventually_all.2 fun k => cs_ev (f := dd ψ i k) (h.s.fderiv_apply ℝ _), eventually_all.2 fun s => cs_ev (gc s), eventually_all.2 fun s => eventually_all.2 fun k => cs_ev (gc' s 0 k)] with R z1 z2 z3 z4
  --> R : ℝ;  z1 : ∀ (x : Fin (n + 2) → V), R ≤ ‖x‖ → ψ x = 0
  --> z2 : ∀ (i : Fin (n + 2)) (i_1 : Fin 3) (x : Fin (n + 2) → V), R ≤ ‖x‖ → dd ψ i i_1 x = 0
  --> z3 : ∀ (i : Fin (n + 2) → Bool) (x : Fin (n + 2) → V), R ≤ ‖x‖ → G i x = 0
  --> z4 : ∀ (i : Fin (n + 2) → Bool) (i_1 : Fin 3) (x : Fin (n + 2) → V), R ≤ ‖x‖ → dd (G i) 0 i_1 x = 0
  have T {H : _ → _ → ℝ} (b : ∀ s, BM (H s)) {f : (Fin (n+2) → V) → ℝ} (z : ∀ x, R ≤ ‖x‖ → f x = 0) (e : ∀ s (x : Fin (n+2) → V), H s x = c s^2 * f (x ∘ q s)) : HI (pm (sm (nu R)) (n+2)) (spl H) (∫ x, f x) := by
    refine (hi_spl b R).to (fun _ => rfl) ?_
    --> ⊢ ∑ s, ∫ (x : Fin (n + 2) → V), H s x ∂pm (nu R) (n + 2) = ∫ (x : Fin (n + 2) → V), f x
    have this (s) : ∫ x, f (x ∘ q s) ∂pm (nu R) (n+2) = _ := (measurePreserving_piCongrLeft (fun _ => nu R) (q s)).symm.integral_comp' f
    --> this : ∀ (s : Fin (n + 2) → Bool), ∫ (x : Fin (n + 2) → V), f (x ∘ ⇑(q s)) ∂pm (nu R) (n + 2) = ∫ (y : Fin (n + 2) → V), f y ∂Measure.pi fun i' => nu R
    simp only [e, integral_const_mul, this, ← sum_mul, o, one_mul]
    --> ⊢ (∫ (y : Fin (n + 2) → V), f y ∂Measure.pi fun i' => nu R) = ∫ (y : Fin (n + 2) → V), f y
    rw [nu, ← Measure.restrict_pi_pi, ← ball_pi']; /-> ⊢ (∫ (y : Fin (n + 2) → V) in Metric.ball (fun i => 0) R, f y ∂Measure.pi fun i' => volume) = ∫ (y : Fin (n + 2) → V), f y -/ exact setIntegral_eq_integral_of_forall_compl_eq_zero fun x k => z x (not_lt.1 (mt mem_ball_zero_iff.2 k))
  have C (y s) (z : Fin (n+1) → XS) (H) : spl H (Fin.cons (y,s) z) = H (Fin.cons s fun i => (z i).2) (Fin.cons y fun i => (z i).1) := congrArg₂ H (Fin.comp_cons Prod.snd _ _) (Fin.comp_cons Prod.fst _ _)
  have C' (y s z) := (congrArg F (List.ofFn_cons _ _).symm).trans ((E _).trans (C y s z G))
  --> C' : ∀ (y : V) (s : Bool) (z : Fin (n + 1) → XS), F ((y, s) :: List.ofFn z) = G (Fin.cons s fun i => (z i).2) (Fin.cons y fun i => (z i).1)
  have L {R y} (k : R ≤ ‖y‖) (z : Fin (n+1) → V) : R ≤ ‖(Fin.cons y z : Fin (n+2) → V)‖ := k.trans (norm_le_pi_norm (Fin.cons y z : Fin (n+2) → V) 0)
  have I := (bm_spl (lb 0)).hi (pm (sm (nu R)) _)
  --> I : HI (pm (sm (nu R)) (n + 2)) (spl fun s => loci τ U (G s) 0) (∫ (x : Fin (n + 2) → XS), spl (fun s => loci τ U (G s) 0) x ∂pm (sm (nu R)) (n + 2))
  refine ⟨F, _, hF, ?_, fun s z => ?_, (int_cons I.i).to (fun z => ?_) rfl, ?_⟩
  --> ⊢ ip (sm (nu R)) (n + 2) F F = 1
  · rw [← h.n]; /-> ⊢ ip (sm (nu R)) (n + 2) F F = ∫ (x : Fin (n + 2) → V), ψ x ^ 2 -/ exact (T (fun s => (gb s).sq) (by simp +contextual [z1]) fun _ _ => mul_pow _ _ _).ev fun x => by rw [E, ← sq]; /-> x : Fin (n + 2) → XS  ⊢ spl G x ^ 2 = spl (fun s x => G s x ^ 2) x -/ rfl
  --> s : Bool;  z : Fin (n + 1) → XS
  --> ⊢ (Sm fun y => F ((y, s) :: List.ofFn z)) ∧ ∀ (y : V), R ≤ ‖y‖ → F ((y, s) :: List.ofFn z) = 0
  · simp only [C']
    --> ⊢ (Sm fun y => G (Fin.cons s fun i => (z i).2) (Fin.cons y fun i => (z i).1)) ∧ ∀ (y : V), R ≤ ‖y‖ → G (Fin.cons s fun i => (z i).2) (Fin.cons y fun i => (z i).1) = 0
    refine ⟨⟨(gd _).comp (contDiff_pi.2 (Fin.cases contDiff_id fun _ => contDiff_const)), .intro (isCompact_closedBall 0 R) fun y k => z3 _ _ (L (le_of_lt (by simpa using k)) _)⟩, fun y k => z3 _ _ (L k _)⟩
  --> z : Fin (n + 1) → XS  ⊢ ∫ (y : XS), spl (fun s => loci τ U (G s) 0) (Fin.cons y z) ∂sm (nu R) = …
  · rw [int_sm _ ((bm_spl (lb 0)).comp (measurable_pi_lambda _ (Fin.cases measurable_id fun _ => measurable_const)))]
    --> ⊢ ∑ s, ∫ (x : V), spl (fun s => loci τ U (G s) 0) (Fin.cons (x, s) z) ∂nu R = …
    refine pull0 fun s _ => (nu_eq fun y k => ?_).trans ?_
    --> s : Bool;  x✝ : s ∈ univ;  y : V;  k : R ≤ ‖y‖
    --> ⊢ spl (fun s => loci τ U (G s) 0) (Fin.cons (y, s) z) = 0
    · simp [C, loci_eq (gd _), z3 _ _ (L k _), z4 _ _ _ (L k _)]
    --> s : Bool;  x✝ : s ∈ univ  ⊢ ∫ (x : V), … = …
    · simp only [C, C', loci, Fin.update_cons_zero, Fin.cons_zero]
  --> ⊢ … = ((↑n + 2) * ∫ (x : Fin (n + 1 + 1) → XS), spl (fun s => loci τ U (G s) 0) x ∂Measure.pi fun x => sm (nu R)) + …
  have J := ((hw.comp (g := fun x : Fin (n+2) → XS => ((x 0).1,(x 1).1)) (by fun_prop)).mul (bm_spl gb).sq).hi (pm (sm (nu R)) _)
  --> J : HI (pm (sm (nu R)) (n + 2)) (fun x => w ((x 0).1, (x 1).1) * spl G x ^ 2) (∫ (x : Fin (n + 2) → XS), w ((x 0).1, (x 1).1) * spl G x ^ 2 ∂pm (sm (nu R)) (n + 2))
  have I' (i) := (I.perm (Equiv.swap 0 i)).to (g := spl fun s => loci τ U (G s) i) (fun x => by
    --> i : Fin (n + 2);  x : Fin (n + 2) → XS
    --> ⊢ spl (fun s => loci τ U (G s) 0) (x ∘ ⇑(Equiv.swap 0 i)) = spl (fun s => loci τ U (G s) i) x
    have := loci_perm (τ := τ) (U := U) (sgn (Equiv.swap 0 i)) (G ((fun i => (x i).2) ∘ Equiv.swap 0 i)) (Equiv.swap 0 i) 0 fun i => (x i).1
    --> this : (loci τ U (fun x_1 => sgn (Equiv.swap 0 i) * G ((fun i => (x i).2) ∘ ⇑(Equiv.swap 0 i)) (x_1 ∘ ⇑(Equiv.swap 0 i))) ((Equiv.swap 0 i) 0) fun i => (x i).1) = sgn (Equiv.swap 0 i) ^ 2 * loci τ U (G ((fun i => (x i).2) ∘ ⇑(Equiv.swap 0 i))) 0 ((fun i => (x i).1) ∘ ⇑(Equiv.swap 0 i))
    rw [sq, sgn_sq, one_mul] at this
    --> this : (loci τ U (fun x_1 => sgn (Equiv.swap 0 i) * G ((fun i => (x i).2) ∘ ⇑(Equiv.swap 0 i)) (x_1 ∘ ⇑(Equiv.swap 0 i))) ((Equiv.swap 0 i) 0) fun i => (x i).1) = loci τ U (G ((fun i => (x i).2) ∘ ⇑(Equiv.swap 0 i))) 0 ((fun i => (x i).1) ∘ ⇑(Equiv.swap 0 i))
    refine this.symm.trans ?_; simp only [G, a, sgn_sq', Equiv.swap_apply_left, spl]) rfl
  --> I' : ∀ (i : Fin (n + 2)), HI (Measure.pi fun x => sm (nu R)) (spl fun s => loci τ U (G s) i) (∫ (x : Fin (n + 2) → XS), spl (fun s => loci τ U (G s) 0) x ∂pm (sm (nu R)) (n + 2))
  have J' (i j) (k : j ∈ univ.erase i) := (J.perm (Equiv.swap 0 i * Equiv.swap 1 (Equiv.swap 0 i j))).to (g := fun x => w ((x i).1,(x j).1) * spl G x^2) (fun x => by
    --> i j : Fin (n + 2);  k : j ∈ univ.erase i;  x : Fin (n + 2) → XS
    --> ⊢ w (((x ∘ ⇑(Equiv.swap 0 i * Equiv.swap 1 ((Equiv.swap 0 i) j))) 0).1, ((x ∘ ⇑(Equiv.swap 0 i * Equiv.swap 1 ((Equiv.swap 0 i) j))) 1).1) * spl G (x ∘ ⇑(Equiv.swap 0 i * Equiv.swap 1 ((Equiv.swap 0 i) j))) ^ 2 = w ((x i).1, (x j).1) * spl G x ^ 2
    rw [ga, mul_pow, sq, sgn_sq]
    --> ⊢ … * (1 * spl G x ^ 2) = w ((x i).1, (x j).1) * spl G x ^ 2
    have : Equiv.swap 1 (Equiv.swap 0 i j) 0 = 0 := Equiv.swap_apply_of_ne_of_ne (by simp) (by rw [ne_comm]; /-> ⊢ (Equiv.swap 0 i) j ≠ 0 -/ simpa [Equiv.swap_apply_eq_iff] using k)
    simp [this]) rfl
  --> J' : ∀ (i j : Fin (n + 2)), j ∈ univ.erase i → HI (Measure.pi fun x => sm (nu R)) (fun x => w ((x i).1, (x j).1) * spl G x ^ 2) (∫ (x : Fin (n + 2) → XS), w ((x 0).1, (x 1).1) * spl G x ^ 2 ∂pm (sm (nu R)) (n + 2))
  have wb : BM (pw2 (N := n+2) w) := .sum fun _ _ => .sum fun _ _ => hw.comp (by fun_prop)
  refine ((T (fun s => (BM.sum (s := univ) fun i _ => lb i s).add (wb.mul (gb s).sq)) (by simp +contextual [loci_eq h.d, z1, z2]) fun s x => ?_).eq
    ((HI.sum univ fun i _ => I' i).add (.sum univ fun i _ => .sum _ (J' i))) fun x => by simp only [spl, pw2, sum_mul]).trans (by simp only [E]; simp; /-> ⊢ (↑n + 2) * ((↑n + 1) * ∫ (x : Fin (n + 2) → XS), w ((x 0).1, (x 1).1) * spl G x ^ 2 ∂pm (sm (nu R)) (n + 2)) = (↑n + 2) * (↑n + 1) * ∫ (x : Fin (n + 2) → XS), w ((x 0).1, (x 1).1) * spl G x ^ 2 ∂pm (sm (nu R)) (n + 2) -/ ring)
  --> s : Fin (n + 2) → Bool;  x : Fin (n + 2) → V
  --> ⊢ ∑ i, loci τ U (G s) i x + pw2 w x * G s x ^ 2 = c s ^ 2 * (∑ i, loci τ U ψ i (x ∘ ⇑(q s)) + pw2 w (x ∘ ⇑(q s)) * ψ (x ∘ ⇑(q s)) ^ 2)
  have : pw2 w (x ∘ q s) = pw2 w x := Fintype.sum_equiv (q s) _ _ fun i => sum_equiv (q s) (by simp) (by simp)
  rw [← Equiv.sum_comp (q s), this]; simp only [G, loci_perm, ← mul_sum]; /-> ⊢ c s ^ 2 * ∑ i, loci τ U ψ i (x ∘ ⇑(q s)) + pw2 w x * (c s * ψ (x ∘ ⇑(q s))) ^ 2 = c s ^ 2 * (∑ i, loci τ U ψ i (x ∘ ⇑(q s)) + pw2 w x * ψ (x ∘ ⇑(q s)) ^ 2) -/ ring
def Site (B : ℕ) (C : ℕ → ℕ → ℝ) (c : ℝ) (l : ℕ → V → ℝ) (w : V × V → ℝ) := (∀ p, BM (l p)) ∧ BM w ∧ ∀ᶠ R in atTop, ∀ (n : ℕ) F, St F → ip (sm (nu R)) (n+2) F F = 1 →
  c + Σ[p<B] Σ[q<B] C p q * R1 (nu R) n F (l p) (l q) ≤ (n+2)*(n+1) * ∫ x, w ((x 0).1, (x 1).1) * F (List.ofFn x)^2 ∂pm (sm (nu R)) (n+2)
lemma reduce {ι : Type} {S : Finset ι} {B C c z} {l : ι → ℕ → V → ℝ} {w : ι → V × V → ℝ} {ψ : (Fin N → V) → ℝ} (hN : 2 ≤ N) (h : Sv up ψ) (hU : BM U) (hS : ∀ i, Site B C c (l i) (w i))
    (D : Dom (fun u => -((∫ x, loc τ U u x) + ∑ i ∈ S, qf (range B) C fun p => ov volume (l i p) u)) z) :
    S.card * c - 2*z ≤ ∫ x, (∑ i, loci τ U ψ i x + pw2 (fun y => ∑ i ∈ S, w i y) x * ψ x^2) := by
  obtain ⟨n, rfl⟩ := Nat.exists_eq_add_of_le' hN
  --> n : ℕ;  ψ : (Fin (n + 2) → V) → ℝ;  hN : 2 ≤ n + 2
  --> ⊢ ↑(#S) * c - 2 * z ≤ ∫ (x : Fin (n + 2) → V), ∑ i, loci τ U ψ i x + pw2 (fun y => ∑ i ∈ S, w i y) x * ψ x ^ 2
  obtain ⟨κ,_,v,f,d1,d2,d3⟩ := D
  --> κ : Type;  w✝ : Fintype κ;  v : κ → ℝ;  f : κ → V → ℝ;  d1 : ∀ (i : κ), 0 ≤ v i ∧ CB (f i)
  --> d2 : ∑ i, v i * ov volume (f i) (f i) ≤ z
  --> d3 : ∀ (u : V → ℝ), Sm u → (fun u => -((∫ (x : V), loc τ U u x) + ∑ i ∈ S, qf (range B) C fun p => ov volume (l i p) u)) u ≤ ∑ i, v i * ov volume (f i) u ^ 2
  obtain ⟨R, ⟨F, e, hF, o, sl, I, E⟩, s1, s2⟩ := ((to_fock h τ hU (BM.sum (s := S) fun i _ => (hS i).2.1)).and ((S.eventually_all.2 fun i _ => (hS i).2.2).and (eventually_all.2 fun i => cs_ev (d1 i).2.2))).exists
  --> R : ℝ;  F : List XS → ℝ;  e : ℝ;  hF : St F;  o : ip (sm (nu R)) (n + 2) F F = 1
  --> sl : ∀ (s : Bool) (z : Fin (n + 1) → XS), (Sm fun y => F ((y, s) :: List.ofFn z)) ∧ ∀ (y : V), R ≤ ‖y‖ → F ((y, s) :: List.ofFn z) = 0
  --> I : HI (pm (sm (nu R)) (n + 1)) (fun z => ∑ s, ∫ (x : V), loc τ U (fun y => F ((y, s) :: List.ofFn z)) x) e
  --> E : ∫ (x : Fin (n + 2) → V), ∑ i, loci τ U ψ i x + pw2 (fun x => ∑ i ∈ S, w i x) x * ψ x ^ 2 = (↑n + 2) * e + (↑n + 2) * (↑n + 1) * ∫ (x : Fin (n + 2) → XS), (∑ i ∈ S, w i ((x 0).1, (x 1).1)) * F (List.ofFn x) ^ 2 ∂pm (sm (nu R)) (n + 2)
  --> s1 : ∀ i ∈ S, ∀ (n : ℕ) (F : List XS → ℝ), St F → ip (sm (nu R)) (n + 2) F F = 1 → c + ∑ p ∈ range B, ∑ q ∈ range B, C p q * R1 (nu R) n F (l i p) (l i q) ≤ (↑n + 2) * (↑n + 1) * ∫ (x : Fin (n + 2) → XS), w i ((x 0).1, (x 1).1) * F (List.ofFn x) ^ 2 ∂pm (sm (nu R)) (n + 2)
  --> s2 : ∀ (i : κ) (x : V), R ≤ ‖x‖ → f i x = 0
  have A {f g} (a : BM f) (b : BM g) : HI (pm (sm (nu R)) (n+1)) (fun z => ∑ s, (n+2) * (ov volume f (fun y => F ((y,s) :: List.ofFn z)) * ov volume g fun y => F ((y,s) :: List.ofFn z))) (R1 (nu R) n F f g) := by
    refine .sum _ fun s _ => .cm ((hip _ _ (hF.g.an _ (a.spn s)) (hF.g.an _ (b.spn s))).to (fun z => ?_) rfl) _
    --> d2 : ∑ i, v i * ov volume (f✝ i) (f✝ i) ≤ z✝;  s : Bool;  x✝ : s ∈ univ;  z : Fin (n + 1) → XS
    --> ⊢ an (sm (nu R)) (spn f s) F (List.ofFn z) * an (sm (nu R)) (spn g s) F (List.ofFn z) = … * …
    rw [an, an, int_spn _ a (hF.g.one _), int_spn _ b (hF.g.one _), nu_eq, nu_eq, ov, ov] <;> intro x k <;> rw [(sl s z).2 x k, mul_zero]
  have a := (((I.cm (n+2)).add (.sum S fun i _ => .sum (range B) fun p _ => .sum (range B) fun q _ => (A ((hS i).1 p) ((hS i).1 q)).cm (C p q))).add (.sum univ fun i _ => (A (d1 i).2.1 (d1 i).2.1).cm (v i))).nn fun z => by
    --> d2 : ∑ i, v i * ov volume (f i) (f i) ≤ z✝;  z : Fin (n + 1) → XS
    --> ⊢ 0 ≤ ((↑n + 2) * ∑ s, ∫ (x : V), loc τ U (fun y => F ((y, s) :: List.ofFn z)) x) + ∑ i ∈ S, ∑ i_1 ∈ range B, ∑ i_2 ∈ range B, C i_1 i_2 * ∑ s, (↑n + 2) * ((ov volume (l i i_1) fun y => F ((y, s) :: List.ofFn z)) * ov volume (l i i_2) fun y => F ((y, s) :: List.ofFn z)) + ∑ i, v i * ∑ s, (↑n + 2) * ((ov volume (f i) fun y => F ((y, s) :: List.ofFn z)) * ov volume (f i) fun y => F ((y, s) :: List.ofFn z))
    refine (sum_nonneg (s := univ) fun s _ => mul_nonneg (a := (n+2:ℝ)) (by positivity) (neg_le_iff_add_nonneg'.1 (d3 _ (sl s z).1))).trans_eq ?_
    --> ⊢ ∑ i, (↑n + 2) * (((∫ (x : V), loc τ U (fun y => F ((y, i) :: List.ofFn z)) x) + ∑ i_1 ∈ S, qf (range B) C fun p => ov volume (l i_1 p) fun y => F ((y, i) :: List.ofFn z)) + ∑ i_1, v i_1 * (ov volume (f i_1) fun y => F ((y, i) :: List.ofFn z)) ^ 2) = …
    simp only [mul_add, sum_add_distrib, qf]; /-> ⊢ ((∑ x, (↑n + 2) * ∫ (x_1 : V), loc τ U (fun y => F ((y, x) :: List.ofFn z)) x_1) + ∑ x, (↑n + 2) * ∑ i ∈ S, ∑ x_1 ∈ range B, ∑ x_2 ∈ range B, (ov volume (l i x_1) fun y => F ((y, x) :: List.ofFn z)) * C x_1 x_2 * ov volume (l i x_2) fun y => F ((y, x) :: List.ofFn z)) + ∑ x, (↑n + 2) * ∑ i, v i * (ov volume (f i) fun y => F ((y, x) :: List.ofFn z)) ^ 2 = … -/ congrm ?_+?_+?_ <;> sring
  --> a : 0 ≤ (↑n + 2) * e + ∑ i ∈ S, ∑ i_1 ∈ range B, ∑ i_2 ∈ range B, C i_1 i_2 * R1 (nu R) n F (l i i_1) (l i i_2) + ∑ i, v i * R1 (nu R) n F (f i) (f i)
  have b : ∑ i, v i * R1 (nu R) n F (f i) (f i) ≤ 2*z := by
    grw [← d2, mul_sum]; refine sum_le_sum fun i _ => ?_
    --> i : κ;  x✝ : i ∈ univ  ⊢ v i * R1 (nu R) n F (f i) (f i) ≤ 2 * (v i * ov volume (f i) (f i))
    obtain ⟨x, y, _⟩ := d1 i
    --> x : 0 ≤ v i;  y : BM (f i);  right✝ : HasCompactSupport (f i)
    rw [mul_left_comm]; gcongr
    --> ⊢ R1 (nu R) n F (f i) (f i) ≤ 2 * ov volume (f i) (f i)
    refine (sum_le_sum fun s _ => pauli _ hF o (y.spn s)).trans ?_
    --> ⊢ ∑ i_1, ov (sm (nu R)) (spn (f i) i_1) (spn (f i) i_1) ≤ 2 * ov volume (f i) (f i)
    simp [ov_spn _ y y]; /-> ⊢ ov (nu R) (f i) (f i) ≤ ov volume (f i) (f i) -/ exact (nu_eq (by simp +contextual [s2])).le
  have d := sum_le_sum fun i k => s1 i k n F hF o
  --> d : ∑ i ∈ S, (c + ∑ p ∈ range B, ∑ q ∈ range B, C p q * R1 (nu R) n F (l i p) (l i q)) ≤ ∑ i ∈ S, (↑n + 2) * (↑n + 1) * ∫ (x : Fin (n + 2) → XS), w i ((x 0).1, (x 1).1) * F (List.ofFn x) ^ 2 ∂pm (sm (nu R)) (n + 2)
  rw [sum_add_distrib, ← mul_sum, sum_const, nsmul_eq_mul] at d
  --> d : ↑(#S) * c + ∑ x ∈ S, ∑ p ∈ range B, ∑ q ∈ range B, C p q * R1 (nu R) n F (l x p) (l x q) ≤ (↑n + 2) * (↑n + 1) * ∑ i ∈ S, …
  simp only [E, sum_mul]; rw [integral_finset_sum _ fun i _ => (((hS i).2.1.comp (by fun_prop)).mul (hF.g.p (.ofFn _)).sq).int]
  --> ⊢ ↑(#S) * c - 2 * z ≤ (↑n + 2) * e + (↑n + 2) * (↑n + 1) * ∑ i ∈ S, ∫ (a : Fin (n + 2) → XS), w i ((a 0).1, (a 1).1) * F (List.ofFn a) ^ 2 ∂pm (sm (nu R)) (n + 2)
  linarith

end Z
end

/-! ## SB -/
noncomputable section open MeasureTheory Finset Real Filter Topology Numerics set_option maxHeartbeats 1000000 set_option autoImplicit false namespace Z
def mI (A P l h : ℝ) (k : ℕ) := ∫ x in l..h, x^k * gs A (x-P)
lemma mI_rec {A P l h : ℝ} (p : 0 < A) {T : ℕ → ℝ} (H : ∀ k, T k = if k = 0 then mI0 A P l h else mIS A P l h (k-1) (T (k-1)) (T (k-2))) (k) : T k = mI A P l h k := by
  induction' k using Nat.strong_induction_on with k ih
  --> ih : ∀ m < k, T m = mI A P l h m
  rw [H]; obtain _ | k := k
  --> ih : ∀ m < 0, T m = mI A P l h m
  --> ⊢ (if 0 = 0 then mI0 A P l h else mIS A P l h (0 - 1) (T (0 - 1)) (T (0 - 2))) = mI A P l h 0
  · rw [if_pos rfl, mI0, mul_sub]
    --> ⊢ √π / √A / 2 * erf (√A * (h - P)) - √π / √A / 2 * erf (√A * (l - P)) = mI A P l h 0
    refine (intervalIntegral.integral_eq_sub_of_hasDerivAt (f := fun x => √π/√A/2 * erf (√A*(x-P))) (fun x _ => ?_) (Continuous.intervalIntegrable (by fun_prop) _ _)).symm
    --> x : ℝ;  x✝ : x ∈ Set.uIcc l h
    --> ⊢ HasDerivAt (fun x => √π / √A / 2 * erf (√A * (x - P))) (x ^ 0 * gs A (x - P)) x
    refine (((((show Continuous fun t => exp (-t^2) by fun_prop).integral_hasStrictDerivAt 0 _).hasDerivAt.comp x (((hasDerivAt_id' x).sub_const P).const_mul √A)).const_mul (2/√π)).const_mul _).congr_deriv ?_
    --> ⊢ √π / √A / 2 * (2 / √π * (rexp (-(√A * (x - P)) ^ 2) * (√A * 1))) = x ^ 0 * gs A (x - P)
    rw [mul_pow, sq_sqrt p.le, gs, neg_mul]; /-> ⊢ √π / √A / 2 * (2 / √π * (rexp (-(A * (x - P) ^ 2)) * (√A * 1))) = x ^ 0 * rexp (-(A * (x - P) ^ 2)) -/ field_simp
  --> ih : ∀ m < k + 1, T m = mI A P l h m
  --> ⊢ (if k + 1 = 0 then mI0 A P l h else mIS A P l h (k + 1 - 1) (T (k + 1 - 1)) (T (k + 1 - 2))) = mI A P l h (k + 1)
  have := intervalIntegral.integral_eq_sub_of_hasDerivAt (a := l) (b := h) (f' := fun x => k*(x^(k-1)*gs A (x-P)) + 2*A*(P*(x^k*gs A (x-P)) - x^(k+1)*gs A (x-P)))
    (fun x _ => ((hasDerivAt_pow k x).fun_mul (gs_der A P x)).congr_deriv (by ring)) (Continuous.intervalIntegrable (by fun_prop) _ _)
  --> this : ∫ (y : ℝ) in l..h, ↑k * (y ^ (k - 1) * gs A (y - P)) + 2 * A * (P * (y ^ k * gs A (y - P)) - y ^ (k + 1) * gs A (y - P)) = h ^ k * gs A (h - P) - l ^ k * gs A (l - P)
  simp (disch := exact Continuous.intervalIntegrable (by fun_prop) _ _) only [intervalIntegral.integral_add, intervalIntegral.integral_sub, intervalIntegral.integral_const_mul] at this
  --> this : (↑k * ∫ (x : ℝ) in l..h, x ^ (k - 1) * gs A (x - P)) + 2 * A * ((P * ∫ (x : ℝ) in l..h, x ^ k * gs A (x - P)) - ∫ (x : ℝ) in l..h, x ^ (k + 1) * gs A (x - P)) = …
  change mIS A P l h k (T k) (T (k-1)) = _
  --> ⊢ mIS A P l h k (T k) (T (k - 1)) = mI A P l h (k + 1)
  rw [ih _ (by omega), ih _ (by omega), mIS, ← eq_sub_iff_add_eq', div_eq_iff (by positivity)]; unfold mI; /-> ⊢ (↑k * ∫ (x : ℝ) in l..h, x ^ (k - 1) * gs A (x - P)) - h ^ k * gs A (h - P) + l ^ k * gs A (l - P) = ((∫ (x : ℝ) in l..h, x ^ (k + 1) * gs A (x - P)) - P * ∫ (x : ℝ) in l..h, x ^ k * gs A (x - P)) * (2 * A) -/ linarith
lemma conv (f g : ℕ → ℝ) (m n) (z : ℝ) : Σ[k< m+n+1] (Σ[i< m+1] if i ≤ k ∧ k ≤ i+n then f i * g (k-i) else 0) * z^k = (Σ[i< m+1] f i * z^i) * Σ[j<n+1] g j * z^j := by
  rw [sum_mul_sum]; simp only [sum_mul, ite_mul, zero_mul]; refine pull1 fun i hi => ?_
  --> i : ℕ;  hi : i ∈ range (m + 1)
  --> ⊢ (∑ j ∈ range (m + n + 1), if i ≤ j ∧ j ≤ i + n then f i * g (j - i) * z ^ j else 0) = ∑ j ∈ range (n + 1), f i * z ^ i * (g j * z ^ j)
  rw [← sum_filter, show {k ∈ range (m+n+1) | i ≤ k ∧ k ≤ i+n} = Ico i (i+(n+1)) by ext; simp at hi ⊢; omega, sum_Ico_eq_sum_range]
  --> ⊢ ∑ k ∈ range (i + (n + 1) - i), f i * g (i + k - i) * z ^ (i + k) = …
  simp only [Nat.add_sub_cancel_left]; /-> ⊢ ∑ x ∈ range (n + 1), f i * g x * z ^ (i + x) = ∑ j ∈ range (n + 1), f i * z ^ i * (g j * z ^ j) -/ sum_perm
lemma wick1 {p r B : ℝ} (hr : 0 < r) (hp : 0 < p-B^2/r) (a b : ℕ) : HI volume (fun x : ℝ × ℝ => x.1^a * x.2^b * exp (-p*x.1^2-r*x.2^2+2*B*x.1*x.2))
    (2*π * sg1 p r B^(a+1) * sg2 r^(b+1) * Σ[j<b+1] W1 a b j * (B/r*sg1 p r B/sg2 r)^j) := by
  refine (HI.sum (range (b+1)) fun j _ => ((hi_mom hp 0 (a+j)).shear (hi_mom hr 0 (b-j)) (B/r)).cm ((B/r)^j*b.choose j)).to (fun x => ?_) ?_
  --> x : ℝ × ℝ
  --> ⊢ ∑ i ∈ range (b + 1), (B / r) ^ i * ↑(b.choose i) * ((x.1 - 0) ^ (a + i) * gs (p - B ^ 2 / r) (x.1 - 0) * ((x.2 - B / r * x.1 - 0) ^ (b - i) * gs r (x.2 - B / r * x.1 - 0))) = …
  · rw [show exp (-p*x.1^2-r*x.2^2+2*B*x.1*x.2) = gs (p-B^2/r) x.1 * gs r (x.2-B/r*x.1) by simp only [gs, ← exp_add]; congr 1; field_simp; /-> ⊢ r * (-(p * x.1 ^ 2) - r * x.2 ^ 2 + x.1 * x.2 * 2 * B) = -(x.1 ^ 2 * (p * r - B ^ 2)) + -(r * x.2 - x.1 * B) ^ 2 -/ ring,
      show x.2^b = (B/r*x.1+(x.2-B/r*x.1))^b by simp, add_pow]
    --> ⊢ … = (x.1 ^ a * ∑ m ∈ range (b + 1), (B / r * x.1) ^ m * (x.2 - B / r * x.1) ^ (b - m) * ↑(b.choose m)) * (gs (p - B ^ 2 / r) x.1 * gs r (x.2 - B / r * x.1))
    simp only [sub_zero]; /-> ⊢ ∑ x_1 ∈ range (b + 1), (B / r) ^ x_1 * ↑(b.choose x_1) * (x.1 ^ (a + x_1) * gs (p - B ^ 2 / r) x.1 * ((x.2 - B / r * x.1) ^ (b - x_1) * gs r (x.2 - B / r * x.1))) = … -/ sring
  --> ⊢ ∑ i ∈ range (b + 1), (B / r) ^ i * ↑(b.choose i) * (√(π / (p - B ^ 2 / r)) * (mom (a + i) * (1 / √(2 * (p - B ^ 2 / r))) ^ (a + i)) * (√(π / r) * (mom (b - i) * (1 / √(2 * r)) ^ (b - i)))) = … * …
  have s {r} (h : 0 < r) : √(π/r) = √(2*π) * (1/√(2*r)) := by rw [mul_one_div, ← sqrt_div (by positivity)]; congr 1; /-> ⊢ π / r = 2 * π / (2 * r) -/ field_simp
  rw [s hr, s hp, ← sg1, ← sg2, mul_sum]; refine rc fun j hj => ?_
  --> j : ℕ;  hj : j < b + 1
  --> ⊢ (B / r) ^ j * ↑(b.choose j) * (√(2 * π) * sg1 p r B * (mom (a + j) * sg1 p r B ^ (a + j)) * (√(2 * π) * sg2 r * (mom (b - j) * sg2 r ^ (b - j)))) = … * (W1 a b j * (B / r * sg1 p r B / sg2 r) ^ j)
  have : sg2 r ≠ 0 := by unfold sg2; /-> ⊢ 1 / √(2 * r) ≠ 0 -/ positivity
  rw [pow_sub₀ _ this (by omega), W1, div_pow (_*_), mul_pow]
  --> ⊢ (B / r) ^ j * ↑(b.choose j) * (… * (√(2 * π) * sg2 r * (mom (b - j) * (sg2 r ^ b * (sg2 r ^ j)⁻¹)))) = … * (↑(b.choose j) * mom (a + j) * mom (b - j) * ((B / r) ^ j * sg1 p r B ^ j / sg2 r ^ j))
  generalize e : √(2*π) = w; rw [← sq_sqrt two_pi_pos.le, e]; /-> w : ℝ;  e : √(2 * π) = w  ⊢ (B / r) ^ j * ↑(b.choose j) * (w * sg1 p r B * (mom (a + j) * sg1 p r B ^ (a + j)) * (w * sg2 r * …)) = w ^ 2 * sg1 p r B ^ (a + 1) * sg2 r ^ (b + 1) * … -/ ring
lemma wick3 {p r B : ℝ} (hr : 0 < r) (hp : 0 < p-B^2/r) (a b : ℕ → ℕ) {l m} (hl : l = a 0+a 1+a 2) (hm : m = b 0+(b 1+b 2)) :
    HI volume (fun x : V × V => ∏ d : Fin 3, x.1 d^a d * x.2 d^b d * exp (-p*x.1 d^2-r*x.2 d^2+2*B*x.1 d*x.2 d))
    ((2*π)^3 * sg1 p r B^(l+3) * sg2 r^(m+3) * Σ[j< m+1] W3 (a 0) (b 0) (a 1) (b 1) (a 2) (b 2) j * (B/r*sg1 p r B/sg2 r)^j) := by
  refine (HI.pi2 fun d => wick1 hr hp (a d) (b d)).to (fun _ => rfl) ?_
  --> ⊢ ∏ i, 2 * π * sg1 p r B ^ (a ↑i + 1) * sg2 r ^ (b ↑i + 1) * ∑ j ∈ range (b ↑i + 1), W1 (a ↑i) (b ↑i) j * (B / r * sg1 p r B / sg2 r) ^ j = … * …
  generalize B/r*sg1 p r B/sg2 r = z
  --> z : ℝ
  --> ⊢ ∏ i, … * ∑ j ∈ range (b ↑i + 1), W1 (a ↑i) (b ↑i) j * z ^ j = … * ∑ j ∈ range (m + 1), … * z ^ j
  subst hl hm; unfold W3; rw [conv]; unfold W2; rw [conv]; simp [Fin.prod_univ_three]; ring
def mon (p t) (x : V) := ∏ d : Fin 3, x d^hE (hrm p) t d * gs (sA (shl p)) (x d)
def ell (p) (x : V) := Σ[t<hT (hrm p)] sN (shl p) * hC (hrm p) t * mon p t x
@[fun_prop] lemma ell_c (p) : Continuous (ell p) := by unfold ell mon; /-> ⊢ Continuous fun x => ∑ t ∈ range (hT (hrm p)), sN (shl p) * hC (hrm p) t * ∏ d, x d ^ hE (hrm p) t ↑d * gs (sA (shl p)) (x d) -/ fun_prop
def cO : Set V := .pi .univ fun _ => .Ioo (-2.92) 2.92
lemma cO_m : MeasurableSet cO := .univ_pi fun _ => measurableSet_Ioo
lemma cO_s : cO ⊆ .Icc (fun _ => -2.92) fun _ => 2.92 := fun x h => ⟨fun d => (h d trivial).1.le, fun d => (h d trivial).2.le⟩
def lT (c : V) (p) (x : V) := cO.indicator (ell p) (x-c)
def O1 (r : ℝ) := Σ[t<nO+1] oC t * gs (oB t) r
def pe (x y : V) := exp (∑ d, (x d+y d)^2/2 - 12.7896)
def O2 (x : V × V) := O1 (rr (x.1-x.2)) * (1+pe x.1 x.2)
def wS (c : V) (x : V × V) := (cO ×ˢ cO).indicator (fun x => 1/(2*O2 x)) (x-(c,c))
variable [HF]
lemma O1_grid {r} (h : 0 ≤ r) (k : r < 10.2) : ∃ s, r ≤ s ∧ 0 < ec 0.75 s ∧ max 1e-6 (1/ec 0.75 s) ≤ O1 r := by
  obtain ⟨i, a, b, c⟩ := grid (r := r) ro 2097152 (by simpa [ro]) (by simpa [ro])
  --> i : ℕ;  a : i < 2097152;  b : ro i ≤ r;  c : r ≤ ro (i + 1)
  refine ⟨_, c, (F_ogrid i a).imp_right (·.trans (rl fun t _ => ?_))⟩
  --> x✝¹ : max 1e-6 (1 / ec 0.75 (ro (i + 1))) ≤ Omin i;  t : ℕ;  x✝ : t < nO + 1
  --> ⊢ oC t * gs (oB t) (if oC t * oB t ≤ 0 then ro i else ro (i + 1)) ≤ oC t * gs (oB t) r
  have T (s) (h : 0 ≤ oC t*oB t*(s^2-r^2)) : oC t * gs (oB t) s ≤ oC t * gs (oB t) r := by
    obtain p | p | p := lt_trichotomy (oC t) 0
    --> p : oC t < 0
    · exact mul_le_mul_of_nonpos_left (exp_le_exp.2 (by nlinarith)) p.le
    --> p : oC t = 0
    · simp [p]
    --> p : 0 < oC t
    · exact mul_le_mul_of_nonneg_left (exp_le_exp.2 (by nlinarith)) p.le
  apply T; split_ifs with p
  --> p : oC t * oB t ≤ 0  ⊢ 0 ≤ oC t * oB t * (ro i ^ 2 - r ^ 2)
  · exact mul_nonneg_of_nonpos_of_nonpos p (sub_nonpos.2 (pow_le_pow_left₀ (by unfold ro; positivity) b 2))
  --> p : ¬oC t * oB t ≤ 0  ⊢ 0 ≤ oC t * oB t * (ro (i + 1) ^ 2 - r ^ 2)
  · exact mul_nonneg (by linarith) (by nlinarith)
lemma O1_pos {r} (h : 0 ≤ r) : 1e-6 ≤ O1 r := by
  obtain k | k := lt_or_ge r 10.2
  --> k : r < 10.2
  · obtain ⟨_,_,_,a⟩ := O1_grid h k; /-> left✝¹ : r ≤ w✝;  left✝ : 0 < ec 0.75 w✝;  a : max 1e-6 (1 / ec 0.75 w✝) ≤ O1 r -/ exact le_of_max_le_left a
  --> k : 10.2 ≤ r
  obtain ⟨a, b, c⟩ := F_otail
  --> a : 1 + ∑ t ∈ range nO, |oC (t + 1)| * gs (oB (t + 1) - oB 0) 10.2 ≤ oC 0;  b : oB 0 ≤ 0
  --> c : ∀ t < nO, oB 0 ≤ oB (t + 1)
  have g : 1 ≤ gs (oB 0) r := one_le_exp (by nlinarith [sq_nonneg r])
  have : |Σ[t<nO] oC (t+1) * gs (oB (t+1)) r| ≤ (Σ[t<nO] |oC (t+1)| * gs (oB (t+1)-oB 0) 10.2) * gs (oB 0) r := by
    grw [abs_sum_le_sum_abs, sum_mul]; refine rl fun t ht => ?_
    --> t : ℕ;  ht : t < nO
    --> ⊢ |oC (t + 1) * gs (oB (t + 1)) r| ≤ |oC (t + 1)| * gs (oB (t + 1) - oB 0) 10.2 * gs (oB 0) r
    grw [← gs_anti (sub_nonneg.2 (c t ht)) (by norm_num) k, mul_assoc, ← gs_add]; /-> ⊢ |oC (t + 1) * gs (oB (t + 1)) r| ≤ |oC (t + 1)| * gs (oB (t + 1) - oB 0 + oB 0) r -/ simp
  rw [O1, sum_range_succ']; /-> ⊢ 1e-6 ≤ ∑ k ∈ range nO, oC (k + 1) * gs (oB (k + 1)) r + oC 0 * gs (oB 0) r -/ nlinarith [abs_le.1 this]
lemma O2_pos (x) : 1e-6 ≤ O2 x := by
  have := O1_pos (rr_nn (x.1-x.2)); have : 0 < pe x.1 x.2 := exp_pos _
  unfold O2; /-> ⊢ 1e-6 ≤ O1 (rr (x.1 - x.2)) * (1 + pe x.1 x.2) -/ nlinarith
lemma hi_O2 (i) (hi : i ∈ Pr) (j) (hj : j ∈ Pr) : HI volume (fun x => O2 x * (ell i.1 x.1 * ell i.2 x.2 * (ell j.1 x.1 * ell j.2 x.2))) (FamT 0 Rad i j) := by
  obtain ⟨p,q⟩ := i; obtain ⟨r,s⟩ := j
  --> p q : ℕ;  hi : (p, q) ∈ Pr;  r s : ℕ;  hj : (r, s) ∈ Pr
  --> ⊢ HI volume (fun x => O2 x * (ell (p, q).1 x.1 * ell (p, q).2 x.2 * (ell (r, s).1 x.1 * ell (r, s).2 x.2))) (FamT 0 Rad (p, q) (r, s))
  obtain ⟨hp : p < _, hq : q < _⟩ := mem_Pr.1 hi; obtain ⟨hr : r < _, hs : s < _⟩ := mem_Pr.1 hj
  --> hp : p < nB;  hq : q < nB;  hr : r < nB;  hs : s < nB
  have L {p t} (h : p < nB) (k : t ∈ range (hT (hrm p))) := (F_hrm _ (hml h) t (mem_range.1 k)).1.trans (F_orb p h).2.2.1
  --> L : ∀ {p t : ℕ}, p < nB → t ∈ range (hT (hrm p)) → hE (hrm p) t 0 + hE (hrm p) t 1 + hE (hrm p) t 2 = sL (shl p)
  have A {p} (h : p < nB) := (F_shl _ (shll h)).1
  --> A : ∀ {p : ℕ}, p < nB → 0.9 ≤ sA (shl p)
  have M {a b c d} (ha : a ∈ range (hT (hrm p))) (hb : b ∈ range (hT (hrm q))) (hc : c ∈ range (hT (hrm r))) (hd : d ∈ range (hT (hrm s))) :
      HI volume (fun x => sN (shl p)*sN (shl r)*(sN (shl q)*sN (shl s)) * (O2 x * (mon p a x.1 * mon q b x.2 * mon r c x.1 * mon s d x.2))) (Σ[k<sL (shl q)+sL (shl s)+1] Rad k (shl p) (shl q) (shl r) (shl s) *
        W3 (hE (hrm p) a 0+hE (hrm r) c 0) (hE (hrm q) b 0+hE (hrm s) d 0) (hE (hrm p) a 1+hE (hrm r) c 1) (hE (hrm q) b 1+hE (hrm s) d 1) (hE (hrm p) a 2+hE (hrm r) c 2) (hE (hrm q) b 2+hE (hrm s) d 2) k) := by
    have P {t k} (ht : t ∈ range (nO+1)) (hk : k ∈ range 2) : 0 < sA (shl q)+sA (shl s)+oA t k ∧ 0 < sA (shl p)+sA (shl r)+oA t k - oD t k^2/(sA (shl q)+sA (shl s)+oA t k) := by
      have := F_oB t (mem_range.1 ht); have := A hp; have := A hq; have := A hr; have := A hs
      --> this✝³ : -0.6 ≤ oB t;  this✝² : 0.9 ≤ sA (shl p);  this✝¹ : 0.9 ≤ sA (shl q)
      --> this✝ : 0.9 ≤ sA (shl r);  this : 0.9 ≤ sA (shl s)
      have : 0 ≤ (k:ℝ) ∧ (k:ℝ) ≤ 1 := by simpa using hk
      have : |oD t k| < 1.8+oA t k := by rw [abs_lt, oD, oA]; /-> ⊢ -(1.8 + (oB t - ↑k / 2)) < oB t + ↑k / 2 ∧ oB t + ↑k / 2 < 1.8 + (oB t - ↑k / 2) -/ constructor <;> linarith
      have n := abs_nonneg (oD t k)
      --> n : 0 ≤ |oD t k|
      refine ⟨by linarith, ?_⟩
      --> ⊢ 0 < sA (shl p) + sA (shl r) + oA t k - oD t k ^ 2 / (sA (shl q) + sA (shl s) + oA t k)
      rw [sub_pos, div_lt_iff₀ (by linarith), ← sq_abs, sq]; /-> ⊢ |oD t k| * |oD t k| < (sA (shl p) + sA (shl r) + oA t k) * (sA (shl q) + sA (shl s) + oA t k) -/ exact mul_lt_mul'' (by linarith) (by linarith) n n
    have := L hp ha; have := L hq hb; have := L hr hc; have := L hs hd
    --> this✝² : hE (hrm p) a 0 + hE (hrm p) a 1 + hE (hrm p) a 2 = sL (shl p)
    --> this✝¹ : hE (hrm q) b 0 + hE (hrm q) b 1 + hE (hrm q) b 2 = sL (shl q)
    --> this✝ : hE (hrm r) c 0 + hE (hrm r) c 1 + hE (hrm r) c 2 = sL (shl r)
    --> this : hE (hrm s) d 0 + hE (hrm s) d 1 + hE (hrm s) d 2 = sL (shl s)
    refine ((HI.sum _ fun t ht => HI.sum _ fun k hk => (wick3 (P ht hk).1 (P ht hk).2 (fun i => hE (hrm p) a i+hE (hrm r) c i) (fun i => hE (hrm q) b i+hE (hrm s) d i)
      (l := sL (shl p)+sL (shl r)) (m := sL (shl q)+sL (shl s)) (by omega) (by omega)).cm (oC t*exp (-12.7896*k))).cm _).to (fun x => congrArg _ ?_) ?_
    --> x : V × V
    --> ⊢ ∑ i ∈ range (nO + 1), ∑ i_1 ∈ range 2, oC i * rexp (-12.7896 * ↑i_1) * ∏ d_1, x.1 d_1 ^ (hE (hrm p) a ↑d_1 + hE (hrm r) c ↑d_1) * x.2 d_1 ^ (hE (hrm q) b ↑d_1 + hE (hrm s) d ↑d_1) * rexp (-(sA (shl p) + sA (shl r) + oA i i_1) * x.1 d_1 ^ 2 - (sA (shl q) + sA (shl s) + oA i i_1) * x.2 d_1 ^ 2 + 2 * oD i i_1 * x.1 d_1 * x.2 d_1) = O2 x * …
    · rw [O2, show 1+pe x.1 x.2 = Σ[k<2] pe x.1 x.2^k by simp [add_comm], O1, sum_mul_sum]
      --> ⊢ … = (∑ i ∈ range (nO + 1), ∑ j ∈ range 2, oC i * gs (oB i) (rr (x.1 - x.2)) * pe x.1 x.2 ^ j) * …
      simp only [sum_mul]; refine pull0 fun t _ => pull0 fun k _ => ?_
      --> t : ℕ;  x✝¹ : t ∈ range (nO + 1);  k : ℕ;  x✝ : k ∈ range 2
      --> ⊢ oC t * rexp (-12.7896 * ↑k) * ∏ d_1, … * rexp (-(sA (shl p) + sA (shl r) + oA t k) * x.1 d_1 ^ 2 - (sA (shl q) + sA (shl s) + oA t k) * x.2 d_1 ^ 2 + 2 * oD t k * x.1 d_1 * x.2 d_1) = oC t * gs (oB t) (rr (x.1 - x.2)) * pe x.1 x.2 ^ k * …
      have G {c P a b d e x y z w u v s t : ℝ} (h : P = a*b*d*e) (k : x+y = z+w+u+v+s+t) : c*exp x*(P*exp y) = c*exp z*exp w*(a*exp u*(b*exp v)*(d*exp s)*(e*exp t)) := by
        have := congrArg exp k; simp only [exp_add] at this; rw [h]; /-> this : rexp x * rexp y = rexp z * rexp w * rexp u * rexp v * rexp s * rexp t  ⊢ c * rexp x * (a * b * d * e * rexp y) = … -/ linear_combination c*a*b*d*e*this
      simp only [mon, prod_mul_distrib, gs, pe, ← exp_nat_mul, ← exp_sum]
      apply G <;> simp only [Fin.prod_univ_three, Fin.sum_univ_three, rr_sq, oA, oD, Pi.sub_apply] <;> ring
    · simp only [Rad, rd1, oc3, mul_sum, sum_mul]; exact pull2 fun _ _ => pull0 fun _ _ => pull0 fun _ _ => by ring
  refine (HI.sum _ fun a ha => (HI.sum _ fun b hb => (HI.sum _ fun c hc => (HI.sum _ fun d hd => (M ha hb hc hd).cm (hC (hrm s) d)).cm (hC (hrm r) c)).cm (hC (hrm q) b)).cm (hC (hrm p) a)).to (fun x => ?_) ?_
  --> x : V × V
  --> ⊢ ∑ i ∈ range (hT (hrm p)), hC (hrm p) i * ∑ i_1 ∈ range (hT (hrm q)), hC (hrm q) i_1 * ∑ i_2 ∈ range (hT (hrm r)), hC (hrm r) i_2 * ∑ i_3 ∈ range (hT (hrm s)), hC (hrm s) i_3 * (sN (shl p) * sN (shl r) * (sN (shl q) * sN (shl s)) * (O2 x * (mon p i x.1 * mon q i_1 x.2 * mon r i_2 x.1 * mon s i_3 x.2))) = …
  · simp only [ell]; /-> ⊢ … = O2 x * (((∑ x_1 ∈ range (hT (hrm p)), sN (shl p) * hC (hrm p) x_1 * mon p x_1 x.1) * ∑ x_1 ∈ range (hT (hrm q)), sN (shl q) * hC (hrm q) x_1 * mon q x_1 x.2) * ((∑ x_1 ∈ range (hT (hrm r)), sN (shl r) * hC (hrm r) x_1 * mon r x_1 x.1) * ∑ x_1 ∈ range (hT (hrm s)), sN (shl s) * hC (hrm s) x_1 * mon s x_1 x.2)) -/ sring
  · simp only [FamT, nK, AT, if_true, Ang]; sring
lemma bm_lT (c p) : BM (lT c p) := (BM.ind (ell_c p) cO_m cO_s).comp (by fun_prop)
lemma hi_SS {p q} (a : p < nB) (b : q < nB) : HI (volume.restrict cO) (fun x => ell p x * ell q x) (SS p q) := by
  refine HI.bil (fun s _ t _ => ?_) _ _
  --> s : ℕ;  x✝¹ : s ∈ range (hT (hrm p));  t : ℕ;  x✝ : t ∈ range (hT (hrm q))
  --> ⊢ HI (volume.restrict cO) (fun x => mon p s x * mon q t x) (∏ d ∈ range 3, if (hE (hrm p) s d + hE (hrm q) t d) % 2 = 0 then TMo (shl p) (shl q) (hE (hrm p) s d + hE (hrm q) t d) else 0)
  have this (k) : HI (volume.restrict (.Ioo (-2.92) 2.92)) (fun x => x^k * gs (sA (shl p)+sA (shl q)) (x-0)) (if k%2 = 0 then TMo (shl p) (shl q) k else 0) := by
    refine ⟨(Continuous.integrableOn_Icc (by fun_prop)).mono_set Set.Ioo_subset_Icc_self, ?_⟩
    --> ⊢ ∫ (x : ℝ) in Set.Ioo (-2.92) 2.92, … = if k % 2 = 0 then TMo (shl p) (shl q) k else 0
    rw [← integral_Ioc_eq_integral_Ioo, ← intervalIntegral.integral_of_le (by norm_num)]
    --> ⊢ ∫ (x : ℝ) in -2.92..2.92, … = …
    split_ifs with h
    --> h : k % 2 = 0
    --> ⊢ ∫ (x : ℝ) in -2.92..2.92, x ^ k * gs (sA (shl p) + sA (shl q)) (x - 0) = TMo (shl p) (shl q) k
    · exact (mI_rec (by linarith [(F_shl _ (shll a)).1, (F_shl _ (shll b)).1]) (fun k => by rw [TMo]) k).symm
    --> h : ¬k % 2 = 0  ⊢ ∫ (x : ℝ) in -2.92..2.92, x ^ k * gs (sA (shl p) + sA (shl q)) (x - 0) = 0
    have := intervalIntegral.integral_comp_neg (a := -2.92) (b := 2.92) fun x => x^k * gs (sA (shl p)+sA (shl q)) x
    --> this : ∫ (x : ℝ) in -2.92..2.92, (-x) ^ k * gs (sA (shl p) + sA (shl q)) (-x) = ∫ (x : ℝ) in -2.92..- -2.92, x ^ k * gs (sA (shl p) + sA (shl q)) x
    simp [(Nat.odd_iff.2 (by omega : k%2 = 1)).neg_pow] at this ⊢; /-> this : -∫ (x : ℝ) in -2.92..2.92, … = ∫ (x : ℝ) in -2.92..2.92, x ^ k * gs (sA (shl p) + sA (shl q)) x  ⊢ ∫ (x : ℝ) in -2.92..2.92, x ^ k * gs (sA (shl p) + sA (shl q)) x = 0 -/ linarith
  rw [prod_range, cO, volume_pi, Measure.restrict_pi_pi]
  --> ⊢ HI (Measure.pi fun i => volume.restrict (Set.Ioo (-2.92) 2.92)) (fun x => mon p s x * mon q t x) (∏ i, if (hE (hrm p) s ↑i + hE (hrm q) t ↑i) % 2 = 0 then TMo (shl p) (shl q) (hE (hrm p) s ↑i + hE (hrm q) t ↑i) else 0)
  exact (HI.pi fun d => this _).to (fun x => by simp only [mon, sub_zero, gs_add, Fin.prod_univ_three]; ring) rfl
lemma lT_sup (c) : ∀ᶠ R in atTop, ∀ p x, R ≤ ‖x‖ → lT c p x = 0 := by
  obtain ⟨C, h⟩ := (isCompact_Icc.isBounded.subset cO_s).exists_norm_le
  --> C : ℝ;  h : ∀ x ∈ cO, ‖x‖ ≤ C
  exact (eventually_gt_atTop (C+‖c‖)).mono fun R k p x l => Set.indicator_of_notMem (fun m => by linarith [h _ m, norm_sub_norm_le x c]) _
lemma site (c) : Site nB CC Csite (lT c) (wS c) := by
  have op (x) : 0 < O2 x := by linarith [O2_pos x]
  have wb : BM (wS c) := by
    refine BM.comp ⟨.indicator (by unfold O2 O1 pe gs; fun_prop) (cO_m.prod cO_m), 1/(2*1e-6), fun x => (norm_indicator_le_norm_self (E := ℝ) _ x).trans ?_⟩ (by fun_prop)
    --> x : V × V  ⊢ ‖1 / (2 * O2 x)‖ ≤ 1 / (2 * 1e-6)
    have := op x
    --> this : 0 < O2 x
    grw [norm_of_nonneg (by positivity), ← O2_pos]
  refine ⟨bm_lT c, wb, (lT_sup c).mono fun R hR n F hF o => le_trans (site_alg ?_) (two_body _ hF (bm_lT c) wb fun G hG => ?_)⟩
  --> R : ℝ;  hR : ∀ (p : ℕ) (x : V), R ≤ ‖x‖ → lT c p x = 0;  n : ℕ;  F : List XS → ℝ;  hF : St F
  --> o : ip (sm (nu R)) (n + 2) F F = 1
  --> ⊢ PQG Pr SS (fun p q => R1 (nu R) n F (lT c p) (lT c q)) (R2 (nu R) n F (lT c))
  · have S {p q} (a : p < nB) (b : q < nB) : ov (nu R) (lT c p) (lT c q) = SS p q := by
      rw [ov, nu_eq (by simp +contextual [hR]), ← (hi_SS a b).e, ← integral_indicator cO_m, ← integral_sub_right_eq_self (cO.indicator _) c, Set.indicator_mul]; /-> ⊢ ∫ (x : V), lT c p x * lT c q x = ∫ (x : V), (fun i => cO.indicator (ell p) i * cO.indicator (ell q) i) (x - c) ∂volume -/ rfl
    have := pqg _ hF o (bm_lT c) Pr
    --> this : PQG Pr (fun p q => ov (nu R) (lT c p) (lT c q)) (fun p q => R1 (nu R) n F (lT c p) (lT c q)) (R2 (nu R) n F (lT c))
    simpa +contextual only [PQG, dot4, mem_Pr, S, fun i h => (mem_Pr (i := i)).1 h] using this
  --> R : ℝ;  hR : ∀ (p : ℕ) (x : V), R ≤ ‖x‖ → lT c p x = 0;  n : ℕ;  F : List XS → ℝ;  hF : St F
  --> o : ip (sm (nu R)) (n + 2) F F = 1;  G : V × V → ℝ;  hG : BM G
  --> ⊢ (qf Pr WT fun i => ∫ (x : V × V), lT c i.1 x.1 * lT c i.2 x.2 * G x ∂(nu R).prod (nu R)) ≤ ∫ (x : V × V), wS c x * G x ^ 2 ∂(nu R).prod (nu R)
  obtain ⟨t, ht⟩ := bazley fun i => ∫ x, lT c i.1 x.1 * lT c i.2 x.2 * G x ∂(nu R).prod (nu R)
  --> t : NN → ℝ
  --> ht : (qf Pr WT fun i => ∫ (x : V × V), lT c i.1 x.1 * lT c i.2 x.2 * G x ∂(nu R).prod (nu R)) ≤ ∑ p ∈ Pr, t p * ∫ (x : V × V), lT c p.1 x.1 * lT c p.2 x.2 * G x ∂(nu R).prod (nu R) - 1 / 2 * qf Pr (FamT 0 Rad) t
  have A := (HI.wsq hi_O2 t).sh (c,c)
  --> A : HI volume (fun x => O2 (x - (c, c)) * (∑ i ∈ Pr, t i * (ell i.1 (x - (c, c)).1 * ell i.2 (x - (c, c)).2)) ^ 2) (qf Pr (FamT 0 Rad) t)
  have le : (nu R).prod (nu R) ≤ volume := by rw [nu, Measure.prod_restrict]; /-> ⊢ (volume.prod volume).restrict (Metric.ball 0 R ×ˢ Metric.ball 0 R) ≤ volume -/ exact Measure.restrict_le_self
  grw [ht, ← A.e, ← integral_mono_measure le (.of_forall fun x => mul_nonneg (op _).le (sq_nonneg _)) A.i]
  --> ⊢ ∑ p ∈ Pr, t p * ∫ (x : V × V), lT c p.1 x.1 * lT c p.2 x.2 * G x ∂(nu R).prod (nu R) - 1 / 2 * ∫ (a : V × V), O2 (a - (c, c)) * (∑ i ∈ Pr, t i * (ell i.1 (a - (c, c)).1 * ell i.2 (a - (c, c)).2)) ^ 2 ∂(nu R).prod (nu R) ≤ …
  refine HI.le (.sub (.sum _ fun i _ => (((((bm_lT c _).comp measurable_fst).mul ((bm_lT c _).comp measurable_snd)).mul hG).hi _).cm _) ((hI (A.i.mono_measure le)).cm _)) ((wb.mul hG.sq).hi _) fun x => ?_
  --> x : V × V
  --> ⊢ ∑ i ∈ Pr, t i * (lT c i.1 x.1 * lT c i.2 x.2 * G x) - 1 / 2 * (O2 (x - (c, c)) * (∑ i ∈ Pr, t i * (ell i.1 (x - (c, c)).1 * ell i.2 (x - (c, c)).2)) ^ 2) ≤ wS c x * G x ^ 2
  simp only [← mul_assoc _ _ (G x), ← sum_mul]
  --> ⊢ (∑ i ∈ Pr, t i * (lT c i.1 x.1 * lT c i.2 x.2)) * G x - … ≤ wS c x * G x ^ 2
  have e (p q) : lT c p x.1 * lT c q x.2 = (cO ×ˢ cO).indicator (fun x => ell p x.1 * ell q x.2) (x-(c,c)) := by
    by_cases a : x.1-c ∈ cO <;> by_cases b : x.2-c ∈ cO <;> simp [lT, Set.indicator, a, b]
  simp only [e, wS]; generalize x-(c,c) = y; have := op y
  --> y : V × V;  this : 0 < O2 y
  --> ⊢ (∑ x ∈ Pr, t x * (cO ×ˢ cO).indicator (fun x_1 => ell x.1 x_1.1 * ell x.2 x_1.2) y) * G x - 1 / 2 * (O2 y * (∑ i ∈ Pr, t i * (ell i.1 y.1 * ell i.2 y.2)) ^ 2) ≤ (cO ×ˢ cO).indicator (fun x => 1 / (2 * O2 x)) y * G x ^ 2
  by_cases h : y ∈ cO ×ˢ cO
  --> h : y ∈ cO ×ˢ cO
  · simp only [Set.indicator_of_mem h]; generalize (∑ i ∈ Pr, _ : ℝ) = s
    --> s : ℝ  ⊢ s * G x - 1 / 2 * (O2 y * s ^ 2) ≤ 1 / (2 * O2 y) * G x ^ 2
    field_simp; /-> ⊢ s * O2 y * (G x * 2 - s * O2 y) ≤ G x ^ 2 -/ linarith [sq_nonneg (G x-O2 y*s)]
  --> h : y ∉ cO ×ˢ cO
  · simp [Set.indicator_of_notMem h]; /-> ⊢ 0 ≤ O2 y * (∑ i ∈ Pr, t i * (ell i.1 y.1 * ell i.2 y.2)) ^ 2 -/ positivity

end Z
end

/-! ## BB -/
noncomputable section open MeasureTheory Finset Real Filter Topology Numerics set_option maxHeartbeats 1000000 set_option autoImplicit false namespace Z
def Rq (f : ℕ) : ℕ → Polynomial ℝ
  | 0 => 1
  | n+1 => .C (ru f n) * Rq f n + .C (rv f n) * (.X * Rq f n) - .C (rww f n) * Rq f (n-1)
def Rp (f n) (x : ℝ) := (Rq f n).eval x
lemma Rp_eq (f n x) : Rp f n x = Σ[k<n+1] pco f n k * x^k := by
  have this (n) : ∀ k, (Rq f n).coeff k = pco f n k ∧ (n < k → pco f n k = 0) := by
    induction n using Rq.induct with
    --> ⊢ ∀ (k : ℕ), (Rq f 0).coeff k = pco f 0 k ∧ (0 < k → pco f 0 k = 0)
    | case1 => intro k; rw [pco]; simp [Rq, Polynomial.coeff_one, dl]; /-> k : ℕ  ⊢ 0 < k → ¬k = 0 -/ omega
    | case2 n a b =>
      --> a : ∀ (k : ℕ), (Rq f n).coeff k = pco f n k ∧ (n < k → pco f n k = 0)
      --> b : ∀ (k : ℕ), (Rq f (n - 1)).coeff k = pco f (n - 1) k ∧ (n - 1 < k → pco f (n - 1) k = 0)
      --> ⊢ ∀ (k : ℕ), (Rq f n.succ).coeff k = pco f n.succ k ∧ (n.succ < k → pco f n.succ k = 0)
      intro k; rw [pco]; constructor
      --> k : ℕ
      --> ⊢ (Rq f n.succ).coeff k = if n.succ = 0 then dl k 0 else (ru f (n.succ - 1) * pco f (n.succ - 1) k + rv f (n.succ - 1) * if k = 0 then 0 else pco f (n.succ - 1) (k - 1)) - rww f (n.succ - 1) * pco f (n.succ - 2) k
      · cases k <;> simp [Rq, (a _).1, (b _).1]
      --> k : ℕ
      --> ⊢ n.succ < k → (if n.succ = 0 then dl k 0 else (ru f (n.succ - 1) * pco f (n.succ - 1) k + rv f (n.succ - 1) * if k = 0 then 0 else pco f (n.succ - 1) (k - 1)) - rww f (n.succ - 1) * pco f (n.succ - 2) k) = 0
      · intro h; /-> h : n.succ < k -/ simp [(a k).2 (by omega), (a (k-1)).2 (by omega), (b k).2 (by omega)]
  simp only [← (this n _).1]
  --> ⊢ Rp f n x = ∑ x_1 ∈ range (n + 1), (Rq f n).coeff x_1 * x ^ x_1
  exact Polynomial.eval_eq_sum_range' (Nat.lt_succ_of_le (Polynomial.natDegree_le_iff_coeff_eq_zero.2 fun k h => (this n k).1.trans ((this n k).2 h))) _
lemma Rp_leg {f} (h : f < 5) (n x) : Rp f n x = Lg n (xi (bp f) (bp (f+1)) x) := by
  unfold Rp
  --> ⊢ Polynomial.eval x (Rq f n) = Lg n (xi (bp f) (bp (f + 1)) x)
  induction n using Rq.induct with
  --> ⊢ Polynomial.eval x (Rq f 0) = Lg 0 (xi (bp f) (bp (f + 1)) x)
  | case1 => simp [Rq, Lg]
  --> a : Polynomial.eval x (Rq f n) = Lg n (xi (bp f) (bp (f + 1)) x)
  --> b : Polynomial.eval x (Rq f (n - 1)) = Lg (n - 1) (xi (bp f) (bp (f + 1)) x)
  --> ⊢ Polynomial.eval x (Rq f n.succ) = Lg n.succ (xi (bp f) (bp (f + 1)) x)
  | case2 n a b => simp [Rq, Lg, a, b, ru, rv, rww, h, xi, hh]; ring
lemma Rp5 (n x) : Rp 5 n x = x^n ∧ Rp 6 n x = (2.92-x)^n := by
  unfold Rp
  --> ⊢ Polynomial.eval x (Rq 5 n) = x ^ n ∧ Polynomial.eval x (Rq 6 n) = (2.92 - x) ^ n
  induction n with
  --> ⊢ Polynomial.eval x (Rq 5 0) = x ^ 0 ∧ Polynomial.eval x (Rq 6 0) = (2.92 - x) ^ 0
  | zero => simp [Rq]
  --> a : Polynomial.eval x (Rq 5 n) = x ^ n ∧ Polynomial.eval x (Rq 6 n) = (2.92 - x) ^ n
  --> ⊢ Polynomial.eval x (Rq 5 (n + 1)) = x ^ (n + 1) ∧ Polynomial.eval x (Rq 6 (n + 1)) = (2.92 - x) ^ (n + 1)
  | succ n a => constructor <;> simp [Rq, a, ru, rv, rww] <;> ring
def Gs (t x) := Σ[j<tn t] tc t j * gs (ga (tg t j)) (x-gx (tg t j))
@[fun_prop] lemma Gs_c (t) : Continuous (Gs t) := by unfold Gs; /-> ⊢ Continuous fun x => ∑ j ∈ range (tn t), tc t j * gs (ga (tg t j)) (x - gx (tg t j)) -/ fun_prop
def lf (l x) := Rp (5+l/6%2) (l%6) x * Gs (76+l/6) x
def lF (t a) (x : V) := Σ[s<lN a] lC a s * ∏ d : Fin 3, lf (lI t a s d) (x d)
@[fun_prop] lemma lF_c (t a) : Continuous (lF t a) := by unfold lF lf Rp; /-> ⊢ Continuous fun x => ∑ s ∈ range (lN a), lC a s * ∏ d, Polynomial.eval (x d) (Rq (5 + lI t a s ↑d / 6 % 2) (lI t a s ↑d % 6)) * Gs (76 + lI t a s ↑d / 6) (x d) -/ fun_prop
def Ub (p n) (x : V) := Σ[s<n] uw s * ∏ d : Fin 3, Gs (ts p d s) (x d)
@[fun_prop] lemma Ub_c (t a) : Continuous (Ub t a) := by unfold Ub; /-> ⊢ Continuous fun x => ∑ s ∈ range a, uw s * ∏ d, Gs (ts t (↑d) s) (x d) -/ fun_prop
abbrev N3 := Fin 3 → ℕ
def fk (f : ℕ) : Fin 3 := ⟨f%3, by omega⟩
def Wv (a) (I : N3) := ∏ d : Fin 3, vec a d (I d)
def XF (N) (v : V → ℝ) (a) := ∑ I ∈ cube N, Wv a I * cf v (if fc a < 6 then Function.update I (fk (fc a)) (22+fc a/3) else I)
def XX (t) (v : V → ℝ) (a) := sg t a * XF (bN (cl (pt t))) v a + ∫ x, lF t a x * v x ∂mB 3
def Bq (t a) (I : N3) := Σ[s<lN a] lC a s * ∏ d : Fin 3, LP (lI t a s d) (I d)
def IE (c) (E : N3) := (cube (bN c)).filter (el ∘ · = E)
lemma mem_IE {c E I} : I ∈ IE c E ↔ ∀ d, I d < bN c ∧ el (I d) = E d := by simp [IE, funext_iff, forall_and]
lemma cl2 (p) : cl p < 2 := by unfold cl; omega
lemma al3 {p : Fin 3 → Prop} : (∀ d, p d) ↔ p 0 ∧ p 1 ∧ p 2 := by simp [Fin.forall_fin_succ]
lemma upd3 (a b c i : ℕ) : Function.update ![a,b,c] 0 i = ![i,b,c] ∧ Function.update ![a,b,c] 1 i = ![a,i,c] ∧ Function.update ![a,b,c] 2 i = ![a,b,i] := by simp [funext_iff, al3]
variable [HF] {c e t u : ℕ}
lemma Gs75 (x) : Gs 75 x = 1 := by simp [Gs, F_g1, gs]
lemma hi_MM (he : e < 5) (ht : t < nT) (hu : u < nT) (k : ℕ) : HI (me e) (fun x => x^k * (Gs t x * Gs u x)) (MM t u e k) := by
  have A {g h} (a : 0 ≤ ga g) (b : 0 ≤ ga h) : HI (me e) (fun x => x^k * (gs (ga g) (x-gx g) * gs (ga h) (x-gx h))) ((if ga g+ga h ≠ 0 then gs (ga g*ga h/(ga g+ga h)) (gx g-gx h) else 1) * GM e g h k) := by
    refine ⟨(hc _ _).i, ?_⟩
    --> ⊢ ∫ (x : ℝ), … ∂me e = … * GM e g h k
    rw [me, mab, integral_Icc_eq_integral_Ioc, ← intervalIntegral.integral_of_le (F_bp e he).le]
    --> ⊢ ∫ (x : ℝ) in bp e..bp (e + 1), … = …
    split_ifs with z
    --> z : ga g + ga h ≠ 0  ⊢ … = … * GM e g h k
    · rw [mI_rec (T := GM e g h) ((add_nonneg a b).lt_of_ne' z) fun k => by rw [GM]; /-> ⊢ (if ga g + ga h = 0 then (bp (e + 1) ^ (k + 1) - bp e ^ (k + 1)) / (↑k + 1) else if k = 0 then gM0 e g h else gP g h * GM e g h (k - 1) + (↑(k - 1) * GM e g h (k - 2) - bpp (e + 1) (k - 1) * gE (e + 1) g h + bpp e (k - 1) * gE e g h) / (2 * gA g h)) = if k = 0 then mI0 (ga g + ga h) ?m.277 ?m.278 ?m.279 else mIS (ga g + ga h) ?m.277 ?m.278 ?m.279 (k - 1) (GM e g h (k - 1)) (GM e g h (k - 2)) -/ exact if_neg z]
      --> ⊢ … = … * mI (ga g + ga h) (gP g h) (bp e) (bp (e + 1)) k
      simp only [gs_mul z, mI, gP, gA, mul_left_comm (_^k), intervalIntegral.integral_const_mul]
    --> z : ¬ga g + ga h ≠ 0
    --> ⊢ ∫ (x : ℝ) in bp e..bp (e + 1), x ^ k * (gs (ga g) (x - gx g) * gs (ga h) (x - gx h)) = 1 * GM e g h k
    · rw [not_not, add_eq_zero_iff_of_nonneg a b] at z; rw [GM]; /-> z : ga g = 0 ∧ ga h = 0  ⊢ … = 1 * if ga g + ga h = 0 then (bp (e + 1) ^ (k + 1) - bp e ^ (k + 1)) / (↑k + 1) else if k = 0 then gM0 e g h else gP g h * GM e g h (k - 1) + (↑(k - 1) * GM e g h (k - 2) - bpp (e + 1) (k - 1) * gE (e + 1) g h + bpp e (k - 1) * gE e g h) / (2 * gA g h) -/ simp [z, gs]
  refine (HI.sum _ fun i a => HI.sum _ fun j b => (A (F_ga t ht i (mem_range.1 a)).1 (F_ga u hu j (mem_range.1 b)).1).cm (tc t i*tc u j)).to (fun x => by unfold Gs; sring) (by unfold MM gF; sum_perm)
lemma hi_IP (he : e < 5) (ht : t < nT) (hu : u < nT) (f n g m) : HI (me e) (fun x => Rp f n x * Gs t x * (Rp g m x * Gs u x)) (IP e f n t g m u) :=
  HI.to (.sum _ fun _ _ => .cm (.sum _ fun _ _ => (hi_MM he ht hu _).cm _) _ : HI _ _ (IP e f n t g m u)) (fun x => by simp only [Rp_eq]; sring) rfl
lemma Pb_eq (c2 : c < 2) {i} (h : i < bN c) (x) : Pb i x = nb i * Rp (el i) (dg i) x := by
  rw [Rp_leg (F_el c c2 i h).1, Pb, if_pos (lt22 c2 h)]; /-> ⊢ Le (bp (el i)) (bp (el i + 1)) (dg i) x = nb i * Lg (dg i) (xi (bp (el i)) (bp (el i + 1)) x) -/ rfl
lemma hi_U2 (c2 : c < 2) {i j} (a : i < bN c ∧ el i = e) (b : j < bN c ∧ el j = e) (ht : t < nT) (hu : u < nT) : HI (me e) (fun x => Gs t x * Pb i x * (Gs u x * Pb j x)) (U2 i j t u) := by
  rw [U2, if_pos (by omega), ← a.2]
  --> ⊢ HI (me (el i)) … (nb i * nb j * IP (el i) (el i) (dg i) t (el j) (dg j) u)
  exact ((hi_IP (F_el c c2 i a.1).1 ht hu _ _ _ _).cm _).to (fun x => by rw [Pb_eq c2 a.1, Pb_eq c2 b.1]; ring) rfl
lemma t75 : 75 < nT := by unfold nT; /-> ⊢ 75 < 76 + 2 * nS -/ omega
lemma ts_lt {s} (h : s < 75) (p d) : ts p d s < nT := by unfold nT ts; /-> ⊢ (3 * (s / 3) + if s % 3 = 2 then 2 else (s % 3 + tb (2 * p) d) % 2) < 76 + 2 * nS -/ split_ifs <;> omega
lemma lI_lt {s a} (h : s ∈ range (lN a)) (t d) : 76+lI t a s d/6 < nT := by
  have : a < 2*nB := by by_contra k; /-> k : ¬a < 2 * nB  ⊢ False -/ simp [lN, k] at h
  have := shll (Nat.mod_lt a (by omega)); unfold lI nT; /-> this : shl (a % nB) < nS  ⊢ 76 + ((2 * shl (a % nB) + (tb t d + a / nB) % 2) * 6 + hE (hrm (a % nB)) s d % 6) / 6 < 76 + 2 * nS -/ omega
lemma hi_Bq (c2 : c < 2) {E I} (h : I ∈ IE c E) (t a) : HI (mE E) (fun x => PI I x * lF t a x) (Bq t a I) := by
  refine HI.to (.sum _ fun s hs => .cm (.pi (f := fun d x => Pb (I d) x * lf (lI t a s d) x) fun d => ?_) _ : HI _ _ (Bq t a I)) (fun x => by simp only [prod_mul_distrib, PI, lF]; sring) rfl
  --> s : ℕ;  hs : s ∈ range (lN a);  d : Fin 3
  --> ⊢ HI (me (E d)) (fun x => Pb (I d) x * lf (lI t a s ↑d) x) (LP (lI t a s ↑d) (I d))
  obtain ⟨a, b⟩ := mem_IE.1 h d
  --> hs : s ∈ range (lN a✝);  a : I d < bN c;  b : el (I d) = E d
  --> ⊢ HI (me (E d)) (fun x => Pb (I d) x * lf (lI t a✝ s ↑d) x) (LP (lI t a✝ s ↑d) (I d))
  rw [← b, LP]; /-> ⊢ HI (me (el (I d))) … (nb (I d) * IP (el (I d)) (el (I d)) (dg (I d)) 75 (5 + lI t a✝ s ↑d / 6 % 2) (lI t a✝ s ↑d % 6) (76 + lI t a✝ s ↑d / 6)) -/ exact ((hi_IP (F_el c c2 _ a).1 t75 (lI_lt hs _ _) _ _ _ _).cm _).to (fun x => by rw [Pb_eq c2 a, Gs75, lf]; ring) rfl
lemma Pb_o (c2 : c < 2) {i j} (a : i < bN c ∧ el i = e) (b : j < bN c ∧ el j = e) : HI (me e) (fun x => Pb i x * Pb j x) (if i = j then 1 else 0) := by
  have x := F_el c c2 i a.1; have y := F_el c c2 j b.1
  --> x : el i < 5 ∧ dg i < nd c (el i) ∧ bx (el i) (dg i) = i
  --> y : el j < 5 ∧ dg j < nd c (el j) ∧ bx (el j) (dg j) = j
  simp only [Pb, lt22 c2 a.1, lt22 c2 b.1, if_true, a.2, b.2] at x y ⊢
  --> x : e < 5 ∧ dg i < nd c e ∧ bx e (dg i) = i;  y : e < 5 ∧ dg j < nd c e ∧ bx e (dg j) = j
  --> ⊢ HI (me e) (fun x => Le (bp e) (bp (e + 1)) (dg i) x * Le (bp e) (bp (e + 1)) (dg j) x) (if i = j then 1 else 0)
  exact (Le_o (F_bp e x.1) _ _).to (fun _ => rfl) (if_congr (by grind) rfl rfl)
lemma uw_nn {s} (h : s < 75) : 0 ≤ uw s := by have := F_al (s/3) (by omega); unfold uw; /-> this : 0.1 ≤ al (s / 3) ∧ 0 ≤ aw 1 (s / 3) ∧ aw 1 (s / 3) ≤ aw 0 (s / 3)  ⊢ 0 ≤ if s % 3 = 2 then aw 1 (s / 3) else aw 0 (s / 3) - aw 1 (s / 3) -/ split_ifs <;> linarith
lemma Gs_nn (h : t < nT) (x) : 0 ≤ Gs t x := rn fun j k => mul_nonneg (F_ga t h j k).2 gs_nn
lemma Ub_le (p) (E : N3) {n} (h : n ≤ 75) : ∀ᵐ x ∂mE E, Ub p 75 x ≤ Ub p n x + umx p (E 0) (E 1) (E 2) n ∧ Ub p n x + umx p (E 0) (E 1) (E 2) n ≤ umx p (E 0) (E 1) (E 2) 0 := by
  simp only [mE, me, mab, ← Measure.restrict_pi_pi]
  --> ⊢ ∀ᵐ (x : V) ∂(Measure.pi fun i => volume).restrict (Set.univ.pi fun i => Set.Icc (bp (E i)) (bp (E i + 1))), …
  refine ae_restrict_of_forall_mem (.univ_pi fun _ => measurableSet_Icc) fun x hx => ?_
  --> x : Fin 3 → ℝ;  hx : x ∈ Set.univ.pi fun x => Set.Icc (bp (E x)) (bp (E x + 1))
  have A (s) (h : s < 75) : uw s * ∏ d : Fin 3, Gs (ts p d s) (x d) ≤ uw s * ∏ d : Fin 3, gmx (E d) (ts p d s) :=
    mul_le_mul_of_nonneg_left (prod_le_prod (fun _ _ => Gs_nn (ts_lt h _ _) _) fun d _ => rl fun j k => by
      --> s : ℕ;  h : s < 75;  d : Fin 3;  x✝ : d ∈ univ;  j : ℕ;  k : j < tn (ts p (↑d) s)
      --> ⊢ tc (ts p (↑d) s) j * gs (ga (tg (ts p (↑d) s) j)) (x d - gx (tg (ts p (↑d) s) j)) ≤ tc (ts p (↑d) s) j * gs (ga (tg (ts p (↑d) s) j)) (max 0 (max (bp (E d) - gx (tg (ts p (↑d) s) j)) (gx (tg (ts p (↑d) s) j) - bp (E d + 1))))
      obtain ⟨a, b⟩ := F_ga _ (ts_lt h p d) j k; obtain ⟨c, e⟩ := hx d trivial
      --> a : 0 ≤ ga (tg (ts p (↑d) s) j);  b : 0 ≤ tc (ts p (↑d) s) j;  c : bp (E d) ≤ x d
      --> e : x d ≤ bp (E d + 1)
      refine mul_le_mul_of_nonneg_left (gs_le a (sq_le_sq.2 ?_)) b; clear * - c e; grind) (uw_nn h)
  have e := sum_range_add (fun s => uw s * ∏ d : Fin 3, Gs (ts p d s) (x d)) n (75-n)
  --> e : ∑ x_1 ∈ range (n + (75 - n)), uw x_1 * ∏ d, Gs (ts p (↑d) x_1) (x d) = ∑ x_1 ∈ range n, uw x_1 * ∏ d, Gs (ts p (↑d) x_1) (x d) + ∑ x_1 ∈ range (75 - n), uw (n + x_1) * ∏ d, Gs (ts p (↑d) (n + x_1)) (x d)
  have f := sum_range_add (fun s => uw s * ∏ d : Fin 3, gmx (E d) (ts p d s)) n (75-n)
  --> f : ∑ x ∈ range (n + (75 - n)), uw x * ∏ d, gmx (E d) (ts p (↑d) x) = ∑ x ∈ range n, uw x * ∏ d, gmx (E d) (ts p (↑d) x) + ∑ x ∈ range (75 - n), uw (n + x) * ∏ d, gmx (E d) (ts p (↑d) (n + x))
  have a := rl (n := n) fun s _ => A s (by omega); have b := rl (n := 75-n) fun s _ => A (n+s) (by omega)
  --> a : ∑ i ∈ range n, uw i * ∏ d, Gs (ts p (↑d) i) (x d) ≤ ∑ i ∈ range n, uw i * ∏ d, gmx (E d) (ts p (↑d) i)
  --> b : ∑ i ∈ range (75 - n), uw (n + i) * ∏ d, Gs (ts p (↑d) (n + i)) (x d) ≤ ∑ i ∈ range (75 - n), uw (n + i) * ∏ d, gmx (E d) (ts p (↑d) (n + i))
  simp only [Nat.add_sub_cancel' h, Ub, umx, Fin.prod_univ_three, zero_add, Nat.sub_zero, Fin.val_zero, Fin.val_one, Fin.val_two] at e f a b ⊢
  --> e : ∑ x_1 ∈ range 75, uw x_1 * (Gs (ts p 0 x_1) (x 0) * Gs (ts p 1 x_1) (x 1) * Gs (ts p 2 x_1) (x 2)) = ∑ x_1 ∈ range n, uw x_1 * (Gs (ts p 0 x_1) (x 0) * Gs (ts p 1 x_1) (x 1) * Gs (ts p 2 x_1) (x 2)) + ∑ x_1 ∈ range (75 - n), uw (n + x_1) * (Gs (ts p 0 (n + x_1)) (x 0) * Gs (ts p 1 (n + x_1)) (x 1) * Gs (ts p 2 (n + x_1)) (x 2))
  --> f : ∑ x ∈ range 75, uw x * (gmx (E 0) (ts p 0 x) * gmx (E 1) (ts p 1 x) * gmx (E 2) (ts p 2 x)) = ∑ x ∈ range n, uw x * (gmx (E 0) (ts p 0 x) * gmx (E 1) (ts p 1 x) * gmx (E 2) (ts p 2 x)) + ∑ x ∈ range (75 - n), uw (n + x) * (gmx (E 0) (ts p 0 (n + x)) * gmx (E 1) (ts p 1 (n + x)) * gmx (E 2) (ts p 2 (n + x)))
  --> a : ∑ x_1 ∈ range n, uw x_1 * (Gs (ts p 0 x_1) (x 0) * Gs (ts p 1 x_1) (x 1) * Gs (ts p 2 x_1) (x 2)) ≤ ∑ x ∈ range n, uw x * (gmx (E 0) (ts p 0 x) * gmx (E 1) (ts p 1 x) * gmx (E 2) (ts p 2 x))
  --> b : ∑ x_1 ∈ range (75 - n), uw (n + x_1) * (Gs (ts p 0 (n + x_1)) (x 0) * Gs (ts p 1 (n + x_1)) (x 1) * Gs (ts p 2 (n + x_1)) (x 2)) ≤ ∑ x ∈ range (75 - n), uw (n + x) * (gmx (E 0) (ts p 0 (n + x)) * gmx (E 1) (ts p 1 (n + x)) * gmx (E 2) (ts p 2 (n + x)))
  --> ⊢ (long)
  constructor <;> linarith
lemma elem {μ : Measure V} [CM μ] {s : Finset N3} (o : ∀ i ∈ s, ∀ j ∈ s, HI μ (fun x => PI i x * PI j x) (if i = j then 1 else 0)) {U W f v : V → ℝ} (cU : Continuous U) (cW : Continuous W) (cf : Continuous f) (cv : Continuous v)
    {x b : N3 → ℝ} {A B : N3 → N3 → ℝ} (hx : ∀ i ∈ s, HI μ (fun y => PI i y * v y) (x i)) (hb : ∀ i ∈ s, HI μ (fun y => PI i y * f y) (b i))
    (hA : ∀ i ∈ s, ∀ j ∈ s, HI μ (fun y => W y * PI i y * PI j y) (A i j)) (hB : ∀ i ∈ s, ∀ j ∈ s, HI μ (fun y => W y * PI i y * (W y * PI j y)) (B i j))
    {c m k w : ℝ} (h : ∀ᵐ y ∂μ, U y ≤ W y+c ∧ W y+c ≤ m) (p : 0 < w ∧ 0 < k) :
    (∫ y, (U y+mu1) * v y^2 + 2*(f y*v y) ∂μ) - 2 * ∑ i ∈ s, b i*x i - w * ((∫ y, f y^2 ∂μ) - ∑ i ∈ s, b i^2) ≤ (m+k+1/w) * ((∫ y, v y^2 ∂μ) - ∑ i ∈ s, x i^2) +
      qf s (fun i j => A i j + 1/k*(B i j - ∑ l ∈ s, A i l * A j l) + if i = j then c+mu1 else 0) x := by
  let P (y) := ∑ i ∈ s, x i * PI i y
  have cP : Continuous P := by unfold P; /-> ⊢ Continuous fun y => ∑ i ∈ s, x i * PI i y -/ fun_prop
  let a (l) := ∑ i ∈ s, A i l * x i
  have ha (l) (h : l ∈ s) : HI μ (fun y => PI l y * (W y*P y)) (a l) := (HI.sum s fun i k => (hA i k l h).cm (x i)).to (fun y => by unfold P; sring) (by unfold a; /-> l : N3;  h : l ∈ s  ⊢ ∑ i ∈ s, x i * A i l = ∑ i ∈ s, A i l * x i -/ sring)
  have h1 : HI μ (fun y => P y * (W y*P y)) (qf s A x) := (HI.sum s fun i k => (ha i k).cm (x i)).to (fun y => by unfold P; sring) (by unfold a qf; /-> ⊢ ∑ i ∈ s, x i * ∑ i_1 ∈ s, A i_1 i * x i_1 = ∑ i ∈ s, ∑ j ∈ s, x i * A i j * x j -/ sring)
  have h2 : HI μ (fun y => W y*P y * (W y*P y)) (qf s B x) := (HI.sq hB x).to (fun y => by unfold P; sring) rfl
  have rr := proj o hx hx (hc _ _) x x
  --> rr : HI μ (fun x_1 => (v x_1 - ∑ i ∈ s, x i * PI i x_1) * (v x_1 - ∑ i ∈ s, x i * PI i x_1)) (∫ (x : V), v x * v x ∂μ - ∑ i ∈ s, x i * x i + ∑ i ∈ s, (x i - x i) * (x i - x i))
  have := ((hc μ fun y => (U y+mu1) * v y^2 + 2*(f y*v y)).add (((proj o ha hx (hc _ _) a x).add (proj o hb hx (hc _ _) b x)).cm 2)).ae
    ((((rr.cm (m-c+k+1/w)).add ((proj o ha ha h2 a a).cm (1/k))).add (((proj o hb hb (hc _ _) b b).cm w).sub h1)).add
    ((((hc μ fun y => W y*P y*v y).add (hc μ fun y => f y*v y)).cm 2).add ((hc μ fun y => v y*v y).cm (c+mu1)))) (h.mono fun y h => by
      --> y : V;  h : U y ≤ W y + c ∧ W y + c ≤ m  ⊢ (long)
      rw [show ∑ i ∈ s, x i * PI i y = P y from rfl]; generalize W y*P y - _ = q; generalize f y - _ = r
      --> q r : ℝ
      --> ⊢ … + 2 * (q * (v y - P y) + r * (v y - P y)) ≤ (m - c + k + 1 / w) * ((v y - P y) * (v y - P y)) + 1 / k * (q * q) + (w * (r * r) - P y * (W y * P y)) + (2 * (W y * P y * v y + f y * v y) + (c + mu1) * (v y * v y))
      have Y {k : ℝ} (h : 0 < k) (a b) : 2*a*b ≤ k*a^2+1/k*b^2 := by field_simp; /-> ⊢ 2 * a * b * k ≤ a ^ 2 * k ^ 2 + b ^ 2 -/ linarith [sq_nonneg (k*a-b)]
      linarith [Y p.1 r (v y-P y), Y p.2 (v y-P y) q, mul_le_mul_of_nonneg_left h.1 (sq_nonneg (v y)), mul_le_mul_of_nonneg_left h.2 (sq_nonneg (v y-P y))])
  have n := mul_nonpos_of_nonpos_of_nonneg F_mu.1 (rr.nn fun _ => mul_self_nonneg _)
  --> n : mu1 * (∫ (x : V), v x * v x ∂μ - ∑ i ∈ s, x i * x i + ∑ i ∈ s, (x i - x i) * (x i - x i)) ≤ 0
  rw [qf_add, qf_add, qf_mul, qf_sub, qf_sum, qf_diag, ← mul_sum]; simp only [qf_one, sq]; simp only [a, sub_self, mul_zero, sum_const_zero, add_zero, sq] at this n
  --> n : mu1 * (∫ (x : V), v x * v x ∂μ - ∑ i ∈ s, x i * x i) ≤ 0
  --> ⊢ ∫ (y : V), (U y + mu1) * (v y * v y) + 2 * (f y * v y) ∂μ - 2 * ∑ i ∈ s, b i * x i - w * (∫ (y : V), f y * f y ∂μ - ∑ x ∈ s, b x * b x) ≤ (m + k + 1 / w) * (∫ (y : V), v y * v y ∂μ - ∑ x_1 ∈ s, x x_1 * x x_1) + (qf s A x + 1 / k * (qf s B x - ∑ x_1 ∈ s, (∑ i ∈ s, A i x_1 * x i) * ∑ i ∈ s, A i x_1 * x i) + (c + mu1) * ∑ x_1 ∈ s, x x_1 * x x_1)
  have e : ∑ l ∈ s, (∑ i ∈ s, A i l * x i) * x l = qf s A x := by unfold qf; /-> ⊢ ∑ l ∈ s, (∑ i ∈ s, A i l * x i) * x l = ∑ i ∈ s, ∑ j ∈ s, x i * A i j * x j -/ sring
  linarith
lemma tri_sq (n) (f : ℕ → ℝ) : (Σ[s<n] uw s * f s) * (Σ[s<n] uw s * f s) = Σ[s<n] uw s * f s * Σ[t<s+1] uw2 s t * f t := by
  induction n with
  --> ⊢ (∑ s ∈ range 0, uw s * f s) * ∑ s ∈ range 0, uw s * f s = ∑ s ∈ range 0, …
  | zero => simp
  | succ n ih =>
    --> ih : (∑ s ∈ range n, uw s * f s) * ∑ s ∈ range n, uw s * f s = ∑ s ∈ range n, uw s * f s * ∑ t ∈ range (s + 1), uw2 s t * f t
    --> ⊢ (∑ s ∈ range (n + 1), uw s * f s) * ∑ s ∈ range (n + 1), uw s * f s = ∑ s ∈ range (n + 1), …
    rw [sum_range_succ, sum_range_succ, ← ih, sum_range_succ, rc (f := fun t => uw2 n t * f t) fun t h => by rw [uw2, if_neg h.ne, mul_assoc], ← mul_sum, uw2, if_pos rfl]; /-> ⊢ (∑ x ∈ range n, uw x * f x + uw n * f n) * (∑ x ∈ range n, uw x * f x + uw n * f n) = (∑ s ∈ range n, uw s * f s) * ∑ s ∈ range n, uw s * f s + uw n * f n * (2 * ∑ i ∈ range n, uw i * f i + uw n * f n) -/ ring
def Pt2 (p) (I J : N3) := Pot2 p (I 0) (I 1) (I 2) (J 0) (J 1) (J 2)
def iW (c) (E : N3) := iw c (E 0) (E 1) (E 2)
def oW (c) (E : N3) := min (om c (E 0)) (min (om c (E 1)) (om c (E 2)))
lemma sum_IE (c2 : c < 2) (f : N3 → N3 → ℝ) : ∑ E ∈ cube 5, ∑ I ∈ IE c E, f E I = ∑ I ∈ cube (bN c), f (el ∘ I) I :=
  (pull0 fun E _ => pull0 fun I h => by rw [(mem_filter.1 h).2]).trans (sum_fiberwise_of_maps_to (g := (el ∘ ·)) (fun I h => mem_cube.2 fun d => (F_el c c2 _ (mem_cube.1 h d)).1) _)
lemma pot_le {p} (p4 : p < 4) {v f : V → ℝ} (cv : Continuous v) (cF : Continuous f) {b : N3 → ℝ} (hb : ∀ E, ∀ I ∈ IE (cl p) E, HI (mE E) (fun y => PI I y * f y) (b I)) :
    (∫ y, (Ub p 75 y+mu1) * v y^2 + 2*(f y*v y) ∂mB 3) - 2 * ∑ I ∈ cube (bN (cl p)), b I*cf v I - ((∑ E ∈ cube 5, iW (cl p) E * ∫ y, f y^2 ∂mE E) - ∑ I ∈ cube (bN (cl p)), iW (cl p) (el ∘ I) * b I ^2)
      ≤ RW (cl p) (oW (cl p)) v + qf (cube (bN (cl p))) (Pt2 p) (cf v) := by
  have c2 := cl2 p
  --> c2 : cl p < 2
  have A (E) (hE : E ∈ cube 5) : (∫ y, (Ub p 75 y+mu1) * v y^2 + 2*(f y*v y) ∂mE E) - 2 * ∑ I ∈ IE (cl p) E, b I*cf v I - iW (cl p) E * ((∫ y, f y^2 ∂mE E) - ∑ I ∈ IE (cl p) E, b I ^2)
      ≤ oW (cl p) E * ((∫ y, v y^2 ∂mE E) - ∑ I ∈ IE (cl p) E, cf v I ^2) + qf (IE (cl p) E) (Pt2 p) (cf v) := by
    rw [mem_cube] at hE
    --> hE : ∀ (d : Fin 3), E d < 5
    have n : nx (E 0) (E 1) (E 2) ≤ 75 := min_le_right _ _
    have T {s} (h : s ∈ range (nx (E 0) (E 1) (E 2))) := ts_lt ((mem_range.1 h).trans_le n) p
    --> T : ∀ {s : ℕ}, s ∈ range (nx (E 0) (E 1) (E 2)) → ∀ (d : ℕ), ts p d s < nT
    have M {I} (h : I ∈ IE (cl p) E) := mem_IE.1 h
    --> M : ∀ {I : Fin 3 → ℕ}, I ∈ IE (cl p) E → ∀ (d : Fin 3), I d < bN (cl p) ∧ el (I d) = E d
    refine (elem (fun I i J j => (HI.pi fun d => Pb_o c2 (M i d) (M j d)).to (fun _ => prod_mul_distrib) (by simp [prod_delta])) (Ub_c _ _) (Ub_c _ _) cF cv (x := cf v)
      (fun I i => ⟨(hc _ _).i, by simp [cf, mi, lt22 c2 (M i _).1, M i]⟩) (hb E)
      (fun I i J j => (HI.sum _ fun s h => (HI.pi fun d => hi_U2 c2 (M i d) (M j d) (T h d) t75).cm (uw s)).to (fun x => by simp only [Gs75, one_mul, prod_mul_distrib, PI, Ub]; sring) rfl)
      (fun I i J j => (HI.sum _ fun s h => (HI.sum (range (s+1)) fun t k => (HI.pi fun d => hi_U2 c2 (M i d) (M j d) (T h d) (T (range_mono (mem_range.1 h) k) d)).cm (uw2 s t)).cm (uw s)).to (fun x => by
        --> I : N3;  i : I ∈ IE (cl p) E;  J : N3;  j : J ∈ IE (cl p) E;  x : Fin 3 → ℝ
        --> ⊢ ∑ i ∈ range (nx (E 0) (E 1) (E 2)), uw i * ∑ i_1 ∈ range (i + 1), uw2 i i_1 * ∏ i_2, Gs (ts p (↑i_2) i) (x i_2) * Pb (I i_2) (x i_2) * (Gs (ts p (↑i_2) i_1) (x i_2) * Pb (J i_2) (x i_2)) = Ub p (nx (E 0) (E 1) (E 2)) x * PI I x * (Ub p (nx (E 0) (E 1) (E 2)) x * PI J x)
        rw [mul_mul_mul_comm, Ub, tri_sq]; simp only [prod_mul_distrib, PI]; sring) rfl)
      (Ub_le p E n) (F_o1 p p4 _ (hE 0) _ (hE 1) _ (hE 2))).trans_eq ?_
    congr 1; rw [o1, oW]; /-> ⊢ (umx p (E 0) (E 1) (E 2) 0 + (min (om (cl p) (E 0)) (min (om (cl p) (E 1)) (om (cl p) (E 2))) - umx p (E 0) (E 1) (E 2) 0 - 1 / iw (cl p) (E 0) (E 1) (E 2)) + 1 / iw (cl p) (E 0) (E 1) (E 2)) * ((∫ (y : V), v y ^ 2 ∂Measure.pi fun d => me (E d)) - ∑ i ∈ IE (cl p) E, cf v i ^ 2) = min (om (cl p) (E 0)) (min (om (cl p) (E 1)) (om (cl p) (E 2))) * … -/ ring
    refine qf_congr fun I i J j => ?_
    --> I : N3;  i : I ∈ IE (cl p) E;  J : N3;  j : J ∈ IE (cl p) E  ⊢ (long)
    have D {I} (i : I ∈ IE (cl p) E) (d) := (M i d).2 ▸ F_el _ c2 _ (M i d).1
    --> D : ∀ {I : Fin 3 → ℕ}, I ∈ IE (cl p) E → ∀ (d : Fin 3), E d < 5 ∧ dg (I d) < nd (cl p) (E d) ∧ bx (E d) (dg (I d)) = I d
    --> ⊢ (long)
    have X (d) := F_bx _ c2 _ (hE d)
    --> X : ∀ (d : Fin 3), ∀ n < nd (cl p) (E d), bx (E d) n < bN (cl p) ∧ el (bx (E d) n) = E d ∧ dg (bx (E d) n) = n
    --> ⊢ (long)
    have S (f : N3 → ℝ) : ∑ I ∈ IE (cl p) E, f I = Σ[x<nd (cl p) (E 0)] Σ[y<nd (cl p) (E 1)] Σ[z<nd (cl p) (E 2)] f ![bx (E 0) x, bx (E 1) y, bx (E 2) z] := by
      simp only [← sum_product']
      --> ⊢ ∑ I ∈ IE (cl p) E, f I = ∑ x ∈ range (nd (cl p) (E 0)) ×ˢ range (nd (cl p) (E 1)) ×ˢ range (nd (cl p) (E 2)), f ![bx (E 0) x.1, bx (E 1) x.2.1, bx (E 2) x.2.2]
      symm; refine sum_nbij' (fun x => ![bx (E 0) x.1, bx (E 1) x.2.1, bx (E 2) x.2.2]) (fun I => (dg (I 0), dg (I 1), dg (I 2))) ?_ (fun I i => ?_) ?_ (fun I i => ?_) fun _ _ => rfl
      --> ⊢ ∀ a ∈ …, ![bx (E 0) a.1, bx (E 1) a.2.1, bx (E 2) a.2.2] ∈ IE (cl p) E
      all_goals first | (simp [D i, funext_iff, al3]; done) | simp +contextual [mem_IE, al3, X]
    simp +contextual only [S, Pt2, Pot2, Pot, V1, V2, M i, M j, D j, and_self, if_true, Fin.prod_univ_three, funext_iff, al3, fun n k h => (mem_range (n := n) (m := k)).1 h]; rfl
  have A := sum_le_sum A
  --> A : ∑ i ∈ cube 5, (∫ (y : Fin 3 → ℝ), … ∂mE i - 2 * ∑ I ∈ IE (cl p) i, b I * cf v I - iW (cl p) i * (∫ (y : Fin 3 → ℝ), f y ^ 2 ∂mE i - ∑ I ∈ IE (cl p) i, b I ^ 2)) ≤ ∑ i ∈ cube 5, (oW (cl p) i * (∫ (y : Fin 3 → ℝ), v y ^ 2 ∂mE i - ∑ I ∈ IE (cl p) i, cf v I ^ 2) + qf (IE (cl p) i) (Pt2 p) (cf v))
  simp only [sum_add_distrib, mul_sub, sum_sub_distrib, mul_sum, qf, sum_IE c2] at A
  --> A : ∑ x ∈ cube 5, ∫ (y : Fin 3 → ℝ), … ∂mE x - ∑ i ∈ cube (bN (cl p)), 2 * (b i * cf v i) - (∑ x ∈ cube 5, iW (cl p) x * ∫ (y : Fin 3 → ℝ), f y ^ 2 ∂mE x - ∑ I ∈ cube (bN (cl p)), iW (cl p) (el ∘ I) * b I ^ 2) ≤ ∑ x ∈ cube 5, oW (cl p) x * ∫ (y : Fin 3 → ℝ), v y ^ 2 ∂mE x - ∑ I ∈ cube (bN (cl p)), oW (cl p) (el ∘ I) * cf v I ^ 2 + ∑ I ∈ cube (bN (cl p)), ∑ j ∈ IE (cl p) (el ∘ I), cf v I * Pt2 p I j * cf v j
  rw [mE_sum (hc _ _).i, ← mul_sum] at A
  --> A : ∫ (x : Fin 3 → ℝ), (Ub p 75 x + mu1) * v x ^ 2 + 2 * (f x * v x) ∂mB 3 - 2 * ∑ i ∈ cube (bN (cl p)), b i * cf v i - … ≤ …
  refine A.trans_eq (congrArg _ (pull0 fun I _ => sum_filter_of_ne fun J _ h => ?_))
  --> I : Fin 3 → ℕ;  x✝¹ : I ∈ cube (bN (cl p));  J : Fin 3 → ℕ;  x✝ : J ∈ cube (bN (cl p))
  --> h : cf v I * Pt2 p I J * cf v J ≠ 0  ⊢ el ∘ J = el ∘ I
  contrapose! h; rw [Pt2, Pot2, if_neg fun k => h (by simp [funext_iff, al3, k])]; /-> h : el ∘ J ≠ el ∘ I  ⊢ cf v I * 0 * cf v J = 0 -/ simp
lemma Gq_eq (t) (β : ℕ → ℝ) : (∑ E ∈ cube 5, iW (cl (pt t)) E * ∫ y, (Σ[a<nF] β a * lF t a y)^2 ∂mE E) - ∑ I ∈ cube (bN (cl (pt t))), iW (cl (pt t)) (el ∘ I) * (Σ[a<nF] β a * Bq t a I)^2 = qf (range nF) (Gq t) β := by
  have A {E} (h : E ∈ cube 5) (a b) : HI (mE E) (fun y => lF t a y * lF t b y) (Σ[s<lN a] lC a s * Σ[u<lN b] lC b u * ∏ d : Fin 3, LL (E d) (lI t a s d) (lI t b u d)) :=
    HI.bil (fun s x u y => (HI.pi fun d => hi_IP (mem_cube.1 h d) (lI_lt x t d) (lI_lt y t d) _ _ _ _).to (fun _ => prod_mul_distrib) rfl) _ _
  rw [pull0 fun E h => congrArg (_ * ·) (HI.sq (fun a _ b _ => A h a b) β).e]
  --> ⊢ ∑ i ∈ cube 5, iW (cl (pt t)) i * qf (range nF) (fun a b => ∑ s ∈ range (lN a), lC a s * ∑ u ∈ range (lN b), lC b u * ∏ d, LL (i d) (lI t a s ↑d) (lI t b u ↑d)) β - … = qf (range nF) (Gq t) β
  simp only [mul_comm (β _), ← qf_one, ← qf_mul, ← qf_sum, ← qf_sub]
  --> ⊢ qf (range nF) (fun i j => ∑ k ∈ cube 5, iW (cl (pt t)) k * ∑ s ∈ range (lN i), lC i s * ∑ u ∈ range (lN j), lC j u * ∏ d, LL (k d) (lI t i s ↑d) (lI t j u ↑d) - ∑ k ∈ cube (bN (cl (pt t))), iW (cl (pt t)) (el ∘ k) * (Bq t i k * Bq t j k)) β = qf (range nF) (Gq t) β
  refine qf_congr fun a _ b _ => ?_
  --> a : ℕ;  x✝¹ : a ∈ range nF;  b : ℕ;  x✝ : b ∈ range nF
  --> ⊢ ∑ k ∈ cube 5, iW (cl (pt t)) k * ∑ s ∈ range (lN a), lC a s * ∑ u ∈ range (lN b), lC b u * ∏ d, LL (k d) (lI t a s ↑d) (lI t b u ↑d) - ∑ k ∈ cube (bN (cl (pt t))), iW (cl (pt t)) (el ∘ k) * (Bq t a k * Bq t b k) = Gq t a b
  have this (c E) : iW c E = Σ[r<3] ∏ d, wq c r (E d) := by simp only [Fin.prod_univ_three]; /-> ⊢ iW c E = ∑ x ∈ range 3, wq c x (E 0) * wq c x (E 1) * wq c x (E 2) -/ rfl
  simp only [Gq, prod_range, LLw, LPw, prod_pw, prod_mul_distrib, this, sum_sub_distrib, mul_sub, Bq, Function.comp]; congr 1 <;> sring
def sk (c) (x : N3 → ℝ) (f) (I : N3) := if I (fk f) = 0 then slk c (f/3) fun i => x (Function.update I (fk f) i) else 0
def Kn3 (c) (I J : N3) := Kin c (I 0) (I 1) (I 2) (J 0) (J 1) (J 2)
lemma kin_eq (c2 : c < 2) (x : N3 → ℝ) : ∑ k, ∑ I ∈ cube (bN c), (if I k = 0 then Q1 c fun i => x (Function.update I k i) else 0) = qf (cube (bN c)) (Kn3 c) x + Σ[f<6] ∑ I ∈ cube (bN c), kap c (f/3) * sk c x f I ^2 := by
  simp only [Q1, ite_add_zero, sum_add_distrib, Fin.sum_univ_three]
  congr 1
  · have this (i j k x y z) : Kn3 c ![i,j,k] ![x,y,z] = Kin c i j k x y z := rfl
    simp only [← qf_one, ← qf_sum, ← kA.eq_1]; simp only [qf, sum_pw3, this, Kin, mul_add, add_mul, sum_add_distrib]
    congrm ?_+?_+?_ <;> simp +contextual [upd3, ite_and, -mem_range, mem_range.2 (F_bN c c2).1] <;> sum_perm
  --> ⊢ (((∑ x_1 ∈ cube (bN c), if x_1 0 = 0 then ∑ s ∈ range 2, kap c s * (slk c s fun i => x (Function.update x_1 0 i)) ^ 2 else 0) + ∑ x_1 ∈ cube (bN c), if x_1 1 = 0 then ∑ s ∈ range 2, kap c s * (slk c s fun i => x (Function.update x_1 1 i)) ^ 2 else 0) + ∑ x_1 ∈ cube (bN c), if x_1 2 = 0 then ∑ s ∈ range 2, kap c s * (slk c s fun i => x (Function.update x_1 2 i)) ^ 2 else 0) = …
  · simp [sum_range_succ, sk, show fk 0 = 0 ∧ fk 1 = 1 ∧ fk 2 = 2 ∧ fk 3 = 0 ∧ fk 4 = 1 ∧ fk 5 = 2 by decide, ite_add_zero, sum_add_distrib]; ring
def sla (t x a) := Σ[f<6] ∑ I ∈ cube (bN (cl (pt t))), (if fc a = f then sg t a * Wv a I else 0) * sk (cl (pt t)) x f I
lemma face_le (t x) (β : ℕ → ℝ) : 2 * Σ[a<nF] β a * sla t x a ≤ qf (range nF) (Gf t) β + Σ[f<6] ∑ I ∈ cube (bN (cl (pt t))), kap (cl (pt t)) (f/3) * sk (cl (pt t)) x f I ^2 := by
  let W (f I a) := if fc a = f then sg t a * Wv a I else 0
  have A : qf (range nF) (Gf t) β = Σ[f<6] ∑ I ∈ cube (bN (cl (pt t))), 1/kap (cl (pt t)) (f/3) * (Σ[a<nF] W f I a * β a)^2 := by
    simp only [← qf_one, ← qf_mul, ← qf_sum]; refine qf_congr fun a _ b _ => ?_
    --> a : ℕ;  x✝¹ : a ∈ range nF;  b : ℕ;  x✝ : b ∈ range nF
    --> ⊢ Gf t a b = ∑ k ∈ range 6, ∑ k_1 ∈ cube (bN (cl (pt t))), 1 / kap (cl (pt t)) (k / 3) * (W k k_1 a * W k k_1 b)
    by_cases h : fc a = fc b <;> simp [W, Gf, h]
    --> h : fc a = fc b
    --> ⊢ (if fc b < 6 then (sg t a * sg t b * ∏ d ∈ range 3, ∑ i ∈ range (bN (cl (pt t))), vec a d i * vec b d i) / kap (cl (pt t)) (fc b / 3) else 0) = if fc b < 6 then ∑ x ∈ cube (bN (cl (pt t))), (kap (cl (pt t)) (fc b / 3))⁻¹ * (sg t a * Wv a x * (sg t b * Wv b x)) else 0
    congr 1; simp only [prod_range, prod_pw, prod_mul_distrib, Wv]; /-> ⊢ (sg t a * sg t b * ∑ x ∈ pw 3 (range (bN (cl (pt t)))), (∏ x_1, vec a (↑x_1) (x x_1)) * ∏ x_1, vec b (↑x_1) (x x_1)) / kap (cl (pt t)) (fc b / 3) = ∑ x ∈ cube (bN (cl (pt t))), (kap (cl (pt t)) (fc b / 3))⁻¹ * ((sg t a * ∏ d, vec a (↑d) (x d)) * (sg t b * ∏ d, vec b (↑d) (x d))) -/ sring
  have B : Σ[a<nF] β a * sla t x a = Σ[f<6] ∑ I ∈ cube (bN (cl (pt t))), (Σ[a<nF] W f I a * β a) * sk (cl (pt t)) x f I := by simp only [sla, W]; /-> ⊢ ∑ a ∈ range nF, β a * ∑ f ∈ range 6, ∑ I ∈ cube (bN (cl (pt t))), (if fc a = f then sg t a * Wv a I else 0) * sk (cl (pt t)) x f I = ∑ x_1 ∈ range 6, ∑ x_2 ∈ cube (bN (cl (pt t))), (∑ x ∈ range nF, (if fc x = x_1 then sg t x * Wv x x_2 else 0) * β x) * sk (cl (pt t)) x x_1 x_2 -/ sring
  rw [A, B]; simp only [mul_sum _ _ (2:ℝ), ← sum_add_distrib]
  --> ⊢ ∑ x_1 ∈ range 6, ∑ i ∈ cube (bN (cl (pt t))), 2 * ((∑ a ∈ range nF, W x_1 i a * β a) * sk (cl (pt t)) x x_1 i) ≤ ∑ x_1 ∈ range 6, ∑ x_2 ∈ cube (bN (cl (pt t))), (1 / kap (cl (pt t)) (x_1 / 3) * (∑ a ∈ range nF, W x_1 x_2 a * β a) ^ 2 + kap (cl (pt t)) (x_1 / 3) * sk (cl (pt t)) x x_1 x_2 ^ 2)
  refine rl fun f h => sum_le_sum fun I _ => ?_
  --> f : ℕ;  h : f < 6;  I : Fin 3 → ℕ;  x✝ : I ∈ cube (bN (cl (pt t)))
  --> ⊢ 2 * ((∑ a ∈ range nF, W f I a * β a) * sk (cl (pt t)) x f I) ≤ 1 / kap (cl (pt t)) (f / 3) * (∑ a ∈ range nF, W f I a * β a) ^ 2 + kap (cl (pt t)) (f / 3) * sk (cl (pt t)) x f I ^ 2
  have : 0 < kap (cl (pt t)) (f/3) := by have := F_bN _ (cl2 (pt t)); /-> this : 0 < bN (cl (pt t)) ∧ bN (cl (pt t)) ≤ 22 ∧ 0 < kap (cl (pt t)) 0 ∧ 0 < kap (cl (pt t)) 1 -/ interval_cases f <;> simp [this]
  generalize kap _ _ = k at this; generalize sk _ x f I = a; generalize Finset.sum (M := ℝ) _ _ = b
  --> k : ℝ;  this : 0 < k;  a b : ℝ  ⊢ 2 * (b * a) ≤ 1 / k * b ^ 2 + k * a ^ 2
  field_simp; /-> ⊢ 2 * b * a * k ≤ b ^ 2 + a ^ 2 * k ^ 2 -/ linarith [sq_nonneg (k*a-b)]
def F3 (t) (x : N3 → ℝ) (a) := ∑ I ∈ cube (bN (cl (pt t))), FF t a (I 0) (I 1) (I 2) * (x : N3 → ℝ) I
lemma XF_eq (t v) {a} (h : a < nF) : sg t a * XF (bN (cl (pt t))) v a = F3 t (cf v) a - ∑ I ∈ cube (bN (cl (pt t))), Bq t a I * cf v I + sla t (cf v) a := by
  simp only [F3, FF, add_mul, sum_add_distrib, Bq, Fin.prod_univ_three, Fin.val_zero, Fin.val_one, Fin.val_two, add_sub_cancel_right, sla, ite_mul, zero_mul, sum_ite_irrel, sum_const_zero, sum_ite_eq, mem_range, XF]
  --> ⊢ sg t a * ∑ I ∈ cube (bN (cl (pt t))), Wv a I * cf v (if fc a < 6 then Function.update I (fk (fc a)) (22 + fc a / 3) else I) = ∑ x ∈ cube (bN (cl (pt t))), sg t a * (ve (cl (pt t)) a 0 (x 0) * ve (cl (pt t)) a 1 (x 1) * ve (cl (pt t)) a 2 (x 2)) * cf v x + if fc a < 6 then ∑ x ∈ cube (bN (cl (pt t))), sg t a * Wv a x * sk (cl (pt t)) (cf v) (fc a) x else 0
  have c2 := cl2 (pt t); generalize cl (pt t) = c at *
  --> c : ℕ;  c2 : c < 2
  --> ⊢ sg t a * ∑ I ∈ cube (bN c), … = ∑ x ∈ cube (bN c), sg t a * (ve c a 0 (x 0) * ve c a 1 (x 1) * ve c a 2 (x 2)) * cf v x + if fc a < 6 then ∑ x ∈ cube (bN c), sg t a * Wv a x * sk c (cf v) (fc a) x else 0
  split_ifs with k
  swap; /-> k : ¬fc a < 6  ⊢ sg t a * ∑ x ∈ cube (bN c), Wv a x * cf v x = … + 0 -/ simp [ve, k, Wv, Fin.prod_univ_three, mul_sum, mul_assoc]
  --> k : fc a < 6
  --> ⊢ sg t a * ∑ x ∈ cube (bN c), Wv a x * cf v (Function.update x (fk (fc a)) (22 + fc a / 3)) = … + …
  have Z (f : ℕ → ℝ) : Σ[i<bN c] vec a (fk (fc a)) i * f i = vec a (fk (fc a)) 0 * f 0 := sum_eq_single_of_mem 0 (mem_range.2 (F_bN c c2).1) fun i a b =>
    mul_eq_zero_of_left (((F_fc _ h).resolve_left k.not_ge i (lt22 c2 (mem_range.1 a))).resolve_left b) _
  simp only [mul_assoc, ← mul_sum, ← mul_add]; congr 1
  --> ⊢ … = ∑ i ∈ cube (bN c), ve c a 0 (i 0) * (ve c a 1 (i 1) * (ve c a 2 (i 2) * cf v i)) + ∑ i ∈ cube (bN c), Wv a i * sk c (cf v) (fc a) i
  simp only [ve, sk, slk, show fc a%3 = fk (fc a) from rfl, k, true_and]; revert Z; generalize fk (fc a) = d; revert d
  have Y {x y b : ℝ} (h : x = y) : b = x+(b-y) := by linarith
  refine al3.2 ⟨fun Z => ?_, fun Z => ?_, fun Z => ?_⟩
  --> Z : ∀ (f : ℕ → ℝ), ∑ i ∈ range (bN c), vec a (↑0) i * f i = vec a (↑0) 0 * f 0  ⊢ (long)
  all_goals
    simp at Z
    simp [sum_pw3, upd3, Wv, Fin.prod_univ_three, mul_assoc, ← mul_sum, Z, (F_bN c c2).1, mul_sub]
  --> Z : ∀ (f : ℕ → ℝ), ∑ x ∈ range (bN c), vec a 0 x * f x = vec a 0 0 * f 0  ⊢ (long)
  all_goals apply Y; sring
lemma near_all (h : t < 8) (n : n3 t+nF ≤ 20000) {i j} (a : i < n3 t+nF) (b : j < n3 t+nF) : |Big2 t i j - Σ[r<2] pbS t r i * PM (pbK t r) (pbI t r i) (pbI t r j) * pbS t r j| ≤ 1e-16 := by
  obtain ⟨x, y, z⟩ | k := (F_near i (by omega) t h).resolve_left a.not_ge j b
  swap; /-> k : |Big2 t i j - ∑ r ∈ range 2, pbS t r i * PM (pbK t r) (pbI t r i) (pbI t r j) * pbS t r j| ≤ 1e-16 -/ exact k
  --> x : i < j;  y : i < n3 t
  --> z : n3 t ≤ j ∨ apart (dig t i 0) (dig t i 1) (dig t i 2) (dig t j 0) (dig t j 1) (dig t j 2) = 1
  have k := ((F_near j (by omega) t h).resolve_left b.not_ge i a).resolve_left (x.not_gt ·.1)
  --> k : |Big2 t j i - ∑ r ∈ range 2, pbS t r j * PM (pbK t r) (pbI t r j) (pbI t r i) * pbS t r i| ≤ 1e-16
  have S {i j k x y z} (h : apart i j k x y z = 1) (c p) : Kin c i j k x y z - Pot2 p i j k x y z = Kin c x y z i j k - Pot2 p x y z i j k := by
    unfold apart at h; split_ifs at h with e
    --> e : ¬(j = y ∧ k = z ∨ i = x ∧ k = z ∨ i = x ∧ j = y ∨ el i = el x ∧ el j = el y ∧ el k = el z)
    --> h : 1 = 1
    simp only [not_or] at e
    --> e : ¬(j = y ∧ k = z) ∧ ¬(i = x ∧ k = z) ∧ ¬(i = x ∧ j = y) ∧ ¬(el i = el x ∧ el j = el y ∧ el k = el z)
    simp only [Kin, Pot2, @eq_comm _ x i, @eq_comm _ y j, @eq_comm _ z k, @eq_comm _ (el x) (el i), @eq_comm _ (el y) (el j), @eq_comm _ (el z) (el k), e, if_false]
  have e : Big t i j = Big t j i := by
    by_cases l : j < n3 t <;> simp only [Big, y, l, if_true, if_false]
    --> l : j < n3 t  ⊢ (long)
    rw [S (z.resolve_left l.not_ge)]; congr 1; /-> ⊢ ∑ s ∈ range (shN t), shF t i s * shF t j s = ∑ s ∈ range (shN t), shF t j s * shF t i s -/ sum_perm
  refine le_of_eq_of_le (congrArg _ (congrArg₂ _ ?_ (pull0 fun r _ => ?_))) k
  --> ⊢ Big2 t i j = Big2 t j i
  · rw [Big2, Big2, e, if_neg x.ne, if_neg x.ne']; /-> ⊢ bsc t i * Big t j i * bsc t j - 0 = bsc t j * Big t j i * bsc t i - 0 -/ ring
  --> r : ℕ;  x✝ : r ∈ range 2  ⊢ … = pbS t r j * PM (pbK t r) (pbI t r j) (pbI t r i) * pbS t r i
  · simp only [PM, max_comm (pbI t r i), min_comm (pbI t r i)]; ring
lemma big_ps (h : t < 8) : PS (range (n3 t+nF)) (Big t) := by
  suffices k : PS (range (n3 t+nF)) fun i j => bsc t i * Big t i j * bsc t j by
    --> k : PS (range (n3 t + nF)) fun i j => bsc t i * Big t i j * bsc t j
    have z (i) : bsc t i ≠ 0 := by unfold bsc; /-> ⊢ (if i < n3 t then 1e-4 else 1) ≠ 0 -/ positivity
    simpa [mul_assoc, z] using k.pull id (fun i => (bsc t i)⁻¹) fun _ h => h
  intro x
  --> x : ℕ → ℝ  ⊢ 0 ≤ qf (range (n3 t + nF)) (fun i j => bsc t i * Big t i j * bsc t j) x
  have n : n3 t+nF ≤ 20000 := by have := (F_bN _ (cl2 (pt t))).2.1; grw [n3, this, F_mu.2.2]; /-> this : bN (cl (pt t)) ≤ 22  ⊢ 22 * 22 * 22 + 2000 ≤ 20000 -/ simp
  have A := qf_near (s := range (n3 t+nF)) (fun i a j b => near_all h n (mem_range.1 a) (mem_range.1 b)) x
  --> A : qf (range (n3 t + nF)) (fun i j => ∑ r ∈ range 2, pbS t r i * PM (pbK t r) (pbI t r i) (pbI t r j) * pbS t r j) x ≤ qf (range (n3 t + nF)) (fun i j => Big2 t i j) x + ↑(#(range (n3 t + nF))) * 1e-16 * ∑ i ∈ range (n3 t + nF), x i ^ 2
  have B := rn fun r k => (ps (F_PM _ (F_pb t h r k).1)).pull (s := range (n3 t+nF)) (pbI t r) (pbS t r) (by simpa using (F_pb t h r k).2) x
  --> B : 0 ≤ ∑ i ∈ range 2, qf (range (n3 t + nF)) (fun i_1 j => pbS t i i_1 * PM (pbK t i) (pbI t i i_1) (pbI t i j) * pbS t i j) x
  rw [qf_sum, funext₂ (Big2.eq_1 t), qf_sub, qf_diag, ← mul_sum, card_range] at A
  --> A : ∑ k ∈ range 2, qf (range (n3 t + nF)) (fun i j => pbS t k i * PM (pbK t k) (pbI t k i) (pbI t k j) * pbS t k j) x ≤ qf (range (n3 t + nF)) (fun i j => bsc t i * Big t i j * bsc t j) x - 2e-12 * ∑ i ∈ range (n3 t + nF), x i ^ 2 + ↑(n3 t + nF) * 1e-16 * ∑ i ∈ range (n3 t + nF), x i ^ 2
  have : ((n3 t+nF:ℕ):ℝ) * Σ[i<n3 t+nF] x i^2 ≤ 20000 * Σ[i<n3 t+nF] x i^2 := by gcongr; /-> ⊢ ↑(n3 t + nF) ≤ 20000 -/ exact_mod_cast n
  linarith
lemma big_use (h : t < 8) (x : N3 → ℝ) (β : ℕ → ℝ) : 2 * Σ[a<nF] β a * F3 t x a ≤ qf (cube (bN (cl (pt t)))) (Kn3 (cl (pt t))) x - qf (cube (bN (cl (pt t)))) (Pt2 (pt t)) x + Σ[s<shN t] (shV t s * F3 t x (shA t s))^2
    + (qf (range nF) (Gam t) β - qf (range nF) (Gq t) β - qf (range nF) (Gf t) β) := by
  have S (f : N3 → ℝ) : ∑ I ∈ cube (bN (cl (pt t))), f I = Σ[i<n3 t] f ![dig t i 0, dig t i 1, dig t i 2] := by
    rw [sum_pw3, ← sum_divmod, ← sum_divmod]; /-> ⊢ ∑ i ∈ range (bN (cl (pt t)) * bN (cl (pt t)) * bN (cl (pt t))), f ![i / bN (cl (pt t)) / bN (cl (pt t)), i / bN (cl (pt t)) % bN (cl (pt t)), i % bN (cl (pt t))] = … -/ rfl
  let y (i) := x ![dig t i 0, dig t i 1, dig t i 2]
  have e (a) : F3 t x a = Σ[i<n3 t] Fd t a i * y i := S _
  have A := big_ps h fun i => if i < n3 t then y i else β (i-n3 t)
  --> A : 0 ≤ qf (range (n3 t + nF)) (Big t) fun i => if i < n3 t then y i else β (i - n3 t)
  simp +contextual only [qf, sum_range_add, Big, fun n k h => (mem_range (n := n) (m := k)).1 h, if_true, (Nat.le_add_right _ _).not_gt, if_false, Nat.add_sub_cancel_left, mul_add, add_mul, mul_sub, sub_mul, sum_add_distrib, sum_sub_distrib, mul_neg, neg_mul, sum_neg_distrib] at A
  have a : Σ[i<n3 t] Σ[a<nF] y i * Fd t a i * β a = Σ[a<nF] β a * F3 t x a := by simp only [e]; /-> ⊢ … = ∑ x ∈ range nF, β x * ∑ i ∈ range (n3 t), Fd t x i * y i -/ sring
  have b : Σ[a<nF] Σ[i<n3 t] β a * Fd t a i * y i = Σ[a<nF] β a * F3 t x a := by simp only [e]; sring
  have c : Σ[i<n3 t] Σ[j<n3 t] y i * (Σ[s<shN t] shF t i s * shF t j s) * y j = Σ[s<shN t] (shV t s * F3 t x (shA t s))^2 := by
    simp +contextual only [e, shF, fun n k h => (mem_range (n := n) (m := k)).1 h, if_true]; /-> ⊢ ∑ x ∈ range (n3 t), ∑ x_1 ∈ range (n3 t), (y x * ∑ x_2 ∈ range (shN t), shV t x_2 * Fd t (shA t x_2) x * (shV t x_2 * Fd t (shA t x_2) x_1)) * y x_1 = ∑ x ∈ range (shN t), (shV t x * ∑ i ∈ range (n3 t), Fd t (shA t x) i * y i) ^ 2 -/ sring
  rw [a, b, c] at A
  simp only [qf, S, Kn3, Pt2, Matrix.cons_val]; simp only [y] at A; linarith
lemma Sm.der {v} (h : Sm v) : Der v (d1 v) := ⟨h.1.continuous, d1_cont h.1, fun k => (BM.cs (d1_cont h.1 k) (h.2.fderiv_apply ℝ _)).b,
  fun k x t => (h.1.differentiable (by simp) _).hasFDerivAt.comp_hasDerivAt t (hasDerivAt_update x k t)⟩
lemma lF_zero {a} (h : 2*nB ≤ a) (t x) : lF t a x = 0 := by simp [lF, lN, h.not_gt]
lemma box_ineq (h : t < 8) {v} (hv : Sm v) (β : ℕ → ℝ) : 2 * Σ[a<nF] β a * XX t v a - qf (range nF) (Gam t) β - Σ[s<shN t] (shV t s * XX t v (shA t s))^2
    ≤ ∫ x, loc tau (fun x => -(Ub (pt t) 75 x + muF + 1e-5)) v x ∂mB 3 := by
  have c2 := cl2 (pt t); have cv := hv.der.c; have cg := hv.der.d
  --> c2 : cl (pt t) < 2;  cv : Continuous v;  cg : ∀ (k : Fin 3), Continuous (d1 v k)
  have A := ineqm c2 hv.der (oW (cl (pt t))) (by simp [al3, oW])
  --> A : (RW (cl (pt t)) (oW (cl (pt t))) v + ∑ k, ∑ I ∈ pw 3 (range (bN (cl (pt t)))), if I k = 0 then Q1 (cl (pt t)) fun i => cf v (Function.update I k i) else 0) ≤ ∑ k, ∫ (x : Fin 3 → ℝ), tau * d1 v k x ^ 2 + 2e-5 * v x ^ 2 ∂mB 3
  rw [kin_eq c2] at A
  --> A : RW (cl (pt t)) (oW (cl (pt t))) v + (qf (cube (bN (cl (pt t)))) (Kn3 (cl (pt t))) (cf v) + ∑ f ∈ range 6, ∑ I ∈ cube (bN (cl (pt t))), kap (cl (pt t)) (f / 3) * sk (cl (pt t)) (cf v) f I ^ 2) ≤ …
  have B := pot_le (p := pt t) (by unfold pt; split_ifs <;> omega) cv (f := fun y => Σ[a<nF] β a * lF t a y) (by fun_prop)
    fun E I k => (HI.sum (range nF) fun a _ => (hi_Bq c2 k t a).cm (β a)).to (fun _ => by sring) rfl
  rw [Gq_eq] at B
  --> B : ∫ (y : Fin 3 → ℝ), (Ub (pt t) 75 y + mu1) * v y ^ 2 + 2 * ((∑ a ∈ range nF, β a * lF t a y) * v y) ∂mB 3 - 2 * ∑ I ∈ cube (bN (cl (pt t))), (∑ i ∈ range nF, β i * Bq t i I) * cf v I - qf (range nF) (Gq t) β ≤ RW (cl (pt t)) (oW (cl (pt t))) v + qf (cube (bN (cl (pt t)))) (Pt2 (pt t)) (cf v)
  have C := big_use h (cf v) β
  --> C : 2 * ∑ a ∈ range nF, β a * F3 t (cf v) a ≤ qf (cube (bN (cl (pt t)))) (Kn3 (cl (pt t))) (cf v) - qf (cube (bN (cl (pt t)))) (Pt2 (pt t)) (cf v) + ∑ s ∈ range (shN t), (shV t s * F3 t (cf v) (shA t s)) ^ 2 + (qf (range nF) (Gam t) β - qf (range nF) (Gq t) β - qf (range nF) (Gf t) β)
  have D : Σ[a<nF] β a * XX t v a = Σ[a<nF] β a * F3 t (cf v) a - ∑ I ∈ cube (bN (cl (pt t))), (Σ[a<nF] β a * Bq t a I) * cf v I + Σ[a<nF] β a * sla t (cf v) a + Σ[a<nF] β a * ∫ x, lF t a x * v x ∂mB 3 := by
    rw [rc fun a k => by rw [XX, XF_eq t v k]]; simp only [mul_add, mul_sub, sum_add_distrib, sum_sub_distrib]; congr 3; /-> ⊢ ∑ x ∈ range nF, β x * ∑ I ∈ cube (bN (cl (pt t))), Bq t x I * cf v I = … -/ sring
  have E {s} (k : s < shN t) : XX t v (shA t s) = F3 t (cf v) (shA t s) := by
    obtain ⟨a, b, c, _⟩ := F_sh t h s k
    --> a : 2 * nB ≤ shA t s;  b : shA t s < nF;  c : fc (shA t s) = 6
    --> right✝ : ∀ u < 8, u = t ∨ sg u (shA t s) = 0
    simp [XX, XF_eq t v b, lF_zero a, Bq, lN, a.not_gt, sla, c]
  rw [rc (n := shN t) fun _ k => by rw [E k], (((HI.sum univ fun k _ => hc (mB 3) fun x => tau * d1 v k x^2 + 0.00002 * v x^2).sub (hc _ fun y => (Ub (pt t) 75 y+mu1) * v y^2 + 2*((Σ[a<nF] β a * lF t a y)*v y))).add
    ((HI.sum (range nF) fun a _ => (hc _ fun x => lF t a x * v x).cm (β a)).cm 2)).ev fun x => by simp only [loc, mu1, Fin.sum_univ_three, ← mul_assoc, ← sum_mul]; /-> x : Fin 3 → ℝ  ⊢ tau * (d1 v 0 x ^ 2 + d1 v 1 x ^ 2 + d1 v 2 x ^ 2) + -(Ub (pt t) 75 x + muF + 1e-5) * v x ^ 2 = tau * d1 v 0 x ^ 2 + 2e-5 * v x ^ 2 + (tau * d1 v 1 x ^ 2 + 2e-5 * v x ^ 2) + (tau * d1 v 2 x ^ 2 + 2e-5 * v x ^ 2) - ((Ub (pt t) 75 x + (muF + 7e-5)) * v x ^ 2 + (2 * ∑ a ∈ range nF, β a * lF t a x) * v x) + (2 * ∑ i ∈ range nF, β i * lF t i x) * v x -/ ring]
  --> ⊢ … - ∑ i ∈ range (shN t), (shV t i * F3 t (cf v) (shA t i)) ^ 2 ≤ ∑ i, ∫ (x : Fin 3 → ℝ), tau * d1 v i x ^ 2 + 2e-5 * v x ^ 2 ∂mB 3 - ∫ (x : V), (Ub (pt t) 75 x + mu1) * v x ^ 2 + 2 * ((∑ a ∈ range nF, β a * lF t a x) * v x) ∂mB 3 + 2 * ∑ i ∈ range nF, β i * ∫ (x : V), lF t i x * v x ∂mB 3
  linarith [face_le t (cf v) β]

end Z
end

/-! ## KB -/
noncomputable section open MeasureTheory Finset Real Filter Topology Numerics set_option maxHeartbeats 1000000 set_option autoImplicit false namespace Z
variable (x0 : ℝ)
def oc (f : ℕ) := x0+2.92*f
def hf (f : ℕ) := x0+1.46*f
def af (o b) (y : ℝ) := oc x0 (fs b o) + ss b o*y
def af3 (o : N3) (t : ℕ) (x : V) : V := fun d => af x0 (o d) (tb t d) (x d)
@[fun_prop] lemma af3_c (o t) : Continuous (af3 x0 o t) := by unfold af3 af; /-> ⊢ Continuous fun x d => oc x0 (fs (tb t ↑d) (o d)) + ss (tb t ↑d) (o d) * x d -/ fun_prop
lemma ss_sq (b o y) : ss b o * (ss b o * y) = y := by unfold ss; /-> ⊢ (if (o + b) % 2 = 0 then 1 else -1) * ((if (o + b) % 2 = 0 then 1 else -1) * y) = y -/ split_ifs <;> simp
def afH (o b : ℕ) : ℝ ≃ₜ ℝ := ⟨⟨af x0 o b, fun y => ss b o*(y-oc x0 (fs b o)), fun _ => by simp [af, ss_sq], fun _ => by simp [af, ss_sq]⟩, by dsimp; unfold af; fun_prop, by dsimp; /-> ⊢ Continuous fun y => ss b o * (y - oc x0 (fs b o)) -/ fun_prop⟩
def afH3 (o : N3) (t : ℕ) : V ≃ₜ V := .piCongrRight fun d => afH x0 (o d) (tb t d)
lemma af_mp (o b) : MeasurePreserving (af x0 o b) := by
  refine (measurePreserving_add_left volume _).comp (f := (ss b o * ·)) ?_
  --> ⊢ MeasurePreserving (fun x => ss b o * x) volume volume
  unfold ss; split_ifs <;> simp only [one_mul, neg_mul]
  --> h✝ : (o + b) % 2 = 0  ⊢ MeasurePreserving (fun x => x) volume volume
  exacts [.id _, Measure.measurePreserving_neg _]
lemma af_int (o t) (F : V → ℝ) : ∫ x, F (af3 x0 o t x) ∂mB 3 = ∫ x, F x ∂.pi fun d => mab (hf x0 (o d+fs (tb t d) (o d))) (hf x0 (o d+fs (tb t d) (o d)+1)) := by
  refine (measurePreserving_pi _ _ (f := fun d : Fin 3 => af x0 (o d) (tb t d)) fun d => ?_).integral_comp (afH3 x0 o t).measurableEmbedding F
  --> d : Fin 3  ⊢ MeasurePreserving (af x0 (o d) (tb t ↑d)) mb (mab (hf x0 (o d + fs (tb t ↑d) (o d))) …)
  generalize o d = p; generalize tb t d = b; unfold mb mab
  --> p b : ℕ
  --> ⊢ MeasurePreserving (af x0 p b) (volume.restrict (Set.Icc 0 1.46)) (volume.restrict (Set.Icc (hf x0 (p + fs b p)) (hf x0 (p + fs b p + 1))))
  convert (af_mp x0 p b).restrict_preimage (measurableSet_Icc (a := hf x0 (p+fs b p)) (b := hf x0 (p+fs b p+1))) using 2 <;> try rfl
  --> ⊢ Set.Icc 0 1.46 = af x0 p b ⁻¹' Set.Icc (hf x0 (p + fs b p)) (hf x0 (p + fs b p + 1))
  ext y; /-> y : ℝ  ⊢ y ∈ Set.Icc 0 1.46 ↔ y ∈ af x0 p b ⁻¹' Set.Icc (hf x0 (p + fs b p)) (hf x0 (p + fs b p + 1)) -/ obtain h | h := (p+b).mod_two_eq_zero_or_one <;> simp [af, hf, oc, fs, ss, h] <;> constructor <;> intro ⟨_,_⟩ <;> constructor <;> linarith
abbrev mo (a b : ℕ) := mab (oc x0 a) (oc x0 b)
lemma oct_int (o : N3) {F : V → ℝ} (h : Continuous F) : (Σ[t<8] ∫ x, F (af3 x0 o t x) ∂mB 3) = ∫ x, F x ∂.pi fun d => mo x0 (o d) (o d+1) := by
  simp only [af_int]
  --> ⊢ (∑ x ∈ range 8, ∫ (x : Fin 3 → ℝ), F x ∂Measure.pi fun d => mab (hf x0 (o d + fs (tb x ↑d) (o d))) (hf x0 (o d + fs (tb x ↑d) (o d) + 1))) = …
  refine Eq.trans ?_ (tile (fun _ => range 2) (fun d b => mab (hf x0 (o d+fs b (o d))) (hf x0 (o d+fs b (o d)+1))) _ (fun d => ?_) h)
  --> ⊢ … = ∑ E ∈ Fintype.piFinset fun x => range 2, ∫ (x : Fin 3 → ℝ), F x ∂Measure.pi fun d => mab (hf x0 (o d + fs (E d) (o d))) (hf x0 (o d + fs (E d) (o d) + 1))
  · rw [sum8]
  --> d : Fin 3
  --> ⊢ ∑ i ∈ range 2, mab (hf x0 (o d + fs i (o d))) (hf x0 (o d + fs i (o d) + 1)) = mo x0 (o d) (o d + 1)
  generalize o d = p
  --> p : ℕ  ⊢ ∑ i ∈ range 2, mab (hf x0 (p + fs i p)) (hf x0 (p + fs i p + 1)) = mo x0 p (p + 1)
  have := mab_add (a := hf x0 (p+p)) (b := hf x0 (p+p+1)) (c := hf x0 (p+p+1+1)) (by norm_num [hf]) (by norm_num [hf])
  --> this : mab (hf x0 (p + p)) (hf x0 (p + p + 1)) + mab (hf x0 (p + p + 1)) (hf x0 (p + p + 1 + 1)) = mab (hf x0 (p + p)) (hf x0 (p + p + 1 + 1))
  refine Eq.trans ?_ (this.trans (by unfold mo; /-> ⊢ mab (hf x0 (p + p)) (hf x0 (p + p + 1 + 1)) = mab (oc x0 p) (oc x0 (p + 1)) -/ congr 1 <;> simp [hf, oc] <;> ring))
  --> ⊢ … = mab (hf x0 (p + p)) (hf x0 (p + p + 1)) + mab (hf x0 (p + p + 1)) (hf x0 (p + p + 1 + 1))
  obtain h | h := p.mod_two_eq_zero_or_one <;> simp [sum_range_succ, fs, Nat.add_mod, h, ← add_assoc]; /-> h : p % 2 = 1  ⊢ … + mab (hf x0 (p + p)) (hf x0 (p + p + 1)) = mab (hf x0 (p + p)) (hf x0 (p + p + 1)) + mab (hf x0 (p + p + 1)) (hf x0 (p + p + 1 + 1)) -/ rw [add_comm]
lemma mo_sum {a b} (h : a ≤ b) : ∑ o ∈ Ico a b, mo x0 o (o+1) = mo x0 a b := by
  obtain ⟨n, rfl⟩ := Nat.exists_eq_add_of_le h
  --> n : ℕ;  h : a ≤ a + n  ⊢ ∑ o ∈ Ico a (a + n), mo x0 o (o + 1) = mo x0 a (a + n)
  rw [sum_Ico_eq_sum_range, Nat.add_sub_cancel_left]; /-> ⊢ ∑ k ∈ range n, mo x0 (a + k) (a + k + 1) = mo x0 a (a + n) -/ exact (mab_sum (fun i => oc x0 (a+i)) n (by norm_num [oc])).2
def vv (u : V → ℝ) (o t x) := u (af3 x0 o t x)
def xx (u o a) := Σ[t<8] XX t (vv x0 u o t) a
variable {u : V → ℝ}
lemma Sm.vv (h : Sm u) (o t) : Sm (vv x0 u o t) := ⟨h.1.comp (contDiff_pi.2 fun _ => by unfold af3 af; fun_prop), h.2.comp_homeomorph (afH3 x0 o t)⟩
lemma d1_vv (h : Sm u) (o t k x) : d1 (vv x0 u o t) k x^2 = d1 u k (af3 x0 o t x)^2 := by
  have := ((h.1.differentiable (by simp) _).hasFDerivAt.comp x (f := af3 x0 o t) (hasFDerivAt_pi.2 fun d => ((hasFDerivAt_apply (𝕜 := ℝ) d x).const_mul _).const_add _)).fderiv
  --> this : fderiv ℝ (u ∘ af3 x0 o t) x = fderiv ℝ u (af3 x0 o t x) ∘SL ContinuousLinearMap.pi fun d => ss (tb t ↑d) (o d) • ContinuousLinearMap.proj d
  rw [d1, show vv x0 u o t = u ∘ af3 x0 o t from rfl, this, ContinuousLinearMap.comp_apply]
  --> ⊢ (fderiv ℝ u (af3 x0 o t x)) ((ContinuousLinearMap.pi fun d => ss (tb t ↑d) (o d) • ContinuousLinearMap.proj d) (Pi.single k 1)) ^ 2 = d1 u k (af3 x0 o t x) ^ 2
  trans fderiv ℝ u (af3 x0 o t x) (ss (tb t k) (o k) • Pi.single k 1)^2
  --> ⊢ … = (fderiv ℝ u (af3 x0 o t x)) (ss (tb t ↑k) (o k) • Pi.single k 1) ^ 2
  · congr 2; ext d; /-> d : Fin 3  ⊢ … (Pi.single k 1) d = … d -/ by_cases e : d = k <;> simp [e]
  --> ⊢ (fderiv ℝ u (af3 x0 o t x)) (ss (tb t ↑k) (o k) • Pi.single k 1) ^ 2 = d1 u k (af3 x0 o t x) ^ 2
  · unfold ss; /-> ⊢ (fderiv ℝ u (af3 x0 o t x)) ((if (o k + tb t ↑k) % 2 = 0 then 1 else -1) • Pi.single k 1) ^ 2 = d1 u k (af3 x0 o t x) ^ 2 -/ split_ifs <;> simp [d1]
def stp (s : ℕ) (j : N3) : V := fun d => oc x0 (2*j d+s)
def psi (i) := (Set.Ioo (bp (el i)) (bp (el i+1))).indicator (Pb i)
def ph1 (o b i y) := psi i ((afH x0 o b).symm y)
def ph3 (o : N3) (t) (I : N3) (x : V) := ∏ d, ph1 x0 (o d) (tb t d) (I d) (x d)
lemma psi3 (I : N3) (x : V) : ∏ d, psi (I d) (x d) = (Set.univ.pi fun d => .Ioo (bp (el (I d))) (bp (el (I d)+1))).indicator (PI I) x := by
  simp [psi, Set.indicator, prod_ite_zero, PI]
lemma cf_vv (o t) {I : N3} (h : ∀ d, I d < 22) : cf (vv x0 u o t) I = ∫ x, ph3 x0 o t I x * u x := by
  have m : MeasurePreserving (afH3 x0 o t) := volume_preserving_pi fun d : Fin 3 => af_mp x0 (o d) (tb t d)
  have e (x) : ph3 x0 o t I (afH3 x0 o t x) = ∏ d, psi (I d) (x d) := by simp [ph3, ph1, afH3]
  rw [← m.integral_comp (afH3 x0 o t).measurableEmbedding]; simp only [e, psi3]
  --> ⊢ cf (vv x0 u o t) I = ∫ (x : V), (Set.univ.pi fun d => Set.Ioo (bp (el (I d))) (bp (el (I d) + 1))).indicator (PI I) x * u ((afH3 x0 o t) x) ∂volume
  rw [← funext fun x => Set.indicator_mul_left _ (PI I) (fun x => u (afH3 x0 o t x)) (i := x), integral_indicator (.univ_pi fun _ => measurableSet_Ioo), volume_pi, Measure.restrict_pi_pi]
  --> ⊢ cf (vv x0 u o t) I = ∫ (x : Fin 3 → ℝ), PI I x * u ((afH3 x0 o t) x) ∂Measure.pi fun i => volume.restrict (Set.Ioo (bp (el (I i))) (bp (el (I i) + 1)))
  simp only [cf, mi, h, if_true, Measure.restrict_congr_set Ioo_ae_eq_Icc]; /-> ⊢ (∫ (x : Fin 3 → ℝ), PI I x * vv x0 u o t x ∂Measure.pi fun d => me (el (I d))) = ∫ (x : Fin 3 → ℝ), PI I x * u ((afH3 x0 o t) x) ∂Measure.pi fun i => volume.restrict (Set.Icc (bp (el (I i))) (bp (el (I i) + 1))) -/ rfl
lemma CB.ind {f : V → ℝ} (h : Continuous f) {s : Set V} (m : MeasurableSet s) {a b} (k : s ⊆ Set.Icc a b) : CB (s.indicator f) :=
  ⟨.ind h m k, .intro isCompact_Icc fun _ n => Set.indicator_of_notMem (fun h => n (k h)) _⟩
lemma CB.comp {f} (h : CB f) (e : V ≃ₜ V) : CB fun x => f (e x) := ⟨h.1.comp e.measurable, h.2.comp_homeomorph e⟩
lemma ph3_cb (o t I) : CB (ph3 x0 o t I) := by
  refine CB.comp (f := fun x => ∏ d, psi (I d) (x d)) ?_ (afH3 x0 o t).symm
  --> ⊢ CB fun x => ∏ d, psi (I d) (x d)
  simp only [psi3]; /-> ⊢ CB fun x => (Set.univ.pi fun d => Set.Ioo (bp (el (I d))) (bp (el (I d) + 1))).indicator (PI I) x -/ exact .ind (PI_c I) (.univ_pi fun _ => measurableSet_Ioo) fun x h => ⟨fun d => (h d trivial).1.le, fun d => (h d trivial).2.le⟩
lemma Dom.on {ι : Type} [DecidableEq ι] {s : Finset ι} {f : ι → V → ℝ} (b : ∀ i, CB (f i)) (o : ∀ i ∈ s, ∀ j ∈ s, HI volume (fun x => f i x * f j x) (if i = j then 1 else 0)) (c : ι → ℝ) :
    Dom (fun u => (∑ i ∈ s, c i * ∫ x, f i x * u x)^2) (∑ i ∈ s, c i^2) := by
  refine (Dom.one (f := fun x => ∑ i ∈ s, c i * f i x) ⟨.sum fun i _ => (b i).1.cm _, ?_⟩).mono (fun u h => ?_) ?_
  --> ⊢ HasCompactSupport fun x => ∑ i ∈ s, c i * f i x
  · rw [← Finset.sum_fn]; /-> ⊢ HasCompactSupport (∑ c_1 ∈ s, fun x => c c_1 * f c_1 x) -/ exact sum_induction _ HasCompactSupport (fun _ _ => .add) .zero fun i _ => (b i).2.mul_left
  --> u : V → ℝ;  h : Sm u
  --> ⊢ (∑ i ∈ s, c i * ∫ (x : V), f i x * u x) ^ 2 ≤ ov volume (fun x => ∑ i ∈ s, c i * f i x) u ^ 2
  · rw [ov, (HI.sum s fun i _ => (hI ((b i).1.imul (h.1.continuous.integrable_of_hasCompactSupport h.2))).cm (c i)).ev fun x => by sring]
  --> ⊢ (ov volume (fun x => ∑ i ∈ s, c i * f i x) fun x => ∑ i ∈ s, c i * f i x) ≤ ∑ i ∈ s, c i ^ 2
  · simp [ov, ← sq, (HI.sq o c).e, qf_diag]
variable [HF] {K s : ℕ}
lemma sg_zero_sum {t a} (h : t < 8) (k : a < shN t) (o) : xx x0 u o (shA t a) = XX t (vv x0 u o t) (shA t a) := by
  obtain ⟨x,_,_,y⟩ := F_sh t h a k
  --> x : 2 * nB ≤ shA t a;  left✝¹ : shA t a < nF;  left✝ : fc (shA t a) = 6
  --> y : ∀ u < 8, u = t ∨ sg u (shA t a) = 0
  exact sum_eq_single_of_mem t (mem_range.2 h) fun b c d => by simp [XX, lF_zero x, (y b (mem_range.1 c)).resolve_left d]
lemma oct_ineq (h : Sm u) {W} (cW : Continuous W) (o : N3) (hW : ∀ t < 8, ∀ x : V, (∀ d, x d ∈ Set.Icc 0 1.46) → -(Ub (pt t) 75 x + muF + 1e-5) ≤ W (af3 x0 o t x)) :
    qf (range nF) A2 (xx x0 u o) ≤ ∫ x, loc tau W u x ∂.pi fun d => mo x0 (o d) (o d+1) := by
  have cu := h.der.c; have cg := h.der.d
  --> cu : Continuous u;  cg : ∀ (k : Fin 3), Continuous (d1 u k)
  rw [← oct_int x0 o (by unfold loc; /-> ⊢ Continuous fun x => tau * ∑ k, d1 u k x ^ 2 + W x * u x ^ 2 -/ fun_prop)]
  --> ⊢ qf (range nF) A2 (xx x0 u o) ≤ ∑ t ∈ range 8, ∫ (x : Fin 3 → ℝ), loc tau W u (af3 x0 o t x) ∂mB 3
  refine le_of_eq_of_le ?_ (rl fun t k => (box_ineq k (h.vv x0 o t) fun k => Σ[a<nF] Gam 8 a k * xx x0 u o a).trans ?_)
  --> ⊢ qf (range nF) A2 (xx x0 u o) = ∑ i ∈ range 8, ((2 * ∑ a ∈ range nF, (∑ a_1 ∈ range nF, Gam 8 a_1 a * xx x0 u o a_1) * XX i (vv x0 u o i) a - qf (range nF) (Gam i) fun k => ∑ a ∈ range nF, Gam 8 a k * xx x0 u o a) - ∑ s ∈ range (shN i), (shV i s * XX i (vv x0 u o i) (shA i s)) ^ 2)
  · unfold A2; simp only [qf_sub, sum_sub_distrib]; congrm ?_-?_-?_
    --> ⊢ qf (range nF) (fun i j => 2 * Gam 8 i j) (xx x0 u o) = ∑ x ∈ range 8, 2 * ∑ a ∈ range nF, … * XX x (vv x0 u o x) a
    · trans 2 * Σ[k<nF] (Σ[a<nF] Gam 8 a k * xx x0 u o a) * xx x0 u o k
      --> ⊢ … = 2 * ∑ k ∈ range nF, (∑ a ∈ range nF, Gam 8 a k * xx x0 u o a) * xx x0 u o k
      · unfold qf; /-> ⊢ ∑ i ∈ range nF, ∑ j ∈ range nF, xx x0 u o i * (fun i j => 2 * Gam 8 i j) i j * xx x0 u o j = … -/ sring
      --> ⊢ 2 * ∑ k ∈ range nF, (∑ a ∈ range nF, Gam 8 a k * xx x0 u o a) * xx x0 u o k = …
      conv_lhs => enter [2,2,k,2]; rw [xx]
      --> ⊢ 2 * ∑ k ∈ range nF, … * ∑ t ∈ range 8, XX t (vv x0 u o t) k = …
      sring
    --> ⊢ qf (range nF) (fun i j => ∑ k ∈ range nF, Gam 8 i k * AG j k) (xx x0 u o) = ∑ x ∈ range 8, qf (range nF) (Gam x) …
    · unfold qf AG GT; /-> ⊢ ∑ i ∈ range nF, ∑ j ∈ range nF, xx x0 u o i * (fun i j => ∑ k ∈ range nF, Gam 8 i k * ∑ k_1 ∈ range nF, (∑ t ∈ range 8, Gam t k k_1) * Gam 8 j k_1) i j * xx x0 u o j = ∑ x ∈ range 8, ∑ i ∈ range nF, ∑ j ∈ range nF, (fun k => …) i * Gam x i j * (fun k => ∑ a ∈ range nF, Gam 8 a k * xx x0 u o a) j -/ sring
    --> ⊢ qf (range nF) (fun i j => ∑ t ∈ range 8, ∑ s ∈ range (shN t), shV t s * dl (shA t s) i * (shV t s * dl (shA t s) j)) (xx x0 u o) = ∑ x ∈ range 8, ∑ s ∈ range (shN x), (shV x s * XX x (vv x0 u o x) (shA x s)) ^ 2
    simp only [qf_sum, qf_one]; /-> ⊢ ∑ x ∈ range 8, ∑ x_1 ∈ range (shN x), (∑ i ∈ range nF, shV x x_1 * dl (shA x x_1) i * xx x0 u o i) ^ 2 = … -/ exact rc fun t a => rc fun s b => by simp [dl, (F_sh t a s b).2.1, sg_zero_sum x0 a b]
  --> t : ℕ;  k : t < 8
  --> ⊢ ∫ (x : Fin 3 → ℝ), loc tau (fun x => -(Ub (pt t) 75 x + muF + 1e-5)) (vv x0 u o t) x ∂mB 3 ≤ …
  simp only [loc, d1_vv x0 h, vv]
  --> ⊢ ∫ (x : Fin 3 → ℝ), tau * ∑ x_1, d1 u x_1 (af3 x0 o t x) ^ 2 + -(Ub (pt t) 75 x + muF + 1e-5) * u (af3 x0 o t x) ^ 2 ∂mB 3 ≤ ∫ (x : Fin 3 → ℝ), tau * ∑ k, d1 u k (af3 x0 o t x) ^ 2 + W (af3 x0 o t x) * u (af3 x0 o t x) ^ 2 ∂mB 3
  refine (hc _ _).ae (hc _ _) ?_
  --> ⊢ ∀ᵐ (x : Fin 3 → ℝ) ∂mB 3, … ≤ …
  simp only [mB, mb, mab, ← Measure.restrict_pi_pi]
  --> ⊢ ∀ᵐ (x : Fin 3 → ℝ) ∂(Measure.pi fun i => volume).restrict (Set.univ.pi fun i => Set.Icc 0 1.46), … ≤ tau * ∑ x_1, d1 u x_1 (af3 x0 o t x) ^ 2 + …
  exact ae_restrict_of_forall_mem (.univ_pi fun _ => measurableSet_Icc) fun x hx => by grw [hW t k x fun d => hx d trivial]
lemma XF_face {a} (h : fc a < 6) {v w : V → ℝ} (e : ∀ x : V, x (fk (fc a)) = bp (5*(fc a/3)) → v x = w x) (N) : XF N v a = XF N w a := by
  refine pull0 fun I _ => congrArg _ (integral_congr_ae ?_)
  --> I : Fin 3 → ℕ;  x✝ : I ∈ cube N
  --> ⊢ (fun x => PI (if fc a < 6 then Function.update I (fk (fc a)) (22 + fc a / 3) else I) x * v x) =ᵐ[Measure.pi fun d => mi ((if fc a < 6 then Function.update I (fk (fc a)) (22 + fc a / 3) else I) d)] fun x => PI (if fc a < 6 then Function.update I (fk (fc a)) (22 + fc a / 3) else I) x * w x
  refine Eventually.mono (Measure.tendsto_eval_ae_ae.eventually (p := (· = bp (5*(fc a/3)))) ?_) fun x k => congrArg _ (e x k)
  --> ⊢ ∀ᵐ (y : ℝ) ∂mi (… (fk (fc a))), y = bp (5 * (fc a / 3))
  simp [h, mi]
lemma masks (hs : s < 2) (m p) {a} (h : a < nF) : msk s p a = 0 ∨ XB K (xx x0 u) s m p a = 0 := by
  unfold msk; split_ifs with k
  swap; /-> k : ¬(fc a < 6 ∧ (3 ≤ fc a ∨ tb p (fc a % 3) = 1 ∧ tb (ow a) (fc a % 3) = s))  ⊢ 0 = 0 ∨ XB K (xx x0 u) s m p a = 0 -/ simp
  --> k : fc a < 6 ∧ (3 ≤ fc a ∨ tb p (fc a % 3) = 1 ∧ tb (ow a) (fc a % 3) = s)
  --> ⊢ 1000000000000000000000000000000 = 0 ∨ XB K (xx x0 u) s m p a = 0
  right; obtain ⟨b, w, c⟩ := (F_face a h).resolve_left k.1.not_ge
  --> b : 2 * nB ≤ a;  w : ow a < 8
  --> c : if fc a < 3 then ∀ t < 8, sg t a = dl t (ow a) else tb (ow a) (fc a % 3) = 0 ∧ (∀ t < 8, sg t a = dl t (ow a) - dl t (ow a + 2 ^ (fc a % 3))) ∧ ∀ d < 3, ∀ i < bN 0, i < bN 1 ∨ vec a d i = 0
  --> ⊢ XB K (xx x0 u) s m p a = 0
  split_ifs at c with l
  --> l : fc a < 3;  c : ∀ t < 8, sg t a = dl t (ow a)
  · obtain ⟨x, y⟩ := k.2.resolve_left l.not_ge
    --> x : tb p (fc a % 3) = 1;  y : tb (ow a) (fc a % 3) = s
    refine Eq.trans (pull0 fun o _ => congrArg _ ?_) (E3_odd hs (fk (fc a)) x m fun f o => XF (bN (cl (pt (ow a)))) (fun x => u (Function.update (af3 x0 o (ow a) x) (fk (fc a)) (oc x0 f))) a)
    --> o : Fin 3 → ℕ;  x✝ : o ∈ cube (2 * K + 1)
    --> ⊢ xx x0 u o a = XF (bN (cl (pt (ow a)))) (fun x => u (Function.update (af3 x0 (Function.update o (fk (fc a)) 0) (ow a) x) (fk (fc a)) (oc x0 (fs s (o (fk (fc a))))))) a
    rw [xx, rc fun t h => by rw [XX, c t h]]; simp [lF_zero b, dl, w]
    --> ⊢ XF (bN (cl (pt (ow a)))) (vv x0 u o (ow a)) a = …
    refine XF_face k.1 (fun x e => congrArg u (funext fun d => ?_)) _
    --> x : V;  e : x (fk (fc a)) = bp (5 * (fc a / 3));  d : Fin 3
    --> ⊢ af3 x0 o (ow a) x d = Function.update … (fk (fc a)) (oc x0 (fs s (o (fk (fc a))))) d
    by_cases z : d = fk (fc a) <;> simp [af3, z]
    --> z : d = fk (fc a)
    --> ⊢ af x0 (o (fk (fc a))) (tb (ow a) ↑(fk (fc a))) (x (fk (fc a))) = oc x0 (fs s (o (fk (fc a))))
    simp [e, Nat.div_eq_of_lt l, bp, af, show tb (ow a) (fk (fc a)) = s from y]
  --> l : ¬fc a < 3
  --> c : tb (ow a) (fc a % 3) = 0 ∧ (∀ t < 8, sg t a = dl t (ow a) - dl t (ow a + 2 ^ (fc a % 3))) ∧ ∀ d < 3, ∀ i < bN 0, i < bN 1 ∨ vec a d i = 0
  obtain ⟨c, e, z⟩ := c
  --> c : tb (ow a) (fc a % 3) = 0;  e : ∀ t < 8, sg t a = dl t (ow a) - dl t (ow a + 2 ^ (fc a % 3))
  --> z : ∀ d < 3, ∀ i < bN 0, i < bN 1 ∨ vec a d i = 0
  obtain ⟨x, y⟩ := (by decide : ∀ t < 8, ∀ k : Fin 3, tb t k = 0 → t+2^k.val < 8 ∧ ∀ d : Fin 3, tb (t+2^k.val) d = if d = k then 1 else tb t d) _ w (fk (fc a)) c
  --> x : ow a + 2 ^ ↑(fk (fc a)) < 8
  --> y : ∀ (d : Fin 3), tb (ow a + 2 ^ ↑(fk (fc a))) ↑d = if d = fk (fc a) then 1 else tb (ow a) ↑d
  have N (p v) : XF (bN (cl p)) v a = XF (bN 1) v a := by
    obtain h | h : cl p = 1 ∨ cl p = 0 := by unfold cl; /-> ⊢ min p 1 = 1 ∨ min p 1 = 0 -/ omega
    all_goals rw [h]
    --> h : cl p = 0  ⊢ XF (bN 0) v a = XF (bN 1) v a
    refine (sum_subset (Fintype.piFinset_subset _ _ fun _ => range_mono F_kM.2.2) fun I i n => ?_).symm
    --> I : Fin 3 → ℕ;  i : I ∈ Fintype.piFinset fun x => range (bN 0)
    --> n : I ∉ Fintype.piFinset fun x => range (bN 1)
    --> ⊢ Wv a I * cf v (if fc a < 6 then Function.update I (fk (fc a)) (22 + fc a / 3) else I) = 0
    obtain ⟨d, n⟩ := not_forall.1 (mt mem_cube.2 n)
    --> d : Fin 3;  n : ¬I d < bN 1
    exact mul_eq_zero_of_left (prod_eq_zero (mem_univ d) ((z d d.2 _ (mem_cube.1 i d)).resolve_left n)) _
  refine sum_eq_zero fun o _ => mul_eq_zero_of_right _ ?_
  --> o : Fin 3 → ℕ;  x✝ : o ∈ cube (2 * K + 1)  ⊢ xx x0 u o a = 0
  rw [show fc a%3 = fk (fc a) from rfl] at e c
  --> c : tb (ow a) ↑(fk (fc a)) = 0;  e : ∀ t < 8, sg t a = dl t (ow a) - dl t (ow a + 2 ^ ↑(fk (fc a)))
  rw [xx, rc fun t h => by rw [XX, e t h]]; simp [lF_zero b, dl, w, x, sub_mul, N, sub_eq_zero]
  --> ⊢ XF (bN 1) (vv x0 u o (ow a)) a = XF (bN 1) (vv x0 u o (ow a + 2 ^ ↑(fk (fc a)))) a
  refine XF_face k.1 (fun x e => congrArg u (funext fun d => ?_)) _
  --> x : V;  e : x (fk (fc a)) = bp (5 * (fc a / 3));  d : Fin 3
  --> ⊢ af3 x0 o (ow a) x d = af3 x0 o (ow a + 2 ^ ↑(fk (fc a))) x d
  rw [show fc a/3 = 1 by omega] at e
  --> e : x (fk (fc a)) = bp (5 * 1)
  by_cases z : d = fk (fc a) <;> simp [af3, z, y, c, e]
  --> z : d = fk (fc a)  ⊢ af x0 (o (fk (fc a))) 0 (bp 5) = af x0 (o (fk (fc a))) 1 (bp 5)
  generalize o _ = p
  --> k : fc a < 6 ∧ (3 ≤ fc a ∨ tb p✝ (fc a % 3) = 1 ∧ tb (ow a) (fc a % 3) = s)
  --> ⊢ af x0 p 0 (bp 5) = af x0 p 1 (bp 5)
  obtain h | h := p.mod_two_eq_zero_or_one <;> simp [bp, af, oc, fs, ss, Nat.add_mod, h] <;> ring
lemma psi_sup {i y} (h : i < bN 0) (k : psi i y ≠ 0) : (0 < y ∧ y < 1.46) ∧ ∀ j < bN 0, psi j y ≠ 0 → el i ≤ el j := by
  have M {a b} (h : a ≤ b) (k : b ≤ 5) : bp a ≤ bp b := by
    obtain ⟨n, rfl⟩ := Nat.exists_eq_add_of_le h
    --> n : ℕ;  h : a ≤ a + n;  k : a + n ≤ 5  ⊢ bp a ≤ bp (a + n)
    exact (mab_sum (fun i => bp (a+i)) n fun i _ => (F_bp _ (by omega)).le).1
  obtain ⟨a, b⟩ := Set.mem_of_indicator_ne_zero k
  --> a : bp (el i) < y;  b : y < bp (el i + 1)
  have e := (F_el 0 two_pos i h).1
  --> e : el i < 5
  exact ⟨⟨(M (Nat.zero_le _) e.le).trans_lt a, b.trans_le (M e le_rfl)⟩, fun j _ l => not_lt.1 fun n => ((Set.mem_of_indicator_ne_zero l).2.trans_le (M n e.le)).not_gt a⟩
lemma ph1_o {b c i j} (hb : b < 2) (hc : c < 2) (hi : i < bN 0) (hj : j < bN 0) (o p) : HI volume (fun x => ph1 x0 o b i x * ph1 x0 p c j x) (if o = p ∧ b = c ∧ i = j then 1 else 0) := by
  by_cases h : o = p ∧ b = c ∧ el i = el j
  --> h : o = p ∧ b = c ∧ el i = el j
  · obtain ⟨rfl, rfl, h⟩ := h
    --> h : el i = el j;  hc : b < 2
    --> ⊢ HI volume (fun x => ph1 x0 o b i x * ph1 x0 o b j x) (if o = o ∧ b = b ∧ i = j then 1 else 0)
    have := Pb_o two_pos ⟨hi, h⟩ ⟨hj, rfl⟩
    --> this : HI (me (el j)) (fun x => Pb i x * Pb j x) (if i = j then 1 else 0)
    rw [me, mab, ← Measure.restrict_congr_set Ioo_ae_eq_Icc] at this
    --> this : HI (volume.restrict (Set.Ioo (bp (el j)) (bp (el j + 1)))) (fun x => Pb i x * Pb j x) (if i = j then 1 else 0)
    refine ((HI.mk (IntegrableOn.integrable_indicator this.i measurableSet_Ioo) ((integral_indicator measurableSet_Ioo).trans this.e)).mp (MeasurePreserving.symm (afH x0 o b).toMeasurableEquiv (af_mp x0 o b))).to (fun x => ?_) (by simp)
    --> x : ℝ
    --> ⊢ (Set.Ioo (bp (el j)) (bp (el j + 1))).indicator (fun x => Pb i x * Pb j x) ((afH x0 o b).toMeasurableEquiv.symm x) = ph1 x0 o b i x * ph1 x0 o b j x
    simp [Set.indicator_mul, ph1, psi, h]
  --> h : ¬(o = p ∧ b = c ∧ el i = el j)
  rw [if_neg fun k => h (by simp [k])]
  --> ⊢ HI volume (fun x => ph1 x0 o b i x * ph1 x0 p c j x) 0
  refine HI.to (f := 0) ⟨by simp, by simp⟩ (fun x => ?_) rfl
  --> x : ℝ  ⊢ 0 x = ph1 x0 o b i x * ph1 x0 p c j x
  by_contra z; obtain ⟨n, m⟩ := mul_ne_zero_iff.1 (Ne.symm z)
  --> z : ¬0 x = ph1 x0 o b i x * ph1 x0 p c j x;  n : ph1 x0 o b i x ≠ 0;  m : ph1 x0 p c j x ≠ 0  ⊢ False
  obtain ⟨A, B⟩ := psi_sup hi n; obtain ⟨C, D⟩ := psi_sup hj m
  --> A : 0 < (afH x0 o b).symm x ∧ (afH x0 o b).symm x < 1.46
  --> B : ∀ j < bN 0, psi j ((afH x0 o b).symm x) ≠ 0 → el i ≤ el j
  --> C : 0 < (afH x0 p c).symm x ∧ (afH x0 p c).symm x < 1.46
  --> D : ∀ j_1 < bN 0, psi j_1 ((afH x0 p c).symm x) ≠ 0 → el j ≤ el j_1
  have F {o b} (h : 0 < ss b o*(x-oc x0 (fs b o)) ∧ ss b o*(x-oc x0 (fs b o)) < 1.46) : ⌊(x-x0)/1.46⌋₊ = o+fs b o := by
    apply Nat.floor_eq_on_Ico; rw [Set.mem_Ico, le_div_iff₀ (by norm_num), div_lt_iff₀ (by norm_num)]
    --> ⊢ ↑(o + fs b o) * 1.46 ≤ x - x0 ∧ x - x0 < (↑(o + fs b o) + 1) * 1.46
    obtain k | k := (o+b).mod_two_eq_zero_or_one <;> simp [oc, fs, ss, k] at h ⊢ <;> constructor <;> linarith
  have := (F A).symm.trans (F C)
  --> this : o + fs b o = p + fs c p
  obtain ⟨rfl, rfl⟩ : o = p ∧ b = c := by unfold fs at this; /-> this : o + (o + (o + b) % 2) = p + (p + (p + c) % 2) -/ omega
  exact h ⟨rfl, rfl, (B j hj m).antisymm (D i hi n)⟩
lemma dom_vol (S : Finset N3) (c : N3 → ℕ → ℝ) (h : ∀ o, ∀ a < nF, c o a = 0 ∨ 2*nB ≤ a ∧ fc a = 6) : Dom (fun u => (∑ o ∈ S, Σ[a<nF] c o a * xx x0 u o a)^2) (∑ o ∈ S, qf (range nF) Gr (c o)) := by
  have L {p I} (h : I ∈ cube (bN (cl p))) (d) : I d < bN 0 := (mem_cube.1 h d).trans_le (by have := cl2 p; /-> p : ℕ;  I : Fin 3 → ℕ;  h : I ∈ cube (bN (cl p));  d : Fin 3;  this : cl p < 2  ⊢ bN (cl p) ≤ bN 0 -/ interval_cases cl p <;> simp [F_kM])
  refine (Dom.on (s := S ×ˢ (range 8).sigma fun t => cube (bN (cl (pt t)))) (fun i => ph3_cb x0 i.1 i.2.1 i.2.2) ?_ fun i => Σ[a<nF] sg i.2.1 a * Wv a i.2.2 * c i.1 a).mono (fun u _ => le_of_eq ?_) (le_of_eq ?_)
  --> ⊢ ∀ i ∈ S ×ˢ (range 8).sigma fun t => cube (bN (cl (pt t))), ∀ j ∈ S ×ˢ (range 8).sigma fun t => cube (bN (cl (pt t))), HI volume (fun x => ph3 x0 i.1 i.2.fst i.2.snd x * ph3 x0 j.1 j.2.fst j.2.snd x) (if i = j then 1 else 0)
  · intro ⟨o,t,I⟩ a ⟨p,s,J⟩ b; simp only [mem_product, mem_sigma, mem_range] at a b
    --> o : N3;  t : ℕ;  I : Fin 3 → ℕ;  p : N3;  s : ℕ;  J : Fin 3 → ℕ
    --> a : o ∈ S ∧ t < 8 ∧ I ∈ cube (bN (cl (pt t)));  b : p ∈ S ∧ s < 8 ∧ J ∈ cube (bN (cl (pt s)))
    --> ⊢ HI volume (fun x => ph3 x0 (o, ⟨t, I⟩).1 (o, ⟨t, I⟩).2.fst (o, ⟨t, I⟩).2.snd x * ph3 x0 (p, ⟨s, J⟩).1 (p, ⟨s, J⟩).2.fst (p, ⟨s, J⟩).2.snd x) (if (o, ⟨t, I⟩) = (p, ⟨s, J⟩) then 1 else 0)
    refine (HI.pi fun d : Fin 3 => ph1_o x0 (tb2 t d) (tb2 s d) (L a.2.2 d) (L b.2.2 d) (o d) (p d)).to (fun _ => prod_mul_distrib) ?_
    --> ⊢ (∏ i, if o i = p i ∧ tb t ↑i = tb s ↑i ∧ I i = J i then 1 else 0) = if (o, ⟨t, I⟩) = (p, ⟨s, J⟩) then 1 else 0
    simp [prod_boole, forall_and, funext_iff, (by decide : ∀ t < 8, ∀ s < 8, (∀ d : Fin 3, tb t d = tb s d) ↔ t = s) t a.2.1 s b.2.1]
  --> u : V → ℝ;  x✝ : Sm u
  --> ⊢ … = (∑ i ∈ S ×ˢ (range 8).sigma fun t => cube (bN (cl (pt t))), (∑ a ∈ range nF, sg i.2.fst a * Wv a i.2.snd * c i.1 a) * ∫ (x : V), ph3 x0 i.1 i.2.fst i.2.snd x * u x) ^ 2
  all_goals simp only [sum_product, sum_sigma]
  --> ⊢ … = (∑ x ∈ S, ∑ x_1 ∈ range 8, ∑ x_2 ∈ cube (bN (cl (pt x_1))), (∑ x_3 ∈ range nF, sg x_1 x_3 * Wv x_3 x_2 * c x x_3) * ∫ (x_3 : V), ph3 x0 x x_1 x_2 x_3 * u x_3) ^ 2
  · refine congrArg (·^2) (pull0 fun o _ => ?_)
    --> o : N3;  x✝ : o ∈ S
    --> ⊢ ∑ a ∈ range nF, c o a * xx x0 u o a = ∑ x ∈ range 8, ∑ x_1 ∈ cube (bN (cl (pt x))), (∑ x_2 ∈ range nF, sg x x_2 * Wv x_2 x_1 * c o x_2) * ∫ (x_2 : V), ph3 x0 o x x_1 x_2 * u x_2
    simp only [xx, mul_sum, sum_mul]; refine pull1 fun t _ => (pull1 fun a k => ?_).symm
    --> t : ℕ;  x✝ : t ∈ range 8;  a : ℕ;  k : a ∈ range nF
    --> ⊢ ∑ j ∈ cube (bN (cl (pt t))), sg t a * Wv a j * c o a * ∫ (x : V), ph3 x0 o t j x * u x = c o a * XX t (vv x0 u o t) a
    obtain h | h := h o a (mem_range.1 k)
    --> h : c o a = 0
    · simp [h]
    --> h : 2 * nB ≤ a ∧ fc a = 6
    simp [XX, lF_zero h.1, XF, h.2, mul_sum]
    --> ⊢ … = ∑ i ∈ cube (bN (cl (pt t))), c o a * (sg t a * (Wv a i * cf (vv x0 u o t) i))
    exact pull0 fun I i => by rw [cf_vv x0 _ _ fun d => lt22 two_pos (L i d)]; /-> I : Fin 3 → ℕ;  i : I ∈ cube (bN (cl (pt t)))  ⊢ sg t a * Wv a I * c o a * ∫ (x : V), ph3 x0 o t I x * u x = c o a * (sg t a * (Wv a I * ∫ (x : V), ph3 x0 o t I x * u x)) -/ ring
  --> ⊢ ∑ x ∈ S, ∑ x_1 ∈ range 8, ∑ x_2 ∈ cube (bN (cl (pt x_1))), (∑ x_3 ∈ range nF, sg x_1 x_3 * Wv x_3 x_2 * c x x_3) ^ 2 = ∑ o ∈ S, qf (range nF) Gr (c o)
  simp only [← qf_one, ← qf_sum]; refine pull0 fun o _ => qf_congr fun a _ b _ => ?_
  --> o : N3;  x✝² : o ∈ S;  a : ℕ;  x✝¹ : a ∈ range nF;  b : ℕ;  x✝ : b ∈ range nF
  --> ⊢ ∑ k ∈ range 8, ∑ k_1 ∈ cube (bN (cl (pt k))), sg k a * Wv a k_1 * (sg k b * Wv b k_1) = Gr a b
  simp only [Gr, prod_range, prod_pw, prod_mul_distrib, Wv]; /-> ⊢ ∑ k ∈ range 8, ∑ k_1 ∈ cube (bN (cl (pt k))), (sg k a * ∏ d, vec a (↑d) (k_1 d)) * (sg k b * ∏ d, vec b (↑d) (k_1 d)) = ∑ x ∈ range 8, sg x a * sg x b * ∑ x ∈ pw 3 (range (bN (cl (pt x)))), (∏ x_1, vec a (↑x_1) (x x_1)) * ∏ x_1, vec b (↑x_1) (x x_1) -/ sring
lemma dom_Zf {m} {b l : ℕ} (h : m ∈ cube (K+1)) (b1 : kc ≤ b) (b2 : b+l ≤ kn+5) (P : psd (2*l) fun i j => GZ b (i/l) (i%l) (j/l) (j%l)) (w) : Dom (fun u => Zfn b l w (KX (XB K (xx x0 u) · m))^2) (1.00001 * Σ[s<2] Σ[i<l] Σ[p<8] w s p i^2) := by
  let z (o s i) := Σ[p<8] w s p i * E3 K s m p o
  refine (dom_vol x0 (cube (2*K+1)) (fun o a => ∑ i ∈ range 2 ×ˢ range l, z o i.1 i.2 * KR i.1 (b+i.2) a) fun o a k => or_iff_not_imp_right.2 fun n => sum_eq_zero fun i h => ?_).mono (fun u _ => le_of_eq (congrArg (·^2) ?_)) ?_
  --> o : N3;  a : ℕ;  k : a < nF;  n : ¬(2 * nB ≤ a ∧ fc a = 6);  i : ℕ × ℕ;  h : i ∈ range 2 ×ˢ range l
  --> ⊢ z o i.1 i.2 * KR i.1 (b + i.2) a = 0
  · simp only [mem_product, mem_range] at h; /-> h : i.1 < 2 ∧ i.2 < l -/ rw [((F_KR _ h.1 (b+i.2) (by omega) a k).resolve_left (by omega)).resolve_right n, mul_zero]
  --> u : V → ℝ;  x✝ : Sm u
  --> ⊢ … = ∑ o ∈ cube (2 * K + 1), ∑ a ∈ range nF, (∑ i ∈ range 2 ×ˢ range l, z o i.1 i.2 * KR i.1 (b + i.2) a) * xx x0 u o a
  · simp only [Zfn, KX, XB, z, sum_product]; /-> ⊢ ∑ s ∈ range 2, ∑ p ∈ range 8, ∑ i ∈ range l, w s p i * ∑ a ∈ range nF, KR s (b + i) a * ∑ o ∈ cube (2 * K + 1), E3 K s m p o * xx x0 u o a = ∑ x ∈ cube (2 * K + 1), ∑ x_1 ∈ range nF, (∑ x_2 ∈ range 2, ∑ x_3 ∈ range l, (∑ x_4 ∈ range 8, w x_2 x_4 x_3 * E3 K x_2 m x_4 x) * KR x_2 (b + x_3) x_1) * xx x0 u x x_1 -/ sring
  --> ⊢ (∑ o ∈ cube (2 * K + 1), qf (range nF) Gr fun a => ∑ i ∈ range 2 ×ˢ range l, z o i.1 i.2 * KR i.1 (b + i.2) a) ≤ 1.00001 * …
  trans ∑ o ∈ cube (2*K+1), ∑ i ∈ range 2 ×ˢ range l, 1.00001 * z o i.1 i.2^2
  --> ⊢ … ≤ ∑ o ∈ cube (2 * K + 1), ∑ i ∈ range 2 ×ˢ range l, 1.00001 * z o i.1 i.2 ^ 2
  · refine sum_le_sum fun o _ => ?_
    --> o : N3;  x✝ : o ∈ cube (2 * K + 1)  ⊢ (qf (range nF) Gr …) ≤ …
    have := (ps P _).trans_eq (qf_flat _ _ _ (z o))
    --> this : 0 ≤ qf (range 2 ×ˢ range l) (fun i j => GZ b i.1 i.2 j.1 j.2) fun i => z o i.1 i.2
    simp only [GZ, ← Prod.ext_iff, qf_sub, qf_diag, sub_nonneg] at this
    --> this : (qf (range 2 ×ˢ range l) (fun i j => ∑ a ∈ range nF, KR i.1 (b + i.2) a * GrR j.1 (b + j.2) a) fun i => z o i.1 i.2) ≤ ∑ i ∈ range 2 ×ˢ range l, 1.00001 * z o i.1 i.2 ^ 2
    exact le_of_eq_of_le (by unfold qf GrR; sring) this
  --> ⊢ ∑ o ∈ cube (2 * K + 1), ∑ i ∈ range 2 ×ˢ range l, 1.00001 * z o i.1 i.2 ^ 2 ≤ …
  rw [sum_comm, sum_product]; simp only [← mul_sum]
  --> ⊢ 1.00001 * ∑ i ∈ range 2, ∑ i_1 ∈ range l, ∑ i_2 ∈ cube (2 * K + 1), z i_2 i i_1 ^ 2 ≤ …
  exact mul_le_mul_of_nonneg_left (rl fun s hs => rl fun i _ => E3_bessel hs h _) (by norm_num)
lemma dom_Z {m} (h : m ∈ cube (K+1)) (v) : Dom (fun u => Zq (KX (XB K (xx x0 u) · m)) v) (zc (v 0) (v 1) (v 2)) := by
  refine .add (.sum _ fun g _ => .sum _ fun n _ => (dom_Zf x0 h le_rfl (by simp [kn]) F_GZ.1 _).mono (fun _ _ => le_rfl) ?_)
    (.sum _ fun s a => .sum _ fun p b => .sum _ fun i c => (dom_Zf (b := kn+i) (l := 1) x0 h (by unfold kn; omega) (by simp at c; omega) (F_GZ.2 i (mem_range.1 c)) fun t q j => if t = s then if q = p then zl p i else 0 else 0).mono (fun _ _ => ?_) ?_)
  --> g : ℕ;  x✝¹ : g ∈ range 2;  n : ℕ;  x✝ : n ∈ range (zN g (v 0) (v 1) (v 2))
  --> ⊢ 1.00001 * ∑ s ∈ range 2, ∑ i ∈ range kz, ∑ p ∈ range 8, (((-1) ^ g) ^ s * ZZ (zO g (v 0) (v 1) (v 2) + n) p i) ^ 2 ≤ 1.00001 * (2 * ∑ i ∈ range kz, ∑ p ∈ range 8, ZZ (zO g (v 0) (v 1) (v 2) + n) p i ^ 2)
  · simp [mul_pow, pow_right_comm _ _ 2]
  --> s : ℕ;  a : s ∈ range 2;  p : ℕ;  b : p ∈ range 8;  i : ℕ;  c : i ∈ range 5;  x✝¹ : V → ℝ
  --> x✝ : Sm x✝¹
  --> ⊢ (zl p i * KX (fun x => XB K (xx x0 x✝¹) x m) s p (kn + i)) ^ 2 ≤ Zfn (kn + i) 1 (fun t q j => if t = s then if q = p then zl p i else 0 else 0) (KX fun x => XB K (xx x0 x✝¹) x m) ^ 2
  all_goals simp [Zfn, a, b, c, -mem_range]
def reg (K s : ℕ) (j : N3) : Set V := Set.univ.pi fun d => .Ioo (oc x0 (2*j d+s-1)) (oc x0 (min (2*j d+s+1) (2*K+1)))
lemma YY_eq (hu : Sm u) (hs : s < 2) {j p} (hj : j ∈ cube (K+1)) (hp : p < nB) : YY K (xx x0 u) s j (par p) (p+nB*s) = ov volume ((reg x0 K s j).indicator fun x => ell p (x-stp x0 s j)) u := by
  have cu := hu.der.c
  --> cu : Continuous u
  have a : p+nB*s < 2*nB := by nlinarith
  have A (o : N3) : (∏ d : Fin 3, P1 s (j d) (tb (par p) d) (o d)) * xx x0 u o (p+nB*s) = if ∀ d, fs s (o d) = 2*j d+s then ∫ x, ell p (x-stp x0 s j) * u x ∂.pi fun d => mo x0 (o d) (o d+1) else 0 := by
    simp only [P1, prod_ite_zero, mem_univ, true_imp_iff, ite_mul, zero_mul]
    --> ⊢ (if ∀ (i : Fin 3), fs s (o i) = 2 * j i + s then (∏ i, ss s (o i) ^ tb (par p) ↑i) * xx x0 u o (p + nB * s) else 0) = …
    refine if_ctx_congr .rfl (fun h => ?_) fun _ => rfl
    --> h : ∀ (d : Fin 3), fs s (o d) = 2 * j d + s
    --> ⊢ (∏ i, ss s (o i) ^ tb (par p) ↑i) * xx x0 u o (p + nB * s) = ∫ (x : Fin 3 → ℝ), ell p (x - stp x0 s j) * u x ∂Measure.pi fun d => mo x0 (o d) (o d + 1)
    rw [← oct_int x0 o (by fun_prop), xx, mul_sum]; refine rc fun t ht => ?_
    --> t : ℕ;  ht : t < 8
    --> ⊢ (∏ i, ss s (o i) ^ tb (par p) ↑i) * XX t (vv x0 u o t) (p + nB * s) = ∫ (x : Fin 3 → ℝ), ell p (af3 x0 o t x - stp x0 s j) * u (af3 x0 o t x) ∂mB 3
    rw [XX, F_sg0 t ht _ a, zero_mul, zero_add, ← integral_const_mul]; congr 1; ext x
    --> x : Fin 3 → ℝ  ⊢ (∏ i, ss s (o i) ^ tb (par p) ↑i) * (lF t (p + nB * s) x * vv x0 u o t x) = …
    rw [← mul_assoc]; congr 1
    --> ⊢ (∏ i, ss s (o i) ^ tb (par p) ↑i) * lF t (p + nB * s) x = ell p (af3 x0 o t x - stp x0 s j)
    have e1 : (p+nB*s)%nB = p := by simp [Nat.mod_eq_of_lt hp]
    have e2 : (p+nB*s)/nB = s := by rw [Nat.add_mul_div_left _ _ F_kM.2.1, Nat.div_eq_of_lt hp, zero_add]
    simp only [lF, lN, a, if_true, lC, e1, ell, mul_sum]; refine rc fun i hi => ?_
    --> i : ℕ;  hi : i < hT (hrm p)
    --> ⊢ (∏ i, ss s (o i) ^ tb (par p) ↑i) * (sN (shl p) * hC (hrm p) i * ∏ d, lf (lI t (p + nB * s) i ↑d) (x d)) = sN (shl p) * hC (hrm p) i * mon p i (af3 x0 o t x - stp x0 s j)
    rw [mul_left_comm, ← prod_mul_distrib]; refine congrArg _ (prod_congr rfl fun d _ => ?_)
    --> d : Fin 3;  x✝ : d ∈ univ
    --> ⊢ ss s (o d) ^ tb (par p) ↑d * lf (lI t (p + nB * s) i ↑d) (x d) = (af3 x0 o t x - stp x0 s j) d ^ hE (hrm p) i ↑d * gs (sA (shl p)) ((af3 x0 o t x - stp x0 s j) d)
    obtain ⟨b, c⟩ := F_hrm _ (hml hp) i hi
    --> b : hE (hrm p) i 0 + hE (hrm p) i 1 + hE (hrm p) i 2 = hL (hrm p)
    --> c : ∀ d < 3, hE (hrm p) i d % 2 = hP (hrm p) / 2 ^ d % 2
    have n6 : hE (hrm p) i d < 6 := by have := (F_orb p hp).2.2.1; have := (F_shl _ (shll hp)).2; /-> this✝ : hL (hrm p) = sL (shl p);  this : sL (shl p) ≤ 5 -/ fin_cases d <;> dsimp only <;> omega
    rw [show tb (par p) d = _ from (c d d.2).symm, ← pow_eq_pow_mod _ (by simpa [sq] using ss_sq s (o d) 1), lI, e1, e2]
    --> ⊢ ss s (o d) ^ hE (hrm p) i ↑d * lf ((2 * shl p + (tb t ↑d + s) % 2) * 6 + hE (hrm p) i ↑d % 6) (x d) = …
    generalize hE _ _ _ = n at n6
    --> n : ℕ;  n6 : n < 6
    --> ⊢ ss s (o d) ^ n * lf ((2 * shl p + (tb t ↑d + s) % 2) * 6 + n % 6) (x d) = (af3 x0 o t x - stp x0 s j) d ^ n * …
    simp only [Pi.sub_apply, af3, stp, ← h d]; generalize tb t d = b; generalize o d = q
    --> b q : ℕ
    --> ⊢ ss s q ^ n * lf ((2 * shl p + (b + s) % 2) * 6 + n % 6) (x d) = (af x0 q b (x d) - oc x0 (fs s q)) ^ n * gs (sA (shl p)) (af x0 q b (x d) - oc x0 (fs s q))
    have g := F_gL _ (shll hp) ((b+s)%2) (by omega)
    --> g : tn (76 + 2 * shl p + (b + s) % 2) = 1 ∧ ga (tg (76 + 2 * shl p + (b + s) % 2) 0) = sA (shl p) ∧ gj (tg (76 + 2 * shl p + (b + s) % 2) 0) = 6 + (b + s) % 2 ∧ tc (76 + 2 * shl p + (b + s) % 2) 0 = 1
    rw [Nat.mod_eq_of_lt n6, lf, Nat.mul_add_mod_of_lt n6, show ∀ k, (k*6+n)/6 = k by omega, Nat.mul_add_mod, ← add_assoc, Nat.mod_mod]
    --> ⊢ ss s q ^ n * (Rp (5 + (b + s) % 2) n (x d) * Gs (76 + 2 * shl p + (b + s) % 2) (x d)) = …
    simp only [Gs, g, sum_range_one, gx]
    --> ⊢ ss s q ^ n * (Rp (5 + (b + s) % 2) n (x d) * (1 * gs (sA (shl p)) (x d - 2.92 * (↑(6 + (b + s) % 2) - 6)))) = …
    have : af x0 q b (x d) - oc x0 (fs s q) = ss s q * if (b+s)%2 = 0 then x d else 2.92-x d := by
      rw [show (b+s)%2 = ((q+b)%2+(q+s)%2)%2 by omega]
      --> ⊢ af x0 q b (x d) - oc x0 (fs s q) = ss s q * if ((q + b) % 2 + (q + s) % 2) % 2 = 0 then x d else 2.92 - x d
      obtain k | k := (q+b).mod_two_eq_zero_or_one <;> obtain l | l := (q+s).mod_two_eq_zero_or_one <;> simp [af, oc, fs, ss, k, l] <;> ring
    rw [this, mul_pow, mul_assoc, show ∀ a y, gs a (ss s q*y) = gs a y by unfold ss; split_ifs <;> simp]; congr 1
    --> ⊢ Rp (5 + (b + s) % 2) n (x d) * … = (if (b + s) % 2 = 0 then x d else 2.92 - x d) ^ n * gs (sA (shl p)) (if (b + s) % 2 = 0 then x d else 2.92 - x d)
    obtain k | k := (b+s).mod_two_eq_zero_or_one <;> norm_num [k, Rp5, gs, sub_sq_comm]
  simp only [YY, A]; rw [← sum_filter, show filter _ _ = Fintype.piFinset fun d => Ico (2*j d+s-1) (min (2*j d+s+1) (2*K+1)) from ?_,
    tile _ (fun _ o => mo x0 o (o+1)) _ (fun d => mo_sum x0 (by have := mem_cube.1 hj d; omega)) (by fun_prop)]
  --> ⊢ (∫ (x : Fin 3 → ℝ), ell p (x - stp x0 s j) * u x ∂Measure.pi fun d => mo x0 (2 * j d + s - 1) (min (2 * j d + s + 1) (2 * K + 1))) = …
  · simp only [mo, mab, ← Measure.restrict_congr_set (Ioo_ae_eq_Icc (μ := (volume : Measure ℝ))), ← Measure.restrict_pi_pi, ov, ← Set.indicator_mul_left]
    --> ⊢ (∫ (x : Fin 3 → ℝ) in Set.univ.pi fun i => Set.Ioo (oc x0 (2 * j i + s - 1)) (oc x0 (min (2 * j i + s + 1) (2 * K + 1))), ell p (x - stp x0 s j) * u x ∂Measure.pi fun i => volume) = ∫ (y : V), (reg x0 K s j).indicator (fun j_1 => ell p (j_1 - stp x0 s j) * u j_1) y
    exact (integral_indicator (.univ_pi fun _ => measurableSet_Ioo)).symm
  --> ⊢ {a ∈ cube (2 * K + 1) | ∀ (d : Fin 3), fs s (a d) = 2 * j d + s} = Fintype.piFinset fun d => Ico (2 * j d + s - 1) (min (2 * j d + s + 1) (2 * K + 1))
  ext o; rw [Finset.mem_filter]; simp only [ Fintype.mem_piFinset, mem_range, mem_Ico, ← forall_and, fs]; /-> o : Fin 3 → ℕ  ⊢ (∀ (x : Fin 3), o x < 2 * K + 1 ∧ o x + (o x + s) % 2 = 2 * j x + s) ↔ ∀ (a : Fin 3), 2 * j a + s - 1 ≤ o a ∧ o a < min (2 * j a + s + 1) (2 * K + 1) -/ exact forall_congr' fun d => by omega
def SY (K s) (j : N3) (u) := Σ[p<8] 8 * (∏ d : Fin 3, nv K s (tb p d) ((j : N3) d)) * qf (range nB) (Cp p) fun a => YY K (xx x0 u) s j p (a+nB*s)
lemma SY_eq (hu : Sm u) (hs : s < 2) {j} (hj : j ∈ cube (K+1)) : SY x0 K s j u = qf (range nB) (fun p q => 8 * (∏ d : Fin 3, nv K s (tb (par p) d) (j d)) * CC p q) fun p => ov volume ((reg x0 K s j).indicator fun x => ell p (x-stp x0 s j)) u := by
  simp only [SY, qf, mul_sum]; refine pull1 fun p a => pull1 fun q b => ?_
  --> p : ℕ;  a : p ∈ range nB;  q : ℕ;  b : q ∈ range nB
  --> ⊢ ∑ j_1 ∈ range 8, (8 * ∏ d, nv K s (tb j_1 ↑d) (j d)) * (YY K (xx x0 u) s j j_1 (p + nB * s) * Cp j_1 p q * YY K (xx x0 u) s j j_1 (q + nB * s)) = … * ((8 * ∏ d, nv K s (tb (par p) ↑d) (j d)) * CC p q) * ov volume ((reg x0 K s j).indicator fun x => ell q (x - stp x0 s j)) u
  rw [mem_range] at a b
  --> a : p < nB;  b : q < nB
  rw [← YY_eq x0 hu hs hj a, ← YY_eq x0 hu hs hj b]; simp [Cp, (F_par p a).1]
  --> ⊢ … * (YY K (xx x0 u) s j (par p) (p + nB * s) * CC p q * YY K (xx x0 u) s j (par p) (q + nB * s)) = YY K (xx x0 u) s j (par p) (p + nB * s) * ((8 * ∏ d, nv K s (tb (par p) ↑d) (j d)) * CC p q) * YY K (xx x0 u) s j (par q) (q + nB * s)
  by_cases e : par p = par q
  --> e : par p = par q
  · rw [e]; /-> ⊢ (8 * ∏ d, nv K s (tb (par q) ↑d) (j d)) * (YY K (xx x0 u) s j (par q) (p + nB * s) * CC p q * …) = YY K (xx x0 u) s j (par q) (p + nB * s) * ((8 * ∏ d, nv K s (tb (par q) ↑d) (j d)) * CC p q) * YY K (xx x0 u) s j (par q) (q + nB * s) -/ ring
  --> e : ¬par p = par q
  · rw [CC, if_neg e]; /-> ⊢ … * (… * 0 * …) = … * (… * 0) * … -/ simp
lemma SY_int (hu : Sm u) (hs : s < 2) {j} (hj : j ∈ pw 3 (Ioo 0 K)) : SY x0 K s j u = qf (range nB) CC fun p => ov volume (lT (stp x0 s j) p) u := by
  simp at hj
  --> hj : ∀ (a : Fin 3), 0 < j a ∧ j a < K
  have a (p d) : nv K s p (j d) = 1/2 := by rw [nv, if_neg (by have := hj d; omega)]; /-> ⊢ (1 + (-1) ^ p * 0) / 2 = 1 / 2 -/ simp
  have b (x) : x ∈ reg x0 K s j ↔ x-stp x0 s j ∈ cO := forall₂_congr fun d _ => by
    --> x : V;  d : Fin 3;  x✝ : d ∈ Set.univ
    --> ⊢ x d ∈ (fun d => Set.Ioo (oc x0 (2 * j d + s - 1)) (oc x0 (min (2 * j d + s + 1) (2 * K + 1)))) d ↔ (x - stp x0 s j) d ∈ (fun x => Set.Ioo (-2.92) 2.92) d
    have := hj d
    --> this : 0 < j d ∧ j d < K
    simp only [Pi.sub_apply, stp, oc, Set.mem_Ioo]; rw [min_eq_left (by omega), Nat.cast_sub (by omega)]; push_cast
    --> ⊢ x0 + 2.92 * (2 * ↑(j d) + ↑s - 1) < x d ∧ x d < x0 + 2.92 * (2 * ↑(j d) + ↑s + 1) ↔ -2.92 < x d - (x0 + 2.92 * (2 * ↑(j d) + ↑s)) ∧ x d - (x0 + 2.92 * (2 * ↑(j d) + ↑s)) < 2.92
    constructor <;> intro ⟨_,_⟩ <;> constructor <;> linarith
  rw [SY_eq x0 hu hs (mem_cube.2 fun d => by have := hj d; omega)]; unfold lT Set.indicator; norm_num [a]; congr! 4; /-> x✝ : V  ⊢ (if x✝ ∈ reg x0 K s j then ell x✝¹ (x✝ - stp x0 s j) else 0) = if x✝ - stp x0 s j ∈ cO then ell x✝¹ (x✝ - stp x0 s j) else 0 -/ split_ifs <;> simp_all only [not_true_eq_false]
lemma SY_bd : ∃ C, ∀ x0 K, ∀ s < 2, ∀ j ∈ cube (K+1), Dom (SY x0 K s j) C := by
  refine ⟨Σ[p<nB] Σ[q<nB] 4*|CC p q| * (SS p p+SS q q), fun x0 K s hs j hj => ?_⟩
  --> x0 : ℝ;  K s : ℕ;  hs : s < 2;  j : Fin 3 → ℕ;  hj : j ∈ cube (K + 1)
  --> ⊢ Dom (SY x0 K s j) (∑ p ∈ range nB, ∑ q ∈ range nB, 4 * |CC p q| * (SS p p + SS q q))
  have m : MeasurableSet (reg x0 K s j) := .univ_pi fun _ => measurableSet_Ioo
  have A {p} (h : p ∈ range nB) : Dom (fun u => ov volume ((reg x0 K s j).indicator fun x => ell p (x-stp x0 s j)) u^2) (SS p p) := by
    refine (Dom.one (.ind (by fun_prop) m fun x h => ⟨fun d => (h d trivial).1.le, fun d => (h d trivial).2.le⟩)).mono (fun _ _ => le_rfl) ?_
    --> ⊢ ov volume … ((reg x0 K s j).indicator fun x => ell p (x - stp x0 s j)) ≤ SS p p
    have I := (hi_SS (mem_range.1 h) (mem_range.1 h)).mp (e := .subRight (stp x0 s j)) ((measurePreserving_sub_right _ _).restrict_preimage cO_m)
    --> I : HI (volume.restrict ((fun x => x - stp x0 s j) ⁻¹' cO)) (fun y => ell p ((MeasurableEquiv.subRight (stp x0 s j)) y) * ell p ((MeasurableEquiv.subRight (stp x0 s j)) y)) (SS p p)
    rw [ov, ← Set.indicator_mul, integral_indicator m, ← I.e]
    --> ⊢ ∫ (x : V) in reg x0 K s j, ell p (x - stp x0 s j) * ell p (x - stp x0 s j) ∂volume ≤ ∫ (x : V) in (fun x => x - stp x0 s j) ⁻¹' cO, ell p ((MeasurableEquiv.subRight (stp x0 s j)) x) * ell p ((MeasurableEquiv.subRight (stp x0 s j)) x)
    refine setIntegral_mono_set I.i (.of_forall fun _ => mul_self_nonneg _) (.of_forall fun x h d _ => ?_)
    --> x : V;  h : reg x0 K s j x;  d : Fin 3;  x✝ : d ∈ Set.univ
    --> ⊢ (fun x => x - stp x0 s j) x d ∈ (fun x => Set.Ioo (-2.92) 2.92) d
    obtain ⟨a, b⟩ := h d trivial
    --> a : oc x0 (2 * j d + s - 1) < x d;  b : x d < oc x0 (min (2 * j d + s + 1) (2 * K + 1))
    have c : ((2*j d+s:ℕ):ℝ) ≤ (2*j d+s-1:ℕ)+1 ∧ ((min (2*j d+s+1) (2*K+1):ℕ):ℝ) ≤ (2*j d+s:ℕ)+1 := by norm_cast; /-> ⊢ 2 * j d + s ≤ 2 * j d + s - 1 + 1 ∧ min (2 * j d + s + 1) (2 * K + 1) ≤ 2 * j d + s + 1 -/ omega
    simp only [Pi.sub_apply, stp, oc] at a b ⊢; /-> a : x0 + 2.92 * ↑(2 * j d + s - 1) < x d;  b : x d < x0 + 2.92 * ↑(min (2 * j d + s + 1) (2 * K + 1))  ⊢ x d - (x0 + 2.92 * ↑(2 * j d + s)) ∈ Set.Ioo (-2.92) 2.92 -/ constructor <;> linarith
  refine (Dom.sum _ fun p a => Dom.sum _ fun q b => ((A a).add (A b)).cm (by positivity)).mono (fun u hu => ?_) le_rfl
  --> u : V → ℝ;  hu : Sm u
  --> ⊢ SY x0 K s j u ≤ ∑ i ∈ range nB, ∑ i_1 ∈ range nB, 4 * |CC i i_1| * (ov volume ((reg x0 K s j).indicator fun x => ell i (x - stp x0 s j)) u ^ 2 + ov volume ((reg x0 K s j).indicator fun x => ell i_1 (x - stp x0 s j)) u ^ 2)
  rw [SY_eq x0 hu hs hj]; refine rl fun p _ => rl fun q _ => (le_abs_self _).trans ?_
  --> p : ℕ;  x✝¹ : p < nB;  q : ℕ;  x✝ : q < nB
  --> ⊢ |(fun p => ov volume ((reg x0 K s j).indicator fun x => ell p (x - stp x0 s j)) u) p * (fun p q => (8 * ∏ d, nv K s (tb (par p) ↑d) (j d)) * CC p q) p q * (fun p => ov volume ((reg x0 K s j).indicator fun x => ell p (x - stp x0 s j)) u) q| ≤ 4 * |CC p q| * (ov volume ((reg x0 K s j).indicator fun x => ell p (x - stp x0 s j)) u ^ 2 + ov volume ((reg x0 K s j).indicator fun x => ell q (x - stp x0 s j)) u ^ 2)
  have : |∏ d : Fin 3, nv K s (tb (par p) d) (j d)| ≤ 1 := by
    rw [abs_prod]; refine prod_le_one (by simp) fun d _ => ?_
    --> d : Fin 3;  x✝ : d ∈ univ  ⊢ |nv K s (tb (par p) ↑d) (j d)| ≤ 1
    grw [nv, abs_div, abs_add_le]; /-> ⊢ (|1| + |(-1) ^ tb (par p) ↑d * if j d + j d + s = 0 ∨ j d + j d + s = 2 * K + 1 then 1 else 0|) / |2| ≤ 1 -/ split_ifs <;> norm_num
  simp only [abs_mul]; grw [this, abs_of_pos (a := (8:ℝ)) (by simp)]
  --> ⊢ |…| * (8 * 1 * |CC p q|) * |…| ≤ 4 * |CC p q| * (ov volume ((reg x0 K s j).indicator fun x => ell p (x - stp x0 s j)) u ^ 2 + ov volume ((reg x0 K s j).indicator fun x => ell q (x - stp x0 s j)) u ^ 2)
  generalize ov volume _ u = a; generalize ov volume _ u = b
  --> a b : ℝ  ⊢ |a| * (8 * 1 * |CC p q|) * |b| ≤ 4 * |CC p q| * (a ^ 2 + b ^ 2)
  rw [← sq_abs a, ← sq_abs b]; /-> ⊢ |a| * (8 * 1 * |CC p q|) * |b| ≤ 4 * |CC p q| * (|a| ^ 2 + |b| ^ 2) -/ linarith [mul_nonneg (abs_nonneg (CC p q)) (sq_nonneg (|a|-|b|))]
def zK (K) := ∑ m ∈ cube (K+1), ∑ v ∈ cube (kM+2), LA K m v * zc (v 0) (v 1) (v 2)
lemma one_body : ∃ C : ℝ, ∀ x0 K W, Continuous W → (∀ o, ∀ t < 8, ∀ x : V, (∀ d, x d ∈ Set.Icc 0 1.46) → -(Ub (pt t) 75 x + muF + 1e-5) ≤ W (af3 x0 o t x)) →
    (∀ (x : V) d, x d ∉ Set.Icc (oc x0 0) (oc x0 (2*K+1)) → 0 ≤ W x) →
    Dom (fun u => -((∫ x, loc tau W u x) + ∑ i ∈ range 2 ×ˢ pw 3 (Ioo 0 K), qf (range nB) CC fun p => ov volume (lT (stp x0 i.1 i.2) p) u)) (zK K + 2*(((K+1)^3-(K-1:ℕ)^3)*C)) := by
  obtain ⟨C, hC⟩ := SY_bd
  --> C : ℝ;  hC : ∀ (x0 : ℝ) (K s : ℕ), s < 2 → ∀ j ∈ cube (K + 1), Dom (SY x0 K s j) C
  refine ⟨C, fun x0 K W cW hW out => ?_⟩
  --> x0 : ℝ;  K : ℕ;  W : V → ℝ;  cW : Continuous W
  --> hW : ∀ (o : N3), ∀ t < 8, ∀ (x : V), (∀ (d : Fin 3), x d ∈ Set.Icc 0 1.46) → -(Ub (pt t) 75 x + muF + 1e-5) ≤ W (af3 x0 o t x)
  --> out : ∀ (x : V) (d : Fin 3), x d ∉ Set.Icc (oc x0 0) (oc x0 (2 * K + 1)) → 0 ≤ W x
  have sub : pw 3 (Ioo 0 K) ⊆ cube (K+1) := Fintype.piFinset_subset _ _ fun _ _ => by simp; /-> x✝¹ : Fin 3  ⊢ 0 < x✝ → x✝ < K → x✝ ≤ K -/ omega
  refine ((Dom.sum _ fun m h => .sum (cube (kM+2)) fun v _ => (dom_Z (K := K) x0 h v).cm (LA_nn h v)).add (.sum _ fun s h => .sum (cube (K+1) \ pw 3 (Ioo 0 K)) fun j k => hC x0 K s (mem_range.1 h) j (sdiff_subset k))).mono (fun u hu => ?_) (by simp only [sum_sdiff_eq_sub sub]; /-> ⊢ ∑ i ∈ cube (K + 1), ∑ i_1 ∈ cube (kM + 2), LA K i i_1 * zc (i_1 0) (i_1 1) (i_1 2) + ∑ x ∈ range 2, (∑ i ∈ cube (K + 1), C - ∑ i ∈ pw 3 (Ioo 0 K), C) ≤ zK K + … -/ simp [zK, sub_mul, mul_sub])
  --> u : V → ℝ;  hu : Sm u
  --> ⊢ … ≤ ∑ i ∈ cube (K + 1), ∑ i_1 ∈ cube (kM + 2), LA K i i_1 * Zq (KX fun x => XB K (xx x0 u) x i) i_1 + ∑ i ∈ range 2, ∑ i_1 ∈ cube (K + 1) \ pw 3 (Ioo 0 K), SY x0 K i i_1 u
  have A := bloch (K := K) (xx x0 u) fun s h m p a k => masks x0 h m p k
  --> A : 0 ≤ (∑ o ∈ cube (2 * K + 1), qf (range nF) A2 (xx x0 u o) + ∑ s ∈ range 2, ∑ j ∈ cube (K + 1), ∑ p ∈ range 8, (8 * ∏ d, nv K s (tb p ↑d) (j d)) * qf (range nB) (Cp p) fun a => YY K (xx x0 u) s j p (a + nB * s)) + ∑ m ∈ cube (K + 1), ∑ v ∈ cube (kM + 2), LA K m v * Zq (KX fun x => XB K (xx x0 u) x m) v
  have B := sum_le_sum (s := cube (2*K+1)) fun o _ => oct_ineq x0 hu cW o (hW o)
  --> B : ∑ i ∈ cube (2 * K + 1), qf (range nF) A2 (xx x0 u i) ≤ ∑ i ∈ cube (2 * K + 1), ∫ (x : Fin 3 → ℝ), loc tau W u x ∂Measure.pi fun d => mo x0 (i d) (i d + 1)
  have cu := hu.der.c; have cg := hu.der.d
  --> cu : Continuous u;  cg : ∀ (k : Fin 3), Continuous (d1 u k)
  have c : Continuous (loc tau W u) := by unfold loc; fun_prop
  rw [tile _ (fun _ o => mo x0 o (o+1)) (fun _ => mo x0 0 (2*K+1)) (fun _ => by rw [range_eq_Ico, mo_sum x0 (by simp)]) c] at B
  --> B : … ≤ ∫ (x : Fin 3 → ℝ), loc tau W u x ∂Measure.pi fun x => mo x0 0 (2 * K + 1)
  simp only [mo, mab, ← Measure.restrict_pi_pi, ← volume_pi] at B
  --> B : … ≤ ∫ (x : Fin 3 → ℝ) in Set.univ.pi fun i => Set.Icc (oc x0 0) (oc x0 (2 * K + 1)), loc tau W u x ∂volume
  have D := integral_add_compl (μ := volume) (MeasurableSet.univ_pi fun _ => measurableSet_Icc (a := oc x0 0) (b := oc x0 (2*K+1))) (c.integrable_of_hasCompactSupport (.intro hu.2 fun x h => by
    --> x : V;  h : x ∉ tsupport u  ⊢ loc tau W u x = 0
    simp [loc, d1, fderiv_of_notMem_tsupport ℝ h, image_eq_zero_of_notMem_tsupport h]))
  --> D : (∫ (x : V) in Set.univ.pi fun x => Set.Icc (oc x0 0) (oc x0 (2 * K + 1)), loc tau W u x) + ∫ (x : V) in (Set.univ.pi fun x => Set.Icc (oc x0 0) (oc x0 (2 * K + 1)))ᶜ, loc tau W u x = ∫ (x : V), loc tau W u x
  have E : 0 ≤ ∫ x in (Set.univ.pi fun _ => .Icc (oc x0 0) (oc x0 (2*K+1)))ᶜ, loc tau W u x := setIntegral_nonneg (.compl (.univ_pi fun _ => measurableSet_Icc)) fun x h => by
    --> x : Fin 3 → ℝ;  h : x ∈ (Set.univ.pi fun x => Set.Icc (oc x0 0) (oc x0 (2 * K + 1)))ᶜ
    --> ⊢ 0 ≤ loc tau W u x
    obtain ⟨d, h⟩ := not_forall.1 (mt Set.mem_univ_pi.2 h)
    --> d : Fin 3;  h : x d ∉ Set.Icc (oc x0 0) (oc x0 (2 * K + 1))
    have := out x d h; unfold loc tau; /-> this : 0 ≤ W x  ⊢ 0 ≤ 0.499994 * ∑ k, d1 u k x ^ 2 + W x * u x ^ 2 -/ positivity
  --> E : 0 ≤ ∫ (x : Fin 3 → ℝ) in (Set.univ.pi fun x => Set.Icc (oc x0 0) (oc x0 (2 * K + 1)))ᶜ, loc tau W u x
  simp only [← SY.eq_1] at A
  --> A : 0 ≤ … + ∑ x ∈ range 2, ∑ x_1 ∈ cube (K + 1), SY x0 K x x_1 u + …
  rw [sum_product, ← rc fun s h => pull0 fun j k => SY_int x0 hu h k]
  --> ⊢ -((∫ (x : V), loc tau W u x) + ∑ i ∈ range 2, ∑ i_1 ∈ pw 3 (Ioo 0 K), SY x0 K i i_1 u) ≤ …
  simp only [sum_sdiff_eq_sub sub, sum_sub_distrib]; /-> ⊢ … ≤ … + (∑ x ∈ range 2, ∑ i ∈ cube (K + 1), SY x0 K x i u - ∑ x ∈ range 2, ∑ i ∈ pw 3 (Ioo 0 K), SY x0 K x i u) -/ linarith
lemma zK_lim : Tendsto (fun K : ℕ => zK K/(K+1)^3) atTop (𝓝 Zcost) := by
  convert tendsto_finset_sum (cube (kM+2)) fun v _ => (tendsto_finset_prod univ fun d _ => la_lim (v d)).mul_const (zc (v 0) (v 1) (v 2)) using 2
  --> x✝ : ℕ
  --> ⊢ zK x✝ / (↑x✝ + 1) ^ 3 = ∑ c ∈ cube (kM + 2), (∏ c_1, (∑ m ∈ range (x✝ + 1), la (c c_1) (ang x✝ m)) / (↑x✝ + 1)) * zc (c 0) (c 1) (c 2)
  · simp only [zK, LA, prod_div_distrib, prod_pw, prod_const, card_univ, Fintype.card_fin]; /-> ⊢ (∑ m ∈ cube (x✝ + 1), ∑ v ∈ cube (kM + 2), (∏ d, la (v d) (ang x✝ (m d))) * zc (v 0) (v 1) (v 2)) / (↑x✝ + 1) ^ 3 = ∑ x ∈ cube (kM + 2), (∑ I ∈ pw 3 (range (x✝ + 1)), ∏ d, la (x d) (ang x✝ (I d))) / (↑x✝ + 1) ^ 3 * zc (x 0) (x 1) (x 2) -/ sring
  --> ⊢ Zcost = ∑ c ∈ cube (kM + 2), (∏ c_1, kw (c c_1)) * zc (c 0) (c 1) (c 2)
  · simp [sum_pw3, Zcost, Fin.prod_univ_three]

end Z
end

/-! ## KC -/
noncomputable section open MeasureTheory Finset Real Filter Topology Numerics set_option maxHeartbeats 1000000 set_option autoImplicit false namespace Z
def hd (z : V) := ck z * gs (3000000^2) (rr z) - 3750000 * gs 4500000000000 (rr z)
variable {N up : ℕ} {ψ : (Fin N → V) → ℝ}
lemma ae_nuc (i : Fin N) (c : V) : ∀ᵐ x : Fin N → V, x i ≠ c := Measure.ae_eval_ne _ _ _
lemma ae_el {i j : Fin N} (h : j ≠ i) : ∀ᵐ x : Fin N → V, x j ≠ x i := by
  obtain _ | n := N
  --> i j : Fin 0  ⊢ ∀ᵐ (x : Fin 0 → V), x j ≠ x i
  · exact i.elim0
  --> n : ℕ;  i j : Fin (n + 1)  ⊢ ∀ᵐ (x : Fin (n + 1) → V), x j ≠ x i
  obtain ⟨j, rfl⟩ := Fin.exists_succAbove_eq h
  --> j : Fin n;  h : i.succAbove j ≠ i  ⊢ ∀ᵐ (x : Fin (n + 1) → V), x (i.succAbove j) ≠ x i
  exact (volume_preserving_piFinSuccAbove (fun _ => V) i).quasiMeasurePreserving.ae (p := fun p => p.2 j ≠ p.1) ((Measure.ae_prod_iff_ae_ae (by measurability)).2 (.of_forall (ae_nuc j)))
lemma Sv.hi (h : Sv up ψ) (f : (Fin N → V) → ℝ) (c : Continuous f) (z : ∀ x, ψ x = 0 → (∀ i k, dd ψ i k x = 0) → f x = 0 := by simp +contextual) : HI volume f (∫ x, f x) :=
  hI (c.integrable_of_hasCompactSupport (.intro h.s fun x k => z x (image_eq_zero_of_notMem_tsupport k) (by simp [dd, fderiv_of_notMem_tsupport ℝ k])))
lemma Sv.sq (h : Sv up ψ) : HasCompactSupport fun x => ψ x^2 := h.s.comp_left (g := (·^2)) (by simp)
lemma hardy (h : Sv up ψ) (i c) : ∃ v, HI volume (fun x => gs (3000000^2) (rr (x i-c))/3000000 * ∑ k, dd ψ i k x^2 - hd (x i-c) * ψ x^2) v ∧ 0 ≤ v := by
  have c1 := h.d.continuous; have c2 := dd_cont h.d
  --> c1 : Continuous ψ;  c2 : ∀ (i : Fin N) (k : Fin 3), Continuous (dd ψ i k)
  have A := h.hi (fun x => gs (3000000^2) (rr (x i-c))/3000000 * ∑ k, dd ψ i k x^2 + 3750000 * gs 4500000000000 (rr (x i-c)) * ψ x^2) (by fun_prop)
  --> A : HI volume (fun x => gs (3000000 ^ 2) (rr (x i - c)) / 3000000 * ∑ k, dd ψ i k x ^ 2 + 3750000 * gs 4500000000000 (rr (x i - c)) * ψ x ^ 2) (∫ (x : Fin N → V), gs (3000000 ^ 2) (rr (x i - c)) / 3000000 * ∑ k, dd ψ i k x ^ 2 + 3750000 * gs 4500000000000 (rr (x i - c)) * ψ x ^ 2)
  have B := hI (cs_ck1 (F := fun x => gs (3000000^2) (rr (x i-c)) * ψ x^2) (by fun_prop) (h.s.mono fun x k e => k (by simp [e])) i c)
  --> B : HI volume (fun x => ck (x i - c) * (gs (3000000 ^ 2) (rr (x i - c)) * ψ x ^ 2)) (∫ (x : Fin N → V), ck (x i - c) * (gs (3000000 ^ 2) (rr (x i - c)) * ψ x ^ 2))
  refine ⟨_, (A.sub B).to (fun x => by unfold hd; ring) rfl, sub_nonneg.2 ?_⟩
  --> ⊢ ∫ (x : Fin N → V), ck (x i - c) * (gs (3000000 ^ 2) (rr (x i - c)) * ψ x ^ 2) ≤ ∫ (x : Fin N → V), … + 3750000 * gs 4500000000000 (rr (x i - c)) * ψ x ^ 2
  have C {e : ℝ} (p : 0 < e) := h.hi (fun x => 1/√(rr (x i-c)^2+e) * (gs (3000000^2) (rr (x i-c)) * ψ x^2)) (by fun_prop (disch := intro _; /-> e : ℝ;  p : 0 < e;  x✝ : Fin N → V  ⊢ √(rr (x✝ i - c) ^ 2 + e) ≠ 0 -/ positivity))
  --> C : ∀ {e : ℝ}, 0 < e → HI volume (fun x => 1 / √(rr (x i - c) ^ 2 + e) * (gs (3000000 ^ 2) (rr (x i - c)) * ψ x ^ 2)) (∫ (x : Fin N → V), 1 / √(rr (x i - c) ^ 2 + e) * (gs (3000000 ^ 2) (rr (x i - c)) * ψ x ^ 2))
  have Z := (ae_nuc i c).mono fun x h => rr_pos (sub_ne_zero.2 h)
  --> Z : ∀ᵐ (x : Fin N → V), 0 < rr (x i - c)
  refine le_of_tendsto (x := 𝓝[>] (0:ℝ)) (tendsto_integral_filter_of_dominated_convergence _ (eventually_nhdsWithin_of_forall fun e p => (C p).i.1) (eventually_nhdsWithin_of_forall fun e (p : 0 < e) => Z.mono fun x z => ?_) B.i
    (Z.mono fun x z => .mul_const _ (tendsto_const_nhds.div ((Continuous.tendsto' (by fun_prop) _ _ (by simp [z.le])).mono_left nhdsWithin_le_nhds) z.ne'))) (eventually_nhdsWithin_of_forall fun e (p : 0 < e) => ?_)
  --> e : ℝ;  p : 0 < e;  x : Fin N → V;  z : 0 < rr (x i - c)
  --> ⊢ ‖1 / √(rr (x i - c) ^ 2 + e) * …‖ ≤ ck (x i - c) * (gs (3000000 ^ 2) (rr (x i - c)) * ψ x ^ 2)
  · unfold gs ck; rw [norm_of_nonneg (by positivity)]; gcongr; /-> ⊢ rr (x i - c) ≤ √(rr (x i - c) ^ 2 + e) -/ exact le_sqrt_of_sq_le (by linarith)
  --> e : ℝ;  p : 0 < e
  --> ⊢ ∫ (a : Fin N → V), 1 / √(rr (a i - c) ^ 2 + e) * (gs (3000000 ^ 2) (rr (a i - c)) * ψ a ^ 2) ≤ …
  let F (k) (z : V) := gs (3000000^2) (rr z) * (z k/√(rr z^2+e))
  let G (k) (z : V) := gs (3000000^2) (rr z) * ((1-(z k/√(rr z^2+e))^2-2*3000000^2*z k^2)/√(rr z^2+e))
  have I (k) := h.hi (fun x => G k (x i-c) * ψ x^2) (by unfold G; /-> k : Fin 3  ⊢ Continuous fun x => gs (3000000 ^ 2) (rr (x i - c)) * ((1 - ((x i - c) k / √(rr (x i - c) ^ 2 + e)) ^ 2 - 2 * 3000000 ^ 2 * (x i - c) k ^ 2) / √(rr (x i - c) ^ 2 + e)) * ψ x ^ 2 -/ fun_prop (disch := intro _; positivity))
  --> I : ∀ (k : Fin 3), HI volume (fun x => G k (x i - c) * ψ x ^ 2) (∫ (x : Fin N → V), G k (x i - c) * ψ x ^ 2)
  have J (k) := h.hi (fun x => F k (x i-c) * (2*ψ x*dd ψ i k x)) (by unfold F; /-> k : Fin 3  ⊢ Continuous fun x => gs (3000000 ^ 2) (rr (x i - c)) * ((x i - c) k / √(rr (x i - c) ^ 2 + e)) * (2 * ψ x * dd ψ i k x) -/ fun_prop (disch := intro _; /-> x✝ : Fin N → V  ⊢ √(rr (x✝ i - c) ^ 2 + e) ≠ 0 -/ positivity))
  --> J : ∀ (k : Fin 3), HI volume (fun x => F k (x i - c) * (2 * ψ x * dd ψ i k x)) (∫ (x : Fin N → V), F k (x i - c) * (2 * ψ x * dd ψ i k x))
  have P (k) : ∫ x, F k (x i-c) * (2*ψ x*dd ψ i k x) = -∫ x, G k (x i-c) * ψ x^2 := by
    refine integral_bilinear_hasLineDerivAt_right_eq_neg_left_of_integrable (B := .mul ℝ ℝ) (v := Pi.single i (Pi.single k 1)) (I k).i (J k).i (h.hi (fun x => F k (x i-c) * ψ x^2) (by unfold F; fun_prop (disch := intro _; positivity))).i (fun x _ => ?_) fun x _ => ?_
    swap; /-> x : Fin N → V;  x✝ : x ∈ tsupport fun x => F k (x i - c)  ⊢ HasLineDerivAt ℝ (fun x => ψ x ^ 2) (2 * ψ x * dd ψ i k x) x (Pi.single i (Pi.single k 1)) -/ simpa [dd] using ((h.d.differentiable (by simp) x).hasFDerivAt.pow 2).hasLineDerivAt (Pi.single i (Pi.single k 1))
    --> x : Fin N → V;  x✝ : x ∈ tsupport fun x => ψ x ^ 2
    --> ⊢ HasLineDerivAt ℝ (fun x => F k (x i - c)) (G k (x i - c)) x (Pi.single i (Pi.single k 1))
    simp only [HasLineDerivAt, Pi.add_apply, Pi.smul_apply, Pi.single_eq_same, add_sub_right_comm]; generalize x i-c = z
    --> z : V  ⊢ HasDerivAt (fun t => F k (z + t • Pi.single k 1)) (G k z) 0
    have r (t : ℝ) : rr (z+t • Pi.single k 1)^2 = rr z^2+t*(2*z k+t) := by simp [rr_sq, add_sq, sum_add_distrib, Pi.single_apply]; /-> ⊢ ∑ x, z x ^ 2 + 2 * z k * t + t ^ 2 = ∑ d, z d ^ 2 + t * (2 * z k + t) -/ ring
    have D := ((hasDerivAt_id' 0).fun_mul ((hasDerivAt_id' 0).const_add (2*z k))).const_add (rr z^2)
    --> D : HasDerivAt (fun x => rr z ^ 2 + x * (2 * z k + x)) (1 * (2 * z k + 0) + 0 * 1) 0
    simp only [F, G, gs, r, Pi.add_apply, Pi.smul_apply, Pi.single_eq_same, smul_eq_mul, mul_one]
    --> ⊢ HasDerivAt (fun t => rexp (-3000000 ^ 2 * (rr z ^ 2 + t * (2 * z k + t))) * ((z k + t) / √(rr z ^ 2 + t * (2 * z k + t) + e))) (rexp (-3000000 ^ 2 * rr z ^ 2) * ((1 - (z k / √(rr z ^ 2 + e)) ^ 2 - 2 * 3000000 ^ 2 * z k ^ 2) / √(rr z ^ 2 + e))) 0
    refine ((D.const_mul _).exp.fun_mul (((hasDerivAt_id' 0).const_add _).fun_div ((D.add_const e).sqrt (by simp; positivity)) (by simp; positivity))).congr_deriv ?_
    --> ⊢ rexp (-3000000 ^ 2 * (rr z ^ 2 + 0 * (2 * z k + 0))) * (-3000000 ^ 2 * (1 * (2 * z k + 0) + 0 * 1)) * ((z k + 0) / √(rr z ^ 2 + 0 * (2 * z k + 0) + e)) + rexp (-3000000 ^ 2 * (rr z ^ 2 + 0 * (2 * z k + 0))) * ((1 * √(rr z ^ 2 + 0 * (2 * z k + 0) + e) - (z k + 0) * ((1 * (2 * z k + 0) + 0 * 1) / (2 * √(rr z ^ 2 + 0 * (2 * z k + 0) + e)))) / √(rr z ^ 2 + 0 * (2 * z k + 0) + e) ^ 2) = rexp (-3000000 ^ 2 * rr z ^ 2) * …
    simp only [zero_mul, add_zero]; field_simp; /-> ⊢ -(3000000 ^ 2 * 2 * z k ^ 2 * √(rr z ^ 2 + e) ^ 2) + (√(rr z ^ 2 + e) ^ 2 - z k ^ 2) = √(rr z ^ 2 + e) ^ 2 - z k ^ 2 - 3000000 ^ 2 * 2 * z k ^ 2 * √(rr z ^ 2 + e) ^ 2 -/ ring
  refine ((C p).le (A.add ((HI.sum univ fun k _ => (I k).add (J k)).cm (1/2))) fun x => ?_).trans (by simp [P])
  --> x : Fin N → V
  --> ⊢ 1 / √(rr (x i - c) ^ 2 + e) * (gs (3000000 ^ 2) (rr (x i - c)) * ψ x ^ 2) ≤ … + 1 / 2 * ∑ i_1, (G i_1 (x i - c) * ψ x ^ 2 + F i_1 (x i - c) * (2 * ψ x * dd ψ i i_1 x))
  simp only [F, G]; generalize x i-c = z; clear * - p
  --> z : V
  --> ⊢ 1 / √(rr z ^ 2 + e) * (gs (3000000 ^ 2) (rr z) * ψ x ^ 2) ≤ gs (3000000 ^ 2) (rr z) / 3000000 * ∑ k, dd ψ i k x ^ 2 + 3750000 * gs 4500000000000 (rr z) * ψ x ^ 2 + 1 / 2 * ∑ x_1, (gs (3000000 ^ 2) (rr z) * ((1 - (z x_1 / √(rr z ^ 2 + e)) ^ 2 - 2 * 3000000 ^ 2 * z x_1 ^ 2) / √(rr z ^ 2 + e)) * ψ x ^ 2 + gs (3000000 ^ 2) (rr z) * (z x_1 / √(rr z ^ 2 + e)) * (2 * ψ x * dd ψ i x_1 x))
  have r0 := rr_nn z; have r2 := rr_sq z
  --> r0 : 0 ≤ rr z;  r2 : rr z ^ 2 = ∑ d, z d ^ 2
  have q0 : 0 < √(rr z^2+e) := by positivity
  have q1 : rr z/√(rr z^2+e) ≤ 1 := (div_le_one q0).2 (le_sqrt_of_sq_le (by linarith))
  generalize √(rr z^2+e) = q at *; generalize rr z = r at *
  --> q : ℝ;  q0 : 0 < q;  r : ℝ;  r0 : 0 ≤ r;  r2 : r ^ 2 = ∑ d, z d ^ 2;  q1 : r / q ≤ 1
  --> ⊢ 1 / q * (gs (3000000 ^ 2) r * ψ x ^ 2) ≤ gs (3000000 ^ 2) r / 3000000 * ∑ k, dd ψ i k x ^ 2 + 3750000 * gs 4500000000000 r * ψ x ^ 2 + 1 / 2 * ∑ x_1, (gs (3000000 ^ 2) r * ((1 - (z x_1 / q) ^ 2 - 2 * 3000000 ^ 2 * z x_1 ^ 2) / q) * ψ x ^ 2 + gs (3000000 ^ 2) r * (z x_1 / q) * (2 * ψ x * dd ψ i x_1 x))
  have g : gs (3000000^2) r * (1/4+3000000*r) ≤ 5/4 * gs 4500000000000 r := by
    have : 1/4+3000000*r ≤ 5/4*exp (4500000000000*r^2) := by linarith [add_one_le_exp (4500000000000*r^2), sq_nonneg (3000000*r-1)]
    unfold gs; grw [this, mul_left_comm, ← exp_add]; apply le_of_eq; /-> ⊢ 5 / 4 * rexp (-3000000 ^ 2 * r ^ 2 + 4500000000000 * r ^ 2) = 5 / 4 * rexp (-4500000000000 * r ^ 2) -/ ring_nf
  have a : ∑ k, (1-(z k/q)^2-2*3000000^2*z k^2)/q = 3/q-(r/q)^2/q-2*3000000^2*r*(r/q) := by
    simp only [Fin.sum_univ_three] at r2 ⊢; /-> r2 : r ^ 2 = z 0 ^ 2 + z 1 ^ 2 + z 2 ^ 2  ⊢ (1 - (z 0 / q) ^ 2 - 2 * 3000000 ^ 2 * z 0 ^ 2) / q + (1 - (z 1 / q) ^ 2 - 2 * 3000000 ^ 2 * z 1 ^ 2) / q + (1 - (z 2 / q) ^ 2 - 2 * 3000000 ^ 2 * z 2 ^ 2) / q = … -/ linear_combination (1/q^3+2*3000000^2/q)*r2
  have b : 3/q-1^2/q-2*3000000^2*r*1 ≤ ∑ k, (1-(z k/q)^2-2*3000000^2*z k^2)/q := by rw [a]; /-> ⊢ 3 / q - 1 ^ 2 / q - 2 * 3000000 ^ 2 * r * 1 ≤ 3 / q - (r / q) ^ 2 / q - 2 * 3000000 ^ 2 * r * (r / q) -/ gcongr
  have g0 := gs_pos (3000000^2) r
  --> g0 : 0 < gs (3000000 ^ 2) r
  have d : 0 ≤ gs (3000000^2) r * ∑ k, (dd ψ i k x+1500000*(z k/q)*ψ x)^2 := by positivity
  have e : (∑ k, z k^2)/q^2 ≤ 1 := by rw [← r2, ← div_pow]; /-> ⊢ (r / q) ^ 2 ≤ 1 -/ exact pow_le_one₀ (by positivity) q1
  simp only [Fin.sum_univ_three] at b d e ⊢
  --> b : … ≤ (1 - (z 0 / q) ^ 2 - 2 * 3000000 ^ 2 * z 0 ^ 2) / q + (1 - (z 1 / q) ^ 2 - 2 * 3000000 ^ 2 * z 1 ^ 2) / q + (1 - (z 2 / q) ^ 2 - 2 * 3000000 ^ 2 * z 2 ^ 2) / q
  --> d : 0 ≤ gs (3000000 ^ 2) r * ((dd ψ i 0 x + 1500000 * (z 0 / q) * ψ x) ^ 2 + (dd ψ i 1 x + 1500000 * (z 1 / q) * ψ x) ^ 2 + (dd ψ i 2 x + 1500000 * (z 2 / q) * ψ x) ^ 2)
  --> e : (z 0 ^ 2 + z 1 ^ 2 + z 2 ^ 2) / q ^ 2 ≤ 1  ⊢ (long)
  generalize gs (3000000^2) r = w at *
  --> w : ℝ;  g : w * (1 / 4 + 3000000 * r) ≤ 5 / 4 * gs 4500000000000 r;  g0 : 0 < w
  --> d : 0 ≤ w * ((dd ψ i 0 x + 1500000 * (z 0 / q) * ψ x) ^ 2 + (dd ψ i 1 x + 1500000 * (z 1 / q) * ψ x) ^ 2 + (dd ψ i 2 x + 1500000 * (z 2 / q) * ψ x) ^ 2)
  --> ⊢ (long)
  linear_combination (w*ψ x^2/2)*b + (750000*w*ψ x^2)*e + (1/3000000)*d + (3000000*ψ x^2)*g
def cq (q : ℝ) : ℕ := if q = 16 then 0 else 1
lemma Knn_eq (c e r) : Knn c e r = (Σ[i<4] qq c i) * (Σ[i<4] qq e i) * (1/r) - Σ[i<4] Σ[j<4] qq c i * Jf (wid 0.75 (qv i+qv j)) r * qq e j := by
  rw [Knn, show (if r = 0 then 0 else 1/r) = 1/r by simp +contextual]
  --> ⊢ ∑ i ∈ range 4, ∑ j ∈ range 4, qq c i * qq e j * (1 / r - Jf (wid1 (qv i + qv j)) r) = …
  simp only [mul_sub, sum_sub_distrib, wid, wid1]; /-> ⊢ ∑ x ∈ range 4, ∑ x_1 ∈ range 4, qq c x * qq e x_1 * (1 / r) - ∑ x ∈ range 4, ∑ x_1 ∈ range 4, qq c x * qq e x_1 * Jf (0.75 / √(1 + (qv x + qv x_1) * 0.75 ^ 2)) r = … - ∑ i ∈ range 4, ∑ j ∈ range 4, qq c i * Jf (0.75 / √(1 + (qv i + qv j) * 0.75 ^ 2)) r * qq e j -/ congr 1 <;> sring
lemma cq_Zc (t) : cq (Zc t) = ty (t 0) (t 1) (t 2) ∨ t ∉ cube 2 := by
  simp only [mem_cube, al3, Zc, ty]; /-> ⊢ (cq (if t 0 = t 1 ∧ t 1 = t 2 then 16 else 1) = if t 0 % 2 = t 1 % 2 ∧ t 1 % 2 = t 2 % 2 then 0 else 1) ∨ ¬(t 0 < 2 ∧ t 1 < 2 ∧ t 2 < 2) -/ split_ifs <;> simp [cq] <;> omega
lemma QQ_eq (n a) : QQ n a = 16 ∨ QQ n a = 1 := by obtain ⟨R, i⟩ := a; /-> R : Fin 3 → Fin n;  i : Fin 8  ⊢ QQ n (R, i) = 16 ∨ QQ n (R, i) = 1 -/ fin_cases i <;> simp [QQ, crystal, block]
def Un (n) (x : V) := ∑ a, Ug (cq (QQ n a)) (rr (x-PP n a))
lemma lat_le {n} {F : ℝ → V → ℝ} {h : Z3 → ℝ} {S} (s : HasSum h S) (p : ∀ j, 0 ≤ h j) (e : Z3 → Z3) (i : e.Injective)
    (H : ∀ R : N3, ∀ t ∈ cube 2, F (Zc t) (fun d => 2.92*(t d+2*(R : N3) d:ℤ)) ≤ h (e fun d => t d+2*R d)) : ∑ a, F (QQ n a) (PP n a) ≤ S := by
  rw [geom, ← sum_product']
  --> ⊢ ∑ x ∈ cube n ×ˢ cube 2, F (Zc x.2) (st x.2 + lat x.1) ≤ S
  refine le_trans ?_ (sum_le_hasSum ((cube n ×ˢ cube 2).image fun p => e fun d => p.2 d+2*p.1 d) (fun _ _ => p _) s)
  --> ⊢ … ≤ ∑ i ∈ image (fun p => e fun d => ↑(p.2 d) + 2 * ↑(p.1 d)) (cube n ×ˢ cube 2), h i
  rw [sum_image]
  --> ⊢ … ≤ ∑ x ∈ cube n ×ˢ cube 2, h (e fun d => ↑(x.2 d) + 2 * ↑(x.1 d))
  · exact sum_le_sum fun p k => le_of_eq_of_le (by congr 1; ext d; simp [st, lat]; ring) (H _ _ (mem_product.1 k).2)
  --> ⊢ Set.InjOn (fun p => e fun d => ↑(p.2 d) + 2 * ↑(p.1 d)) ↑(cube n ×ˢ cube 2)
  intro a x b y k
  --> a : (Fin 3 → ℕ) × (Fin 3 → ℕ);  x : a ∈ ↑(cube n ×ˢ cube 2);  b : (Fin 3 → ℕ) × (Fin 3 → ℕ)
  --> y : b ∈ ↑(cube n ×ˢ cube 2)
  --> k : (fun p => e fun d => ↑(p.2 d) + 2 * ↑(p.1 d)) a = (fun p => e fun d => ↑(p.2 d) + 2 * ↑(p.1 d)) b
  --> ⊢ a = b
  ext d <;> have := congrFun (i k) d <;> have := mem_cube.1 (mem_product.1 x).2 d <;> have := mem_cube.1 (mem_product.1 y).2 d <;> omega
lemma th3 {a} (h : 0 < a) (x : V) : ∃ S, HasSum (fun j : Z3 => gs a (rr (x-fun d => 2.92*(j d:ℝ)))) S ∧ S ≤ Th a 2.92 0^3 := by
  refine ⟨_, (hs_pi fun d => Th_sum (l := 2.92) h (by norm_num) (-x d)).congr_fun fun j => ?_, (prod_le_prod (fun _ _ => Th_nn) fun _ _ => Th_le h (by norm_num) _).trans (by simp)⟩
  --> j : Fin 3 → ℤ  ⊢ gs a (rr (x - fun d => 2.92 * ↑(j d))) = ∏ d, gs a (-x d + 2.92 * ↑(j d))
  rw [rr_comm]; /-> ⊢ gs a (rr ((fun d => 2.92 * ↑(j d)) - x)) = ∏ d, gs a (-x d + 2.92 * ↑(j d)) -/ simp [gs_rr, neg_add_eq_sub]
lemma hardy_sum (n) (x : V) : ∑ a, QQ n a * gs (3000000^2) (rr (x-PP n a)) ≤ 18 := by
  obtain ⟨S, a, b⟩ := th3 (a := 3000000^2) (by simp) x
  --> S : ℝ;  a : HasSum (fun j => gs (3000000 ^ 2) (rr (x - fun d => 2.92 * ↑(j d)))) S
  --> b : S ≤ Th (3000000 ^ 2) 2.92 0 ^ 3
  refine (lat_le (F := fun q p => q * gs _ (rr (x-p))) (a.mul_left 16) (fun _ => by simp [gs_nn]) id (fun _ _ => id) fun R t _ => mul_le_mul_of_nonneg_right (show Zc t ≤ 16 by unfold Zc; split_ifs <;> simp) gs_nn).trans ?_
  --> ⊢ 16 * S ≤ 18
  have := @Th_nn (3000000^2) 2.92 0
  --> this : 0 ≤ Th (3000000 ^ 2) 2.92 0
  grw [b, Th0 (y := 100) (by simp) (by norm_num) (by norm_num) (by simp), ← add_one_le_exp]; /-> ⊢ 16 * (1 + 3 / (100 + 1)) ^ 3 ≤ 18 -/ norm_num
def far (D) := Σ[e<25] aw 0 e * (gs (al e/2) D * Th (al e/2) 2.92 0^3)
variable [HF] {c : ℕ}
lemma al_p {e} (h : e < 25) (k : c < 2) : 0 < al e ∧ 0 ≤ aw c e ∧ aw c e ≤ aw 0 e := by have := F_al e h; /-> this : 0.1 ≤ al e ∧ 0 ≤ aw 1 e ∧ aw 1 e ≤ aw 0 e -/ interval_cases c <;> refine ⟨?_,?_,?_⟩ <;> linarith
lemma cq2 (q) : cq q < 2 := by unfold cq; /-> ⊢ (if q = 16 then 0 else 1) < 2 -/ split_ifs <;> simp
lemma Ug_far (D : ℝ) (x : V) : ∃ (h : Z3 → ℝ) (S : ℝ), HasSum h S ∧ S ≤ far D ∧ (∀ j, 0 ≤ h j) ∧ ∀ q (j : Z3) d, |D| ≤ |x d-2.92*(j d:ℝ)| → Ug (cq q) (rr (x-fun d => 2.92*(j d:ℝ))) ≤ h j := by
  choose! S a b using fun e (h : e < 25) => th3 (half_pos (al_p h two_pos).1) x
  --> S : ℕ → ℝ;  a : ∀ e < 25, HasSum (fun j => gs (al e / 2) (rr (x - fun d => 2.92 * ↑(j d)))) (S e)
  --> b : ∀ e < 25, S e ≤ Th (al e / 2) 2.92 0 ^ 3
  refine ⟨_, _, hasSum_sum fun e h => ((a e (mem_range.1 h)).mul_left (gs (al e/2) D)).mul_left (aw 0 e), rl fun e h => mul_le_mul_of_nonneg_left (mul_le_mul_of_nonneg_left (b e h) gs_nn) (al_p h two_pos).2.1,
    fun j => rn fun e h => mul_nonneg (al_p h two_pos).2.1 (mul_nonneg gs_nn gs_nn), fun q j d k => rl fun e h => mul_le_mul (al_p h (cq2 q)).2.2 ?_ gs_nn (al_p h two_pos).2.1⟩
  --> q : ℝ;  j : Z3;  d : Fin 3;  k : |D| ≤ |x d - 2.92 * ↑(j d)|;  e : ℕ;  h : e < 25
  --> ⊢ gs (al e) (rr (x - fun d => 2.92 * ↑(j d))) ≤ gs (al e / 2) D * gs (al e / 2) (rr (x - fun d => 2.92 * ↑(j d)))
  conv_lhs => rw [← add_halves (al e), gs_add]
  --> ⊢ … * gs (al e / 2) (rr (x - fun d => 2.92 * ↑(j d))) ≤ gs (al e / 2) D * gs (al e / 2) (rr (x - fun d => 2.92 * ↑(j d)))
  exact mul_le_mul_of_nonneg_right (gs_le (half_pos (al_p h two_pos).1).le (sq_le_sq.2 (k.trans ((le_rr (x-fun d => 2.92*(j d:ℝ)) d).trans (le_abs_self _))))) gs_nn
lemma Un_out : ∃ D : ℕ, ∀ n (x : V) d, x d ∉ Set.Icc (oc (-5.84*D) 0) (oc (-5.84*D) (2*(n+2*D)+1)) → 0 ≤ -(Un n x+muF) := by
  have : Tendsto far atTop _ := tendsto_finset_sum _ fun e h => ((tendsto_exp_atBot.comp ((tendsto_pow_atTop two_ne_zero).const_mul_atTop_of_neg (neg_neg_of_pos (half_pos (al_p (mem_range.1 h) two_pos).1)))).mul_const _).const_mul _
  --> this : Tendsto far atTop (𝓝 (∑ c ∈ range 25, aw 0 c * (0 * Th (al c / 2) 2.92 0 ^ 3)))
  obtain ⟨D, hD⟩ := (tendsto_natCast_atTop_atTop.eventually (this.eventually_le_const (u := -muF) (by have := F_mu.1; unfold mu1 at this; simp; linarith))).exists
  --> D : ℕ;  hD : far ↑D ≤ -muF
  refine ⟨D, fun n x d k => ?_⟩
  --> n : ℕ;  x : V;  d : Fin 3
  --> k : x d ∉ Set.Icc (oc (-5.84 * ↑D) 0) (oc (-5.84 * ↑D) (2 * (n + 2 * D) + 1))
  obtain ⟨h, S, a, b, p, H⟩ := Ug_far D x
  --> h : Z3 → ℝ;  S : ℝ;  a : HasSum h S;  b : S ≤ far ↑D;  p : ∀ (j : Z3), 0 ≤ h j
  --> H : ∀ (q : ℝ) (j : Z3) (d : Fin 3), |↑D| ≤ |x d - 2.92 * ↑(j d)| → Ug (cq q) (rr (x - fun d => 2.92 * ↑(j d))) ≤ h j
  have := lat_le (n := n) (F := fun q p => if |(D:ℝ)| ≤ |x d-p d| then Ug (cq q) (rr (x-p)) else 0) a p id (fun _ _ => id) fun R t _ => by split_ifs with z; /-> R : N3;  t : Fin 3 → ℕ;  x✝ : t ∈ cube 2;  z : |↑D| ≤ |x d - (fun d => 2.92 * ↑(↑(t d) + 2 * ↑(R d))) d|  ⊢ Ug (cq (Zc t)) (rr (x - fun d => 2.92 * ↑(↑(t d) + 2 * ↑(R d)))) ≤ h (id fun d => ↑(t d) + 2 * ↑(R d)) -/ exacts [H _ (fun d => t d+2*R d) d z, p _]
  --> this : (∑ a, if |↑D| ≤ |x d - PP n a d| then Ug (cq (QQ n a)) (rr (x - PP n a)) else 0) ≤ S
  rw [geom n fun q p => if |(D:ℝ)| ≤ |x d-p d| then Ug (cq q) (rr (x-p)) else 0, pull0 fun R a => pull0 fun t b => if_pos ?_] at this
  --> this : ∑ i ∈ cube n, ∑ i_1 ∈ cube 2, Ug (cq (Zc i_1)) (rr (x - (st i_1 + lat i))) ≤ S
  · rw [Un, geom n fun q p => Ug (cq q) (rr (x-p))]; /-> ⊢ 0 ≤ -(∑ R ∈ cube n, ∑ t ∈ cube 2, Ug (cq (Zc t)) (rr (x - (st t + lat R))) + muF) -/ linarith
  --> this : (∑ R ∈ cube n, ∑ t ∈ cube 2, if |↑D| ≤ |x d - (st t + lat R) d| then Ug (cq (Zc t)) (rr (x - (st t + lat R))) else 0) ≤ S
  --> R : Fin 3 → ℕ;  a : R ∈ cube n;  t : Fin 3 → ℕ;  b : t ∈ cube 2  ⊢ |↑D| ≤ |x d - (st t + lat R) d|
  have : (R d:ℝ) < n ∧ (t d:ℝ) ≤ 1 ∧ 0 ≤ (R d:ℝ) ∧ 0 ≤ (t d:ℝ) ∧ 0 ≤ (D:ℝ) := by have := mem_cube.1 a d; have := mem_cube.1 b d; norm_cast; /-> this✝ : R d < n;  this : t d < 2  ⊢ R d < n ∧ t d ≤ 1 ∧ 0 ≤ R d ∧ 0 ≤ t d ∧ 0 ≤ D -/ omega
  contrapose! k; simp [abs_lt, st, lat] at k; simp [oc]; /-> k : 2.92 * ↑(t d) + 5.84 * ↑(R d) < ↑D + x d ∧ x d - (2.92 * ↑(t d) + 5.84 * ↑(R d)) < ↑D  ⊢ -(5.84 * ↑D) ≤ x d ∧ 5.84 * ↑D + x d ≤ 2.92 * (2 * (↑n + 2 * ↑D) + 1) -/ constructor <;> linarith
lemma Un_in (D n : ℕ) (o) {t} (ht : t < 8) (x : V) (hx : ∀ d, x d ∈ Set.Icc 0 1.46) : Un n (af3 (-5.84*D) o t x) ≤ Ub (pt t) 75 x + 1e-5 := by
  obtain ⟨h, S, a, b, p, H⟩ := Ug_far 18 x
  --> h : Z3 → ℝ;  S : ℝ;  a : HasSum h S;  b : S ≤ far 18;  p : ∀ (j : Z3), 0 ≤ h j
  --> H : ∀ (q : ℝ) (j : Z3) (d : Fin 3), |18| ≤ |x d - 2.92 * ↑(j d)| → Ug (cq q) (rr (x - fun d => 2.92 * ↑(j d))) ≤ h j
  let T (I : N3) := Ug (ty (I 0+tb t 0) (I 1+tb t 1) (I 2+tb t 2)) (rr (x-fun d => 2.92*((I d:ℝ)-6)))
  have T0 (I : N3) : 0 ≤ T I := rn fun e h => mul_nonneg (al_p h (by unfold ty; split_ifs <;> simp)).2.1 gs_nn
  have T1 (j : Z3) : (0:ℝ) ≤ if ∀ d, (j d).natAbs ≤ 6 then T (fun d => (j d+(6:ℕ)).toNat) else 0 := ite_nonneg (T0 fun d => (j d+(6:ℕ)).toNat) le_rfl
  let e (j : Z3) (d : Fin 3) : ℤ := if (o d+tb t d)%2 = 0 then j d+2*D-o d else o d+1-j d-2*D
  refine (lat_le (F := fun q p => Ug (cq q) (rr (_-p))) ((hs_box 6 T).add a) (fun j => add_nonneg (T1 j) (p j)) e (fun i j h => funext fun d => by have := congrFun h d; unfold e at this; omega) fun R s hs => ?_).trans (add_le_add (le_of_eq ?_) (b.trans (le_trans (rl fun e h => ?_) F_ufar)))
  --> R : N3;  s : Fin 3 → ℕ;  hs : s ∈ cube 2
  --> ⊢ Ug (cq (Zc s)) (rr (af3 (-5.84 * ↑D) o t x - fun d => 2.92 * ↑(↑(s d) + 2 * ↑(R d)))) ≤ (if ∀ (d : Fin 3), (e (fun d => ↑(s d) + 2 * ↑(R d)) d).natAbs ≤ 6 then T fun d => (e (fun d => ↑(s d) + 2 * ↑(R d)) d + ↑6).toNat else 0) + h (e fun d => ↑(s d) + 2 * ↑(R d))
  · have r (j : Z3) : rr (af3 (-5.84*D) o t x-fun d => 2.92*(j d:ℝ)) = rr (x-fun d => 2.92*(e j d:ℝ)) := congrArg Real.sqrt (pull0 fun d _ => by
      --> j : Z3;  d : Fin 3;  x✝ : d ∈ univ
      --> ⊢ (af3 (-5.84 * ↑D) o t x - fun d => 2.92 * ↑(j d)) d ^ 2 = (x - fun d => 2.92 * ↑(e j d)) d ^ 2
      obtain k | k := (o d+tb t d).mod_two_eq_zero_or_one <;> simp [af3, af, oc, fs, ss, e, k] <;> ring)
    have m (d) : (e (fun d => s d+2*R d) d+tb t d)%2 = s d%2 := by simp only [e]; /-> ⊢ ((if (o d + tb t ↑d) % 2 = 0 then ↑(s d) + 2 * ↑(R d) + 2 * ↑D - ↑(o d) else ↑(o d) + 1 - (↑(s d) + 2 * ↑(R d)) - 2 * ↑D) + ↑(tb t ↑d)) % 2 = ↑(s d) % 2 -/ omega
    rw [r fun d => s d+2*R d]; generalize e _ = j at m ⊢
    --> j : Fin 3 → ℤ;  m : ∀ (d : Fin 3), (j d + ↑(tb t ↑d)) % 2 = ↑(s d) % 2
    --> ⊢ Ug (cq (Zc s)) (rr (x - fun d => 2.92 * ↑(j d))) ≤ (if ∀ (d : Fin 3), (j d).natAbs ≤ 6 then T fun d => (j d + ↑6).toNat else 0) + h j
    split_ifs with k
    --> k : ∀ (d : Fin 3), (j d).natAbs ≤ 6
    --> ⊢ Ug (cq (Zc s)) (rr (x - fun d => 2.92 * ↑(j d))) ≤ (T fun d => (j d + ↑6).toNat) + h j
    · refine le_add_of_le_of_nonneg (le_of_eq (congrArg₂ Ug ?_ ?_)) (p j)
      --> ⊢ cq (Zc s) = ty ((fun d => (j d + ↑6).toNat) 0 + tb t 0) ((fun d => (j d + ↑6).toNat) 1 + tb t 1) ((fun d => (j d + ↑6).toNat) 2 + tb t 2)
      · have this (d : Fin 3) : s d%2 = ((j d+(6:ℕ)).toNat+tb t d)%2 := by have := m d; have := k d; /-> this✝ : (j d + ↑(tb t ↑d)) % 2 = ↑(s d) % 2;  this : (j d).natAbs ≤ 6 -/ omega
        simp only [(cq_Zc s).resolve_right (· hs), ty, this]; /-> ⊢ (if ((j 0 + ↑6).toNat + tb t ↑0) % 2 = ((j 1 + ↑6).toNat + tb t ↑1) % 2 ∧ ((j 1 + ↑6).toNat + tb t ↑1) % 2 = ((j 2 + ↑6).toNat + tb t ↑2) % 2 then 0 else 1) = if ((j 0 + ↑6).toNat + tb t 0) % 2 = ((j 1 + ↑6).toNat + tb t 1) % 2 ∧ ((j 1 + ↑6).toNat + tb t 1) % 2 = ((j 2 + ↑6).toNat + tb t 2) % 2 then 0 else 1 -/ rfl
      --> ⊢ rr (x - fun d => 2.92 * ↑(j d)) = rr (x - fun d => 2.92 * (↑((fun d => (j d + ↑6).toNat) d) - 6))
      · congr! 4 with d; rw [eq_sub_iff_add_eq]; /-> d : Fin 3  ⊢ ↑(j d) + 6 = ↑((fun d => (j d + ↑6).toNat) d) -/ exact_mod_cast (by have := k d; omega : j d+6 = (j d+6).toNat)
    --> k : ¬∀ (d : Fin 3), (j d).natAbs ≤ 6  ⊢ Ug (cq (Zc s)) (rr (x - fun d => 2.92 * ↑(j d))) ≤ 0 + h j
    obtain ⟨d, k⟩ := not_forall.1 k
    --> d : Fin 3;  k : ¬(j d).natAbs ≤ 6
    rw [zero_add]; refine H _ _ d ?_
    --> ⊢ |18| ≤ |x d - 2.92 * ↑(j d)|
    obtain ⟨u, v⟩ := hx d
    --> u : 0 ≤ x d;  v : x d ≤ 1.46
    rw [abs_of_pos (by simp), le_abs]
    --> ⊢ 18 ≤ x d - 2.92 * ↑(j d) ∨ 18 ≤ -(x d - 2.92 * ↑(j d))
    refine (by omega : j d ≤ -7 ∨ 7 ≤ j d).imp ?_ ?_ <;> intro k <;> rify at k <;> linarith
  --> ⊢ ∑ I ∈ cube (2 * 6 + 1), T I = Ub (pt t) 75 x
  · refine Eq.trans ?_ ((sum_divmod 25 3 fun e k => (if k = 2 then aw 1 e else aw 0 e-aw 1 e) * ∏ d : Fin 3, Gs (3*e+if k = 2 then 2 else (k+tb (2*pt t) d)%2) (x d)).symm)
    --> ⊢ ∑ I ∈ cube (2 * 6 + 1), T I = ∑ i ∈ range 25, ∑ j ∈ range 3, (if j = 2 then aw 1 i else aw 0 i - aw 1 i) * ∏ d, Gs (3 * i + if j = 2 then 2 else (j + tb (2 * pt t) ↑d) % 2) (x d)
    refine pull1 fun e he => ?_
    --> e : ℕ;  he : e ∈ range 25
    --> ⊢ ∑ j ∈ cube (2 * 6 + 1), aw (ty (j 0 + tb t 0) (j 1 + tb t 1) (j 2 + tb t 2)) e * gs (al e) (rr (x - fun d => 2.92 * (↑(j d) - 6))) = ∑ j ∈ range 3, (if j = 2 then aw 1 e else aw 0 e - aw 1 e) * ∏ d, Gs (3 * e + …) (x d)
    have this (k b y) : Gs (3*e+if k = 2 then 2 else (k+b)%2) y = Σ[j<13] (if k = 2 ∨ j%2 = (k+b)%2 then 1 else 0) * gs (al e) (y-2.92*(j-6)) := by
      obtain ⟨u, v⟩ := F_gU e (mem_range.1 he) (if k = 2 then 2 else (k+b)%2) (by split_ifs <;> omega)
      --> u : tn (3 * e + if k = 2 then 2 else (k + b) % 2) = 13
      --> v : ∀ j < 13, ga (tg (3 * e + if k = 2 then 2 else (k + b) % 2) j) = al e ∧ gj (tg (3 * e + if k = 2 then 2 else (k + b) % 2) j) = j ∧ tc (3 * e + if k = 2 then 2 else (k + b) % 2) j = if (if k = 2 then 2 else (k + b) % 2) = 2 ∨ j % 2 = if k = 2 then 2 else (k + b) % 2 then 1 else 0
      rw [Gs, u]; refine rc fun j h => ?_
      --> a : HasSum h✝ S;  p : ∀ (j : Z3), 0 ≤ h✝ j
      --> H : ∀ (q : ℝ) (j : Z3) (d : Fin 3), |18| ≤ |x d - 2.92 * ↑(j d)| → … ≤ h✝ j;  j : ℕ;  h : j < 13
      --> ⊢ tc … j * gs (ga (tg (3 * e + if k = 2 then 2 else (k + b) % 2) j)) (y - gx (tg (3 * e + if k = 2 then 2 else (k + b) % 2) j)) = …
      simp only [gx, v j h]; congr 1; /-> ⊢ (if (if k = 2 then 2 else (k + b) % 2) = 2 ∨ j % 2 = if k = 2 then 2 else (k + b) % 2 then 1 else 0) = if k = 2 ∨ j % 2 = (k + b) % 2 then 1 else 0 -/ exact if_congr (by split_ifs <;> omega) rfl rfl
    simp only [this, prod_pw, mul_sum]; refine (pull1 fun I _ => ?_).symm
    --> I : Fin 3 → ℕ;  x✝ : I ∈ cube (2 * 6 + 1)
    --> ⊢ ∑ j ∈ range 3, … * ∏ d, (if j = 2 ∨ I d % 2 = (j + tb (2 * pt t) ↑d) % 2 then 1 else 0) * gs (al e) (x d - 2.92 * (↑(I d) - 6)) = aw (ty (I 0 + tb t 0) (I 1 + tb t 1) (I 2 + tb t 2)) e * gs (al e) (rr (x - fun d => 2.92 * (↑(I d) - 6)))
    simp only [prod_mul_distrib, ← mul_assoc, ← sum_mul, gs_rr]; congr 1
    --> ⊢ (∑ i ∈ range 3, (if i = 2 then aw 1 e else aw 0 e - aw 1 e) * ∏ x, if i = 2 ∨ I x % 2 = (i + tb (2 * pt t) ↑x) % 2 then 1 else 0) = …
    simp only [Fin.prod_univ_three, ty, Nat.add_mod (I _)]; clear * - ht
    --> ⊢ ∑ x ∈ range 3, (if x = 2 then aw 1 e else aw 0 e - aw 1 e) * (((if x = 2 ∨ I 0 % 2 = (x + tb (2 * pt t) ↑0) % 2 then 1 else 0) * if x = 2 ∨ I 1 % 2 = (x + tb (2 * pt t) ↑1) % 2 then 1 else 0) * if x = 2 ∨ I 2 % 2 = (x + tb (2 * pt t) ↑2) % 2 then 1 else 0) = aw (if (I 0 % 2 + tb t 0 % 2) % 2 = (I 1 % 2 + tb t 1 % 2) % 2 ∧ (I 1 % 2 + tb t 1 % 2) % 2 = (I 2 % 2 + tb t 2 % 2) % 2 then 0 else 1) e
    obtain a | a := (I 0).mod_two_eq_zero_or_one <;> obtain b | b := (I 1).mod_two_eq_zero_or_one <;> obtain c | c := (I 2).mod_two_eq_zero_or_one <;> rw [a, b, c] <;> interval_cases t <;> simp [sum_range_succ, tb, pt]
  --> a : HasSum h✝ S;  p : ∀ (j : Z3), 0 ≤ h✝ j
  --> H : ∀ (q : ℝ) (j : Z3) (d : Fin 3), |18| ≤ |x d - 2.92 * ↑(j d)| → … ≤ h✝ j;  e : ℕ;  h : e < 25
  --> ⊢ aw 0 e * (gs (al e / 2) 18 * Th (al e / 2) 2.92 0 ^ 3) ≤ aw 0 e * (gs (al e / 2) 18 * (th (al e / 2) 2.92 0 6 + te (al e / 2) 2.92 18) ^ 3)
  obtain ⟨u, v, _⟩ := al_p h two_pos
  --> u : 0 < al e;  v : 0 ≤ aw 0 e;  right✝ : aw 0 e ≤ aw 0 e
  have := gs_pos (al e/2) 18; have := @Th_nn (al e/2) 2.92 0
  --> this✝ : 0 < gs (al e / 2) 18;  this : 0 ≤ Th (al e / 2) 2.92 0
  gcongr; /-> ⊢ Th (al e / 2) 2.92 0 ≤ th (al e / 2) 2.92 0 6 + te (al e / 2) 2.92 18 -/ exact sub_le_iff_le_add'.1 (abs_le.1 (Th_aux 6 (half_pos u) (by norm_num) (by simp) (by norm_num)).2).2
lemma Ug_maj (c2 : c < 2) {z} (h : z ≠ 0) : Σ[i<4] qq c i * (ck z - Jf (wid 0.75 (qv i)) (rr z) - hd z) ≤ Ug c (rr z) := by
  have p := rr_pos h; unfold hd ck; generalize rr z = r at *
  --> r : ℝ;  p : 0 < r
  --> ⊢ ∑ i ∈ range 4, qq c i * (1 / r - Jf (wid 0.75 (qv i)) r - (1 / r * gs (3000000 ^ 2) r - 3750000 * gs 4500000000000 r)) ≤ Ug c r
  have Q := F_qq c c2
  --> Q : ∀ i < 4, 0 ≤ qq c i ∧ al 0 ≤ wid1 (qv i) ^ 2 ∧ wid1 (qv i) ≤ 1
  obtain k | k := lt_or_ge r 20
  --> k : r < 20
  · obtain ⟨i, a, b, d⟩ := grid (r := r) ug 2097152 (by simp [ug, p.le]) (by simpa [ug])
    --> i : ℕ;  a : i < 2097152;  b : ug i ≤ r;  d : r ≤ ug (i + 1)
    have u : 0 ≤ ug i := by unfold ug; /-> ⊢ 0 ≤ 20 * (↑i / 2097152) ^ 6 -/ positivity
    refine le_trans (rl fun j h => mul_le_mul_of_nonneg_left ?_ (Q j h).1) ((F_ugrid c c2 i a).trans (rl fun e h => mul_le_mul_of_nonneg_left (gs_anti (al_p h c2).1.le p.le d) (al_p h c2).2.1))
    --> j : ℕ;  h : j < 4
    --> ⊢ 1 / r - Jf (wid 0.75 (qv j)) r - … ≤ Jf 3000000 (ug i) - Jf (wid1 (qv j)) (ug i) + 3750000 * gs 4500000000000 (ug i)
    have := ec_le (s := 3000000) (by simp) p
    --> this : ec 3000000 r ≤ gs (3000000 ^ 2) r / r
    rw [ec_eq p, ← one_div_mul_eq_div r (gs _ _)] at this
    --> this : 1 / r - Jf 3000000 r ≤ 1 / r * gs (3000000 ^ 2) r
    change _ - Jf (wid1 _) r - _ ≤ _
    --> ⊢ 1 / r - Jf (wid1 (qv j)) r - … ≤ …
    linarith [Jf_anti (l := 3000000) ((Q j h).2.2.trans (by simp)) u b, gs_anti (a := 4500000000000) (by simp) u b]
  --> k : 20 ≤ r
  have g := gs_pos (al 0) r
  --> g : 0 < gs (al 0) r
  rw [Ug, sum_range_succ' _ 24]; refine le_add_of_nonneg_of_le (rn fun e h => mul_nonneg (al_p (by omega) c2).2.1 gs_nn) ?_
  --> ⊢ … ≤ aw c 0 * gs (al 0) r
  grw [← F_utail c c2, sum_mul]; refine rl fun j h => ?_
  --> j : ℕ;  h : j < 4
  --> ⊢ qq c j * (1 / r - Jf (wid 0.75 (qv j)) r - …) ≤ qq c j * (gs (wid1 (qv j) ^ 2 - al 0) 20 + 3750000 * gs (4500000000000 - al 0) 20) * gs (al 0) r
  obtain ⟨a, b, d⟩ := Q j h
  --> a : 0 ≤ qq c j;  b : al 0 ≤ wid1 (qv j) ^ 2;  d : wid1 (qv j) ≤ 1
  have w : 0 ≤ wid1 (qv j) := by unfold wid1; /-> ⊢ 0 ≤ 0.75 / √(1 + qv j * 0.75 ^ 2) -/ positivity
  rw [mul_assoc]; refine mul_le_mul_of_nonneg_left ?_ a
  --> ⊢ 1 / r - Jf (wid 0.75 (qv j)) r - … ≤ … * gs (al 0) r
  grw [← gs_anti (sub_nonneg.2 b) (by simp) k, ← gs_anti (a := 4500000000000-al 0) (by nlinarith) (by simp) k, add_mul, mul_assoc, ← gs_add, ← gs_add, sub_add_cancel, sub_add_cancel, ← ec_eq p]
  --> ⊢ ec (wid 0.75 (qv j)) r - … ≤ gs (wid1 (qv j) ^ 2) r + 3750000 * gs 4500000000000 r
  have : 0 ≤ 1/r * gs (3000000^2) r := by unfold gs; /-> ⊢ 0 ≤ 1 / r * rexp (-3000000 ^ 2 * r ^ 2) -/ positivity
  change ec (wid1 _) r - _ ≤ _
  --> ⊢ ec (wid1 (qv j)) r - … ≤ …
  linarith [(ec_le w p).trans (div_le_self gs_nn (by linarith))]
lemma part (x0) (S : Finset N3) {x y : V} (h : y ≠ x) : ∑ i ∈ range 2 ×ˢ S, wS (stp x0 i.1 i.2) (x,y) ≤ ec 0.75 (rr (x-y))/2 := by
  have p := rr_pos (sub_ne_zero.2 h.symm); have e0 := ec_nn (s := 0.75) p.le
  --> p : 0 < rr (x - y);  e0 : 0 ≤ ec 0.75 (rr (x - y))
  have pp (a b) : 0 < pe a b := exp_pos _
  have A (s) : ∃ j, ∑ i ∈ S, wS (stp x0 s i) (x,y) ≤ ec 0.75 (rr (x-y))/2 * (1/(1+pe (x-stp x0 s j) (y-stp x0 s j))) := by
    by_cases! k : ∀ j ∈ S, wS (stp x0 s j) (x,y) = 0
    --> k : ∀ j ∈ S, wS (stp x0 s j) (x, y) = 0
    · exact ⟨0, by rw [sum_eq_zero k]; unfold pe; /-> ⊢ 0 ≤ ec 0.75 (rr (x - y)) / 2 * (1 / (1 + rexp (∑ d, ((x - stp x0 s 0) d + (y - stp x0 s 0) d) ^ 2 / 2 - 12.7896))) -/ positivity⟩
    --> k : ∃ j ∈ S, wS (stp x0 s j) (x, y) ≠ 0
    obtain ⟨j, a, k⟩ := k
    --> j : N3;  a : j ∈ S;  k : wS (stp x0 s j) (x, y) ≠ 0
    have k := Set.mem_of_indicator_ne_zero k
    --> k : (x, y) - (stp x0 s j, stp x0 s j) ∈ cO ×ˢ cO
    use j; rw [sum_eq_single_of_mem j a (f := fun i => wS (stp x0 s i) (x,y)) fun i _ n => Set.indicator_of_notMem (fun l => n (funext fun d => ?_)) _, wS, Set.indicator_of_mem k]
    --> ⊢ 1 / (2 * O2 ((x, y) - (stp x0 s j, stp x0 s j))) ≤ …
    · obtain ⟨r, a, b, c⟩ := O1_grid p.le ((sqrt_lt' (by norm_num)).2 ((sum_le_card_nsmul _ _ (5.84^2) fun d _ => by
        --> d : Fin 3;  x✝ : d ∈ univ  ⊢ (x - y) d ^ 2 ≤ 5.84 ^ 2
        have a := k.1 d trivial; have b := k.2 d trivial; simp at a b; apply sq_le_sq' <;> simp <;> linarith).trans_lt (by norm_num)))
      --> r : ℝ;  a : rr (x - y) ≤ r;  b : 0 < ec 0.75 r;  c : max 1e-6 (1 / ec 0.75 r) ≤ O1 (rr (x - y))
      simp only [O2, Prod.mk_sub_mk, sub_sub_sub_cancel_right]
      --> ⊢ 1 / (2 * (O1 (rr (x - y)) * …)) ≤ ec 0.75 (rr (x - y)) / 2 * (1 / (1 + pe (x - stp x0 s j) (y - stp x0 s j)))
      have := pp (x-stp x0 s j) (y-stp x0 s j)
      --> this : 0 < pe (x - stp x0 s j) (y - stp x0 s j)
      grw [← le_of_max_le_right c, ← ec_anti p a]; apply le_of_eq; /-> ⊢ 1 / (2 * (1 / ec 0.75 r * …)) = ec 0.75 r / 2 * … -/ field_simp
    --> i : N3;  x✝ : i ∈ S;  n : i ≠ j;  l : (x, y) - (stp x0 s i, stp x0 s i) ∈ cO ×ˢ cO;  d : Fin 3
    --> ⊢ i d = j d
    have a := k.1 d trivial; have b := l.1 d trivial; simp [stp, oc] at a b
    --> a : x0 + 2.92 * (2 * ↑(j d) + ↑s) < 2.92 + x d ∧ x d - (x0 + 2.92 * (2 * ↑(j d) + ↑s)) < 2.92
    --> b : x0 + 2.92 * (2 * ↑(i d) + ↑s) < 2.92 + x d ∧ x d - (x0 + 2.92 * (2 * ↑(i d) + ↑s)) < 2.92
    have : (i d:ℝ) < j d+1 ∧ (j d:ℝ) < i d+1 := by constructor <;> linarith
    norm_cast at this; /-> this : i d < j d + 1 ∧ j d < i d + 1 -/ omega
  obtain ⟨i, a⟩ := A 0; obtain ⟨j, b⟩ := A 1
  --> i : N3
  --> a : ∑ i ∈ S, wS (stp x0 0 i) (x, y) ≤ ec 0.75 (rr (x - y)) / 2 * (1 / (1 + pe (x - stp x0 0 i) (y - stp x0 0 i)))
  --> j : N3
  --> b : ∑ i ∈ S, wS (stp x0 1 i) (x, y) ≤ ec 0.75 (rr (x - y)) / 2 * (1 / (1 + pe (x - stp x0 1 j) (y - stp x0 1 j)))
  rw [sum_product, sum_range_succ, sum_range_one]; refine (add_le_add a b).trans ?_
  --> ⊢ ec 0.75 (rr (x - y)) / 2 * (1 / (1 + pe (x - stp x0 0 i) (y - stp x0 0 i))) + ec 0.75 (rr (x - y)) / 2 * (1 / (1 + pe (x - stp x0 1 j) (y - stp x0 1 j))) ≤ ec 0.75 (rr (x - y)) / 2
  rw [← mul_add]; refine mul_le_of_le_one_right (by positivity) ?_
  --> ⊢ 1 / (1 + pe (x - stp x0 0 i) (y - stp x0 0 i)) + 1 / (1 + pe (x - stp x0 1 j) (y - stp x0 1 j)) ≤ 1
  have B {a b : ℝ} (p : 0 < a) (q : 0 < b) (h : 1 ≤ a*b) : 1/(1+a)+1/(1+b) ≤ 1 := by field_simp; /-> ⊢ 1 + b + (1 + a) ≤ (1 + a) * (1 + b) -/ linarith
  refine B (pp _ _) (pp _ _) ?_
  --> ⊢ 1 ≤ pe (x - stp x0 0 i) (y - stp x0 0 i) * pe (x - stp x0 1 j) (y - stp x0 1 j)
  have this (d) : 2.92^2 ≤ ((x-stp x0 0 i) d+(y-stp x0 0 i) d)^2/2 + ((x-stp x0 1 j) d+(y-stp x0 1 j) d)^2/2 := by
    have : 1 ≤ (2*j d+1-2*i d:ℤ)^2 := sq_pos_of_ne_zero (a := (2*j d+1-2*i d:ℤ)) (by omega)
    rify at this; simp [stp, oc]; /-> ⊢ 2.92 ^ 2 ≤ (x d - (x0 + 2.92 * (2 * ↑(i d))) + (y d - (x0 + 2.92 * (2 * ↑(i d))))) ^ 2 / 2 + (x d - (x0 + 2.92 * (2 * ↑(j d) + 1)) + (y d - (x0 + 2.92 * (2 * ↑(j d) + 1)))) ^ 2 / 2 -/ linarith [sq_nonneg (x d+y d-2*x0-2.92*(2*j d+1+2*i d))]
  rw [pe, pe, ← exp_add, one_le_exp_iff, Fin.sum_univ_three, Fin.sum_univ_three]; /-> ⊢ 0 ≤ ((x - stp x0 0 i) 0 + (y - stp x0 0 i) 0) ^ 2 / 2 + ((x - stp x0 0 i) 1 + (y - stp x0 0 i) 1) ^ 2 / 2 + ((x - stp x0 0 i) 2 + (y - stp x0 0 i) 2) ^ 2 / 2 - 12.7896 + (((x - stp x0 1 j) 0 + (y - stp x0 1 j) 0) ^ 2 / 2 + ((x - stp x0 1 j) 1 + (y - stp x0 1 j) 1) ^ 2 / 2 + ((x - stp x0 1 j) 2 + (y - stp x0 1 j) 2) ^ 2 / 2 - 12.7896) -/ linarith [this 0, this 1, this 2]
def cN (n) := ∑ a, ∑ b, Knn (cq (QQ n a)) (cq (QQ n b)) (rr (PP n a-PP n b))
lemma coul_ge (x0) (S : Finset N3) (n) : ∀ᵐ x : Fin N → V, pw2 (fun y => ∑ i ∈ range 2 ×ˢ S, wS (stp x0 i.1 i.2) y) x - ∑ i, Un n (x i) - ∑ i, ∑ a, QQ n a * hd (x i-PP n a) + (cN n/2 - N*(0.75/√π)) ≤ coul (QQ n) (PP n) x := by
  filter_upwards [ae_all_iff.2 fun i => ae_all_iff.2 fun a => ae_nuc i (PP n a), ae_all_iff.2 fun i => ae_all_iff.2 fun j => eventually_imp_distrib_left.2 (@ae_el N i j)] with x h k
  --> x : Fin N → V;  h : ∀ (i : Fin N) (i_1 : (Fin 3 → Fin n) × Fin 8), x i ≠ PP n i_1
  --> k : ∀ (i i_1 : Fin N), i_1 ≠ i → x i_1 ≠ x i
  have q (a) : Σ[i<4] qq (cq (QQ n a)) i = QQ n a := by obtain h | h := QQ_eq n a <;> simp [h, cq, qq, sum_range_succ]
  have A := Jf_pd (univ.disjSum (univ ×ˢ range 4)) (m := 0.75) (by norm_num) (Sum.elim (fun _ => 0) (qv ·.2)) (by simp [qv]) (Sum.elim x (PP n ·.1)) (Sum.elim (fun _ => -1) fun a => qq (cq (QQ n a.1)) a.2)
  --> A : 0 ≤ qf (univ.disjSum (univ ×ˢ range 4)) (fun i j => Jf (wid 0.75 (Sum.elim (fun x => 0) (fun x => qv x.2) i + Sum.elim (fun x => 0) (fun x => qv x.2) j)) (rr (Sum.elim x (fun x => PP n x.1) i - Sum.elim x (fun x => PP n x.1) j))) (Sum.elim (fun x => -1) fun a => qq (cq (QQ n a.1)) a.2)
  simp only [qf, sum_disjSum, Sum.elim_inl, Sum.elim_inr, sum_add_distrib, add_zero, zero_add, show wid 0.75 0 = 0.75 by simp [wid], neg_mul, mul_neg, one_mul, mul_one, sum_neg_distrib, neg_neg, rr_comm (PP n _) (x _), mul_comm (Jf _ _)] at A
  rw [sum_comm (s := _ ×ˢ _) (t := univ)] at A; simp only [sum_product] at A
  --> A : 0 ≤ -(-∑ x_1, ∑ x_2, Jf 0.75 (rr (x x_1 - x x_2)) + ∑ x_1, ∑ x_2, ∑ x_3 ∈ range 4, qq (cq (QQ n x_2)) x_3 * Jf (wid 0.75 (qv x_3)) (rr (x x_1 - PP n x_2))) + (-∑ x_1, ∑ x_2, ∑ x_3 ∈ range 4, qq (cq (QQ n x_2)) x_3 * Jf (wid 0.75 (qv x_3)) (rr (x x_1 - PP n x_2)) + ∑ x, ∑ x_1 ∈ range 4, ∑ x_2, ∑ x_3 ∈ range 4, qq (cq (QQ n x)) x_1 * Jf (wid 0.75 (qv x_1 + qv x_3)) (rr (PP n x - PP n x_2)) * qq (cq (QQ n x_2)) x_3)
  have B := sum_le_sum (s := univ) fun i _ => sum_le_sum (s := univ) fun a _ => Ug_maj (cq2 (QQ n a)) (sub_ne_zero.2 (h i a))
  --> B : ∑ i, ∑ i_1, ∑ i_2 ∈ range 4, qq (cq (QQ n i_1)) i_2 * (ck (x i - PP n i_1) - Jf (wid 0.75 (qv i_2)) (rr (x i - PP n i_1)) - hd (x i - PP n i_1)) ≤ ∑ i, ∑ i_1, Ug (cq (QQ n i_1)) (rr (x i - PP n i_1))
  simp only [mul_sub, sum_sub_distrib, ← sum_mul, q] at B
  --> B : ∑ x_1, ∑ x_2, QQ n x_2 * ck (x x_1 - PP n x_2) - ∑ x_1, ∑ x_2, ∑ x_3 ∈ range 4, qq (cq (QQ n x_2)) x_3 * Jf (wid 0.75 (qv x_3)) (rr (x x_1 - PP n x_2)) - ∑ x_1, ∑ x_2, QQ n x_2 * hd (x x_1 - PP n x_2) ≤ …
  have C := sum_le_sum (s := univ) fun i _ => sum_le_sum (s := univ.erase i) fun j l => (part x0 S (k i j (ne_of_mem_erase l))).trans_eq (congrArg (·/2) (ec_eq (rr_pos (sub_ne_zero.2 (k i j (ne_of_mem_erase l)).symm))))
  --> C : ∑ i, ∑ i_1 ∈ univ.erase i, ∑ i_2 ∈ range 2 ×ˢ S, wS (stp x0 i_2.1 i_2.2) (x i, x i_1) ≤ ∑ i, ∑ i_1 ∈ univ.erase i, (1 / rr (x i - x i_1) - Jf 0.75 (rr (x i - x i_1))) / 2
  conv at C => rhs; simp only [sum_erase_eq_sub (mem_univ _), sub_self, rr_zero, div_zero, sum_sub_distrib, ← sum_div, sum_const, card_univ, Fintype.card_fin, nsmul_eq_mul, show Jf 0.75 0 = 2*(0.75/√π) by simp [Jf]; /-> ⊢ 2 / √π * 0.75 = 2 * (0.75 / √π) -/ ring]
  --> C : … ≤ (∑ x_1, ∑ x_2, 1 / rr (x x_1 - x x_2) - ∑ x_1, ∑ x_2, Jf 0.75 (rr (x x_1 - x x_2))) / 2 - (↑N * 0 - ↑N * (2 * (0.75 / √π))) / 2
  simp only [pw2, Un, coul, enn, cN, Knn_eq, q, sum_sub_distrib, ck] at B ⊢
  --> B : ∑ x_1, ∑ x_2, QQ n x_2 * (1 / rr (x x_1 - PP n x_2)) - … - … ≤ …  ⊢ (long)
  simp only [sum_comm (s := range 4) (t := univ)] at A
  --> A : 0 ≤ … + (… + ∑ x, ∑ y, ∑ x_1 ∈ range 4, ∑ x_2 ∈ range 4, qq (cq (QQ n x)) x_1 * Jf (wid 0.75 (qv x_1 + qv x_2)) (rr (PP n x - PP n y)) * qq (cq (QQ n y)) x_2)
  --> ⊢ (long)
  linarith
lemma cN_lim : ∃ g : ℕ → ℝ, Tendsto g atTop (𝓝 Cnn) ∧ ∀ n : ℕ, n ≠ 0 → n^3 * g n ≤ cN n := by
  let F (s t I : N3) := Knn (ty (s 0) (s 1) (s 2)) (ty (t 0) (t 1) (t 2)) (rr fun d => kx (s d) (t d) (I d))
  refine ⟨fun n => ∑ s ∈ cube 2, ∑ t ∈ cube 2, ∑ I ∈ cube 7, F s t I * ∏ d, ces n fun k => if k = I d-3 then 1 else 0, ?_, fun n h => ?_⟩
  --> ⊢ Tendsto (fun n => ∑ s ∈ cube 2, ∑ t ∈ cube 2, ∑ I ∈ cube 7, F s t I * ∏ d, ces n fun k => if k = ↑(I d) - 3 then 1 else 0) atTop (𝓝 Cnn)
  · convert tendsto_finset_sum (cube 2) fun s _ => tendsto_finset_sum (cube 2) fun t _ => tendsto_finset_sum (cube 7) fun I _ => (tendsto_finset_prod univ fun d _ => ces_lim (hasSum_ite_eq (I d-3:ℤ) 1)).const_mul (F s t I) using 2
    --> ⊢ Cnn = ∑ c ∈ cube 2, ∑ c_1 ∈ cube 2, ∑ c_2 ∈ cube 7, F c c_1 c_2 * ∏ c, 1
    simp [sum_pw3, Cnn, F, rr, Fin.sum_univ_three]
  --> n : ℕ;  h : n ≠ 0
  --> ⊢ ↑n ^ 3 * (fun n => ∑ s ∈ cube 2, ∑ t ∈ cube 2, ∑ I ∈ cube 7, F s t I * ∏ d, ces n fun k => if k = ↑(I d) - 3 then 1 else 0) n ≤ cN n
  rw [cN, enn_av h fun a b z => Knn (cq a) (cq b) (rr z)]; beta_reduce; gcongr with s a t b
  --> s : Fin 3 → ℕ;  a : s ∈ cube 2;  t : Fin 3 → ℕ;  b : t ∈ cube 2
  --> ⊢ (∑ I ∈ cube 7, …) ≤ av n (fun z => Knn (cq (Zc s)) (cq (Zc t)) (rr z)) (st s - st t)
  simp only [← ces3, av, mul_left_comm (F ..), ← mul_sum, (cq_Zc s).resolve_right (· a), (cq_Zc t).resolve_right (· b)]; gcongr _ * ?_
  --> ⊢ (∑ i ∈ cube 7, F s t i * ∑ R ∈ cube n, ∑ T ∈ cube n, ∏ d, if ↑(R d) - ↑(T d) = ↑(i d) - 3 then 1 else 0) ≤ ∑ x ∈ cube n, ∑ x_1 ∈ cube n, Knn (ty (s 0) (s 1) (s 2)) (ty (t 0) (t 1) (t 2)) (rr (st s - st t + (lat x - lat x_1)))
  simp only [mul_sum]; rw [pull1 fun _ _ => sum_comm]; gcongr with R _ T _
  --> R : Fin 3 → ℕ;  a✝¹ : R ∈ cube n;  T : Fin 3 → ℕ;  a✝ : T ∈ cube n
  --> ⊢ (∑ x ∈ cube 7, F s t x * ∏ d, if ↑(R d) - ↑(T d) = ↑(x d) - 3 then 1 else 0) ≤ Knn (ty (s 0) (s 1) (s 2)) (ty (t 0) (t 1) (t 2)) (rr (st s - st t + (lat R - lat T)))
  have e (I : N3) (k : ∀ d, (R d-T d:ℤ) = I d-3) : (fun d => kx (s d) (t d) (I d)) = st s-st t+(lat R-lat T) := by
    ext d; have := k d; rify at this; simp [kx, st, lat]; /-> d : Fin 3;  this : ↑(R d) - ↑(T d) = ↑(I d) - 3  ⊢ 2.92 * (↑(s d) - ↑(t d) + 2 * (↑(I d) - 3)) = 2.92 * ↑(s d) - 2.92 * ↑(t d) + (5.84 * ↑(R d) - 5.84 * ↑(T d)) -/ linarith
  simp only [prod_boole, mem_univ, true_imp_iff, mul_boole]
  --> ⊢ (∑ x ∈ cube 7, if ∀ (i : Fin 3), ↑(R i) - ↑(T i) = ↑(x i) - 3 then F s t x else 0) ≤ …
  by_cases k : ∃ I ∈ cube 7, ∀ d, (R d-T d:ℤ) = I d-3
  --> k : ∃ I ∈ cube 7, ∀ (d : Fin 3), ↑(R d) - ↑(T d) = ↑(I d) - 3
  · obtain ⟨I, i, k⟩ := k
    --> I : Fin 3 → ℕ;  i : I ∈ cube 7;  k : ∀ (d : Fin 3), ↑(R d) - ↑(T d) = ↑(I d) - 3
    rw [sum_eq_single_of_mem I i fun J _ n => if_neg fun l => n (funext fun d => by have := k d; have := l d; omega), if_pos k, ← e I k]
  --> k : ¬∃ I ∈ cube 7, ∀ (d : Fin 3), ↑(R d) - ↑(T d) = ↑(I d) - 3
  rw [sum_eq_zero fun I i => if_neg fun l => k ⟨I, i, l⟩]
  --> ⊢ 0 ≤ Knn (ty (s 0) (s 1) (s 2)) (ty (t 0) (t 1) (t 2)) (rr (st s - st t + (lat R - lat T)))
  have p : 0 < rr (st s-st t+(lat R-lat T)) := rr_pos fun z => k ⟨fun _ => 3, by simp, fun d => by
    --> z : st s - st t + (lat R - lat T) = 0;  d : Fin 3  ⊢ ↑(R d) - ↑(T d) = ↑((fun x => 3) d) - 3
    have z := congrFun z d; simp [st, lat] at z
    --> z : 2.92 * ↑(s d) - 2.92 * ↑(t d) + (5.84 * ↑(R d) - 5.84 * ↑(T d)) = 0
    have : s d+2*R d = t d+2*T d := by rify; /-> ⊢ ↑(s d) + 2 * ↑(R d) = ↑(t d) + 2 * ↑(T d) -/ linarith
    have := mem_cube.1 a d; have := mem_cube.1 b d; dsimp only; /-> this✝ : s d < 2;  this : t d < 2  ⊢ ↑(R d) - ↑(T d) = ↑3 - 3 -/ omega⟩
  have y (a b c) : ty a b c < 2 := by unfold ty; /-> ⊢ (if a % 2 = b % 2 ∧ b % 2 = c % 2 then 0 else 1) < 2 -/ split_ifs <;> simp
  exact rn fun i a => rn fun j b => mul_nonneg (mul_nonneg (F_qq _ (y ..) i a).1 (F_qq _ (y ..) j b).1) (by rw [if_neg p.ne', ← ec_eq p]; /-> i : ℕ;  a : i < 4;  j : ℕ;  b : j < 4  ⊢ 0 ≤ ec (wid1 (qv i + qv j)) (rr (st s - st t + (lat R - lat T))) -/ exact ec_nn p.le)
lemma lower_n : ∃ (D : ℕ) (C : ℝ), ∀ (n N up : ℕ) (ψ : (Fin N → V) → ℝ), 2 ≤ N → Sv up ψ →
    2*(n+2*D-1:ℕ)^3*Csite - 2*(zK (n+2*D) + 2*((((n+2*D:ℕ)+1)^3-(n+2*D-1:ℕ)^3)*C)) + (cN n/2 - N*(0.75/√π) + N*muF) ≤ Ev (coul (QQ n) (PP n)) ψ := by
  obtain ⟨D, hD⟩ := Un_out; obtain ⟨C, hC⟩ := one_body
  --> D : ℕ
  --> hD : ∀ (n : ℕ) (x : V) (d : Fin 3), x d ∉ Set.Icc (oc (-5.84 * ↑D) 0) (oc (-5.84 * ↑D) (2 * (n + 2 * D) + 1)) → 0 ≤ -(Un n x + muF)
  --> C : ℝ
  refine ⟨D, C, fun n N up ψ n2 h => ?_⟩
  --> n N up : ℕ;  ψ : (Fin N → V) → ℝ;  n2 : 2 ≤ N;  h : Sv up ψ
  have b : BM fun x => -(Un n x+muF) := by
    simp only [neg_eq_neg_one_mul (_+_)]
    --> ⊢ BM fun x => -1 * (Un n x + muF)
    exact .cm (.add (.sum fun a _ => .sum fun e k => .cm ⟨Continuous.measurable (by fun_prop), 1, by simp [gs_one (al_p (mem_range.1 k) two_pos).1.le]⟩ _) (.const _)) _
  have A := reduce n2 h b (fun _ => site _) (hC (-5.84*D) (n+2*D) _ (by unfold Un Ug; fun_prop) (fun o t k x l => by linarith [Un_in D n o k x l]) (hD n))
  --> A : ↑(#(range 2 ×ˢ pw 3 (Ioo 0 (n + 2 * D)))) * Csite - 2 * (zK (n + 2 * D) + 2 * (((↑(n + 2 * D) + 1) ^ 3 - ↑(n + 2 * D - 1) ^ 3) * C)) ≤ ∫ (x : Fin N → V), ∑ i, loci tau (fun x => -(Un n x + muF)) ψ i x + pw2 (fun y => ∑ i ∈ range 2 ×ˢ pw 3 (Ioo 0 (n + 2 * D)), wS (stp (-5.84 * ↑D) i.1 i.2) y) x * ψ x ^ 2
  refine le_trans (add_le_add (le_of_eq_of_le (by simp) A) le_rfl) ?_
  --> ⊢ (∫ (x : Fin N → V), ∑ i, loci tau (fun x => -(Un n x + muF)) ψ i x + pw2 (fun y => ∑ i ∈ range 2 ×ˢ pw 3 (Ioo 0 (n + 2 * D)), wS (stp (-5.84 * ↑D) i.1 i.2) y) x * ψ x ^ 2) + … ≤ Ev (coul (QQ n) (PP n)) ψ
  have c1 := h.d.continuous; have c2 := dd_cont h.d
  --> c1 : Continuous ψ;  c2 : ∀ (i : Fin N) (k : Fin 3), Continuous (dd ψ i k)
  choose v H v0 using hardy h
  --> v : Fin N → V → ℝ
  --> H : ∀ (i : Fin N) (c : V), HI volume (fun x => gs (3000000 ^ 2) (rr (x i - c)) / 3000000 * ∑ k, dd ψ i k x ^ 2 - hd (x i - c) * ψ x ^ 2) (v i c)
  --> v0 : ∀ (i : Fin N) (c : V), 0 ≤ v i c
  have I := h.hi (fun x => ψ x^2) (by fun_prop); rw [h.n] at I
  --> I : HI volume (fun x => ψ x ^ 2) 1
  have K := h.hi (fun x => ∑ i, ∑ k, dd ψ i k x^2) (by fun_prop)
  --> K : HI volume (fun x => ∑ i, ∑ k, dd ψ i k x ^ 2) (∫ (x : Fin N → V), ∑ i, ∑ k, dd ψ i k x ^ 2)
  have : 0 ≤ ∑ i, ∑ a, QQ n a * v i (PP n a) := sum_nonneg fun _ _ => sum_nonneg fun a _ => mul_nonneg (by obtain h | h := QQ_eq n a <;> simp [h]) (v0 _ _)
  refine (le_add_of_nonneg_right this).trans ?_
  --> ⊢ … + ∑ i, ∑ a, QQ n a * v i (PP n a) ≤ Ev (coul (QQ n) (PP n)) ψ
  rw [← mul_one (_+N*muF)]; simp only [loci_eq h.d]
  --> ⊢ (∫ (x : Fin N → V), ∑ x_1, (tau * ∑ k, dd ψ x_1 k x ^ 2 + -(Un n (x x_1) + muF) * ψ x ^ 2) + …) + … * 1 + ∑ i, ∑ a, QQ n a * v i (PP n a) ≤ Ev (coul (QQ n) (PP n)) ψ
  refine HI.ae (.add (.add (hI (.add (h.hi _ (by unfold Un Ug; fun_prop)).i (BM.imul (.sum fun _ _ => .sum fun _ _ => .sum fun _ _ => (site _).2.1.comp (by fun_prop)) I.i))) (I.cm _)) (.sum _ fun i _ => .sum _ fun a _ => (H _ _).cm _))
    ((K.cm _).add (hI (cs_coul (by fun_prop) h.sq _ _))) ((coul_ge (-5.84*D) (pw 3 (Ioo 0 (n+2*D))) n).mono fun x k => ?_)
  --> x : Fin N → V
  --> k : pw2 (fun y => ∑ i ∈ range 2 ×ˢ pw 3 (Ioo 0 (n + 2 * D)), wS (stp (-5.84 * ↑D) i.1 i.2) y) x - ∑ i, Un n (x i) - ∑ i, ∑ a, QQ n a * hd (x i - PP n a) + (cN n / 2 - ↑N * (0.75 / √π)) ≤ coul (QQ n) (PP n) x
  --> ⊢ … + … * ψ x ^ 2 + ∑ i, ∑ i_1, QQ n i_1 * (gs (3000000 ^ 2) (rr (x i - PP n i_1)) / 3000000 * ∑ k, dd ψ i k x ^ 2 - hd (x i - PP n i_1) * ψ x ^ 2) ≤ 1 / 2 * ∑ i, ∑ k, dd ψ i k x ^ 2 + coul (QQ n) (PP n) x * ψ x ^ 2
  have a := sum_le_sum (s := univ) fun i _ => mul_le_mul_of_nonneg_right (a := ∑ k, dd ψ i k x^2) (hardy_sum n (x i)) (by positivity)
  --> a : ∑ i, (∑ a, QQ n a * gs (3000000 ^ 2) (rr (x i - PP n a))) * ∑ k, dd ψ i k x ^ 2 ≤ ∑ i, 18 * ∑ k, dd ψ i k x ^ 2
  rw [← mul_sum] at a
  --> a : … ≤ 18 * ∑ i, ∑ k, dd ψ i k x ^ 2
  simp only [mul_sub, sum_sub_distrib, sum_add_distrib, ← mul_assoc, ← sum_mul, ← mul_sum, sum_neg_distrib, sum_const, card_univ, Fintype.card_fin, nsmul_eq_mul, div_mul_eq_mul_div, ← mul_div_assoc, ← sum_div, tau]
  --> ⊢ 0.499994 * ∑ i, ∑ k, dd ψ i k x ^ 2 + -(∑ x_1, Un n (x x_1) + ↑N * muF) * ψ x ^ 2 + … + (cN n / 2 - ↑N * 0.75 / √π + ↑N * muF) * ψ x ^ 2 + ((∑ i, (∑ i_1, QQ n i_1 * …) * ∑ k, dd ψ i k x ^ 2) / 3000000 - (∑ i, ∑ i_1, QQ n i_1 * hd (x i - PP n i_1)) * ψ x ^ 2) ≤ (1 * ∑ i, ∑ k, dd ψ i k x ^ 2) / 2 + coul (QQ n) (PP n) x * ψ x ^ 2
  linear_combination ψ x^2*k + (1/3000000)*a
theorem lower {B} (h : B < Elo) : Claim B := by
  obtain ⟨D, C, H⟩ := lower_n; obtain ⟨g, a, b⟩ := cN_lim
  --> D : ℕ;  C : ℝ
  --> H : ∀ (n N up : ℕ) (ψ : (Fin N → V) → ℝ), 2 ≤ N → Sv up ψ → 2 * ↑(n + 2 * D - 1) ^ 3 * Csite - 2 * (zK (n + 2 * D) + 2 * (((↑(n + 2 * D) + 1) ^ 3 - ↑(n + 2 * D - 1) ^ 3) * C)) + (cN n / 2 - ↑N * (0.75 / √π) + ↑N * muF) ≤ Ev (coul (QQ n) (PP n)) ψ
  --> g : ℕ → ℝ;  a : Tendsto g atTop (𝓝 Cnn);  b : ∀ (n : ℕ), n ≠ 0 → ↑n ^ 3 * g n ≤ cN n
  have L (c : ℝ) : Tendsto (fun n : ℕ => (1+c/n)^3) atTop (𝓝 1) := by simpa using ((tendsto_const_div_atTop_nhds_zero_nat c).const_add 1).pow 3
  have := ((((L (2*D-1)).mul_const (Csite+2*C)).sub ((L (2*D+1)).mul ((zK_lim.comp (tendsto_add_atTop_nat (2*D))).add_const (2*C)))).add (a.div_const 4)).add_const (19*muF-19*0.75/√π)
  --> this : Tendsto (fun x => (1 + (2 * ↑D - 1) / ↑x) ^ 3 * (Csite + 2 * C) - (1 + (2 * ↑D + 1) / ↑x) ^ 3 * (((fun K => zK K / (↑K + 1) ^ 3) ∘ fun a => a + 2 * D) x + 2 * C) + g x / 4 + (19 * muF - 19 * 0.75 / √π)) atTop (𝓝 (1 * (Csite + 2 * C) - 1 * (Zcost + 2 * C) + Cnn / 4 + (19 * muF - 19 * 0.75 / √π)))
  filter_upwards [this.eventually_const_le (h.trans_eq (by rw [Elo]; ring)), eventually_ne_atTop 0] with n k z
  --> n : ℕ
  --> k : B ≤ (1 + (2 * ↑D - 1) / ↑n) ^ 3 * (Csite + 2 * C) - (1 + (2 * ↑D + 1) / ↑n) ^ 3 * (((fun K => zK K / (↑K + 1) ^ 3) ∘ fun a => a + 2 * D) n + 2 * C) + g n / 4 + (19 * muF - 19 * 0.75 / √π)
  --> z : n ≠ 0
  --> ⊢ ∀ (ψ : (Fin (38 * n ^ 3) → Space) → ℝ), IsState (38 * n ^ 3) (19 * n ^ 3) ψ → 2 * ↑n ^ 3 * B ≤ energy (coulomb (crystal n)) ψ
  refine (transfer _ _ _ _).2 fun ψ s => le_trans ?_ (H n _ _ ψ (by have := pow_ne_zero 3 z; omega) s)
  --> ψ : (Fin (38 * n ^ 3) → V) → ℝ;  s : Sv (19 * n ^ 3) ψ
  --> ⊢ 2 * ↑n ^ 3 * B ≤ 2 * ↑(n + 2 * D - 1) ^ 3 * Csite - 2 * (zK (n + 2 * D) + 2 * (((↑(n + 2 * D) + 1) ^ 3 - ↑(n + 2 * D - 1) ^ 3) * C)) + (cN n / 2 - ↑(38 * n ^ 3) * (0.75 / √π) + ↑(38 * n ^ 3) * muF)
  grw [k, ← b n z, Nat.cast_sub (by omega)]; apply le_of_eq; simp only [Function.comp]; push_cast; field_simp; ring

end Z
end

/-! ## UA -/
noncomputable section open MeasureTheory Finset Real Filter Topology Numerics set_option maxHeartbeats 1000000 set_option autoImplicit false namespace Z
abbrev A3 := Fin 3 → ℕ → ℕ → ℝ
def EV (g : ℕ → ℕ → ℝ) (A : A3) := Σ[m<uM] Σ[n<uM] g m n * ∏ d : Fin 3, A d (ix m d) (ix n d)
lemma EV_sum (g) (s : Finset ℕ) (A : ℕ → A3) : EV g (fun d a b => ∑ i ∈ s, A i d a b) = ∑ I ∈ pw 3 s, EV g fun d => A (I d) d := by
  simp only [EV, prod_pw]; /-> ⊢ ∑ x ∈ range uM, ∑ x_1 ∈ range uM, g x x_1 * ∑ I ∈ pw 3 s, ∏ d, A (I d) d (ix x ↑d) (ix x_1 ↑d) = ∑ I ∈ pw 3 s, ∑ x ∈ range uM, ∑ x_1 ∈ range uM, g x x_1 * ∏ x_2, A (I x_2) x_2 (ix x ↑x_2) (ix x_1 ↑x_2) -/ sring
lemma EV_mul (g) (c : V) (A : A3) : EV g (fun d a b => c d * A d a b) = (∏ d, c d) * EV g A := by
  simp only [EV, prod_mul_distrib]; /-> ⊢ ∑ x ∈ range uM, ∑ x_1 ∈ range uM, g x x_1 * ((∏ x, c x) * ∏ x_2, A x_2 (ix x ↑x_2) (ix x_1 ↑x_2)) = (∏ x, c x) * ∑ m ∈ range uM, ∑ n ∈ range uM, g m n * ∏ d, A d (ix m ↑d) (ix n ↑d) -/ sring
lemma tschur {K} {G : ℕ → ℕ → ℝ} (s : ∀ i < K, ∀ j < K, G j i = G i j) (h : ∀ i < K, Σ[j<K] |G i j| ≤ 1.00001) (x) :
    qf (cube K) (fun I J => ∏ d, G (I d) (J d)) x ≤ ∑ I ∈ cube K, 1.0001 * x I ^2 := by
  refine schur (fun _ => 1) _ (by simp) fun I hI => ?_
  --> I : Fin 3 → ℕ;  hI : I ∈ cube K
  --> ⊢ ∑ j ∈ cube K, (|∏ d, G (I d) (j d)| + |∏ d, G (j d) (I d)|) * 1 ≤ 2 * 1.0001 * 1
  have : ∏ d, Σ[j<K] |G (I d) j| ≤ ∏ d : Fin 3, 1.00001 := prod_le_prod (fun _ _ => by positivity) fun d _ => h _ (mem_cube.1 hI d)
  rw [prod_pw] at this
  --> this : ∑ I_1 ∈ pw 3 (range K), ∏ d, |G (I d) (I_1 d)| ≤ ∏ d, 1.00001
  rw [pull0 (y := fun J => 2 * ∏ d, |G (I d) (J d)|) fun J hJ => by simp only [fun d => s _ (mem_cube.1 hI d) _ (mem_cube.1 hJ d), abs_prod]; ring, ← mul_sum]
  --> ⊢ 2 * ∑ i ∈ cube K, ∏ d, |G (I d) (i d)| ≤ 2 * 1.0001 * 1
  grw [this]; /-> ⊢ 2 * ∏ d, 1.00001 ≤ 2 * 1.0001 * 1 -/ norm_num
def e1 (a : ℕ) (x : ℝ) := Σ[i<pn a] pk a i * gs (pa a) (x-pc a i)
def e1' (a : ℕ) (x : ℝ) := Σ[i<pn a] pk a i * (-2*pa a*(x-pc a i) * gs (pa a) (x-pc a i))
def e3 (m : ℕ) (x : V) := ∏ d : Fin 3, e1 (ix m d) (x d)
def orb (j : ℕ) (x : V) := Σ[m<uM] uc j m * e3 m x
def gcell (x y : V) := EV gam fun d a b => e1 a (x d) * e1 b (y d)
def rho (x : V) := gcell x x
def gn (n) (x y : V) := ∑ R ∈ cube n, gcell (x-lat R) (y-lat R)
lemma gam_eq (f g : Fin 3 → ℕ → ℝ) : EV gam (fun d a b => f d a * g d b) = Σ[j<uJ] wn j * ((Σ[m<uM] uc j m * ∏ d, f d (ix m d)) * Σ[m<uM] uc j m * ∏ d, g d (ix m d)) := by
  simp only [EV, gam, wc, prod_mul_distrib]; /-> ⊢ ∑ x ∈ range uM, ∑ n ∈ range uM, (∑ j ∈ range uJ, wn j * uc j x * uc j n) * ((∏ x_1, f x_1 (ix x ↑x_1)) * ∏ x, g x (ix n ↑x)) = … -/ sring
variable [HF] {g : ℕ → ℕ → ℝ} {a b c e : ℕ}
lemma ixl {m} (h : m ∈ range uM) (d : Fin 3) : ix m d < u1 := F_ix m (mem_range.1 h) d d.2
lemma pa_pos (h : a < u1) : 0 < pa a := by linarith [(F_pa a h).1]
lemma pp_pos (h : a < u1) (k : b < u1) : 0 < pa a + pa b := add_pos (pa_pos h) (pa_pos k)
lemma EV_hi {f : ℝ → A3} {A : A3} (g) (h : ∀ d, ∀ a < u1, ∀ b < u1, HI volume (fun x => f x d a b) (A d a b)) : HI volume (fun x : V => EV g fun d => f (x d) d) (EV g A) :=
  .sum _ fun m hm => .sum _ fun n hn => (HI.pi fun d => h d _ (ixl hm d) _ (ixl hn d)).cm _
lemma EV_hi2 {f : ℝ × ℝ → A3} {A : A3} (g) (h : ∀ d, ∀ a < u1, ∀ b < u1, HI volume (fun x => f x d a b) (A d a b)) : HI volume (fun x : V × V => EV g fun d => f (x.1 d, x.2 d) d) (EV g A) :=
  .sum _ fun m hm => .sum _ fun n hn => (HI.pi2 fun d => h d _ (ixl hm d) _ (ixl hn d)).cm _
lemma EV_lim {f : ℕ → A3} {A : A3} (g) (h : ∀ d, ∀ a < u1, ∀ b < u1, Tendsto (fun x => f x d a b) atTop (𝓝 (A d a b))) : Tendsto (fun x => EV g (f x)) atTop (𝓝 (EV g A)) :=
  tendsto_finset_sum _ fun m hm => tendsto_finset_sum _ fun n hn => (tendsto_finset_prod _ fun d _ => h d _ (ixl hm d) _ (ixl hn d)).const_mul _
lemma EV_near {A B : A3} {C ε : ℝ} (E : V) (hE : ∀ d, 0 ≤ E d) (hC : 0 ≤ C) (he : 0 ≤ ε) (h : ∀ d, ∀ a < u1, ∀ b < u1, |B d a b| ≤ C * E d ∧ |A d a b - B d a b| ≤ ε * E d) :
    |EV gam A - EV gam B| ≤ gabs * (3*(C+ε)^2*ε * ∏ d, E d) := by
  simp only [EV, gabs, ← sum_product']
  --> ⊢ |∑ x ∈ range uM ×ˢ range uM, gam x.1 x.2 * ∏ d, A d (ix x.1 ↑d) (ix x.2 ↑d) - ∑ x ∈ range uM ×ˢ range uM, gam x.1 x.2 * ∏ d, B d (ix x.1 ↑d) (ix x.2 ↑d)| ≤ (∑ x ∈ range uM ×ˢ range uM, |gam x.1 x.2|) * (3 * (C + ε) ^ 2 * ε * ∏ d, E d)
  refine sum_near' fun p hp => ?_
  --> p : ℕ × ℕ;  hp : p ∈ range uM ×ˢ range uM
  --> ⊢ |∏ d, A d (ix p.1 ↑d) (ix p.2 ↑d) - ∏ d, B d (ix p.1 ↑d) (ix p.2 ↑d)| ≤ 3 * (C + ε) ^ 2 * ε * ∏ d, E d
  suffices ∀ x y : V, (∀ d, |y d| ≤ C * E d ∧ |x d - y d| ≤ ε * E d) → |∏ d, x d - ∏ d, y d| ≤ 3*(C+ε)^2*ε * ∏ d, E d from
    this _ _ fun d => h d _ (ixl (mem_product.1 hp).1 d) _ (ixl (mem_product.1 hp).2 d)
  --> ⊢ ∀ (x y : V), (∀ (d : Fin 3), |y d| ≤ C * E d ∧ |x d - y d| ≤ ε * E d) → |∏ d, x d - ∏ d, y d| ≤ 3 * (C + ε) ^ 2 * ε * ∏ d, E d
  intro x y h
  --> x y : V;  h : ∀ (d : Fin 3), |y d| ≤ C * E d ∧ |x d - y d| ≤ ε * E d
  have X (d) : |x d| ≤ (C+ε)*E d := by linarith [h d, abs_sub_abs_le_abs_sub (x d) (y d)]
  have Y (d) : |y d| ≤ (C+ε)*E d := by nlinarith [h d, hE d]
  have := hE 0; have := hE 1; have := hE 2
  --> this✝¹ : 0 ≤ E 0;  this✝ : 0 ≤ E 1;  this : 0 ≤ E 2
  simp only [Fin.prod_univ_three]
  --> ⊢ |x 0 * x 1 * x 2 - y 0 * y 1 * y 2| ≤ 3 * (C + ε) ^ 2 * ε * (E 0 * E 1 * E 2)
  rw [show x 0*x 1*x 2 - y 0*y 1*y 2 = (x 0-y 0)*x 1*x 2 + y 0*(x 1-y 1)*x 2 + y 0*y 1*(x 2-y 2) by ring]
  --> ⊢ |(x 0 - y 0) * x 1 * x 2 + y 0 * (x 1 - y 1) * x 2 + y 0 * y 1 * (x 2 - y 2)| ≤ …
  grw [abs_add_three]; simp only [abs_mul]; grw [(h 0).2, (h 1).2, (h 2).2, X 1, X 2, Y 0, Y 1]; /-> ⊢ ε * E 0 * ((C + ε) * E 1) * ((C + ε) * E 2) + (C + ε) * E 0 * (ε * E 1) * ((C + ε) * E 2) + (C + ε) * E 0 * ((C + ε) * E 1) * (ε * E 2) ≤ … -/ linarith
lemma gabs_nn : 0 ≤ gabs := by unfold gabs; /-> ⊢ 0 ≤ ∑ m ∈ range uM, ∑ n ∈ range uM, |gam m n| -/ positivity
lemma EV_near1 {A B : A3} (ε : ℝ) (he : 0 ≤ ε ∧ ε ≤ 1) (h : ∀ d, ∀ a < u1, ∀ b < u1, |B d a b| ≤ 9 ∧ |A d a b - B d a b| ≤ ε) : |EV gam A - EV gam B| ≤ gabs * (300*ε) := by
  refine (EV_near (C := 9) 1 (by simp) (by simp) he.1 (by simpa using h)).trans (mul_le_mul_of_nonneg_left ?_ gabs_nn)
  --> ⊢ 3 * (9 + ε) ^ 2 * ε * ∏ d, 1 d ≤ 300 * ε
  simp; /-> ⊢ 3 * (9 + ε) ^ 2 * ε ≤ 300 * ε -/ exact mul_le_mul_of_nonneg_right (by nlinarith) he.1
lemma grp (l) (h : l < 4) (f w : ℕ → ℝ) : Σ[g<gG l] (Σ[i<gc l g] f (gm l g i)) * w g = Σ[x<gN l] f x * w (gf l x) := by
  simp only [sum_mul]; rw [sum_sigma']
  --> ⊢ ∑ x ∈ (range (gG l)).sigma fun x => range (gc l x), f (gm l x.fst x.snd) * w x.fst = …
  have A := F_grp1 l h; have B := F_grp2 l h
  --> A : ∀ x < gN l, gf l x < gG l ∧ gp l x < gc l (gf l x) ∧ gm l (gf l x) (gp l x) = x
  --> B : ∀ g < gG l, ∀ i < gc l g, gm l g i < gN l ∧ gf l (gm l g i) = g ∧ gp l (gm l g i) = i
  refine sum_nbij' (fun p => gm l p.1 p.2) (fun x => ⟨gf l x, gp l x⟩) ?_ ?_ ?_ ?_ ?_ <;> simp +contextual [A, B]
lemma grp2 (l) (h : l < 4) (f w : ℕ → ℕ → ℝ) : Σ[g<gG l] Σ[k<gG l] (Σ[i<gc l g] Σ[j<gc l k] f (gm l g i) (gm l k j)) * w g k = Σ[x<gN l] Σ[y<gN l] f x y * w (gf l x) (gf l y) := by
  simp only [← fun x => grp l h (f x) (w (gf l x))]
  --> ⊢ … = ∑ x ∈ range (gN l), ∑ g ∈ range (gG l), (∑ i ∈ range (gc l g), f x (gm l g i)) * w (gf l x) g
  exact Eq.trans sum_comm (pull1 fun k _ => (grp l h (fun x => Σ[j<gc l k] f x (gm l k j)) (w · k)).symm).symm
def FT (u) (I : Fin 3 → ℕ) := EV gam fun d a b => Tab u (I d) (gf (lev u) (a*u1+b))
lemma tot_eq (u) : tot u = ∑ I ∈ cube (uK u), fin u (I 0) (I 1) (I 2) (FT u I) := by
  rw [sum_pw3]; refine pull0 fun i _ => pull0 fun j _ => pull0 fun k _ => congrArg _ ?_
  --> i : ℕ;  x✝² : i ∈ range (uK u);  j : ℕ;  x✝¹ : j ∈ range (uK u);  k : ℕ;  x✝ : k ∈ range (uK u)
  --> ⊢ (long)
  let A (j a b) := Tab u j (gf (lev u) (a*u1+b))
  let T0 (m n) := gam m n * A i (ix m 0) (ix n 0)
  let T1 (g h) := (Σ[r<gc 0 g] Σ[s<gc 0 h] T0 (gm 0 g r) (gm 0 h s)) * A j (g1 g) (g1 h)
  let T2 (g h) := Σ[r<gc 1 g] Σ[s<gc 1 h] T1 (gm 1 g r) (gm 1 h s)
  have : lev u < 4 ∧ gN (lev u) = u1*u1 := by unfold lev; /-> ⊢ (if u < xN then 3 else 2) < 4 ∧ gN (if u < xN then 3 else 2) = u1 * u1 -/ split_ifs <;> simp [F_grp3]
  refine (grp _ this.1 (fun p => T2 (p/u1) (p%u1)) _).trans ?_
  --> ⊢ ∑ x ∈ range (gN (lev u)), T2 (x / u1) (x % u1) * (fun j p => Tab u j p) k (gf (lev u) x) = FT u ![i, j, k]
  have e := sum_divmod u1 u1 fun a b => T2 a b * A k a b
  --> e : ∑ i ∈ range (u1 * u1), T2 (i / u1) (i % u1) * A k (i / u1) (i % u1) = ∑ i ∈ range u1, ∑ j ∈ range u1, T2 i j * A k i j
  simp only [A, Nat.div_add_mod'] at e
  --> e : ∑ x ∈ range (u1 * u1), T2 (x / u1) (x % u1) * Tab u k (gf (lev u) x) = ∑ x ∈ range u1, ∑ x_1 ∈ range u1, T2 x x_1 * Tab u k (gf (lev u) (x * u1 + x_1))
  rw [this.2, e]; refine (grp2 1 (by simp) T1 _).trans ?_
  --> ⊢ ∑ x ∈ range (gN 1), ∑ y ∈ range (gN 1), T1 x y * Tab u k (gf (lev u) (gf 1 x * u1 + gf 1 y)) = FT u ![i, j, k]
  simp only [F_grp3.1, T1, mul_assoc]; rw [grp2 0 (by simp)]
  --> ⊢ ∑ x ∈ range (gN 0), ∑ y ∈ range (gN 0), T0 x y * (A j (g1 (gf 0 x)) (g1 (gf 0 y)) * Tab u k (gf (lev u) (gf 1 (gf 0 x) * u1 + gf 1 (gf 0 y)))) = FT u ![i, j, k]
  refine rc fun m hm => rc fun n hn => ?_
  --> m : ℕ;  hm : m < gN 0;  n : ℕ;  hn : n < gN 0
  --> ⊢ T0 m n * (A j (g1 (gf 0 m)) (g1 (gf 0 n)) * Tab u k (gf (lev u) (gf 1 (gf 0 m) * u1 + gf 1 (gf 0 n)))) = gam m n * ∏ d, (fun d a b => Tab u (![i, j, k] d) (gf (lev u) (a * u1 + b))) d (ix m ↑d) (ix n ↑d)
  simp [T0, A, Fin.prod_univ_three, F_ixg m hm, F_ixg n hn, mul_assoc]
lemma S3_eq (l x y z) {m} (hm : m < uM) : S3 l x y z m = Σ[n<uM] uc l n * (OT x (ix m 0) (ix n 0) * OT y (ix m 1) (ix n 1) * OT z (ix m 2) (ix n 2)) := by
  refine (grp 1 (by simp) (fun g => S1 l x (g1 (hid m)) g * OT y (gf 1 (hid m)) (g1 g)) _).trans ?_
  --> ⊢ ∑ x_1 ∈ range (gN 1), S1 l x (g1 (hid m)) x_1 * OT y (gf 1 (hid m)) (g1 x_1) * OT z (ix m 2) (gf 1 x_1) = …
  simp only [F_grp3.1, mul_assoc, (F_ixg m hm).2.2]
  --> ⊢ ∑ x_1 ∈ range (gG 0), S1 l x (ix m 0) x_1 * (OT y (ix m 1) (g1 x_1) * OT z (ix m 2) (gf 1 x_1)) = ∑ x_1 ∈ range uM, uc l x_1 * (OT x (ix m 0) (ix x_1 0) * (OT y (ix m 1) (ix x_1 1) * OT z (ix m 2) (ix x_1 2)))
  refine (grp 0 (by simp) (fun n => uc l n * OT x (ix m 0) (ix n 0)) _).trans (rc fun n hn => ?_)
  --> n : ℕ;  hn : n < gN 0
  --> ⊢ uc l n * OT x (ix m 0) (ix n 0) * (OT y (ix m 1) (g1 (gf 0 n)) * OT z (ix m 2) (gf 1 (gf 0 n))) = uc l n * (OT x (ix m 0) (ix n 0) * (OT y (ix m 1) (ix n 1) * OT z (ix m 2) (ix n 2)))
  simp [F_ixg n hn, mul_assoc]
lemma e1_mul (h : a < u1) (k : b < u1) (s x) : e1 a x * e1 b (x-s) = Σ[i<pn a] Σ[j<pn b] pq a b i j s * gs (pa a+pa b) (x-px a b i j s) := by
  rw [e1, e1, sum_mul_sum]; refine pull0 fun i _ => pull0 fun j _ => ?_
  --> i : ℕ;  x✝¹ : i ∈ range (pn a);  j : ℕ;  x✝ : j ∈ range (pn b)
  --> ⊢ pk a i * gs (pa a) (x - pc a i) * (pk b j * gs (pa b) (x - s - pc b j)) = …
  rw [mul_mul_mul_comm, sub_sub, gs_mul (pp_pos h k).ne', ← mul_assoc]; /-> ⊢ pk a i * pk b j * gs (pa a * pa b / (pa a + pa b)) (pc a i - (s + pc b j)) * gs (pa a + pa b) (x - (pa a * pc a i + pa b * (s + pc b j)) / (pa a + pa b)) = … -/ rfl
lemma hi_e1 (h : a < u1) (k : b < u1) (s) {w F : ℝ → ℝ} (H : ∀ c, HI volume (fun x => w x * gs (pa a+pa b) (x-c)) (F c)) :
    HI volume (fun x => w x * (e1 a x * e1 b (x-s))) (Σ[i<pn a] Σ[j<pn b] pq a b i j s * F (px a b i j s)) :=
  (HI.sum (range (pn a)) fun i _ => HI.sum (range (pn b)) fun j _ => (H (px a b i j s)).cm (pq a b i j s)).to (fun x => by rw [e1_mul h k]; sring) rfl
lemma hi_Ov (h : a < u1) (k : b < u1) (r s) : HI volume (fun x => e1 a (x-r) * e1 b (x-s)) (Ov a b (s-r)) :=
  ((hi_e1 h k (s-r) (w := fun _ => 1) (F := fun _ => √(π/(pa a+pa b))) fun c => by simpa using hi_gs (pp_pos h k) c).sh r).to (by simp) rfl
lemma OT2 : OT 2 a b = Ov a b 0 := by simp [OT]
lemma hi_Dp (h : a < u1) (k : b < u1) : HI volume (fun x => x * (e1 a x * e1 b x)) (Dp a b) :=
  (hi_e1 h k 0 (w := id) (F := (· * rpi a b)) fun c => ((hi_mom (pp_pos h k) c 1).add ((hi_gs (pp_pos h k) c).cm c)).to (fun x => by simp; ring) (by simp [momS, rpi])).to (by simp) rfl
lemma hi_Kn (h : a < u1) (k : b < u1) : HI volume (fun x => e1' a x * e1' b x) (Kn a b) := by
  simp only [e1', sum_mul_sum]; refine .sum _ fun i _ => .sum _ fun j _ => ?_
  --> i : ℕ;  x✝¹ : i ∈ range (pn a);  j : ℕ;  x✝ : j ∈ range (pn b)
  --> ⊢ HI volume (fun x => pk a i * (-2 * pa a * (x - pc a i) * gs (pa a) (x - pc a i)) * (pk b j * (-2 * pa b * (x - pc b j) * gs (pa b) (x - pc b j)))) (pq a b i j 0 * rpi a b * 2 * red a b * (1 - 2 * red a b * (pc a i - pc b j) ^ 2))
  have p := pp_pos h k
  --> p : 0 < pa a + pa b
  let P := px a b i j 0
  have M := hi_mom p P
  --> M : ∀ (n : ℕ), HI volume (fun x => (x - P) ^ n * gs (pa a + pa b) (x - P)) (√(π / (pa a + pa b)) * (mom n * (1 / √(2 * (pa a + pa b))) ^ n))
  refine ((((M 2).add ((M 1).cm (2*P-pc a i-pc b j))).add ((M 0).cm ((P-pc a i)*(P-pc b j)))).cm (4*pa a*pa b*pq a b i j 0)).to (fun x => ?_) ?_
  --> x : ℝ
  --> ⊢ 4 * pa a * pa b * pq a b i j 0 * ((x - P) ^ 2 * gs (pa a + pa b) (x - P) + (2 * P - pc a i - pc b j) * ((x - P) ^ 1 * gs (pa a + pa b) (x - P)) + (P - pc a i) * (P - pc b j) * ((x - P) ^ 0 * gs (pa a + pa b) (x - P))) = …
  · simp only [P, px, pq, red, zero_add]
    linear_combination (-4*pa a*pa b*pk a i*pk b j*(x-pc a i)*(x-pc b j)) * gs_mul p.ne' (pc a i) (pc b j) x
  --> ⊢ 4 * pa a * pa b * pq a b i j 0 * (√(π / (pa a + pa b)) * (mom 2 * (1 / √(2 * (pa a + pa b))) ^ 2) + (2 * P - pc a i - pc b j) * (√(π / (pa a + pa b)) * (mom 1 * (1 / √(2 * (pa a + pa b))) ^ 1)) + (P - pc a i) * (P - pc b j) * (√(π / (pa a + pa b)) * (mom 0 * (1 / √(2 * (pa a + pa b))) ^ 0))) = … * …
  · rw [div_pow, sq_sqrt (by positivity), ← rpi]; simp [momS, mom0, P, px, red]; field_simp; /-> ⊢ 4 * pa a * pa b * pq a b i j 0 * rpi a b * (pa a + pa b + 2 * (pa a * pc a i + pa b * pc b j - (pa a + pa b) * pc a i) * (pa a * pc a i + pa b * pc b j - (pa a + pa b) * pc b j)) = pa a * pa b * pq a b i j 0 * rpi a b * 2 ^ 2 * (pa a + pa b - pa a * pa b * 2 * (pc a i - pc b j) ^ 2) -/ ring
lemma e1_der (a c x) : HasDerivAt (fun x => e1 a (x-c)) (e1' a (x-c)) x :=
  HasDerivAt.comp_sub_const (f := e1 a) _ _ (HasDerivAt.fun_sum fun i _ => (gs_der _ _ _).const_mul _)
lemma d1_e3 (m c k) : d1 (fun x => e3 m (x-c)) k = fun x => ∏ d : Fin 3, if d = k then e1' (ix m d) (x d-c d) else e1 (ix m d) (x d-c d) := by
  ext x
  --> x : V
  --> ⊢ d1 (fun x => e3 m (x - c)) k x = ∏ d, if d = k then e1' (ix m ↑d) (x d - c d) else e1 (ix m ↑d) (x d - c d)
  have D (d : Fin 3) := (e1_der (ix m d) (c d) (x d)).comp_hasFDerivAt x (hasFDerivAt_apply (𝕜 := ℝ) d x)
  --> D : ∀ (d : Fin 3), HasFDerivAt ((fun x => e1 (ix m ↑d) (x - c d)) ∘ fun f => f d) (e1' (ix m ↑d) (x d - c d) • ContinuousLinearMap.proj d) x
  have := (((D 0).fun_mul (D 1)).fun_mul (D 2)).fderiv
  simp only [Function.comp] at this
  --> this : fderiv ℝ (fun i => e1 (ix m ↑0) (i 0 - c 0) * e1 (ix m ↑1) (i 1 - c 1) * e1 (ix m ↑2) (i 2 - c 2)) x = (e1 (ix m ↑0) (x 0 - c 0) * e1 (ix m ↑1) (x 1 - c 1)) • e1' (ix m ↑2) (x 2 - c 2) • ContinuousLinearMap.proj 2 + e1 (ix m ↑2) (x 2 - c 2) • (e1 (ix m ↑0) (x 0 - c 0) • e1' (ix m ↑1) (x 1 - c 1) • ContinuousLinearMap.proj 1 + e1 (ix m ↑1) (x 1 - c 1) • e1' (ix m ↑0) (x 0 - c 0) • ContinuousLinearMap.proj 0)
  simp only [d1, e3, Fin.prod_univ_three, Pi.sub_apply, this]
  fin_cases k <;> simp <;> ring
lemma nice_e3 {m} (h : m ∈ range uM) (c) : Nice fun x => e3 m (x-c) := by
  have P {f : Fin 3 → ℝ → ℝ} (h : ∀ d, BM (f d) ∧ Integrable (f d)) : BI fun x => ∏ d, f d (x d-c d) := by
    refine ⟨?_, Integrable.fintype_prod fun d => (h d).2.comp_sub_right (c d)⟩
    --> ⊢ BM fun x => ∏ d, f d (x d - c d)
    have B (d) : BM fun x : V => f d (x d-c d) := (h d).1.comp (by fun_prop)
    simpa only [Fin.prod_univ_three] using ((B 0).mul (B 1)).mul (B 2)
  have A {a} (h : 0 < pa a) : BM (e1 a) ∧ Integrable (e1 a) :=
    ⟨.sum fun i _ => .cm ⟨Continuous.measurable (by fun_prop), 1, fun x => by simp [gs_one h.le]⟩ _, isum fun i _ => ((hi_gs h _).cm _).i⟩
  have B {a} (h : 0 < pa a) : BM (e1' a) ∧ Integrable (e1' a) := by
    refine ⟨.sum fun i _ => .cm ?_ _, isum fun i _ => .const_mul (by simpa only [pow_one, mul_assoc] using ((hi_mom h _ 1).cm (-2*pa a)).i) _⟩
    --> i : ℕ;  x✝ : i ∈ range (pn a)  ⊢ BM fun x => -2 * pa a * (x - pc a i) * gs (pa a) (x - pc a i)
    simp only [mul_assoc (-2*pa a)]; refine .cm ⟨Continuous.measurable (by fun_prop), 1+1/pa a, fun x => ?_⟩ _
    --> x : ℝ  ⊢ |(x - pc a i) * gs (pa a) (x - pc a i)| ≤ 1 + 1 / pa a
    generalize x-pc a i = y
    --> y : ℝ  ⊢ |y * gs (pa a) y| ≤ 1 + 1 / pa a
    rw [abs_mul, gs_abs, gs, neg_mul, exp_neg, ← sq_abs]; grw [← add_one_le_exp]; field_simp
    --> ⊢ |y| * pa a ≤ (|y| ^ 2 * pa a + 1) * (pa a + 1)
    have := abs_nonneg y; generalize |y| = z at *; /-> z : ℝ;  this : 0 ≤ z  ⊢ z * pa a ≤ (z ^ 2 * pa a + 1) * (pa a + 1) -/ nlinarith [sq_nonneg (pa a*z-1), mul_nonneg h.le this, mul_nonneg h.le (sq_nonneg z)]
  refine ⟨?_, P fun d => A (pa_pos (ixl h d)), fun k => ?_⟩
  --> ⊢ ContDiff ℝ ↑⊤ fun x => e3 m (x - c)
  · simp only [e3, Fin.prod_univ_three, e1, gs, Pi.sub_apply]; /-> ⊢ ContDiff ℝ ↑⊤ fun x => ((∑ i ∈ range (pn (ix m ↑0)), pk (ix m ↑0) i * rexp (-pa (ix m ↑0) * (x 0 - c 0 - pc (ix m ↑0) i) ^ 2)) * ∑ i ∈ range (pn (ix m ↑1)), pk (ix m ↑1) i * rexp (-pa (ix m ↑1) * (x 1 - c 1 - pc (ix m ↑1) i) ^ 2)) * ∑ i ∈ range (pn (ix m ↑2)), pk (ix m ↑2) i * rexp (-pa (ix m ↑2) * (x 2 - c 2 - pc (ix m ↑2) i) ^ 2) -/ fun_prop
  --> k : Fin 3  ⊢ BI (d1 (fun x => e3 m (x - c)) k)
  rw [d1_e3]; refine P (f := fun d x => if d = k then e1' (ix m d) x else e1 (ix m d) x) fun d => ?_
  --> d : Fin 3
  --> ⊢ (BM fun x => if d = k then e1' (ix m ↑d) x else e1 (ix m ↑d) x) ∧ Integrable (fun x => if d = k then e1' (ix m ↑d) x else e1 (ix m ↑d) x) volume
  split_ifs; /-> h✝ : d = k  ⊢ (BM fun x => e1' (ix m ↑d) x) ∧ Integrable (fun x => e1' (ix m ↑d) x) volume -/ exacts [B (pa_pos (ixl h d)), A (pa_pos (ixl h d))]
lemma rho_nn (x) : 0 ≤ rho x := by
  rw [rho, gcell, gam_eq]; /-> ⊢ 0 ≤ ∑ j ∈ range uJ, wn j * ((∑ m ∈ range uM, uc j m * ∏ d, e1 (ix m ↑d) (x d)) * ∑ m ∈ range uM, uc j m * ∏ d, e1 (ix m ↑d) (x d)) -/ exact rn fun j h => mul_nonneg (F_wn j h).le (mul_self_nonneg _)
lemma rho_bi (c) : BI fun x => rho (x-c) := by
  simpa only [one_mul, rho, gcell, EV, prod_mul_distrib, e3] using BI.sum (fun m hm => BI.sum (fun n hn => (nice_e3 hm c).b.mul (nice_e3 hn c).b) (gam m)) fun _ => 1
lemma rho_b : BI rho := by simpa using rho_bi 0
@[fun_prop] lemma rho_c : Continuous rho := by unfold rho gcell EV e1; /-> ⊢ Continuous fun x => ∑ m ∈ range uM, ∑ n ∈ range uM, gam m n * ∏ d, (fun d a b => (∑ i ∈ range (pn a), pk a i * gs (pa a) (x d - pc a i)) * ∑ i ∈ range (pn b), pk b i * gs (pa b) (x d - pc b i)) d (ix m ↑d) (ix n ↑d) -/ fun_prop
lemma hi_rho {w : Fin 3 → ℝ → ℝ} {A : A3} (h : ∀ d, ∀ a < u1, ∀ b < u1, HI volume (fun x => w d x * (e1 a x * e1 b x)) (A d a b)) : HI volume (fun x => (∏ d, w d (x d)) * rho x) (EV gam A) :=
  (EV_hi gam h).to (fun x => EV_mul _ _ _) rfl
lemma rho_mo (k : ℕ) : HI volume (fun x : V => (∏ d : Fin 3, if d.val = k then x d else 1) * rho x) (19 / (Σ[l<uJ] elim 3 3 l * Mo 3 l) * Σ[l<uJ] elim 3 3 l * Mo k l) := by
  refine (hi_rho (w := fun d x => if d.val = k then x else 1) (A := fun d a b => if d.val = k then Dp a b else OT 2 a b) fun d a ha b hb => ?_).to (fun _ => rfl) ?_
  --> d : Fin 3;  a : ℕ;  ha : a < u1;  b : ℕ;  hb : b < u1
  --> ⊢ HI volume (fun x => (if ↑d = k then x else 1) * (e1 a x * e1 b x)) (if ↑d = k then Dp a b else OT 2 a b)
  · split_ifs
    --> h✝ : ↑d = k  ⊢ HI volume (fun x => x * (e1 a x * e1 b x)) (Dp a b)
    · exact hi_Dp ha hb
    --> h✝ : ¬↑d = k  ⊢ HI volume (fun x => 1 * (e1 a x * e1 b x)) (OT 2 a b)
    · simpa [OT2] using hi_Ov ha hb 0 0
  --> ⊢ (EV gam fun d a b => if ↑d = k then Dp a b else OT 2 a b) = … * ∑ l ∈ range uJ, elim 3 3 l * Mo k l
  have this (x y : ℝ) : (if x = 0 then 0 else x*y) = x*y := by simp +contextual
  simp only [EV, gam, wc, wn]; generalize (19:ℝ)/_ = w
  --> w : ℝ
  --> ⊢ (∑ x ∈ range uM, ∑ n ∈ range uM, (∑ j ∈ range uJ, w * elim 3 3 j * uc j x * uc j n) * ∏ x_1, if ↑x_1 = k then Dp (ix x ↑x_1) (ix n ↑x_1) else OT 2 (ix x ↑x_1) (ix n ↑x_1)) = w * ∑ l ∈ range uJ, elim 3 3 l * Mo k l
  simp only [Mo, this, MoM, prod_range]; /-> ⊢ … = w * ∑ x ∈ range uJ, elim 3 3 x * ∑ x_1 ∈ range uM, uc x x_1 * ∑ x_2 ∈ range uM, uc x x_2 * ∏ i, if ↑i = k then Dp (ix x_1 ↑i) (ix x_2 ↑i) else OT 2 (ix x_1 ↑i) (ix x_2 ↑i) -/ sring
lemma rho_one : HI volume rho 19 := by simpa [F_piv, Fin.prod_univ_three] using rho_mo 3
lemma rho_dip (d) : HI volume (fun x : V => x d * rho x) (19*1.46) := by
  have this (k) : k < 4 → ∀ i, ∀ c < k, Σ[l<uJ] elim k i l * Md c l = 0 := by
    induction k with
    --> ⊢ 0 < 4 → ∀ (i c : ℕ), c < 0 → ∑ l ∈ range uJ, elim 0 i l * Md c l = 0
    | zero => simp
    | succ k ih =>
      --> ih : k < 4 → ∀ (i c : ℕ), c < k → ∑ l ∈ range uJ, elim k i l * Md c l = 0
      --> ⊢ k + 1 < 4 → ∀ (i c : ℕ), c < k + 1 → ∑ l ∈ range uJ, elim (k + 1) i l * Md c l = 0
      intro h i c hc
      --> h : k + 1 < 4;  i c : ℕ;  hc : c < k + 1
      simp only [elim.eq_1 (k+1), Nat.add_sub_cancel, Nat.add_one_ne_zero, if_false, sub_mul, sum_sub_distrib, mul_assoc, ← mul_sum]
      --> ⊢ ∑ x ∈ range uJ, elim k i x * Md c x - ((∑ x ∈ range uJ, elim k i x * Md k x) / ∑ x ∈ range uJ, elim k k x * Md k x) * ∑ i ∈ range uJ, elim k k i * Md c i = 0
      obtain hc | rfl := Nat.lt_succ_iff_lt_or_eq.1 hc
      --> hc : c < k
      · simp [ih (by omega) _ c hc]
      --> ih : c < 4 → ∀ (i c_1 : ℕ), c_1 < c → ∑ l ∈ range uJ, elim c i l * Md c_1 l = 0;  h : c + 1 < 4
      --> hc : c < c + 1
      --> ⊢ ∑ x ∈ range uJ, elim c i x * Md c x - ((∑ x ∈ range uJ, elim c i x * Md c x) / ∑ x ∈ range uJ, elim c c x * Md c x) * ∑ i ∈ range uJ, elim c c i * Md c i = 0
      · simp [F_piv2 c (by omega)]
  have := this 3 (by simp) 3 d d.2
  --> this : ∑ l ∈ range uJ, elim 3 3 l * Md (↑d) l = 0
  simp only [Md, mul_sub, sum_sub_distrib, mul_left_comm _ (1.46:ℝ), ← mul_sum, sub_eq_zero] at this
  --> this : ∑ x ∈ range uJ, elim 3 3 x * Mo (↑d) x = 1.46 * ∑ i ∈ range uJ, elim 3 3 i * Mo 3 i
  refine (rho_mo d).to (by simp [Fin.val_inj]) ?_
  --> ⊢ (19 / ∑ l ∈ range uJ, elim 3 3 l * Mo 3 l) * ∑ l ∈ range uJ, elim 3 3 l * Mo (↑d) l = 19 * 1.46
  rw [this]; have := F_piv; /-> this : ∑ l ∈ range uJ, elim 3 3 l * Mo 3 l ≠ 0  ⊢ (19 / ∑ l ∈ range uJ, elim 3 3 l * Mo 3 l) * (1.46 * ∑ i ∈ range uJ, elim 3 3 i * Mo 3 i) = 19 * 1.46 -/ field_simp
lemma rho_r2 : Integrable fun x => rr x^2 * rho x := by
  simp only [rr_sq, sum_mul]; refine isum fun k _ => ?_
  --> k : Fin 3;  x✝ : k ∈ univ  ⊢ Integrable (fun x => x k ^ 2 * rho x) volume
  refine ((hi_rho (w := fun d x => if d = k then x^2 else 1) fun d a ha b hb => hI ?_).to (by simp) rfl).i
  --> d : Fin 3;  a : ℕ;  ha : a < u1;  b : ℕ;  hb : b < u1
  --> ⊢ Integrable (fun x => (if d = k then x ^ 2 else 1) * (e1 a x * e1 b x)) volume
  split_ifs
  --> h✝ : d = k  ⊢ Integrable (fun x => x ^ 2 * (e1 a x * e1 b x)) volume
  · have M := hi_mom (pp_pos ha hb)
    --> M : ∀ (c : ℝ) (n : ℕ), HI volume (fun x => (x - c) ^ n * gs (pa a + pa b) (x - c)) (√(π / (pa a + pa b)) * (mom n * (1 / √(2 * (pa a + pa b))) ^ n))
    simpa using (hi_e1 ha hb 0 (w := (·^2)) fun c => (((M c 2).add ((M c 1).cm (2*c))).add ((M c 0).cm (c^2))).to (fun x => by ring) rfl).i
  --> h✝ : ¬d = k  ⊢ Integrable (fun x => 1 * (e1 a x * e1 b x)) volume
  · simpa using (hi_Ov ha hb 0 0).i
lemma rpi_nn : 0 ≤ rpi a b := sqrt_nonneg _
lemma Oa_nn {s} : 0 ≤ Oa a b s := by unfold Oa rpi; /-> ⊢ 0 ≤ ∑ i ∈ range (pn a), ∑ j ∈ range (pn b), |pq a b i j s| * √(π / (pa a + pa b)) -/ positivity
lemma Oa_bd {s C} {F : ℕ → ℕ → ℝ} (h : ∀ i j, |F i j| ≤ rpi a b * C) : |Σ[i<pn a] Σ[j<pn b] pq a b i j s * F i j| ≤ Oa a b s * C := by
  simp only [Oa, ← sum_product', sum_mul]; grw [abs_sum_le_sum_abs]; gcongr; /-> i : ℕ × ℕ;  a✝ : i ∈ range (pn a) ×ˢ range (pn b)  ⊢ |pq a b i.1 i.2 s * F i.1 i.2| ≤ |pq a b i.1 i.2 s| * rpi a b * C -/ grw [abs_mul, h, mul_assoc]
lemma Oa_aux (h : a < u1) (k : b < u1) {s D} (H : ∀ x, |x| ≤ 12 → |D| ≤ |x-s|) : Oa a b s ≤ 1000 * gs 0.3 D := by
  refine le_trans ?_ (mul_le_mul_of_nonneg_right (F_oa a h b k) gs_nn)
  --> ⊢ Oa a b s ≤ (∑ i ∈ range (pn a), ∑ j ∈ range (pn b), |pk a i * pk b j| * rpi a b) * gs 0.3 D
  simp only [sum_mul]; refine rl fun i hi => rl fun j hj => ?_
  --> i : ℕ;  hi : i < pn a;  j : ℕ;  hj : j < pn b
  --> ⊢ |pq a b i j s| * rpi a b ≤ |pk a i * pk b j| * rpi a b * gs 0.3 D
  have := @rpi_nn _ a b
  --> this : 0 ≤ rpi a b
  rw [pq, abs_mul, gs_abs, mul_right_comm]; gcongr
  --> ⊢ gs (red a b) (pc a i - (s + pc b j)) ≤ gs 0.3 D
  obtain ⟨A, A'⟩ := F_pa a h; obtain ⟨B, B'⟩ := F_pa b k
  --> A : 0.6 ≤ pa a;  A' : ∀ i < pn a, |pc a i - 1.46| ≤ 6;  B : 0.6 ≤ pa b
  --> B' : ∀ i < pn b, |pc b i - 1.46| ≤ 6
  have r : 0.3 ≤ red a b := by rw [red, le_div_iff₀ (pp_pos h k)]; /-> ⊢ 0.3 * (pa a + pa b) ≤ pa a * pa b -/ nlinarith
  have := sq_le_sq.2 (H (pc a i-pc b j) (by have := abs_le.1 (A' i hi); have := abs_le.1 (B' j hj); rw [abs_le]; /-> this✝ : -6 ≤ pc a i - 1.46 ∧ pc a i - 1.46 ≤ 6;  this : -6 ≤ pc b j - 1.46 ∧ pc b j - 1.46 ≤ 6  ⊢ -12 ≤ pc a i - pc b j ∧ pc a i - pc b j ≤ 12 -/ constructor <;> linarith))
  --> this : D ^ 2 ≤ (pc a i - pc b j - s) ^ 2
  exact exp_le_exp.2 (by nlinarith [sq_nonneg (pc a i-pc b j-s)])
lemma Oa_le (h : a < u1) (k : b < u1) (s) : Oa a b s ≤ 1000 := by simpa using Oa_aux h k (D := 0) (s := s)
lemma Oa_tail (h : a < u1) (k : b < u1) {f : ℤ → ℝ} {C} (hC : 0 ≤ C) (H : ∀ n, |f n| ≤ Oa a b (5.84*n) * C) : Summable f ∧ |∑' n, f n - Σ[j<9] f (j-4)| ≤ C*1e-23 := by
  have A := ((Th_sum (a := 0.075) (l := 5.84) (by norm_num) (by norm_num) 0).sub (hs_seg 4 fun n => gs 0.075 (0+5.84*n))).mul_left (1000*C)
  --> A : HasSum (fun i => 1000 * C * (gs 75e-3 (0 + 5.84 * ↑i) - if i.natAbs ≤ 4 then gs 75e-3 (0 + 5.84 * ↑i) else 0)) (1000 * C * (Th 75e-3 5.84 0 - ∑ j ∈ range (2 * 4 + 1), gs 75e-3 (0 + 5.84 * ↑(↑j - ↑4))))
  have B (n : ℤ) : ‖f n - if n.natAbs ≤ 4 then f n else 0‖ ≤ 1000*C*(gs 0.075 (0+5.84*n) - if n.natAbs ≤ 4 then gs 0.075 (0+5.84*n) else 0) := by
    split_ifs with e
    --> e : n.natAbs ≤ 4  ⊢ ‖f n - f n‖ ≤ 1000 * C * (gs 75e-3 (0 + 5.84 * ↑n) - gs 75e-3 (0 + 5.84 * ↑n))
    · simp
    --> e : ¬n.natAbs ≤ 4  ⊢ ‖f n - 0‖ ≤ 1000 * C * (gs 75e-3 (0 + 5.84 * ↑n) - 0)
    have : 5 ≤ |(n:ℝ)| := by norm_cast; rw [Int.abs_eq_natAbs]; /-> ⊢ 5 ≤ ↑n.natAbs -/ omega
    grw [sub_zero, norm_eq_abs, H, Oa_aux h k (D := 2.92*n) fun x hx => by clear * - this hx; generalize (n:ℝ) = y at *; norm_num; /-> x : ℝ;  hx : |x| ≤ 12;  y : ℝ;  this : 5 ≤ |y|  ⊢ 73 / 25 * |y| ≤ |x - 146 / 25 * y| -/ grind]
    --> ⊢ 1000 * gs 0.3 (2.92 * ↑n) * C ≤ 1000 * C * (gs 75e-3 (0 + 5.84 * ↑n) - 0)
    apply le_of_eq; unfold gs; /-> ⊢ 1000 * rexp (-0.3 * (2.92 * ↑n) ^ 2) * C = 1000 * C * (rexp (-75e-3 * (0 + 5.84 * ↑n) ^ 2) - 0) -/ ring_nf
  have S := (A.summable.of_norm_bounded B).add (hs_seg 4 f).summable
  --> S : Summable fun b => (f b - if b.natAbs ≤ 4 then f b else 0) + if b.natAbs ≤ 4 then f b else 0
  simp only [sub_add_cancel] at S
  --> S : Summable fun b => f b
  refine ⟨S, ((S.hasSum.sub (hs_seg 4 f)).norm_le_of_bounded A B).trans ?_⟩
  --> ⊢ 1000 * C * (Th 75e-3 5.84 0 - ∑ j ∈ range (2 * 4 + 1), gs 75e-3 (0 + 5.84 * ↑(↑j - ↑4))) ≤ C * 1e-23
  have := (le_abs_self _).trans ((Th_aux (x := 0) 4 (by norm_num) (by norm_num) (by norm_num) (by norm_num)).2.trans F_te)
  --> this : Th 75e-3 5.84 0 - th 75e-3 5.84 0 4 ≤ 1e-26
  unfold th at this; push_cast at this ⊢; grw [this]; /-> this : Th 75e-3 5.84 0 - ∑ x ∈ range 9, gs 75e-3 (0 + 5.84 * (↑x - 4)) ≤ 1e-26  ⊢ 1000 * C * 1e-26 ≤ C * 1e-23 -/ linarith
def Sg (j l) (D : Z3) := EV (fun m n => uc j m * uc l n) fun d a b => Ov a b (5.84*D d)
def BBz (j l) (D : Z3) := ∑ I ∈ cube (uL+1), ∑ J ∈ cube (uL+1), if ∀ d, (I d-J d:ℤ) = D d then Σ[k<usz 8] sB (I 0) (I 1) (I 2) j k * sB (J 0) (J 1) (J 2) l k else 0
def Az (j l) (D : Z3) := Sg j l D + BBz j l D - if j = l ∧ D = 0 then 1/wn j - smg j else 0
lemma all3 {p : Fin 3 → Prop} : (∀ d, p d) ↔ p 0 ∧ p 1 ∧ p 2 := by simp [Fin.forall_fin_succ]
lemma Az_bd (j l) (T : Finset Z3) : ∑ D ∈ T, |Az j l D| ≤ Eb j l := by
  have O {a b} (h : a < u1) (k : b < u1) := Oa_tail h k (f := fun n => |Ov a b (5.84*n)|) zero_le_one fun n => by
    --> a b : ℕ;  h : a < u1;  k : b < u1;  n : ℤ  ⊢ |(|Ov a b (5.84 * ↑n)|)| ≤ Oa a b (5.84 * ↑n) * 1
    rw [abs_abs]; /-> ⊢ |Ov a b (5.84 * ↑n)| ≤ Oa a b (5.84 * ↑n) * 1 -/ exact Oa_bd (by simp [abs_of_nonneg rpi_nn])
  --> O : ∀ {a b : ℕ}, a < u1 → b < u1 → (Summable fun n => |Ov a b (5.84 * ↑n)|) ∧ |∑' (n : ℤ), |Ov a b (5.84 * ↑n)| - ∑ j ∈ range 9, |Ov a b (5.84 * ↑(↑j - 4))|| ≤ 1 * 1e-23
  have A := hasSum_sum fun m hm => (hasSum_sum fun n hn => ((hs_pi fun d => (O (ixl hm d) (ixl hn d)).1.hasSum).sub (hs_pi fun d : Fin 3 => hs_seg 2 fun k => |Ov (ix m d) (ix n d) (5.84*k)|)).mul_left |uc l n|).mul_left |uc j m|
  --> A : HasSum (fun b => ∑ i ∈ range uM, |uc j i| * ∑ i_1 ∈ range uM, |uc l i_1| * (∏ d, |Ov (ix i ↑d) (ix i_1 ↑d) (5.84 * ↑(b d))| - ∏ d, if (b d).natAbs ≤ 2 then |Ov (ix i ↑d) (ix i_1 ↑d) (5.84 * ↑(b d))| else 0)) (∑ i ∈ range uM, |uc j i| * ∑ i_1 ∈ range uM, |uc l i_1| * (∏ d, ∑' (b : ℤ), |Ov (ix i ↑d) (ix i_1 ↑d) (5.84 * ↑b)| - ∏ d, ∑ j ∈ range (2 * 2 + 1), |Ov (ix i ↑d) (ix i_1 ↑d) (5.84 * ↑(↑j - ↑2))|))
  have G {f g : Z3 → ℝ} {S} (h : HasSum g S) (k : ∀ D, |f D| ≤ g D) : ∑ D ∈ T, |f D| ≤ S := (sum_le_sum fun D _ => k D).trans (sum_le_hasSum _ (fun D _ => (abs_nonneg _).trans (k D)) h)
  refine (G ((hs_box uL fun I => |En j l (I 0) (I 1) (I 2)|).add A) fun D => ?_).trans (add_le_add (sum_pw3 _ _).le ?_)
  swap
  --> ⊢ ∑ i ∈ range uM, |uc j i| * ∑ i_1 ∈ range uM, |uc l i_1| * (∏ d, ∑' (b : ℤ), |Ov (ix i ↑d) (ix i_1 ↑d) (5.84 * ↑b)| - ∏ d, ∑ j ∈ range (2 * 2 + 1), |Ov (ix i ↑d) (ix i_1 ↑d) (5.84 * ↑(↑j - ↑2))|) ≤ ∑ m ∈ range uM, |uc j m| * TM2 l m
  · unfold TM2 TM; simp only [prod_range]; gcongr with m hm n hn d _ d
    --> m : ℕ;  hm : m ∈ range uM;  n : ℕ;  hn : n ∈ range uM;  d : Fin 3;  a✝ : d ∈ univ
    --> ⊢ ∑' (b : ℤ), |Ov (ix m ↑d) (ix n ↑d) (5.84 * ↑b)| ≤ OS 2 (ix m ↑d) (ix n ↑d) + 1e-23
    · have := (abs_le.1 (O (ixl hm d) (ixl hn d)).2).2
      --> this : ∑' (n_1 : ℤ), |Ov (ix m ↑d) (ix n ↑d) (5.84 * ↑n_1)| - ∑ j ∈ range 9, |Ov (ix m ↑d) (ix n ↑d) (5.84 * ↑(↑j - 4))| ≤ 1 * 1e-23
      simpa [OS, add_comm, -one_mul, one_mul (1e-23:ℝ), show (2:ℝ)*2 = 4 by norm_num] using this
    --> m : ℕ;  hm : m ∈ range uM;  n : ℕ;  hn : n ∈ range uM  ⊢ ∀ i ∈ univ, 0 ≤ OS 1 (ix m ↑i) (ix n ↑i)
    · intro _ _; unfold OS; /-> i✝ : Fin 3;  a✝ : i✝ ∈ univ  ⊢ 0 ≤ ∑ n_1 ∈ range (4 * 1 + 1), |Ov (ix m ↑i✝) (ix n ↑i✝) (5.84 * (↑n_1 - ↑(2 * 1)))| -/ positivity
    --> m : ℕ;  hm : m ∈ range uM;  n : ℕ;  hn : n ∈ range uM;  d : Fin 3;  a✝ : d ∈ univ
    --> ⊢ OS 1 (ix m ↑d) (ix n ↑d) ≤ ∑ j ∈ range (2 * 2 + 1), |Ov (ix m ↑d) (ix n ↑d) (5.84 * ↑(↑j - ↑2))|
    · simp [OS]
  --> D : Z3
  --> ⊢ |Az j l D| ≤ (if ∀ (d : Fin 3), (D d).natAbs ≤ uL then |En j l ((fun d => (D d + ↑uL).toNat) 0) ((fun d => (D d + ↑uL).toNat) 1) ((fun d => (D d + ↑uL).toNat) 2)| else 0) + ∑ i ∈ range uM, |uc j i| * ∑ i_1 ∈ range uM, |uc l i_1| * (∏ d, |Ov (ix i ↑d) (ix i_1 ↑d) (5.84 * ↑(D d))| - ∏ d, if (D d).natAbs ≤ 2 then |Ov (ix i ↑d) (ix i_1 ↑d) (5.84 * ↑(D d))| else 0)
  rw [← sub_add_cancel (Az j l D) (if ∀ d, (D d).natAbs ≤ 2 then 0 else Sg j l D)]
  --> ⊢ |(Az j l D - if ∀ (d : Fin 3), (D d).natAbs ≤ 2 then 0 else Sg j l D) + if ∀ (d : Fin 3), (D d).natAbs ≤ 2 then 0 else Sg j l D| ≤ …
  refine (abs_add_le _ _).trans (add_le_add (le_of_eq ?_) ?_)
  swap
  --> ⊢ |if ∀ (d : Fin 3), (D d).natAbs ≤ 2 then 0 else Sg j l D| ≤ ∑ i ∈ range uM, |uc j i| * ∑ i_1 ∈ range uM, |uc l i_1| * (∏ d, |Ov (ix i ↑d) (ix i_1 ↑d) (5.84 * ↑(D d))| - ∏ d, if (D d).natAbs ≤ 2 then |Ov (ix i ↑d) (ix i_1 ↑d) (5.84 * ↑(D d))| else 0)
  · simp only [prod_ite_zero, mem_univ, true_imp_iff]; split_ifs
    --> h✝ : ∀ (d : Fin 3), (D d).natAbs ≤ 2
    --> ⊢ |0| ≤ ∑ x ∈ range uM, |uc j x| * ∑ x_1 ∈ range uM, |uc l x_1| * (∏ d, |Ov (ix x ↑d) (ix x_1 ↑d) (5.84 * ↑(D d))| - ∏ d, |Ov (ix x ↑d) (ix x_1 ↑d) (5.84 * ↑(D d))|)
    · simp
    --> h✝ : ¬∀ (d : Fin 3), (D d).natAbs ≤ 2
    --> ⊢ |Sg j l D| ≤ ∑ x ∈ range uM, |uc j x| * ∑ x_1 ∈ range uM, |uc l x_1| * (∏ d, |Ov (ix x ↑d) (ix x_1 ↑d) (5.84 * ↑(D d))| - 0)
    simp only [Sg, EV, mul_sum, ← sum_product']; grw [abs_sum_le_sum_abs]; /-> ⊢ ∑ i ∈ range uM ×ˢ range uM, |uc j i.1 * uc l i.2 * ∏ x, Ov (ix i.1 ↑x) (ix i.2 ↑x) (5.84 * ↑(D x))| ≤ ∑ x ∈ range uM ×ˢ range uM, |uc j x.1| * (|uc l x.2| * (∏ d, |Ov (ix x.1 ↑d) (ix x.2 ↑d) (5.84 * ↑(D d))| - 0)) -/ simp [abs_prod, mul_assoc]
  --> ⊢ |Az j l D - …| = if ∀ (d : Fin 3), (D d).natAbs ≤ uL then … else 0
  clear A G O
  have := F_uL
  --> this : 2 ≤ uL
  by_cases h : ∀ d, (D d).natAbs ≤ uL
  swap
  --> h : ¬∀ (d : Fin 3), (D d).natAbs ≤ uL
  · rw [if_neg h, if_neg fun k => h fun d => (k d).trans this, Az, if_neg fun k => h (by simp [k.2]), BBz,
      sum_eq_zero fun I a => sum_eq_zero fun J b => if_neg fun k => h fun d => by have := mem_cube.1 a d; have := mem_cube.1 b d; have := k d; omega]; /-> ⊢ |Sg j l D + 0 - 0 - Sg j l D| = 0 -/ simp
  --> h : ∀ (d : Fin 3), (D d).natAbs ≤ uL
  rw [if_pos h]
  --> ⊢ |Az j l D - if ∀ (d : Fin 3), (D d).natAbs ≤ 2 then 0 else Sg j l D| = |En j l ((fun d => (D d + ↑uL).toNat) 0) ((fun d => (D d + ↑uL).toNat) 1) ((fun d => (D d + ↑uL).toNat) 2)|
  obtain ⟨x, rfl⟩ : ∃ x : Fin 3 → ℕ, D = fun d => (x d-uL:ℤ) := ⟨fun d => (D d+uL).toNat, funext fun d => by have := h d; dsimp only; /-> d : Fin 3;  this : (D d).natAbs ≤ uL  ⊢ D d = ↑(D d + ↑uL).toNat - ↑uL -/ omega⟩
  --> ⊢ |(Az j l fun d => ↑(x d) - ↑uL) - if ∀ (d : Fin 3), ((fun d => ↑(x d) - ↑uL) d).natAbs ≤ 2 then 0 else Sg j l fun d => ↑(x d) - ↑uL| = |En j l ((fun d => ((fun d => ↑(x d) - ↑uL) d + ↑uL).toNat) 0) ((fun d => ((fun d => ↑(x d) - ↑uL) d + ↑uL).toNat) 1) ((fun d => ((fun d => ↑(x d) - ↑uL) d + ↑uL).toNat) 2)|
  have B : BBz j l (fun d => x d-uL) = BBn j l (x 0) (x 1) (x 2) := by
    have this (I J : Fin 3 → ℕ) : (∀ d, (I d-J d:ℤ) = x d-uL) ↔ J = (fun d => I d+uL-x d) ∧ ∀ d, x d ≤ I d+uL := by simp only [funext_iff, ← forall_and]; /-> ⊢ … ↔ ∀ (x_1 : Fin 3), J x_1 = I x_1 + uL - x x_1 ∧ x x_1 ≤ I x_1 + uL -/ exact forall_congr' fun d => by omega
    simp only [BBz, this, ite_and, sum_ite_eq', mem_cube]
    --> ⊢ (∑ x_1 ∈ cube (uL + 1), if ∀ (d : Fin 3), x_1 d + uL - x d < uL + 1 then if ∀ (d : Fin 3), x d ≤ x_1 d + uL then ∑ x_2 ∈ range (usz 8), sB (x_1 0) (x_1 1) (x_1 2) j x_2 * sB (x_1 0 + uL - x 0) (x_1 1 + uL - x 1) (x_1 2 + uL - x 2) l x_2 else 0 else 0) = BBn j l (x 0) (x 1) (x 2)
    simp only [sum_pw3, BBn, ite_sum_zero, ← ite_and]
    refine pull0 fun a _ => pull0 fun b _ => pull0 fun c _ => pull0 fun _ _ => if_congr ?_ rfl rfl
    --> a : ℕ;  x✝⁴ : a ∈ range (uL + 1);  b : ℕ;  x✝³ : b ∈ range (uL + 1);  c : ℕ;  x✝² : c ∈ range (uL + 1)
    --> x✝ : x✝¹ ∈ range (usz 8)
    --> ⊢ ((∀ (d : Fin 3), ![a, b, c] d + uL - x d < uL + 1) ∧ ∀ (d : Fin 3), x d ≤ ![a, b, c] d + uL) ↔ (a ≤ x 0 ∧ x 0 ≤ a + uL) ∧ (b ≤ x 1 ∧ x 1 ≤ b + uL) ∧ c ≤ x 2 ∧ x 2 ≤ c + uL
    simp [all3]; /-> ⊢ (a + uL ≤ uL + x 0 ∧ b + uL ≤ uL + x 1 ∧ c + uL ≤ uL + x 2) ∧ x 0 ≤ a + uL ∧ x 1 ≤ b + uL ∧ x 2 ≤ c + uL ↔ … -/ omega
  simp only [sub_add_cancel, Int.toNat_natCast, En, Az, B]; congr 1
  rw [sub_right_comm, add_sub_right_comm]; congr 1
  swap
  --> ⊢ (if j = l ∧ (fun d => ↑(x d) - ↑uL) = 0 then 1 / wn j - smg j else 0) = if j = l ∧ x 0 = uL ∧ x 1 = uL ∧ x 2 = uL then 1 / wn j - smg j else 0
  · simp [funext_iff, all3, sub_eq_zero]
  --> ⊢ ((Sg j l fun d => ↑(x d) - ↑uL) - if ∀ (d : Fin 3), (↑(x d) - ↑uL).natAbs ≤ 2 then 0 else Sg j l fun d => ↑(x d) - ↑uL) + BBn j l (x 0) (x 1) (x 2) = (if uL ≤ min (x 0) (min (x 1) (x 2)) + 2 ∧ max (x 0) (max (x 1) (x 2)) ≤ uL + 2 then ∑ x_1 ∈ range uM, uc j x_1 * S3 l (x 0 + 2 - uL) (x 1 + 2 - uL) (x 2 + 2 - uL) x_1 else 0) + BBn j l (x 0) (x 1) (x 2)
  congr 1; simp only [all3]; split_ifs with a b b
  any_goals omega
  swap
  --> a : ¬((↑(x 0) - ↑uL).natAbs ≤ 2 ∧ (↑(x 1) - ↑uL).natAbs ≤ 2 ∧ (↑(x 2) - ↑uL).natAbs ≤ 2)
  --> b : ¬(uL ≤ min (x 0) (min (x 1) (x 2)) + 2 ∧ max (x 0) (max (x 1) (x 2)) ≤ uL + 2)
  --> ⊢ ((Sg j l fun d => ↑(x d) - ↑uL) - Sg j l fun d => ↑(x d) - ↑uL) = 0
  · simp
  --> a : (↑(x 0) - ↑uL).natAbs ≤ 2 ∧ (↑(x 1) - ↑uL).natAbs ≤ 2 ∧ (↑(x 2) - ↑uL).natAbs ≤ 2
  --> b : uL ≤ min (x 0) (min (x 1) (x 2)) + 2 ∧ max (x 0) (max (x 1) (x 2)) ≤ uL + 2
  --> ⊢ (Sg j l fun d => ↑(x d) - ↑uL) - 0 = …
  have e (d) : ((x d+2-uL:ℕ):ℝ)-2 = x d-uL := by rw [Nat.cast_sub (by revert d; rw [all3]; omega)]; push_cast; /-> ⊢ ↑(x d) + 2 - ↑uL - 2 = ↑(x d) - ↑uL -/ ring
  rw [sub_zero]; refine rc fun m hm => ?_
  --> m : ℕ;  hm : m < uM
  --> ⊢ ∑ n ∈ range uM, (fun m n => uc j m * uc l n) m n * ∏ d, (fun d a b => Ov a b (5.84 * ↑((fun d => ↑(x d) - ↑uL) d))) d (ix m ↑d) (ix n ↑d) = uc j m * S3 l (x 0 + 2 - uL) (x 1 + 2 - uL) (x 2 + 2 - uL) m
  simp [S3_eq _ _ _ _ hm, OT, e, Fin.prod_univ_three]; /-> ⊢ ∑ x_1 ∈ range uM, uc j m * uc l x_1 * (Ov (ix m 0) (ix x_1 0) (5.84 * (↑(x 0) - ↑uL)) * Ov (ix m 1) (ix x_1 1) (5.84 * (↑(x 1) - ↑uL)) * Ov (ix m 2) (ix x_1 2) (5.84 * (↑(x 2) - ↑uL))) = uc j m * ∑ x_1 ∈ range uM, uc l x_1 * (Ov (ix m 0) (ix x_1 0) (5.84 * (↑(x 0) - ↑uL)) * Ov (ix m 1) (ix x_1 1) (5.84 * (↑(x 1) - ↑uL)) * Ov (ix m 2) (ix x_1 2) (5.84 * (↑(x 2) - ↑uL))) -/ sring
lemma gram_le (n) (x) : qf (cube n ×ˢ range uJ) (fun p q => Sg p.2 q.2 fun d => q.1 d-p.1 d) x ≤ ∑ p ∈ cube n ×ˢ range uJ, 1/wn p.2 * x p^2 := by
  have A := schur (s := cube n ×ˢ range uJ) (M := fun p q => Az p.2 q.2 fun d => q.1 d-p.1 d) (x := x) (sw ·.2) (smg ·.2) (fun p h => (F_schur _ (mem_range.1 (mem_product.1 h).2)).1) fun p h => by
    --> p : (Fin 3 → ℕ) × ℕ;  h : p ∈ cube n ×ˢ range uJ
    --> ⊢ ∑ j ∈ cube n ×ˢ range uJ, (|Az p.2 j.2 fun d => ↑(j.1 d) - ↑(p.1 d)| + |Az j.2 p.2 fun d => ↑(p.1 d) - ↑(j.1 d)|) * sw j.2 ≤ 2 * smg p.2 * sw p.2
    refine le_trans ?_ (F_schur _ (mem_range.1 (mem_product.1 h).2)).2
    --> ⊢ … ≤ ∑ l ∈ range uJ, (Eb p.2 l + Eb l p.2) * sw l
    rw [sum_product_right]; refine rl fun l hl => ?_
    --> l : ℕ;  hl : l < uJ
    --> ⊢ ∑ x ∈ cube n, (|Az p.2 (x, l).2 fun d => ↑((x, l).1 d) - ↑(p.1 d)| + |Az (x, l).2 p.2 fun d => ↑(p.1 d) - ↑((x, l).1 d)|) * sw (x, l).2 ≤ (Eb p.2 l + Eb l p.2) * sw l
    simp only [← sum_mul, sum_add_distrib]
    --> ⊢ (∑ x ∈ cube n, |Az p.2 l fun d => ↑(x d) - ↑(p.1 d)| + ∑ x ∈ cube n, |Az l p.2 fun d => ↑(p.1 d) - ↑(x d)|) * sw l ≤ (Eb p.2 l + Eb l p.2) * sw l
    have G (j l) (f : (Fin 3 → ℕ) → Z3) (h : f.Injective) : ∑ R ∈ cube n, |Az j l (f R)| ≤ Eb j l := by
      grw [← Az_bd j l ((cube n).image f), sum_image h.injOn]
    refine mul_le_mul_of_nonneg_right (add_le_add (G _ _ _ ?_) (G _ _ _ ?_)) (F_schur l hl).1.le <;> simp [Function.Injective, funext_iff]
  --> A : qf (cube n ×ˢ range uJ) (fun p q => Az p.2 q.2 fun d => ↑(q.1 d) - ↑(p.1 d)) x ≤ ∑ i ∈ cube n ×ˢ range uJ, smg i.2 * x i ^ 2
  have e (p q : (Fin 3 → ℕ) × ℕ) : (p.2 = q.2 ∧ (fun d => (q.1 d-p.1 d:ℤ)) = 0) ↔ p = q := by simp [Prod.ext_iff, funext_iff, sub_eq_zero, and_comm, eq_comm (a := q.1 _)]
  simp only [Az, e, qf_sub, qf_add, qf_diag, sub_mul, sum_sub_distrib] at A
  --> A : qf (cube n ×ˢ range uJ) (fun i j => Sg i.2 j.2 fun d => ↑(j.1 d) - ↑(i.1 d)) x + qf (cube n ×ˢ range uJ) (fun i j => BBz i.2 j.2 fun d => ↑(j.1 d) - ↑(i.1 d)) x - (∑ x_1 ∈ cube n ×ˢ range uJ, 1 / wn x_1.2 * x x_1 ^ 2 - ∑ x_1 ∈ cube n ×ˢ range uJ, smg x_1.2 * x x_1 ^ 2) ≤ …
  suffices 0 ≤ qf (cube n ×ˢ range uJ) (fun p q => BBz p.2 q.2 fun d => q.1 d-p.1 d) x by linarith
  have B (t : Finset (Fin 3 → ℕ)) : PS t fun i j => if i = j then 1 else 0 := fun x => by rw [qf_diag]; /-> A : qf (cube n ×ˢ range uJ) … x✝ + qf (cube n ×ˢ range uJ) … x✝ - (∑ x ∈ cube n ×ˢ range uJ, 1 / wn x.2 * x✝ x ^ 2 - ∑ x ∈ cube n ×ˢ range uJ, smg x.2 * x✝ x ^ 2) ≤ ∑ i ∈ cube n ×ˢ range uJ, smg i.2 * x✝ i ^ 2;  t : Finset (Fin 3 → ℕ);  x : (Fin 3 → ℕ) → ℝ  ⊢ 0 ≤ ∑ i ∈ t, 1 * x i ^ 2 -/ positivity
  refine (rn (n := usz 8) fun k _ => (B _).pull (s := (cube n ×ˢ range uJ) ×ˢ cube (uL+1)) (fun p => p.1.1+p.2) (fun p => sB (p.2 0) (p.2 1) (p.2 2) p.1.2 k) (fun _ => mem_image_of_mem _) (x ·.1)).trans_eq ?_
  --> ⊢ (∑ i ∈ range (usz 8), qf ((cube n ×ˢ range uJ) ×ˢ cube (uL + 1)) (fun i_1 j => (sB (i_1.2 0) (i_1.2 1) (i_1.2 2) i_1.1.2 i * if i_1.1.1 + i_1.2 = j.1.1 + j.2 then 1 else 0) * sB (j.2 0) (j.2 1) (j.2 2) j.1.2 i) fun x_1 => x x_1.1) = …
  have e (R T I J : Fin 3 → ℕ) (y : ℝ) : (if ∀ d, (I d-J d:ℤ) = T d-R d then y else 0) = (if R+I = T+J then 1 else 0) * y := by
    rw [boole_mul]; refine if_congr ?_ rfl rfl; rw [funext_iff]; /-> ⊢ (∀ (d : Fin 3), ↑(I d) - ↑(J d) = ↑(T d) - ↑(R d)) ↔ ∀ (x : Fin 3), (R + I) x = (T + J) x -/ exact forall_congr' fun d => by simp; /-> d : Fin 3  ⊢ ↑(I d) - ↑(J d) = ↑(T d) - ↑(R d) ↔ R d + I d = T d + J d -/ omega
  simp only [qf, BBz, e]; generalize cube n ×ˢ range uJ = s
  --> s : Finset ((Fin 3 → ℕ) × ℕ)  ⊢ (long)
  simp only [sum_product]; sring
lemma hf_bound {n B} (H : ∀ F : (Fin (38*n^3) → V) → ℝ, Sv (19*n^3) F → B ≤ Ev (coul (QQ n) (PP n)) F) : B ≤ EHF (QQ n) (PP n) (gn n) (n^3*Ekin) := by
  let s := cube n ×ˢ range uJ
  let f (p : (Fin 3 → ℕ) × ℕ) (x) := Σ[m<uM] √(wn p.2) * uc p.2 m * e3 m (x-lat p.1)
  have N (p) : Nice (f p) := .sum (fun m h => nice_e3 h _) _
  have T (u v : (Fin 3 → ℕ) → Fin 3 → ℕ → ℝ) : ∑ p : s, (Σ[m<uM] √(wn p.1.2) * uc p.1.2 m * ∏ d, u p.1.1 d (ix m d)) * (Σ[m<uM] √(wn p.1.2) * uc p.1.2 m * ∏ d, v p.1.1 d (ix m d)) = ∑ R ∈ cube n, EV gam fun d a b => u R d a * v R d b := by
    simp only [gam_eq]; rw [← sum_product', ← sum_coe_sort s]; refine pull0 fun p _ => ?_
    --> p : ↥s;  x✝ : p ∈ univ
    --> ⊢ … = wn (↑p).2 * ((∑ m ∈ range uM, uc (↑p).2 m * ∏ d, u (↑p).1 d (ix m ↑d)) * ∑ m ∈ range uM, uc (↑p).2 m * ∏ d, v (↑p).1 d (ix m ↑d))
    conv_rhs => rw [← mul_self_sqrt (F_wn _ (mem_range.1 (mem_product.1 p.2).2)).le]
    --> ⊢ … = √(wn (↑p).2) * √(wn (↑p).2) * …
    sring
  have G (x y) : ∑ p : s, f p x * f p y = gn n x y := T (fun R d a => e1 a ((x-lat R) d)) fun R d a => e1 a ((y-lat R) d)
  refine (lieb _ _ (by ring) H (fun p : s => f p) (fun _ => N _) (fun c => ?_) ?_).trans_eq ?_
  --> c : ↥s → ℝ  ⊢ qf univ (fun i j => ∫ (x : V), f (↑i) x * f (↑j) x) c ≤ ∑ i, c i ^ 2
  · have e (p q) : ∫ x, f p x * f q x = √(wn p.2) * √(wn q.2) * Sg p.2 q.2 fun d => q.1 d-p.1 d :=
      ((EV_hi _ fun d a ha b hb => (hi_Ov ha hb (lat p.1 d) (lat q.1 d)).to (fun _ => rfl) (by simp [lat, mul_sub])).cm _).ev fun x => by
        --> p q : (Fin 3 → ℕ) × ℕ;  x : V
        --> ⊢ f p x * f q x = √(wn p.2) * √(wn q.2) * EV (fun m n => uc p.2 m * uc q.2 n) fun d a b => e1 a (x d - lat p.1 d) * e1 b (x d - lat q.1 d)
        simp only [f, EV, e3, prod_mul_distrib, Pi.sub_apply]; /-> ⊢ (∑ x_1 ∈ range uM, √(wn p.2) * uc p.2 x_1 * ∏ x_2, e1 (ix x_1 ↑x_2) (x x_2 - lat p.1 x_2)) * ∑ x_1 ∈ range uM, √(wn q.2) * uc q.2 x_1 * ∏ x_2, e1 (ix x_1 ↑x_2) (x x_2 - lat q.1 x_2) = √(wn p.2) * √(wn q.2) * ∑ x_1 ∈ range uM, ∑ x_2 ∈ range uM, uc p.2 x_1 * uc q.2 x_2 * ((∏ x_3, e1 (ix x_1 ↑x_3) (x x_3 - lat p.1 x_3)) * ∏ x_3, e1 (ix x_2 ↑x_3) (x x_3 - lat q.1 x_3)) -/ sring
    obtain ⟨c, rfl⟩ := (Subtype.val_injective (p := (· ∈ s))).surjective_comp_right c
    --> c : (Fin 3 → ℕ) × ℕ → ℝ
    --> ⊢ qf univ … ((fun g => g ∘ Subtype.val) c) ≤ ∑ i, (fun g => g ∘ Subtype.val) c i ^ 2
    convert gram_le n fun p => √(wn p.2) * c p using 1
    --> ⊢ … = qf (cube n ×ˢ range uJ) (fun p q => Sg p.2 q.2 fun d => ↑(q.1 d) - ↑(p.1 d)) fun p => √(wn p.2) * c p
    · change _ = qf s _ _; simp only [qf, ← sum_coe_sort s, e, Function.comp]; /-> ⊢ ∑ x, ∑ x_1, c ↑x * (√(wn (↑x).2) * √(wn (↑x_1).2) * Sg (↑x).2 (↑x_1).2 fun d => ↑((↑x_1).1 d) - ↑((↑x).1 d)) * c ↑x_1 = ∑ i, ∑ i_1, (√(wn (↑i).2) * c ↑i * Sg (↑i).2 (↑i_1).2 fun d => ↑((↑i_1).1 d) - ↑((↑i).1 d)) * (√(wn (↑i_1).2) * c ↑i_1) -/ sum_perm
    --> ⊢ ∑ i, (fun g => g ∘ Subtype.val) c i ^ 2 = ∑ p ∈ cube n ×ˢ range uJ, 1 / wn p.2 * (√(wn p.2) * c p) ^ 2
    · rw [← sum_coe_sort s]; refine pull0 fun p _ => ?_
      --> p : ↥s;  x✝ : p ∈ univ
      --> ⊢ (fun g => g ∘ Subtype.val) c p ^ 2 = 1 / wn (↑p).2 * (√(wn (↑p).2) * c ↑p) ^ 2
      have := F_wn _ (mem_range.1 (mem_product.1 p.2).2)
      --> this : 0 < wn (↑p).2
      simp [mul_pow, this.le, this.ne']
  --> ⊢ ∑ i, ∫ (x : V), f (↑i) x * f (↑i) x = ↑(19 * n ^ 3)
  · exact ((HI.sum univ fun (p : s) _ => hI ((N p).b.mul (N p).b).i).eq (.sum (cube n) fun R _ => rho_one.sh (lat R)) fun x => G x x).trans (by simp [mul_comm])
  --> ⊢ EHF (QQ n) (PP n) (fun x y => ∑ i, f (↑i) x * f (↑i) y) (∑ k, ∑ i, ∫ (x : V), d1 (f ↑i) k x * d1 (f ↑i) k x) = …
  simp only [G]; congr 1
  --> ⊢ ∑ k, ∑ i, ∫ (x : V), d1 (f ↑i) k x * d1 (f ↑i) k x = ↑n ^ 3 * Ekin
  rw [Ekin, sum_range, mul_sum]; refine pull0 fun k _ => ?_
  --> k : Fin 3;  x✝ : k ∈ univ
  --> ⊢ … = ↑n ^ 3 * ∑ m ∈ range uM, ∑ n ∈ range uM, gam m n * ∏ d ∈ range 3, if d = ↑k then Kn (ix m d) (ix n d) else OT 2 (ix m d) (ix n d)
  have A := EV_hi gam (f := fun x d a b => (if d = k then e1' a x else e1 a x) * if d = k then e1' b x else e1 b x) (A := fun d a b => if d = k then Kn a b else OT 2 a b) fun d a ha b hb => by
    --> d : Fin 3;  a : ℕ;  ha : a < u1;  b : ℕ;  hb : b < u1
    --> ⊢ HI volume (fun x => (if d = k then e1' a x else e1 a x) * if d = k then e1' b x else e1 b x) (if d = k then Kn a b else OT 2 a b)
    split_ifs
    --> h✝ : d = k  ⊢ HI volume (fun x => e1' a x * e1' b x) (Kn a b)
    · exact hi_Kn ha hb
    --> h✝ : ¬d = k  ⊢ HI volume (fun x => e1 a x * e1 b x) (OT 2 a b)
    · simpa [OT2] using hi_Ov ha hb 0 0
  --> A : HI volume (fun x => EV gam fun d a b => (if d = k then e1' a (x d) else e1 a (x d)) * if d = k then e1' b (x d) else e1 b (x d)) (EV gam fun d a b => if d = k then Kn a b else OT 2 a b)
  refine ((HI.sum univ fun (p : s) _ => hI (((N p).g k).mul ((N p).g k)).i).eq (.sum (cube n) fun R _ => A.sh (lat R)) fun x => ?_).trans (by simp [EV, prod_range, Fin.val_inj])
  --> x : V
  --> ⊢ ∑ i, d1 (f ↑i) k x * d1 (f ↑i) k x = ∑ i ∈ cube n, EV gam fun d a b => (if d = k then e1' a ((x - lat i) d) else e1 a ((x - lat i) d)) * if d = k then e1' b ((x - lat i) d) else e1 b ((x - lat i) d)
  simp only [← T, f, d1_sum fun m h => nice_e3 h _, d1_e3]; rfl

end Z
end

/-! ## UB -/
noncomputable section open MeasureTheory Finset Real Filter Topology Numerics set_option maxHeartbeats 1000000 set_option autoImplicit false namespace Z
def LS (f : ℕ → ℝ) (c : ℝ) := ∃ g l, Tendsto g atTop (𝓝 l) ∧ l ≤ c ∧ ∀ n ≠ 0, f n ≤ g n
lemma LS.add {f g a b} (h : LS f a) (k : LS g b) : LS (fun n => f n + g n) (a+b) := by
  obtain ⟨_,_,a,b,c⟩ := h; obtain ⟨_,_,d,e,f⟩ := k
  --> a : Tendsto w✝³ atTop (𝓝 w✝²);  b : w✝² ≤ a✝;  c : ∀ (n : ℕ), n ≠ 0 → f✝ n ≤ w✝³ n
  --> d : Tendsto w✝¹ atTop (𝓝 w✝);  e : w✝ ≤ b✝;  f : ∀ (n : ℕ), n ≠ 0 → g n ≤ w✝¹ n
  --> ⊢ LS (fun n => f✝ n + g n) (a✝ + b✝)
  exact ⟨_,_,a.add d,add_le_add b e,fun n h => add_le_add (c n h) (f n h)⟩
lemma hi_I1 {p t : ℝ} (h : 0 < p+t) (c s) : HI volume (fun x => gs t (x-s) * gs p (x-c)) (√(π/(p+t)) * gs (p*t/(p+t)) (c-s)) :=
  ((hi_gs h _).cm _).to (fun x => (gs_mul h.ne' c s x).symm.trans (mul_comm _ _)) (mul_comm _ _)
lemma hi_I2 {p q t : ℝ} (hp : 0 < p) (hq : 0 < q) (ht : 0 < t) (a b) : HI volume (fun x : ℝ × ℝ => gs t (x.1-x.2) * gs p (x.1-a) * gs q (x.2-b)) (I2 p q t (a-b)) := by
  refine ((hi_I1 (p := p) (t := q*t/(q+t)) (by positivity) a b).shear (hi_gs (add_pos hq ht) (q*b/(q+t))) (t/(q+t))).to (fun x => ?_) ?_
  --> x : ℝ × ℝ
  --> ⊢ gs (q * t / (q + t)) (x.1 - b) * gs p (x.1 - a) * gs (q + t) (x.2 - t / (q + t) * x.1 - q * b / (q + t)) = …
  · simp only [gs, ← exp_add]; congr 1; field_simp; /-> ⊢ -(q * t * (x.1 - b) ^ 2) + -((q + t) * p * (x.1 - a) ^ 2) + -((q + t) * x.2 - t * x.1 - q * b) ^ 2 = (q + t) * (-(t * (x.1 - x.2) ^ 2) + -(p * (x.1 - a) ^ 2) + -(q * (x.2 - b) ^ 2)) -/ ring
  --> ⊢ √(π / (p + q * t / (q + t))) * gs (p * (q * t / (q + t)) / (p + q * t / (q + t))) (a - b) * √(π / (q + t)) = I2 p q t (a - b)
  · rw [mul_right_comm, ← sqrt_mul (by positivity), I2, show π/(p+q*t/(q+t))*(π/(q+t)) = π^2/(p*q+t*(p+q)) by field_simp; ring, sqrt_div (sq_nonneg _), sqrt_sq pi_nonneg]; congr 2; field_simp; /-> ⊢ p * q + t * (p + q) = p * (q + t) + q * t -/ ring
lemma ae_ne1 (c : V) : ∀ᵐ x : V, x ≠ c := volume.ae_ne c
lemma ae_ne2 (c : V) : ∀ᵐ x : V × V, x.1-x.2+c ≠ 0 := by
  refine (Measure.ae_prod_iff_ae_ae (by measurability)).2 (.of_forall fun x => (ae_ne1 (x+c)).mono fun y h k => h ?_)
  --> x y : V;  h : y ≠ x + c;  k : (x, y).1 - (x, y).2 + c = 0  ⊢ y = x + c
  linear_combination -k
variable [HF] {a b c d u : ℕ} {t : ℝ}
def I4 (t a b c d) (n : ℤ) := Σ[i<pn a] Σ[j<pn c] pq a c i j (5.84*n) * Σ[k<pn b] Σ[l<pn d] pq b d k l (5.84*n) * I2 (pa a+pa c) (pa b+pa d) t (px a c i j (5.84*n) - px b d k l (5.84*n))
def G1 (n a b) (x : ℝ × ℝ) := Σ[r<n] e1 a (x.1-5.84*r) * e1 b (x.2-5.84*r)
lemma gn_eq (n x y) : gn n x y = EV gam fun d a b => G1 n a b (x d, y d) := by simp only [G1, EV_sum]; /-> ⊢ gn n x y = ∑ I ∈ pw 3 (range n), EV gam fun d a b => e1 a (x d - 5.84 * ↑(I d)) * e1 b (y d - 5.84 * ↑(I d)) -/ rfl
section
variable (ht : 0 < t) (ha : a < u1) (hb : b < u1) (hc : c < u1) (hd : d < u1)
include ht ha hb hc hd
lemma hi_G1 {n : ℕ} : HI volume (fun x : ℝ × ℝ => gs t (x.1-x.2)/n * (G1 n a b x * G1 n c d x)) (ces n (I4 t a b c d)) := by
  have A (n : ℤ) : HI volume (fun x : ℝ × ℝ => gs t (x.1-x.2) * (e1 a x.1 * e1 c (x.1-5.84*n)) * (e1 b x.2 * e1 d (x.2-5.84*n))) (I4 t a b c d n) := by
    unfold I4
    --> ⊢ HI volume … (∑ i ∈ range (pn a), ∑ j ∈ range (pn c), pq a c i j (5.84 * ↑n) * ∑ k ∈ range (pn b), ∑ l ∈ range (pn d), pq b d k l (5.84 * ↑n) * I2 (pa a + pa c) (pa b + pa d) t (px a c i j (5.84 * ↑n) - px b d k l (5.84 * ↑n)))
    refine HI.to (a := I4 t a b c d n) (.sum _ fun i _ => .sum _ fun j _ => .cm (.sum _ fun k _ => .sum _ fun l _ => (hi_I2 (pp_pos ha hc) (pp_pos hb hd) ht _ _).cm _) _) (fun x => ?_) rfl
    --> x : ℝ × ℝ
    --> ⊢ ∑ i ∈ range (pn a), ∑ i_1 ∈ range (pn c), pq a c i i_1 (5.84 * ↑n) * ∑ i_2 ∈ range (pn b), ∑ i_3 ∈ range (pn d), pq b d i_2 i_3 (5.84 * ↑n) * (gs t (x.1 - x.2) * gs (pa a + pa c) (x.1 - px a c i i_1 (5.84 * ↑n)) * gs (pa b + pa d) (x.2 - px b d i_2 i_3 (5.84 * ↑n))) = …
    rw [e1_mul ha hc, e1_mul hb hd]; /-> ⊢ … = (gs t (x.1 - x.2) * ∑ i ∈ range (pn a), ∑ j ∈ range (pn c), pq a c i j (5.84 * ↑n) * gs (pa a + pa c) (x.1 - px a c i j (5.84 * ↑n))) * ∑ i ∈ range (pn b), ∑ j ∈ range (pn d), pq b d i j (5.84 * ↑n) * gs (pa b + pa d) (x.2 - px b d i j (5.84 * ↑n)) -/ sring
  refine ((HI.sum (range n) fun i _ => HI.sum (range n) fun j _ => (A (i-j)).sh (5.84*j,5.84*j)).cm (1/n)).to (fun x => ?_) (one_div_mul_eq_div _ _)
  --> x : ℝ × ℝ
  --> ⊢ 1 / ↑n * ∑ i ∈ range n, ∑ i_1 ∈ range n, gs t ((x - (5.84 * ↑i_1, 5.84 * ↑i_1)).1 - (x - (5.84 * ↑i_1, 5.84 * ↑i_1)).2) * (e1 a (x - (5.84 * ↑i_1, 5.84 * ↑i_1)).1 * e1 c ((x - (5.84 * ↑i_1, 5.84 * ↑i_1)).1 - 5.84 * ↑(↑i - ↑i_1))) * (e1 b (x - (5.84 * ↑i_1, 5.84 * ↑i_1)).2 * e1 d ((x - (5.84 * ↑i_1, 5.84 * ↑i_1)).2 - 5.84 * ↑(↑i - ↑i_1))) = …
  simp only [G1, Prod.fst_sub, Prod.snd_sub, Int.cast_sub, Int.cast_natCast, mul_sub, sub_sub_sub_cancel_right]; /-> ⊢ 1 / ↑n * ∑ x_1 ∈ range n, ∑ x_2 ∈ range n, gs t (x.1 - x.2) * (e1 a (x.1 - 5.84 * ↑x_2) * e1 c (x.1 - 5.84 * ↑x_1)) * (e1 b (x.2 - 5.84 * ↑x_2) * e1 d (x.2 - 5.84 * ↑x_1)) = gs t (x.1 - x.2) / ↑n * ((∑ r ∈ range n, e1 a (x.1 - 5.84 * ↑r) * e1 b (x.2 - 5.84 * ↑r)) * ∑ r ∈ range n, e1 c (x.1 - 5.84 * ↑r) * e1 d (x.2 - 5.84 * ↑r)) -/ sring
lemma I4_le (n) : |I4 t a b c d n| ≤ Oa a c (5.84*n) * Oa b d (5.84*n) := by
  refine Oa_bd fun i j => (Oa_bd fun k l => ?_).trans_eq (mul_comm _ _)
  --> i j k l : ℕ
  --> ⊢ |I2 (pa a + pa c) (pa b + pa d) t (px a c i j (5.84 * ↑n) - px b d k l (5.84 * ↑n))| ≤ rpi b d * rpi a c
  have p := pp_pos ha hc; have q := pp_pos hb hd
  --> p : 0 < pa a + pa c;  q : 0 < pa b + pa d
  rw [rpi, rpi, I2]; generalize pa a+pa c = P at *; generalize pa b+pa d = Q at *
  --> P : ℝ;  p : 0 < P;  Q : ℝ;  q : 0 < Q
  --> ⊢ |π / √(P * Q + t * (P + Q)) * gs (P * Q * t / (P * Q + t * (P + Q))) …| ≤ √(π / Q) * √(π / P)
  grw [abs_mul, gs_abs, gs_one (by positivity), abs_of_pos (by positivity), mul_one]
  --> ⊢ π / √(P * Q + t * (P + Q)) ≤ √(π / Q) * √(π / P)
  trans π/√(P*Q+0)
  --> ⊢ π / √(P * Q + t * (P + Q)) ≤ π / √(P * Q + 0)
  · gcongr; /-> ⊢ 0 ≤ t * (P + Q) -/ positivity
  --> ⊢ π / √(P * Q + 0) ≤ √(π / Q) * √(π / P)
  · rw [add_zero, sqrt_mul p.le, sqrt_div pi_nonneg, sqrt_div pi_nonneg, div_mul_div_comm, mul_self_sqrt pi_nonneg, mul_comm]
end
lemma XJ_near {s} (hu : u < xN) (hs : s < xS) (ha : a < u1) (hb : b < u1) : Summable (I4 (xt u) a b (xd u s 0) (xd u s 1)) ∧ |∑' n, I4 (xt u) a b (xd u s 0) (xd u s 1) n - XJ u a b s| ≤ 1e-18 := by
  obtain ⟨hc, hd⟩ := F_xd u hu s hs
  --> hc : xd u s 0 < u1;  hd : xd u s 1 < u1
  have L := I4_le (F_xt u hu).1 ha hb hc hd
  --> L : ∀ (n : ℤ), |I4 (xt u) a b (xd u s 0) (xd u s 1) n| ≤ Oa a (xd u s 0) (5.84 * ↑n) * Oa b (xd u s 1) (5.84 * ↑n)
  obtain ⟨S, T⟩ := Oa_tail ha hc (C := 1000) (by simp) fun n => (L n).trans (mul_le_mul_of_nonneg_left (Oa_le hb hd _) Oa_nn)
  --> S : Summable (I4 (xt u) a b (xd u s 0) (xd u s 1))
  --> T : |∑' (n : ℤ), I4 (xt u) a b (xd u s 0) (xd u s 1) n - ∑ j ∈ range 9, I4 (xt u) a b (xd u s 0) (xd u s 1) (↑j - 4)| ≤ 1000 * 1e-23
  refine ⟨S, (abs_sub_le _ _ _).trans ((add_le_add T (?_ : _ ≤ Σ[j<9] (1e-19:ℝ))).trans (by norm_num))⟩
  --> ⊢ |∑ j ∈ range 9, I4 (xt u) a b (xd u s 0) (xd u s 1) (↑j - 4) - XJ u a b s| ≤ ∑ j ∈ range 9, 1e-19
  have : XJ u a b s = Σ[n<9] if flg a (xd u s 0) n = 0 ∨ flg b (xd u s 1) n = 0 then 0 else I4 (xt u) a b (xd u s 0) (xd u s 1) (n-4) := by simp [XJ, I4, pqT, pxT]
  grw [this, ← sum_sub_distrib, abs_sum_le_sum_abs]; refine rl fun n _ => ?_
  --> n : ℕ;  x✝ : n < 9
  --> ⊢ |I4 (xt u) a b (xd u s 0) (xd u s 1) (↑n - 4) - if flg a (xd u s 0) n = 0 ∨ flg b (xd u s 1) n = 0 then 0 else I4 (xt u) a b (xd u s 0) (xd u s 1) (↑n - 4)| ≤ 1e-19
  split_ifs with h
  swap; /-> h : ¬(flg a (xd u s 0) n = 0 ∨ flg b (xd u s 1) n = 0)  ⊢ |I4 (xt u) a b (xd u s 0) (xd u s 1) (↑n - 4) - I4 (xt u) a b (xd u s 0) (xd u s 1) (↑n - 4)| ≤ 1e-19 -/ norm_num
  --> h : flg a (xd u s 0) n = 0 ∨ flg b (xd u s 1) n = 0
  --> ⊢ |I4 (xt u) a b (xd u s 0) (xd u s 1) (↑n - 4) - 0| ≤ 1e-19
  grw [sub_zero, L]; simp [flg] at h; push_cast
  --> h : Oa a (xd u s 0) (5.84 * (↑n - 4)) ≤ 1e-22 ∨ Oa b (xd u s 1) (5.84 * (↑n - 4)) ≤ 1e-22
  --> ⊢ Oa a (xd u s 0) (5.84 * (↑n - 4)) * Oa b (xd u s 1) (5.84 * (↑n - 4)) ≤ 1e-19
  obtain h | h := h
  --> h : Oa a (xd u s 0) (5.84 * (↑n - 4)) ≤ 1e-22
  · exact (mul_le_mul h (Oa_le hb hd _) Oa_nn (by norm_num)).trans (by norm_num)
  --> h : Oa b (xd u s 1) (5.84 * (↑n - 4)) ≤ 1e-22
  · exact (mul_le_mul (Oa_le ha hc _) h Oa_nn (by norm_num)).trans (by norm_num)
lemma exch1 (hu : u < xN) : ∃ (g : ℕ → ℝ) (l : ℝ), Tendsto g atTop (𝓝 l) ∧ tot u ≤ l ∧ ∀ n : ℕ, ∃ f : V × V → ℝ, HI volume f (g n) ∧ ∀ x, f x ≤ gs (xt u) (rr (x.1-x.2)) * (gn n x.1 x.2^2/n^3) := by
  have D := F_xd u hu
  --> D : ∀ s < xS, xd u s 0 < u1 ∧ xd u s 1 < u1
  let h (n i x) := Σ[s<xS] xc u i s * G1 n (xd u s 0) (xd u s 1) x
  let H (L : (ℤ → ℝ) → ℝ) (i a b) := Σ[s<xS] xc u i s * L (I4 (xt u) a b (xd u s 0) (xd u s 1))
  let G (L i j) := Σ[s<xS] xc u j s * H L i (xd u s 0) (xd u s 1)
  have A (n i : ℕ) {a b} (ha : a < u1) (hb : b < u1) : HI volume (fun x : ℝ × ℝ => gs (xt u) (x.1-x.2)/n * h n i x * G1 n a b x) (H (ces n) i a b) :=
    (HI.sum _ fun s k => (hi_G1 (n := n) (F_xt u hu).1 ha hb (D s (mem_range.1 k)).1 (D s (mem_range.1 k)).2).cm (xc u i s)).to (fun x => by simp only [h]; sring) rfl
  have B (n i j : ℕ) : HI volume (fun x : ℝ × ℝ => gs (xt u) (x.1-x.2)/n * (h n i x * h n j x)) (G (ces n) i j) :=
    (HI.sum _ fun s k => (A n i (D s (mem_range.1 k)).1 (D s (mem_range.1 k)).2).cm (xc u j s)).to (fun x => by simp only [h]; sring) rfl
  let T (f : ℤ → ℝ) := ∑' n, f n
  have LA (i) {a b} (ha : a < u1) (hb : b < u1) : Tendsto (fun n => H (ces n) i a b) atTop (𝓝 (H T i a b)) :=
    tendsto_finset_sum _ fun s k => (ces_lim (XJ_near hu (mem_range.1 k) ha hb).1.hasSum).const_mul _
  have LB (i j) : Tendsto (fun n => G (ces n) i j) atTop (𝓝 (G T i j)) := tendsto_finset_sum _ fun s k => (LA i (D s (mem_range.1 k)).1 (D s (mem_range.1 k)).2).const_mul _
  have NA {i a b} (hi : i < uK u) (ha : a < u1) (hb : b < u1) : |H T i a b - HX u i a b| ≤ 1e-13 :=
    (sum_near' fun s k => (XJ_near hu (mem_range.1 k) ha hb).2).trans (by linarith [(F_hx u hu i hi).1])
  have S := tschur (K := uK u) (G := G T) (fun i _ j _ => tendsto_nhds_unique (LB j i) ((LB i j).congr fun n => (B n i j).eq (B n j i) fun x => by ring))
    (fun i hi => le_trans (rl fun j hj => by
      --> i : ℕ;  hi : i < uK u;  j : ℕ;  hj : j < uK u
      --> ⊢ |G T i j| ≤ |∑ s ∈ range xS, xc u j s * HX u i (xd u s 0) (xd u s 1)| + 1e-8
      have := (abs_sub_abs_le_abs_sub _ _).trans (sum_near' (c := xc u j) fun s k => NA hi (D s (mem_range.1 k)).1 (D s (mem_range.1 k)).2)
      --> this : |∑ i_1 ∈ range xS, xc u j i_1 * H T i (xd u i_1 0) (xd u i_1 1)| - |∑ i_1 ∈ range xS, xc u j i_1 * HX u i (xd u i_1 0) (xd u i_1 1)| ≤ (∑ i ∈ range xS, |xc u j i|) * 1e-13
      simp only [G]; linarith [(F_hx u hu j hj).1]) (F_hx u hu i hi).2.2) (FT u)
  --> S : qf (cube (uK u)) (fun I J => ∏ d, G T (I d) (J d)) (FT u) ≤ ∑ I ∈ cube (uK u), 1.0001 * FT u I ^ 2
  let E (L) := ∑ I ∈ cube (uK u), 2 * FT u I * EV gam (fun d => H L (I d)) - qf (cube (uK u)) (fun I J => ∏ d, G L (I d) (J d)) (FT u)
  refine ⟨fun n => E (ces n), E T, .sub (tendsto_finset_sum _ fun I _ => (EV_lim _ fun d a ha b hb => LA _ ha hb).const_mul _)
    (tendsto_finset_sum _ fun I _ => tendsto_finset_sum _ fun J _ => ((tendsto_finset_prod _ fun d _ => LB _ _).const_mul _).mul_const _), ?_, fun n => ?_⟩
  --> ⊢ tot u ≤ E T
  · simp only [E]; grw [S, tot_eq, ← sum_sub_distrib]; refine sum_le_sum fun I hI => ?_
    --> I : Fin 3 → ℕ;  hI : I ∈ cube (uK u)
    --> ⊢ fin u (I 0) (I 1) (I 2) (FT u I) ≤ (2 * FT u I * EV gam fun d => H T (I d)) - 1.0001 * FT u I ^ 2
    have : |EV gam (fun d => H T (I d)) - FT u I| ≤ _ := EV_near1 1e-11 (by norm_num) fun d a ha b hb => by
      --> d : Fin 3;  a : ℕ;  ha : a < u1;  b : ℕ;  hb : b < u1
      --> ⊢ |Tab u (I d) (gf (lev u) (a * u1 + b))| ≤ 9 ∧ |H T (I d) a b - Tab u (I d) (gf (lev u) (a * u1 + b))| ≤ 1e-11
      have k := mem_cube.1 hI d
      --> k : I d < uK u
      rw [Tab, lev, if_pos hu, if_pos hu, F_idg _ (by nlinarith), Nat.mul_add_mod_of_lt hb, mul_comm, Nat.mul_add_div (by omega), Nat.div_eq_of_lt hb]
      --> ⊢ |HX u (I d) (a + 0) b| ≤ 9 ∧ |H T (I d) a b - HX u (I d) (a + 0) b| ≤ 1e-11
      exact ⟨(F_hx u hu _ k).2.1 a ha b hb, (NA k ha hb).trans (by norm_num)⟩
    --> this : |(EV gam fun d => H T (I d)) - FT u I| ≤ gabs * (300 * 1e-11)
    have := mul_le_mul_of_nonneg_left this (abs_nonneg (FT u I))
    --> this : |FT u I| * |(EV gam fun d => H T (I d)) - FT u I| ≤ |FT u I| * (gabs * (300 * 1e-11))
    rw [← abs_mul, abs_le] at this; rw [fin, if_pos hu]; /-> this : -(|FT u I| * (gabs * (300 * 1e-11))) ≤ FT u I * ((EV gam fun d => H T (I d)) - FT u I) ∧ FT u I * ((EV gam fun d => H T (I d)) - FT u I) ≤ |FT u I| * (gabs * (300 * 1e-11))  ⊢ 0.9999 * FT u I ^ 2 - 2 * |FT u I| * (gabs * 3e-9) ≤ … -/ linarith [this.1]
  --> n : ℕ  ⊢ ∃ f, HI volume f ((fun n => E (ces n)) n) ∧ …
  refine ⟨_, .sub (.sum _ fun I _ => (EV_hi2 _ fun d a ha b hb => A n _ ha hb).cm _) (HI.wsq (g := fun x : V × V => gs (xt u) (rr (x.1-x.2))/n^3) (f := fun I x => ∏ d, h n (I d) (x.1 d, x.2 d))
    (fun I _ J _ => (HI.pi2 fun d => B n (I d) (J d)).to (fun x => by simp [gs_rr, prod_mul_distrib]) rfl) _), fun x => ?_⟩
  --> x : V × V
  --> ⊢ (∑ i ∈ cube (uK u), 2 * FT u i * EV gam fun d a b => gs (xt u) ((x.1 d, x.2 d).1 - (x.1 d, x.2 d).2) / ↑n * h n (i d) (x.1 d, x.2 d) * G1 n a b (x.1 d, x.2 d)) - gs (xt u) (rr (x.1 - x.2)) / ↑n ^ 3 * (∑ i ∈ cube (uK u), FT u i * ∏ d, h n (i d) (x.1 d, x.2 d)) ^ 2 ≤ …
  simp only [EV_mul, ← gn_eq]
  --> ⊢ ∑ x_1 ∈ cube (uK u), 2 * FT u x_1 * ((∏ d, gs (xt u) (x.1 d - x.2 d) / ↑n * h n (x_1 d) (x.1 d, x.2 d)) * gn n x.1 x.2) - … ≤ …
  have : ∑ I ∈ cube (uK u), 2*FT u I * ((∏ d, gs (xt u) (x.1 d-x.2 d)/n * h n (I d) (x.1 d,x.2 d)) * gn n x.1 x.2) = 2*gn n x.1 x.2*(gs (xt u) (rr (x.1-x.2))/n^3) * ∑ I ∈ cube (uK u), FT u I * ∏ d, h n (I d) (x.1 d,x.2 d) := by
    simp only [gs_rr, Fin.prod_univ_three, Pi.sub_apply]; sring
  rw [this]; generalize (∑ I ∈ cube (uK u), _ : ℝ) = y
  --> y : ℝ
  --> ⊢ 2 * gn n x.1 x.2 * (gs (xt u) (rr (x.1 - x.2)) / ↑n ^ 3) * y - gs (xt u) (rr (x.1 - x.2)) / ↑n ^ 3 * y ^ 2 ≤ …
  have : 0 ≤ gs (xt u) (rr (x.1-x.2))/n^3*(y-gn n x.1 x.2)^2 := by unfold gs; /-> ⊢ 0 ≤ rexp (-xt u * rr (x.1 - x.2) ^ 2) / ↑n ^ 3 * (y - gn n x.1 x.2) ^ 2 -/ positivity
  linear_combination this
lemma gn_int (n) : Integrable fun x : V × V => ck (x.1-x.2) * gn n x.1 x.2^2 := by
  have N {m} (h : m ∈ range uM) (R) := nice_e3 h (lat R)
  --> N : ∀ {m : ℕ}, m ∈ range uM → ∀ (R : Fin 3 → ℕ), Nice fun x => e3 m (x - lat R)
  refine ((HI.wsq (s := cube n ×ˢ range uM ×ˢ range uM) (g := fun x : V × V => ck (x.1-x.2)) (f := fun p x => e3 p.2.1 (x.1-lat p.1) * e3 p.2.2 (x.2-lat p.1)) (fun p h q k => hI ?_) fun p => gam p.2.1 p.2.2).to (fun x => ?_) rfl).i
  --> p : (Fin 3 → ℕ) × ℕ × ℕ;  h : p ∈ cube n ×ˢ range uM ×ˢ range uM;  q : (Fin 3 → ℕ) × ℕ × ℕ
  --> k : q ∈ cube n ×ˢ range uM ×ˢ range uM
  --> ⊢ Integrable (fun x => ck (x.1 - x.2) * (e3 p.2.1 (x.1 - lat p.1) * e3 p.2.2 (x.2 - lat p.1) * (e3 q.2.1 (x.1 - lat q.1) * e3 q.2.2 (x.2 - lat q.1)))) volume
  · simp only [mem_product] at h k
    --> h : p.1 ∈ cube n ∧ p.2.1 ∈ range uM ∧ p.2.2 ∈ range uM
    --> k : q.1 ∈ cube n ∧ q.2.1 ∈ range uM ∧ q.2.2 ∈ range uM
    exact ((heri (N h.2.1 p.1) (N k.2.1 q.1) (N h.2.2 p.1) (N k.2.2 q.1)).to (fun x => by ring) rfl).i
  --> x : V × V
  --> ⊢ ck (x.1 - x.2) * (∑ i ∈ cube n ×ˢ range uM ×ˢ range uM, gam i.2.1 i.2.2 * (e3 i.2.1 (x.1 - lat i.1) * e3 i.2.2 (x.2 - lat i.1))) ^ 2 = ck (x.1 - x.2) * gn n x.1 x.2 ^ 2
  · simp only [sum_product, gn, gcell, EV, e3, prod_mul_distrib]
lemma rh_grid {r} (h : 0 < r) (k : r < 64) : ∃ i < 1048576, rh i ≤ r ∧ r ≤ rh (i+1) := grid rh _ (by simp [rh, h.le]) (by simpa [rh])
lemma rh_nn (i) : 0 ≤ rh i := by unfold rh; /-> ⊢ 0 ≤ 64 * (↑i / 1048576) ^ 4 -/ positivity
lemma xmin {r} (h : 0 < r) : Σ[u<xN] xw u * gs (xt u) r ≤ 1/r := by
  obtain k | k := lt_or_ge r 64
  --> k : r < 64
  · obtain ⟨i, a, b, c⟩ := grid (r := r) (fun i => rh (8*i)) 131072 (by simp [rh, h.le]) (by simpa [rh])
    --> i : ℕ;  a : i < 131072;  b : rh (8 * i) ≤ r;  c : r ≤ rh (8 * (i + 1))
    exact le_trans (rl fun u hu => mul_le_mul_of_nonneg_left (gs_anti (F_xt u hu).1.le (rh_nn _) b) (F_xt u hu).2) ((F_xgrid i a).trans (one_div_le_one_div_of_le h c))
  --> k : 64 ≤ r
  trans (Σ[u<xN] xw u * gs (xt u) 64) * (64/r)
  --> ⊢ ∑ u ∈ range xN, xw u * gs (xt u) r ≤ (∑ u ∈ range xN, xw u * gs (xt u) 64) * (64 / r)
  · rw [sum_mul]; refine rl fun u hu => ?_
    --> u : ℕ;  hu : u < xN  ⊢ xw u * gs (xt u) r ≤ xw u * gs (xt u) 64 * (64 / r)
    rw [mul_assoc]; refine mul_le_mul_of_nonneg_left ?_ (F_xt u hu).2
    --> ⊢ gs (xt u) r ≤ gs (xt u) 64 * (64 / r)
    have := F_xtail.1 u hu
    --> this : 1 ≤ xt u * 4096
    rw [show gs (xt u) r = gs (xt u) 64 * (1/exp (xt u*(r^2-64^2))) by rw [mul_one_div, gs, gs, ← exp_sub]; /-> ⊢ rexp (-xt u * r ^ 2) = rexp (-xt u * 64 ^ 2 - xt u * (r ^ 2 - 64 ^ 2)) -/ ring_nf]
    --> ⊢ gs (xt u) 64 * (1 / rexp (xt u * (r ^ 2 - 64 ^ 2))) ≤ gs (xt u) 64 * (64 / r)
    refine mul_le_mul_of_nonneg_left ?_ gs_nn
    --> ⊢ 1 / rexp (xt u * (r ^ 2 - 64 ^ 2)) ≤ 64 / r
    grw [div_le_div_iff₀ (exp_pos _) h, ← add_one_le_exp]
    --> ⊢ 1 * r ≤ 64 * (xt u * (r ^ 2 - 64 ^ 2) + 1)
    have : 0 ≤ r^2-64^2 := by nlinarith
    nlinarith [sq_nonneg (r-64)]
  --> ⊢ (∑ u ∈ range xN, xw u * gs (xt u) 64) * (64 / r) ≤ 1 / r
  · grw [F_xtail.2]; apply le_of_eq; /-> ⊢ 1 / 64 * (64 / r) = 1 / r -/ ring
lemma exch : LS (fun n => -(1/n^3 * ∫ x : V × V, ck (x.1-x.2) * gn n x.1 x.2^2)) (-Ex) := by
  choose! g l a b f c d using fun u (h : u ∈ range xN) => exch1 (mem_range.1 h)
  --> g : ℕ → ℕ → ℝ;  l : ℕ → ℝ;  a : ∀ u ∈ range xN, Tendsto (g u) atTop (𝓝 (l u))
  --> b : ∀ u ∈ range xN, tot u ≤ l u;  f : ℕ → ℕ → V × V → ℝ
  --> c : ∀ u ∈ range xN, ∀ (n : ℕ), HI volume (f u n) (g u n)
  --> d : ∀ u ∈ range xN, ∀ (n : ℕ) (x : V × V), f u n x ≤ gs (xt u) (rr (x.1 - x.2)) * (gn n x.1 x.2 ^ 2 / ↑n ^ 3)
  have w {u} (h : u ∈ range xN) := (F_xt u (mem_range.1 h)).2
  --> w : ∀ {u : ℕ}, u ∈ range xN → 0 ≤ xw u
  refine ⟨_, _, (tendsto_finset_sum _ fun u h => (a u h).const_mul (xw u)).neg, neg_le_neg (sum_le_sum fun u h => mul_le_mul_of_nonneg_left (b u h) (w h)), fun n _ => neg_le_neg ?_⟩
  --> n : ℕ;  x✝ : n ≠ 0
  --> ⊢ ∑ c ∈ range xN, xw c * g c n ≤ 1 / ↑n ^ 3 * ∫ (x : V × V), ck (x.1 - x.2) * gn n x.1 x.2 ^ 2
  refine (HI.sum _ fun u h => (c u h n).cm _).ae ((hI (gn_int n)).cm _) ((ae_ne2 0).mono fun x hx => ?_)
  --> x : V × V;  hx : x.1 - x.2 + 0 ≠ 0
  --> ⊢ ∑ i ∈ range xN, xw i * f i n x ≤ 1 / ↑n ^ 3 * (ck (x.1 - x.2) * gn n x.1 x.2 ^ 2)
  refine (sum_le_sum fun u h => mul_le_mul_of_nonneg_left (d u h n x) (w h)).trans ?_
  --> ⊢ ∑ i ∈ range xN, xw i * (gs (xt i) (rr (x.1 - x.2)) * (gn n x.1 x.2 ^ 2 / ↑n ^ 3)) ≤ …
  simp only [← mul_assoc, ← sum_mul]; grw [xmin (rr_pos (by simpa using hx)), ck]; apply le_of_eq; /-> ⊢ 1 / rr (x.1 - x.2) * (gn n x.1 x.2 ^ 2 / ↑n ^ 3) = 1 / ↑n ^ 3 * (1 / rr (x.1 - x.2)) * gn n x.1 x.2 ^ 2 -/ ring

def ee (k : V → ℝ) := ∫ x : V × V, k (x.1-x.2) * (rho x.1 * rho x.2)
def en (k : V → ℝ) := ∑ t ∈ cube 2, Zc t * ∫ x, k (x-st t) * rho x
def nn (k : V → ℝ) := ∑ s ∈ cube 2, ∑ t ∈ cube 2, Zc s * Zc t * k (st s-st t)
def rho2 (x : V × V) := rho x.1 * rho x.2
lemma hi_rho2 : HI volume rho2 (19*19) := rho_one.prod rho_one
lemma rho2_nn (x) : 0 ≤ rho2 x := mul_nonneg (rho_nn _) (rho_nn _)
def KK (n a) := av n fun z => gs a (rr z)
lemma KK_eq (n a z) : KK n a z = ∏ d, ces n fun i => gs a (z d+5.84*i) := by
  simp only [KK, av, gs_rr, ← ces3]; /-> ⊢ 1 / ↑n ^ 3 * ∑ x ∈ cube n, ∑ x_1 ∈ cube n, ∏ d, gs a ((z + (lat x - lat x_1)) d) = 1 / ↑n ^ 3 * ∑ R ∈ cube n, ∑ T ∈ cube n, ∏ d, gs a (z d + 5.84 * ↑(↑(R d) - ↑(T d))) -/ simp [lat, mul_sub]
lemma KK_nn (n a z) : 0 ≤ KK n a z := by unfold KK av gs; /-> ⊢ 0 ≤ 1 / ↑n ^ 3 * ∑ R ∈ cube n, ∑ T ∈ cube n, (fun z => rexp (-a * rr z ^ 2)) (z + (lat R - lat T)) -/ positivity
lemma p584 : (0:ℝ) < 5.84 := by norm_num
lemma KK_le (h : 0 < t) (n z) : KK n t z ≤ ∏ d, Th t 5.84 (z d) := by
  rw [KK_eq]; /-> ⊢ (∏ d, ces n fun i => gs t (z d + 5.84 * ↑i)) ≤ ∏ d, Th t 5.84 (z d) -/ exact prod_le_prod (fun _ _ => ces_nn (fun _ => gs_nn) _) fun d _ => ces_le (Th_sum h p584 _) (fun _ => gs_nn) _
lemma BM.av {k} (h : BM k) (n) : BM (av n k) := .cm (.sum fun _ _ => .sum fun _ _ => h.comp (by fun_prop)) _
lemma bm_gs (h : 0 ≤ t) : BM fun z => gs t (rr z) := ⟨Continuous.measurable (by fun_prop), 1, by simp [gs_one h]⟩
lemma av_le {n k l z} (h : ∀ R T, k (z+(lat R-lat T)) ≤ l (z+(lat R-lat T))) : av n k z ≤ av n l z := by unfold av; gcongr; /-> R : Fin 3 → ℕ;  a✝¹ : R ∈ cube n;  T : Fin 3 → ℕ;  a✝ : T ∈ cube n  ⊢ k (z + (lat R - lat T)) ≤ l (z + (lat R - lat T)) -/ apply h
lemma av_add {n k l z} : av n (fun z => k z + l z) z = av n k z + av n l z := by simp only [av, sum_add_distrib, mul_add]
lemma av_sub {n k l z} : av n (fun z => k z - l z) z = av n k z - av n l z := by simp only [av, sum_sub_distrib, mul_sub]
lemma av_mul {n k z} : av n (fun z => t * k z) z = t * av n k z := by simp only [av]; /-> ⊢ 1 / ↑n ^ 3 * ∑ x ∈ cube n, ∑ x_1 ∈ cube n, t * k (z + (lat x - lat x_1)) = t * (1 / ↑n ^ 3 * ∑ R ∈ cube n, ∑ T ∈ cube n, k (z + (lat R - lat T))) -/ sring
lemma av_sum {n m z} {k : ℕ → V → ℝ} : av n (fun z => Σ[e< m] k e z) z = Σ[e< m] av n (k e) z := by simp only [av]; /-> ⊢ 1 / ↑n ^ 3 * ∑ x ∈ cube n, ∑ x_1 ∈ cube n, ∑ e ∈ range m, k e (z + (lat x - lat x_1)) = ∑ e ∈ range m, 1 / ↑n ^ 3 * ∑ R ∈ cube n, ∑ T ∈ cube n, k e (z + (lat R - lat T)) -/ sring
def JL (z : V) := Jf 0.1 (rr z)
def SR (z : V) := ck z - JL z
lemma SR_eq {z} (h : z ≠ 0) : SR z = ec 0.1 (rr z) := (ec_eq (rr_pos h)).symm
lemma hi_JL (z) : HI (volume.restrict (.Ioc 0 0.1)) (fun t => 2/√π * gs (t^2) (rr z)) (JL z) := by
  rw [JL, Jf_eq, intervalIntegral.integral_of_le (by norm_num)]; /-> ⊢ HI (volume.restrict (Set.Ioc 0 0.1)) … (2 / √π * ∫ (x : ℝ) in Set.Ioc 0 0.1, gs (x ^ 2) (rr z) ∂volume) -/ exact (hI (Continuous.integrableOn_Ioc (by fun_prop))).cm _
lemma bm_gs2 : BM fun p : V × ℝ => gs (p.2^2) (rr p.1) := ⟨Continuous.measurable (by fun_prop), 1, by simp [gs_one (sq_nonneg _)]⟩
lemma bm_JL : BM JL := by rw [← funext fun z => (hi_JL z).e]; /-> ⊢ BM fun z => ∫ (x : ℝ) in Set.Ioc 0 0.1, 2 / √π * gs (x ^ 2) (rr z) -/ exact BM.integral (bm_gs2.cm _)
lemma hi_av {X : Type} [MeasurableSpace X] {μ : Measure X} {f : X → V → ℝ} {k z} (n) (h : ∀ R T, HI μ (f · (z+(lat R-lat T))) (k (z+(lat R-lat T)))) : HI μ (fun t => av n (f t) z) (av n k z) :=
  .cm (.sum _ fun _ _ => .sum _ fun _ _ => h _ _) _
lemma ck_ee (n : ℕ) : HI volume (fun x : V × V => av n ck (x.1-x.2) * rho2 x) (1/n^3 * ∑ R ∈ cube n, ∑ T ∈ cube n, ∫ x : V × V, ck (x.1-x.2) * (rho (x.1-lat R) * rho (x.2-lat T))) :=
  ((HI.sum (cube n) fun R _ => HI.sum (cube n) fun T _ => (hI ((rho_bi (lat R)).ck2 (rho_bi (lat T)))).sh (-lat R, -lat T)).cm _).to (fun x => by
    --> ⊢ 1 / ↑n ^ 3 * ∑ i ∈ cube n, ∑ i_1 ∈ cube n, ck ((x - (-lat i, -lat i_1)).1 - (x - (-lat i, -lat i_1)).2) * (rho ((x - (-lat i, -lat i_1)).1 - lat i) * rho ((x - (-lat i, -lat i_1)).2 - lat i_1)) = av n ck (x.1 - x.2) * rho2 x
    simp only [av, mul_assoc, sum_mul, rho2, Prod.fst_sub, Prod.snd_sub, sub_neg_eq_add, add_sub_cancel_right, add_sub_add_comm]) rfl
lemma ck_en (n : ℕ) (c) : HI volume (fun x : V => av n ck (x-c) * rho x) (1/n^3 * ∑ R ∈ cube n, ∑ T ∈ cube n, ∫ x, ck (x-(c+lat T)) * rho (x-lat R)) :=
  ((HI.sum (cube n) fun R _ => HI.sum (cube n) fun T _ => (hI ((rho_bi (lat R)).ck1 (c+lat T))).sh (-lat R)).cm _).to (fun x => by
    --> ⊢ 1 / ↑n ^ 3 * ∑ i ∈ cube n, ∑ i_1 ∈ cube n, ck (x - -lat i - (c + lat i_1)) * rho (x - -lat i - lat i) = av n ck (x - c) * rho x
    simp only [av, mul_assoc, sum_mul, sub_neg_eq_add, add_sub_cancel_right, add_sub_add_comm]) rfl
lemma hi_ee {k} (h : BM k) : HI volume (fun x : V × V => k (x.1-x.2) * rho2 x) (ee k) := hI ((h.comp (by fun_prop)).imul hi_rho2.i)
lemma int_en {k} (h : BM k) (c) : Integrable fun x : V => k (x-c) * rho x := (h.comp (by fun_prop)).imul rho_b.i
lemma SR_ee (n) : HI volume (fun x : V × V => av n SR (x.1-x.2) * rho2 x) (ee (av n ck) - ee (av n JL)) :=
  ((hI (ck_ee n).i).sub (hi_ee (bm_JL.av n))).to (fun x => by rw [← sub_mul, ← av_sub]; rfl) rfl
lemma SR_en (n c) : HI volume (fun x => av n SR (x-c) * rho x) ((∫ x, av n ck (x-c) * rho x) - ∫ x, av n JL (x-c) * rho x) :=
  ((hI (ck_en n c).i).sub (hI (int_en (bm_JL.av n) c))).to (fun x => by rw [← sub_mul, ← av_sub]; rfl) rfl
def Hf (k) := 2 * ee k - 2 * en k + nn k/2
lemma EHF_eq {n : ℕ} (h : n ≠ 0) : EHF (QQ n) (PP n) (gn n) (n^3*Ekin) = n^3 * (Ekin + Hf (av n SR) + Hf (av n JL) - 1/n^3 * ∫ x : V × V, ck (x.1-x.2) * gn n x.1 x.2^2) := by
  have : Hf (av n SR) + Hf (av n JL) = Hf (av n ck) := by
    have a : ee (av n SR) = _ := (SR_ee n).e
    --> a : ee (av n SR) = ee (av n ck) - ee (av n JL)
    simp only [Hf, a, en, (SR_en n _).e, nn]; unfold SR; simp only [av_sub, mul_sub, sum_sub_distrib]; ring
  have A := ((HI.sum (cube n) fun R _ => HI.sum (cube n) fun T _ => hI ((rho_bi (lat R)).ck2 (rho_bi (lat T)))).cm 2).sub (hI (gn_int n))
  --> A : HI volume (fun x => 2 * ∑ i ∈ cube n, ∑ i_1 ∈ cube n, ck (x.1 - x.2) * (rho (x.1 - lat i) * rho (x.2 - lat i_1)) - ck (x.1 - x.2) * gn n x.1 x.2 ^ 2) ((2 * ∑ i ∈ cube n, ∑ i_1 ∈ cube n, ∫ (x : V × V), ck (x.1 - x.2) * (rho (x.1 - lat i) * rho (x.2 - lat i_1))) - ∫ (x : V × V), ck (x.1 - x.2) * gn n x.1 x.2 ^ 2)
  have B : ∑ a, QQ n a * ∫ x, ck (x-PP n a) * gn n x x = n^3 * en (av n ck) := by
    have this (c) : ∫ x, ck (x-c) * gn n x x = _ := (HI.sum (cube n) fun R _ => hI ((rho_bi (lat R)).ck1 c)).ev fun x => mul_sum _ _ _
    --> this : ∀ (c : V), ∫ (x : V), ck (x - c) * gn n x x = ∑ i ∈ cube n, ∫ (x : V), ck (x - c) * rho (x - lat i)
    rw [geom n fun q p => q * ∫ x, ck (x-p) * gn n x x, ← inv_mul_eq_iff_eq_mul₀ (by positivity)]
    --> ⊢ (↑n ^ 3)⁻¹ * ∑ R ∈ cube n, ∑ t ∈ cube 2, Zc t * ∫ (x : V), ck (x - (st t + lat R)) * gn n x x = en (av n ck)
    simp only [this, en, (ck_en n _).e]; /-> ⊢ (↑n ^ 3)⁻¹ * ∑ x ∈ cube n, ∑ x_1 ∈ cube 2, Zc x_1 * ∑ i ∈ cube n, ∫ (x_2 : V), ck (x_2 - (st x_1 + lat x)) * rho (x_2 - lat i) = ∑ x ∈ cube 2, Zc x * (1 / ↑n ^ 3 * ∑ R ∈ cube n, ∑ T ∈ cube n, ∫ (x_1 : V), ck (x_1 - (st x + lat T)) * rho (x_1 - lat R)) -/ sring
  rw [add_assoc Ekin, this, Hf, EHF, B, A.ev fun x => by rw [mul_sub]; congr 1; simp only [gn, rho]; sring, show ee (av n ck) = _ from (ck_ee n).e, enn, enn_av h fun a b z => a*b*ck z]
  simp only [av_mul, nn]; field_simp; ring
lemma Zc_split (f : (Fin 3 → ℕ) → ℝ) : ∑ t ∈ cube 2, Zc t * f t = 15*f (fun _ => 0) + 15*f (fun _ => 1) + ∑ t ∈ cube 2, f t := by
  rw [show (fun _ => 0) = ![0,0,0] by decide, show (fun _ => 1) = ![1,1,1] by decide]
  --> ⊢ ∑ t ∈ cube 2, Zc t * f t = 15 * f ![0, 0, 0] + 15 * f ![1, 1, 1] + ∑ t ∈ cube 2, f t
  simp [sum_pw3, sum_range_succ, Zc]; /-> ⊢ 16 * f ![0, 0, 0] + f ![0, 0, 1] + (f ![0, 1, 0] + f ![0, 1, 1]) + (f ![1, 0, 0] + f ![1, 0, 1] + (f ![1, 1, 0] + 16 * f ![1, 1, 1])) = … + (f ![0, 0, 0] + f ![0, 0, 1] + (f ![0, 1, 0] + f ![0, 1, 1]) + (f ![1, 0, 0] + f ![1, 0, 1] + (f ![1, 1, 0] + f ![1, 1, 1]))) -/ ring
lemma et2_pos (e) : 0 < et2 e := by unfold et2; split_ifs with h; linarith [(F_et e h).1]; /-> h : ¬e < eN  ⊢ 0 < 7e-3 -/ norm_num
lemma en_lim {e} (he : e < eN+1) : ∃ l, Tendsto (fun n => en (KK n (et2 e))) atTop (𝓝 l) ∧ |l - Numerics.Ne e| ≤ 38*(gabs*3e-13) := by
  let A (L : (ℤ → ℝ) → ℝ) (t a b : ℕ) := Σ[i<pn a] Σ[j<pn b] nq e a b i j * L fun k => gs (na e a b) (px a b i j 0-2.92*t+5.84*k)
  have p := et2_pos e
  --> p : 0 < et2 e
  have q {a b} (ha : a < u1) (hb : b < u1) : 0 < na e a b := by have := pa_pos ha; have := pa_pos hb; unfold na; /-> this✝ : 0 < pa a;  this : 0 < pa b  ⊢ 0 < (pa a + pa b) * et2 e / (pa a + pa b + et2 e) -/ positivity
  have E (n t) : ∫ x, KK n (et2 e) (x-st t) * rho x = EV gam fun d => A (ces n) (t d) := by
    simp only [KK_eq]
    --> ⊢ ∫ (x : V), (∏ d, ces n fun i => gs (et2 e) ((x - st t) d + 5.84 * ↑i)) * rho x = EV gam fun d => A (ces n) (t d)
    refine (hi_rho (w := fun d x => ces n fun i => gs (et2 e) (x-2.92*t d+5.84*i)) fun d a ha b hb => ?_).e
    --> d : Fin 3;  a : ℕ;  ha : a < u1;  b : ℕ;  hb : b < u1
    --> ⊢ HI volume (fun x => (ces n fun i => gs (et2 e) (x - 2.92 * ↑(t d) + 5.84 * ↑i)) * (e1 a x * e1 b x)) (A (ces n) (t d) a b)
    refine ((HI.sum (range n) fun i _ => HI.sum (range n) fun j _ => hi_e1 ha hb 0 fun c => hi_I1 (add_pos (pp_pos ha hb) p) c (2.92*t d-5.84*(i-j:ℤ))).cm (1/n)).to (fun x => ?_) ?_
    --> x : ℝ
    --> ⊢ 1 / ↑n * ∑ i ∈ range n, ∑ i_1 ∈ range n, gs (et2 e) (x - (2.92 * ↑(t d) - 5.84 * ↑(↑i - ↑i_1))) * (e1 a x * e1 b (x - 0)) = …
    all_goals simp only [A, ces, ← sub_add, sub_zero, nq, na]; sring
  simp only [en, E]
  --> ⊢ ∃ l, Tendsto (fun n => ∑ x ∈ cube 2, Zc x * EV gam fun d => A (ces n) (x d)) atTop (𝓝 l) ∧ …
  refine ⟨∑ t ∈ cube 2, Zc t * EV gam fun d => A (∑' n, · n) (t d), tendsto_finset_sum _ fun t _ => .const_mul _ (EV_lim _ fun d a ha b hb => tendsto_finset_sum _ fun i _ => tendsto_finset_sum _ fun j _ => (ces_lim (Th_sum (q ha hb) p584 _)).const_mul _), ?_⟩
  --> ⊢ |(∑ t ∈ cube 2, Zc t * EV gam fun d => A (fun x => ∑' (n : ℤ), x n) (t d)) - Numerics.Ne e| ≤ 38 * (gabs * 3e-13)
  have : Numerics.Ne e = ∑ t ∈ cube 2, Zc t * EV gam fun d => NA e (t d) := by
    rw [Zc_split, ← EV_sum gam _ fun t _ => NA e t]; /-> ⊢ Numerics.Ne e = ((15 * EV gam fun d => NA e ((fun x => 0) d)) + 15 * EV gam fun d => NA e ((fun x => 1) d)) + EV gam fun d a b => ∑ i ∈ range 2, NA e i a b -/ simp [Numerics.Ne, EV, Fin.prod_univ_three, NB, sum_range_succ]
  rw [this, ← Zc_sum]
  --> ⊢ |… - ∑ t ∈ cube 2, Zc t * EV gam fun d => NA e (t d)| ≤ (∑ t ∈ cube 2, Zc t) * (gabs * 3e-13)
  refine (sum_near' fun t ht => (EV_near1 1e-15 (by norm_num) fun d a ha b hb => ?_)).trans (by simp only [abs_of_nonneg (Zc_nn _)]; /-> ⊢ (∑ x ∈ cube 2, Zc x) * (gabs * (300 * 1e-15)) ≤ (∑ x ∈ cube 2, Zc x) * (gabs * 3e-13) -/ norm_num)
  --> t : Fin 3 → ℕ;  ht : t ∈ cube 2;  d : Fin 3;  a : ℕ;  ha : a < u1;  b : ℕ;  hb : b < u1
  --> ⊢ |NA e (t d) a b| ≤ 9 ∧ |A (fun x => ∑' (n : ℤ), x n) (t d) a b - NA e (t d) a b| ≤ 1e-15
  have k := mem_cube.1 ht d
  --> k : t d < 2
  refine (F_na e he _ k a ha b hb).imp_right (le_trans ?_)
  --> ⊢ … ≤ ∑ i ∈ range (pn a), ∑ j ∈ range (pn b), |nq e a b i j| * te (na e a b) 5.84 78
  simp only [A, NA, ← sum_product']
  --> ⊢ |∑ x ∈ range (pn a) ×ˢ range (pn b), nq e a b x.1 x.2 * ∑' (n : ℤ), gs (na e a b) (px a b x.1 x.2 0 - 2.92 * ↑(t d) + 5.84 * ↑n) - ∑ x ∈ range (pn a) ×ˢ range (pn b), nq e a b x.1 x.2 * th (na e a b) 5.84 (px a b x.1 x.2 0 - 2.92 * ↑(t d)) 14| ≤ ∑ x ∈ range (pn a) ×ˢ range (pn b), |nq e a b x.1 x.2| * te (na e a b) 5.84 78
  refine sum_near fun i hi => (Th_aux 14 (q ha hb) p584 (by simp) ?_).2
  --> i : ℕ × ℕ;  hi : i ∈ range (pn a) ×ˢ range (pn b)
  --> ⊢ 78 + |px a b i.1 i.2 0 - 2.92 * ↑(t d)| ≤ 5.84 * (↑14 + 1)
  simp only [mem_product, mem_range] at hi
  --> hi : i.1 < pn a ∧ i.2 < pn b
  grw [F_px _ k a ha b hb _ hi.1 _ hi.2]; /-> ⊢ 78 + 9 ≤ 5.84 * (↑14 + 1) -/ norm_num
lemma emin {r} (h : 0 < r) : Σ[e<eN] ew 0 e * gs (et e) r ≤ ec 0.1 r + 1e-7 * gs 0.007 r := by
  obtain k | k := lt_or_ge r 64
  --> k : r < 64
  · obtain ⟨i, a, b, c⟩ := rh_grid h k
    --> i : ℕ;  a : i < 1048576;  b : rh i ≤ r;  c : r ≤ rh (i + 1)
    refine le_trans (rl fun e he => mul_le_mul_of_nonneg_left (gs_anti (by linarith [F_et e he]) (rh_nn _) b) (F_et e he).2.1) ((F_egrid i a).trans ?_)
    --> ⊢ ec 0.1 (rh (i + 1)) + 1e-7 * gs 7e-3 (rh (i + 1)) ≤ ec 0.1 r + 1e-7 * gs 7e-3 r
    grw [ec_anti h c, gs_anti (by norm_num) h.le c]
  --> k : 64 ≤ r
  have := gs_pos 0.007 r
  --> this : 0 < gs 7e-3 r
  grw [← ec_nn h.le, ← F_etail.1, zero_add, sum_mul]; refine rl fun e he => ?_
  --> e : ℕ;  he : e < eN  ⊢ ew 0 e * gs (et e) r ≤ ew 0 e * gs (et e - 7e-3) 64 * gs 7e-3 r
  obtain ⟨a, b, _⟩ := F_et e he
  --> a : 7e-3 ≤ et e;  b : 0 ≤ ew 0 e;  right✝ : 0 ≤ ew 1 e
  grw [← gs_anti (sub_nonneg.2 a) (by simp) k, mul_assoc, ← gs_add, sub_add_cancel]
lemma emaj {r} (h : 2.9 ≤ r) : ec 0.1 r ≤ Σ[e<eN] ew 1 e * gs (et e) r + 1e-7 * gs 0.007 r := by
  have p : 0 < r := by linarith
  obtain k | k := lt_or_ge r 64
  --> k : r < 64
  · obtain ⟨i, a, b, c⟩ := grid (r := r) (fun i => 2.9+rg (8*i)) 262144 (by simpa [rg]) (by simp [rg]; /-> ⊢ r < 2.9 + 64 -/ linarith)
    --> i : ℕ;  a : i < 262144;  b : 2.9 + rg (8 * i) ≤ r;  c : r ≤ 2.9 + rg (8 * (i + 1))
    grw [ec_anti (by unfold rg; positivity) b, F_ngrid i a]
    --> ⊢ ∑ e ∈ range eN, ew 1 e * gs (et e) (2.9 + rg (8 * (i + 1))) + 1e-7 * gs 7e-3 (2.9 + rg (8 * (i + 1))) ≤ …
    exact add_le_add (rl fun e he => mul_le_mul_of_nonneg_left (gs_anti (by linarith [F_et e he]) p.le c) (F_et e he).2.2) (by grw [gs_anti (by norm_num) p.le c])
  --> k : 64 ≤ r
  refine le_add_of_nonneg_of_le (rn fun e he => mul_nonneg (F_et e he).2.2 gs_nn) ?_
  --> ⊢ ec 0.1 r ≤ 1e-7 * gs 7e-3 r
  have := gs_pos 0.007 r
  --> this : 0 < gs 7e-3 r
  grw [ec_le (by norm_num) p, ← F_etail.2, show (0.1:ℝ)^2 = 0.003+0.007 by norm_num, gs_add, mul_div_right_comm]
  --> ⊢ gs 3e-3 r / r * gs 7e-3 r ≤ gs 3e-3 64 / 64 * gs 7e-3 r
  gcongr; /-> ⊢ 0 ≤ gs 3e-3 64 -/ exacts [gs_nn, gs_anti (by norm_num) (by simp) k]
lemma en_SR : LS (fun n => -2 * en (av n SR)) (-2*Een) := by
  choose! l a b using @en_lim _
  --> l : {e : ℕ} → ℝ;  a : ∀ {e : ℕ}, e < eN + 1 → Tendsto (fun n => en (KK n (et2 e))) atTop (𝓝 l)
  --> b : ∀ {e : ℕ}, e < eN + 1 → |l - Numerics.Ne e| ≤ 38 * (gabs * 3e-13)
  refine ⟨_, _, ((tendsto_finset_sum (range eN) fun e h => (@a e (by simp at h; omega)).const_mul (ew 0 e)).sub ((@a eN (by simp)).const_mul 1e-7)).const_mul (-2), ?_, fun n _ => ?_⟩
  --> ⊢ -2 * (∑ c ∈ range eN, ew 0 c * l - 1e-7 * l) ≤ -2 * Een
  all_goals refine mul_le_mul_of_nonpos_left ?_ (by simp)
  --> ⊢ Een ≤ ∑ c ∈ range eN, ew 0 c * l - 1e-7 * l
  · exact sub_le_sub (rl fun e h => mul_le_mul_of_nonneg_left (by linarith [abs_le.1 (@b e (by omega))]) (F_et e h).2.1) (by linarith [abs_le.1 (@b eN (by omega))])
  --> n : ℕ;  x✝ : n ≠ 0
  --> ⊢ ∑ c ∈ range eN, ew 0 c * en (KK n (et2 c)) - 1e-7 * en (KK n (et2 eN)) ≤ en (av n SR)
  have I (e c) := hI (int_en ((bm_gs (et2_pos e).le).av n) c)
  --> I : ∀ (e : ℕ) (c : V), HI volume (fun x => av n (fun z => gs (et2 e) (rr z)) (x - c) * rho x) (∫ (x : V), av n (fun z => gs (et2 e) (rr z)) (x - c) * rho x)
  refine le_of_eq_of_le ?_ (sum_le_sum fun t _ => mul_le_mul_of_nonneg_left (((HI.sum (range eN) fun e _ => (I e (st t)).cm (ew 0 e)).sub ((I eN (st t)).cm 1e-7)).ae (hI (SR_en n _).i) ?_) (Zc_nn t))
  --> ⊢ … = ∑ i ∈ cube 2, Zc i * ((∑ i_1 ∈ range eN, ew 0 i_1 * ∫ (x : V), av n (fun z => gs (et2 i_1) (rr z)) (x - st i) * rho x) - 1e-7 * ∫ (x : V), av n (fun z => gs (et2 eN) (rr z)) (x - st i) * rho x)
  · simp only [en, KK, mul_sub, sum_sub_distrib]; congr 1 <;> sring
  --> t : Fin 3 → ℕ;  x✝ : t ∈ cube 2
  --> ⊢ ∀ᵐ (x : V), ∑ i ∈ range eN, ew 0 i * (av n (fun z => gs (et2 i) (rr z)) (x - st t) * rho x) - 1e-7 * (av n (fun z => gs (et2 eN) (rr z)) (x - st t) * rho x) ≤ av n SR (x - st t) * rho x
  filter_upwards [ae_all_iff.2 fun R => ae_all_iff.2 fun T => ae_ne1 (st t-(lat R-lat T))] with x hx
  --> x : V;  hx : ∀ (i i_1 : Fin 3 → ℕ), x ≠ st t - (lat i - lat i_1)
  simp only [← mul_assoc, ← sum_mul, ← sub_mul, ← av_mul, ← av_sum, ← av_sub]
  --> ⊢ av n (fun z => ∑ e ∈ range eN, ew 0 e * gs (et2 e) (rr z) - 1e-7 * gs (et2 eN) (rr z)) (x - st t) * rho x ≤ av n SR (x - st t) * rho x
  refine mul_le_mul_of_nonneg_right (av_le fun R T => ?_) (rho_nn x)
  --> R T : Fin 3 → ℕ
  --> ⊢ ∑ e ∈ range eN, ew 0 e * gs (et2 e) (rr (x - st t + (lat R - lat T))) - 1e-7 * gs (et2 eN) (rr (x - st t + (lat R - lat T))) ≤ SR (x - st t + (lat R - lat T))
  have z : x-st t+(lat R-lat T) ≠ 0 := fun k => hx R T (by linear_combination k)
  rw [SR_eq z, et2, if_neg (by simp), sub_le_iff_le_add]
  --> ⊢ … ≤ ec 0.1 (rr (x - st t + (lat R - lat T))) + 1e-7 * gs 7e-3 (rr (x - st t + (lat R - lat T)))
  exact le_trans (rl fun e h => by simp [et2, h]) (emin (rr_pos z))
lemma Th_neg (a l x) : Th a l (-x) = Th a l x := by
  rw [Th, ← tsum_comp_neg]; /-> ⊢ ∑' (d : ℤ), gs a (-x + l * ↑(-d)) = Th a l x -/ exact tsum_congr fun n => by unfold gs; push_cast; /-> n : ℤ  ⊢ rexp (-a * (-x + l * -↑n) ^ 2) = rexp (-a * (x + l * ↑n) ^ 2) -/ ring_nf
lemma nn_SR {n : ℕ} (hn : n ≠ 0) : nn (av n SR) ≤ Enn := by
  have M {k l : V → ℝ} (h : ∀ s t, k (st s-st t) ≤ l (st s-st t)) : nn k ≤ nn l := sum_le_sum fun s _ => sum_le_sum fun t _ => mul_le_mul_of_nonneg_left (h s t) (mul_nonneg (Zc_nn _) (Zc_nn _))
  let δ (z : V) : ℝ := if z = 0 then 1 else 0
  have D : 518 ≤ nn (av n δ) := by
    refine le_trans ?_ (M (k := δ) fun s t => ?_)
    --> ⊢ 518 ≤ nn δ
    · have this (s t) : st s - st t = 0 ↔ s = t := by rw [sub_eq_zero]; /-> ⊢ st s = st t ↔ s = t -/ norm_num [funext_iff, st]
      simp [nn, δ, this, all3, sum_pw3, sum_range_succ, Zc]; /-> ⊢ 518 ≤ 16 * 16 + 1 + (1 + 1) + (1 + 1 + (1 + 16 * 16)) -/ norm_num
    --> s t : Fin 3 → ℕ  ⊢ δ (st s - st t) ≤ av n δ (st s - st t)
    generalize st s-st t = z
    --> z : V  ⊢ δ z ≤ av n δ z
    by_cases e : z = 0
    --> e : z = 0
    · have this (s t) : lat s - lat t = 0 ↔ s = t := by rw [sub_eq_zero]; /-> ⊢ lat s = lat t ↔ s = t -/ norm_num [funext_iff, lat]
      simp +contextual only [e, δ, av, zero_add, this, sum_ite_eq, if_true]; /-> ⊢ 1 ≤ 1 / ↑n ^ 3 * ∑ x ∈ cube n, 1 -/ simp [hn]
    --> e : ¬z = 0
    · simp only [δ, if_neg e, av]; /-> ⊢ 0 ≤ 1 / ↑n ^ 3 * ∑ x ∈ cube n, ∑ x_1 ∈ cube n, if z + (lat x - lat x_1) = 0 then 1 else 0 -/ positivity
  have K {a} (h : 0 < a) : nn (KK n a) - nn (av n δ) ≤ Nn a := by
    have T {x} (k : |x| ≤ 3) : Th a 5.84 x ≤ th a 5.84 x 14 + te a 5.84 78 := by linarith [abs_le.1 (Th_aux (x := x) (D := 78) 14 h p584 (by simp) (by grw [k]; norm_num)).2]
    have := @Th_nn a 5.84 0; have := @Th_nn a 5.84 2.92
    --> this✝ : 0 ≤ Th a 5.84 0;  this : 0 ≤ Th a 5.84 2.92
    refine sub_le_sub ((M (l := fun z => ∏ d, Th a 5.84 (z d)) fun _ _ => KK_le h n _).trans ?_) D
    --> ⊢ (nn fun z => ∏ d, Th a 5.84 (z d)) ≤ 450 * ((th a 5.84 0 14 + te a 5.84 78) ^ 3 + (th a 5.84 2.92 14 + te a 5.84 78) ^ 3) + 68 * (th a 5.84 0 14 + te a 5.84 78 + (th a 5.84 2.92 14 + te a 5.84 78)) ^ 3
    have := this.trans (T (by norm_num))
    --> this : 0 ≤ th a 5.84 2.92 14 + te a 5.84 78
    grw [← T (by simp), ← T (by norm_num)]
    --> ⊢ (nn fun z => ∏ d, Th a 5.84 (z d)) ≤ 450 * (Th a 5.84 0 ^ 3 + Th a 5.84 2.92 ^ 3) + 68 * (Th a 5.84 0 + Th a 5.84 2.92) ^ 3
    simp [nn, sum_pw3, sum_range_succ, Zc, Fin.prod_univ_three, st, Th_neg]; linarith
  refine (M fun s t => av_le (l := fun z => Σ[e<eN] ew 1 e * (gs (et e) (rr z) - δ z) + 1e-7 * (gs 0.007 (rr z) - δ z) - 2/√π*0.1 * δ z) fun R T => ?_).trans ?_
  --> s t R T : Fin 3 → ℕ
  --> ⊢ SR (st s - st t + (lat R - lat T)) ≤ ∑ e ∈ range eN, ew 1 e * (gs (et e) (rr (st s - st t + (lat R - lat T))) - δ (st s - st t + (lat R - lat T))) + 1e-7 * (gs 7e-3 (rr (st s - st t + (lat R - lat T))) - δ (st s - st t + (lat R - lat T))) - 2 / √π * 0.1 * δ (st s - st t + (lat R - lat T))
  · by_cases e : st s-st t+(lat R-lat T) = 0
    --> e : st s - st t + (lat R - lat T) = 0
    · simp [e, δ, SR, ck, JL, Jf]
    --> e : ¬st s - st t + (lat R - lat T) = 0
    simp only [δ, if_neg e, sub_zero, mul_zero, SR_eq e]
    --> ⊢ ec 0.1 … ≤ ∑ x ∈ range eN, ew 1 x * gs (et x) … + 1e-7 * gs 7e-3 (rr (st s - st t + (lat R - lat T)))
    obtain ⟨d, h⟩ := Function.ne_iff.1 e
    --> d : Fin 3;  h : (st s - st t + (lat R - lat T)) d ≠ 0 d
    refine emaj (le_trans ?_ (le_rr _ d))
    --> ⊢ 2.9 ≤ |(st s - st t + (lat R - lat T)) d|
    obtain ⟨z, k⟩ : ∃ z : ℤ, (st s-st t+(lat R-lat T)) d = 2.92*z := ⟨s d-t d+2*(R d-T d), by simp [st, lat]; /-> ⊢ 2.92 * ↑(s d) - 2.92 * ↑(t d) + (5.84 * ↑(R d) - 5.84 * ↑(T d)) = 2.92 * (↑(s d) - ↑(t d) + 2 * (↑(R d) - ↑(T d))) -/ ring⟩
    have : 1 ≤ |(z:ℝ)| := mod_cast Int.one_le_abs fun e => h (by simp only [k, e]; /-> e : z = 0  ⊢ 2.92 * ↑0 = 0 d -/ simp)
    grw [k, abs_mul, ← this]; /-> ⊢ 2.9 ≤ |2.92| * 1 -/ norm_num
  --> ⊢ nn (av n fun z => ∑ e ∈ range eN, ew 1 e * (gs (et e) (rr z) - δ z) + 1e-7 * (gs 7e-3 (rr z) - δ z) - 2 / √π * 0.1 * δ z) ≤ Enn
  trans Σ[e<eN] ew 1 e * (nn (KK n (et e)) - nn (av n δ)) + 1e-7 * (nn (KK n 0.007) - nn (av n δ)) - nn (av n δ) * (2/√π*0.1)
  --> ⊢ … ≤ ∑ e ∈ range eN, ew 1 e * (nn (KK n (et e)) - nn (av n δ)) + 1e-7 * (nn (KK n 7e-3) - nn (av n δ)) - nn (av n δ) * (2 / √π * 0.1)
  · apply le_of_eq; simp only [nn, KK, av_sub, av_add, av_sum, av_mul, mul_sub, mul_add, sum_sub_distrib, sum_add_distrib]
    congrm (?_-?_)+(?_-?_)-?_ <;> sring
  --> ⊢ ∑ e ∈ range eN, ew 1 e * (nn (KK n (et e)) - nn (av n δ)) + 1e-7 * (nn (KK n 7e-3) - nn (av n δ)) - nn (av n δ) * (2 / √π * 0.1) ≤ Enn
  exact sub_le_sub (add_le_add (rl fun e h => mul_le_mul_of_nonneg_left (K (by linarith [F_et e h])) (F_et e h).2.2) (by grw [K (by norm_num)])) (by grw [D])

end Z
end

/-! ## UC -/
noncomputable section open MeasureTheory Finset Real Filter Topology Numerics set_option maxHeartbeats 1000000 set_option autoImplicit false namespace Z
variable [HF] {a b : ℕ} {t : ℝ}
lemma hi_Fo (ha : a < u1) (hb : b < u1) (k) : HI volume (fun x => cas (k*x) * (e1 a x * e1 b x)) (Fo a b k) := by
  refine (hi_e1 ha hb 0 (w := fun x => cas (k*x)) fun c => ((hi_cos (pp_pos ha hb) c k 0).sub (hi_cos (pp_pos ha hb) c k (π/2))).to (fun x => by simp [cas, cos_add_pi_div_two]; ring) rfl).to (by simp) ?_
  --> ⊢ ∑ i ∈ range (pn a), ∑ j ∈ range (pn b), pq a b i j 0 * (√(π / (pa a + pa b)) * gs (1 / (4 * (pa a + pa b))) k * cos (k * px a b i j 0 + 0) - √(π / (pa a + pa b)) * gs (1 / (4 * (pa a + pa b))) k * cos (k * px a b i j 0 + π / 2)) = Fo a b k
  simp only [Fo, pqT, pxT, rpi, cos_add_pi_div_two, Nat.cast_ofNat, sub_self, mul_zero, add_zero]; /-> ⊢ ∑ x ∈ range (pn a), ∑ x_1 ∈ range (pn b), pq a b x x_1 0 * (… * cos (k * px a b x x_1 0) - … * -sin (k * px a b x x_1 0)) = (∑ x ∈ range (pn a), ∑ x_1 ∈ range (pn b), pq a b x x_1 0 * (cos (k * px a b x x_1 0) + sin (k * px a b x x_1 0))) * (√(π / (pa a + pa b)) * gs (1 / (4 * (pa a + pa b))) k) -/ sring
def rt (m : Z3) := EV gam fun d a b => Fo a b (kb*m d)
def cs3 (m : Z3) (x : V) := ∏ d, cas (kb*m d*x d)
lemma hi_rt (m) : HI volume (fun x => cs3 m x * rho x) (rt m) := hi_rho fun d _ ha _ hb => hi_Fo ha hb _
lemma kb_pos : 0 < kb := by unfold kb; /-> ⊢ 0 < 2 * π / 5.84 -/ positivity
lemma gs_sum (h : 0 < t) : HasSum (fun m : Z3 => ∏ d, gs t (kb*m d)) (Th t kb 0^3) := by simpa using hs_pi (m := 3) fun _ => Th_sum h kb_pos 0
def fw (m : Z3) (t : ℝ) := (√(π/t^2)/5.84)^3 * ∏ d, gs (1/(4*t^2)) (kb*m d)
lemma fw_nn (m t) : 0 ≤ fw m t := by unfold fw gs; /-> ⊢ 0 ≤ (√(π / t ^ 2) / 5.84) ^ 3 * ∏ d, rexp (-(1 / (4 * t ^ 2)) * (kb * ↑(m d)) ^ 2) -/ positivity
lemma ee_KK (h : 0 < t) (n) : ∃ S, HasSum (fun m => fw m t * rt m^2) S ∧ ee (KK n (t^2)) ≤ S := by
  have A (m) : HI volume _ _ := ((hi_rt m).prod (hi_rt m)).cm (fw m t)
  --> A : ∀ (m : Z3), HI volume (fun x => fw m t * (cs3 m x.1 * rho x.1 * (cs3 m x.2 * rho x.2))) (fw m t * (rt m * rt m))
  have S : HasSum (fw · t) _ := (gs_sum (by positivity)).mul_left _
  --> S : HasSum (fun x => fw x t) ((√(π / t ^ 2) / 5.84) ^ 3 * Th (1 / (4 * t ^ 2)) kb 0 ^ 3)
  have C (m x) : |cs3 m x| ≤ 8 := by simp only [cs3, Fin.prod_univ_three, abs_mul]; grw [cas_le, cas_le, cas_le]; /-> ⊢ 2 * 2 * 2 ≤ 8 -/ norm_num
  have P (x : V × V) : HasSum (fun m => fw m t * (cs3 m x.1 * rho x.1 * (cs3 m x.2 * rho x.2))) ((∏ d, Th (t^2) 5.84 ((x.1-x.2) d)) * rho2 x) :=
    ((hs_pi fun d => poisson_cas (pow_pos h 2) p584 (x.1 d) (x.2 d)).mul_right _).congr_fun fun m => by simp only [fw, cs3, rho2, kb, Fin.prod_univ_three]; /-> x : V × V;  m : Fin 3 → ℤ  ⊢ (long) -/ ring
  have B (m) (x : V × V) : ‖fw m t * (cs3 m x.1 * rho x.1 * (cs3 m x.2 * rho x.2))‖ ≤ fw m t * (64*rho2 x) := by
    simp only [norm_mul, norm_eq_abs]; grw [C, C]; simp only [abs_of_nonneg (rho_nn _), abs_of_nonneg (fw_nn _ _), rho2]; /-> ⊢ fw m t * (8 * rho x.1 * (8 * rho x.2)) ≤ fw m t * (64 * (rho x.1 * rho x.2)) -/ linarith
  have := hasSum_integral_of_dominated_convergence _ (fun m => (A m).i.1) (fun m => .of_forall (B m)) (.of_forall fun x => (S.mul_right _).summable)
    (by simp only [tsum_mul_right]; exact ((hi_rho2.cm _).cm _).i) (.of_forall P)
  --> this : HasSum (fun n => ∫ (a : V × V), fw n t * (cs3 n a.1 * rho a.1 * (cs3 n a.2 * rho a.2))) (∫ (a : V × V), (∏ d, Th (t ^ 2) 5.84 ((a.1 - a.2) d)) * rho2 a)
  simp only [(A _).e, ← sq] at this
  --> this : HasSum (fun n => fw n t * rt n ^ 2) (∫ (a : V × V), (∏ d, Th (t ^ 2) 5.84 ((a.1 - a.2) d)) * rho2 a)
  refine ⟨_, this, (hi_ee ((bm_gs (sq_nonneg t)).av n)).le (hI (((hi_rho2.cm _).cm _).i.mono' ?_ (.of_forall fun x => (P x).norm_le_of_bounded (S.mul_right _) (B · x)))) fun x => mul_le_mul_of_nonneg_right (KK_le (pow_pos h 2) n _) (rho2_nn x)⟩
  --> ⊢ AEStronglyMeasurable (fun a => (∏ d, Th (t ^ 2) 5.84 ((a.1 - a.2) d)) * rho2 a) volume
  exact aestronglyMeasurable_of_tendsto_ae atTop (fun s => (HI.sum s fun m _ => A m).i.1) (.of_forall P)
lemma vk_nn {q} (h : 0 ≤ q) : 0 ≤ vk q := by unfold vk; /-> ⊢ 0 ≤ if q = 0 then π / 5.84 ^ 3 / 0.1 ^ 2 else 4 * π / 5.84 ^ 3 / (kb ^ 2 * q) -/ positivity
lemma hi_fw (m : Z3) : ∃ c, HI (volume.restrict (.Ioi 0.1)) (fun t => 2/√π * fw m t) c ∧ c ≤ vk (∑ d, (m d:ℝ)^2) := by
  generalize hq : ∑ d, (m d:ℝ)^2 = q
  --> q : ℝ;  hq : ∑ d, ↑(m d) ^ 2 = q
  --> ⊢ ∃ c, HI (volume.restrict (Set.Ioi 0.1)) (fun t => 2 / √π * fw m t) c ∧ c ≤ vk q
  have E {t} (h : 0 < t) : 2/√π * fw m t = 2*π/5.84^3/t^3 * exp (-(kb^2*q/4) * t⁻¹^2) := by
    rw [fw, ← mul_assoc, sqrt_div pi_nonneg, sqrt_sq h.le]; congr 1
    --> ⊢ 2 / √π * (√π / t / 5.84) ^ 3 = 2 * π / 5.84 ^ 3 / t ^ 3
    · field_simp; /-> ⊢ √π ^ 2 = π -/ exact sq_sqrt pi_nonneg
    --> ⊢ ∏ d, gs (1 / (4 * t ^ 2)) (kb * ↑(m d)) = rexp (-(kb ^ 2 * q / 4) * t⁻¹ ^ 2)
    · simp only [gs, ← exp_sum, ← hq, Fin.sum_univ_three]; /-> ⊢ rexp (-(1 / (4 * t ^ 2)) * (kb * ↑(m 0)) ^ 2 + -(1 / (4 * t ^ 2)) * (kb * ↑(m 1)) ^ 2 + -(1 / (4 * t ^ 2)) * (kb * ↑(m 2)) ^ 2) = rexp (-(kb ^ 2 * (↑(m 0) ^ 2 + ↑(m 1) ^ 2 + ↑(m 2) ^ 2) / 4) * t⁻¹ ^ 2) -/ ring_nf
  have G (g : ℝ → ℝ) (h : ∀ u, HasDerivAt g (-π/5.84^3 * exp (-(kb^2*q/4)*u)) u) : HI (volume.restrict (.Ioi 0.1)) (fun t => 2/√π * fw m t) (g (0^2) - g (0.1⁻¹^2)) := by
    have D (t) (k : t ∈ Set.Ici (0.1:ℝ)) : HasDerivAt (fun t => g (t⁻¹^2)) (2/√π * fw m t) t := by
      have p : 0 < t := lt_of_lt_of_le (by norm_num) k
      exact ((h _).comp t ((hasDerivAt_inv p.ne').fun_pow 2)).congr_deriv (by rw [E p]; norm_num; /-> ⊢ -(-π / (3112136 / 15625) * rexp (-(kb ^ 2 * q / 4 * (t ^ 2)⁻¹)) * (2 * t⁻¹ * (t ^ 2)⁻¹)) = 2 * π / (3112136 / 15625) / t ^ 3 * rexp (-(kb ^ 2 * q / 4 * (t ^ 2)⁻¹)) -/ ring)
    have L := (h _).continuousAt.tendsto.comp (tendsto_inv_atTop_zero.pow 2)
    --> L : Tendsto (g ∘ fun x => x⁻¹ ^ 2) atTop (𝓝 (g (0 ^ 2)))
    have N (t) (_ : t ∈ Set.Ioi (0.1:ℝ)) : 0 ≤ 2/√π * fw m t := mul_nonneg (by positivity) (fw_nn _ _)
    exact ⟨integrableOn_Ioi_deriv_of_nonneg' D N L, integral_Ioi_of_hasDerivAt_of_nonneg' D N L⟩
  by_cases e : q = 0
  --> e : q = 0
  · exact ⟨_, G _ fun u => ((hasDerivAt_id' u).const_mul (-π/5.84^3)).congr_deriv (by simp [e]), by rw [vk, if_pos e]; apply le_of_eq; /-> ⊢ -π / 5.84 ^ 3 * 0 ^ 2 - -π / 5.84 ^ 3 * 0.1⁻¹ ^ 2 = π / 5.84 ^ 3 / 0.1 ^ 2 -/ ring⟩
  --> e : ¬q = 0
  have := kb_pos
  --> this : 0 < kb
  refine ⟨_, G _ fun u => (((hasDerivAt_id' u).const_mul (-(kb^2*q/4))).exp.const_mul (vk q)).congr_deriv (by rw [vk, if_neg e]; field_simp), ?_⟩
  --> ⊢ vk q * rexp (-(kb ^ 2 * q / 4) * 0 ^ 2) - vk q * rexp (-(kb ^ 2 * q / 4) * 0.1⁻¹ ^ 2) ≤ vk q
  have := vk_nn (q := q) (hq ▸ by positivity)
  --> this : 0 ≤ vk q
  simp; /-> ⊢ 0 ≤ vk q * rexp (-(kb ^ 2 * q / 4 * (0.1 ^ 2)⁻¹)) -/ positivity
lemma EV_near2 {A B : A3} (E : V) (h : ∀ d, ∀ a < u1, ∀ b < u1, |B d a b| ≤ fC2 a b * E d ∧ |A d a b - B d a b| ≤ fe2 a b * E d) : |EV gam A - EV gam B| ≤ ferr * ∏ d, E d := by
  simp only [EV, ferr, ← sum_product', sum_mul, mul_assoc, prod_range]
  --> ⊢ |∑ x ∈ range uM ×ˢ range uM, gam x.1 x.2 * ∏ d, A d (ix x.1 ↑d) (ix x.2 ↑d) - ∑ x ∈ range uM ×ˢ range uM, gam x.1 x.2 * ∏ d, B d (ix x.1 ↑d) (ix x.2 ↑d)| ≤ ∑ x ∈ range uM ×ˢ range uM, |gam x.1 x.2| * ((∏ i, (fC2 (ix x.1 ↑i) (ix x.2 ↑i) + fe2 (ix x.1 ↑i) (ix x.2 ↑i)) - ∏ i, fC2 (ix x.1 ↑i) (ix x.2 ↑i)) * ∏ d, E d)
  refine sum_near fun p hp => ?_
  --> p : ℕ × ℕ;  hp : p ∈ range uM ×ˢ range uM
  --> ⊢ |∏ d, A d (ix p.1 ↑d) (ix p.2 ↑d) - ∏ d, B d (ix p.1 ↑d) (ix p.2 ↑d)| ≤ (∏ i, (fC2 (ix p.1 ↑i) (ix p.2 ↑i) + fe2 (ix p.1 ↑i) (ix p.2 ↑i)) - ∏ i, fC2 (ix p.1 ↑i) (ix p.2 ↑i)) * ∏ d, E d
  suffices ∀ x y C e : V, (∀ d, |y d| ≤ C d * E d ∧ |x d - y d| ≤ e d * E d) → |∏ d, x d - ∏ d, y d| ≤ (∏ d, (C d+e d) - ∏ d, C d) * ∏ d, E d from
    this _ _ _ _ fun d => h d _ (ixl (mem_product.1 hp).1 d) _ (ixl (mem_product.1 hp).2 d)
  --> ⊢ ∀ (x y C e : V), (∀ (d : Fin 3), |y d| ≤ C d * E d ∧ |x d - y d| ≤ e d * E d) → |∏ d, x d - ∏ d, y d| ≤ (∏ d, (C d + e d) - ∏ d, C d) * ∏ d, E d
  intro x y C e h
  --> x y C e : V;  h : ∀ (d : Fin 3), |y d| ≤ C d * E d ∧ |x d - y d| ≤ e d * E d
  have X (d) : |x d| ≤ (C d+e d)*E d := by linarith [h d, abs_sub_abs_le_abs_sub (x d) (y d)]
  have M {a b c d : ℝ} (h : |a| ≤ c) (k : |b| ≤ d) : |a*b| ≤ c*d := norm_mul_le_of_le (α := ℝ) h k
  simp only [Fin.prod_univ_three]
  --> ⊢ |x 0 * x 1 * x 2 - y 0 * y 1 * y 2| ≤ ((C 0 + e 0) * (C 1 + e 1) * (C 2 + e 2) - C 0 * C 1 * C 2) * (E 0 * E 1 * E 2)
  have a := abs_le.1 (M (M (h 0).2 (X 1)) (X 2)); have b := abs_le.1 (M (M (h 0).1 (h 1).2) (X 2)); have c := abs_le.1 (M (M (h 0).1 (h 1).1) (h 2).2)
  --> a : -(e 0 * E 0 * ((C 1 + e 1) * E 1) * ((C 2 + e 2) * E 2)) ≤ (x 0 - y 0) * x 1 * x 2 ∧ (x 0 - y 0) * x 1 * x 2 ≤ e 0 * E 0 * ((C 1 + e 1) * E 1) * ((C 2 + e 2) * E 2)
  --> b : -(C 0 * E 0 * (e 1 * E 1) * ((C 2 + e 2) * E 2)) ≤ y 0 * (x 1 - y 1) * x 2 ∧ y 0 * (x 1 - y 1) * x 2 ≤ C 0 * E 0 * (e 1 * E 1) * ((C 2 + e 2) * E 2)
  --> c : -(C 0 * E 0 * (C 1 * E 1) * (e 2 * E 2)) ≤ y 0 * y 1 * (x 2 - y 2) ∧ y 0 * y 1 * (x 2 - y 2) ≤ C 0 * E 0 * (C 1 * E 1) * (e 2 * E 2)
  rw [abs_le]; /-> ⊢ -(… * (E 0 * E 1 * E 2)) ≤ x 0 * x 1 * x 2 - y 0 * y 1 * y 2 ∧ x 0 * x 1 * x 2 - y 0 * y 1 * y 2 ≤ ((C 0 + e 0) * (C 1 + e 1) * (C 2 + e 2) - C 0 * C 1 * C 2) * (E 0 * E 1 * E 2) -/ constructor <;> linarith
lemma four_sum (T : Finset Z3) : ∑ m ∈ T, vk (∑ d, (m d:ℝ)^2) * rt m^2 ≤ Eee := by
  obtain ⟨p0, p1, p2, p3, hK⟩ := F_upar
  --> p0 : 0 < upar 0;  p1 : 0 < upar 1;  p2 : 0 < upar 2;  p3 : 0 < upar 3;  hK : 2 * fK + 1 ≤ uK xN
  have k0 := kb_pos; have g0 := gabs_nn
  --> k0 : 0 < kb;  g0 : 0 ≤ gabs
  have w0 : 0 ≤ winf := by unfold winf; /-> ⊢ 0 ≤ 4 * π / 5.84 ^ 3 / (kb * ↑(fK + 1)) ^ 2 -/ positivity
  have ft (I) : FT xN I = EV gam fun d a b => FA (I d) (gf 2 (a*u1+b)) := by simp [FT, Tab, lev]
  let lo (I : Fin 3 → ℕ) := max (vk (∑ d, ((I d:ℝ)-fK)^2) - winf) 0 * (|FT xN I| + gabs*3e-9)^2
  let hi (I : Fin 3 → ℕ) := EV gam fun d a b => FB (gf 2 (a*u1+b)) (I d)
  have tn {m : ℤ} {K : ℕ} (h : m.natAbs ≤ K) : ((m+K).toNat:ℝ)-K = m ∧ (m+K).toNat < 2*K+1 := ⟨by rw [sub_eq_iff_eq_add]; exact_mod_cast (by omega : ((m+K).toNat:ℤ) = m+K), by omega⟩
  let er := ferr
  have S := (hs_box fK lo).add ((((hs_box fM (hi ·^2)).mul_left (1+upar 3)).add ((gs_sum (add_pos p0 p0)).mul_left ((1+1/upar 3)*er^2))).mul_left winf)
  refine (sum_le_sum fun m _ => ?_).trans ((sum_le_hasSum T (fun m _ => by simp only [lo, gs]; positivity) S).trans ?_)
  --> m : Z3;  x✝ : m ∈ T
  --> ⊢ vk (∑ d, ↑(m d) ^ 2) * rt m ^ 2 ≤ (if ∀ (d : Fin 3), (m d).natAbs ≤ fK then lo fun d => (m d + ↑fK).toNat else 0) + winf * (((1 + upar 3) * if ∀ (d : Fin 3), (m d).natAbs ≤ fM then (hi fun d => (m d + ↑fM).toNat) ^ 2 else 0) + (1 + 1 / upar 3) * er ^ 2 * ∏ d, gs (upar 0 + upar 0) (kb * ↑(m d)))
  all_goals clear S
  · rw [← sub_add_cancel (vk _) winf, add_mul _ winf]
    --> ⊢ (vk (∑ d, ↑(m d) ^ 2) - winf) * rt m ^ 2 + winf * rt m ^ 2 ≤ …
    refine add_le_add ?_ (mul_le_mul_of_nonneg_left ?_ w0)
    --> ⊢ … ≤ if ∀ (d : Fin 3), (m d).natAbs ≤ fK then lo fun d => (m d + ↑fK).toNat else 0
    · split_ifs with h
      --> h : ∀ (d : Fin 3), (m d).natAbs ≤ fK
      --> ⊢ (vk (∑ d, ↑(m d) ^ 2) - winf) * rt m ^ 2 ≤ lo fun d => (m d + ↑fK).toNat
      · simp only [lo, (tn (h _)).1]
        --> ⊢ … ≤ max (vk (∑ d, ↑(m d) ^ 2) - winf) 0 * (|FT xN fun d => (m d + ↑fK).toNat| + gabs * 3e-9) ^ 2
        refine mul_le_mul (le_max_left _ _) ?_ (sq_nonneg _) (le_max_right _ _)
        --> ⊢ rt m ^ 2 ≤ (|FT xN fun d => (m d + ↑fK).toNat| + gabs * 3e-9) ^ 2
        rw [← sq_abs]; gcongr
        --> ⊢ |rt m| ≤ |FT xN fun d => (m d + ↑fK).toNat| + gabs * 3e-9
        rw [← sub_le_iff_le_add', ft]
        --> ⊢ |rt m| - |EV gam fun d a b => FA (m d + ↑fK).toNat (gf 2 (a * u1 + b))| ≤ gabs * 3e-9
        refine (abs_sub_abs_le_abs_sub _ _).trans ((EV_near1 1e-11 (by norm_num) fun d a ha b hb => ?_).trans (by norm_num))
        --> d : Fin 3;  a : ℕ;  ha : a < u1;  b : ℕ;  hb : b < u1
        --> ⊢ |…| ≤ 9 ∧ |Fo a b (kb * ↑(m d)) - FA (m d + ↑fK).toNat (gf 2 (a * u1 + b))| ≤ 1e-11
        simpa only [(tn (h d)).1] using F_fa a ha b hb _ (tn (h d)).2
      --> h : ¬∀ (d : Fin 3), (m d).natAbs ≤ fK  ⊢ (vk (∑ d, ↑(m d) ^ 2) - winf) * rt m ^ 2 ≤ 0
      obtain ⟨d, h⟩ := not_forall.1 h
      --> d : Fin 3;  h : ¬(m d).natAbs ≤ fK
      have : (fK+1:ℝ)^2 ≤ ∑ d, (m d:ℝ)^2 := by
        refine le_trans ?_ (single_le_sum (f := fun d => (m d:ℝ)^2) (fun _ _ => sq_nonneg _) (mem_univ d))
        --> ⊢ (↑fK + 1) ^ 2 ≤ ↑(m d) ^ 2
        rw [← sq_abs (m d:ℝ)]; gcongr; norm_cast; rw [Int.abs_eq_natAbs]; /-> ⊢ ↑(fK + 1) ≤ ↑(m d).natAbs -/ omega
      refine mul_nonpos_of_nonpos_of_nonneg (sub_nonpos.2 ?_) (sq_nonneg _)
      --> ⊢ vk (∑ d, ↑(m d) ^ 2) ≤ winf
      rw [vk, if_neg (lt_of_lt_of_le (by positivity) this).ne', winf, mul_pow]; push_cast; /-> ⊢ 4 * π / 5.84 ^ 3 / (kb ^ 2 * ∑ d, ↑(m d) ^ 2) ≤ 4 * π / 5.84 ^ 3 / (kb ^ 2 * (↑fK + 1) ^ 2) -/ gcongr
    --> ⊢ rt m ^ 2 ≤ … + …
    have N : |rt m - EV gam fun d a b => (if (m d).natAbs ≤ fM then 1 else 0) * FB (gf 2 (a*u1+b)) (m d+fM).toNat| ≤ _ := EV_near2 (fun d => gs (upar 0) (kb*m d)) fun d a ha b hb => by
      --> d : Fin 3;  a : ℕ;  ha : a < u1;  b : ℕ;  hb : b < u1
      --> ⊢ |(if (m d).natAbs ≤ fM then 1 else 0) * FB (gf 2 (a * u1 + b)) (m d + ↑fM).toNat| ≤ fC2 a b * gs (upar 0) (kb * ↑(m d)) ∧ |Fo a b (kb * ↑(m d)) - (if (m d).natAbs ≤ fM then 1 else 0) * FB (gf 2 (a * u1 + b)) (m d + ↑fM).toNat| ≤ fe2 a b * gs (upar 0) (kb * ↑(m d))
      split_ifs with h
      --> h : (m d).natAbs ≤ fM
      --> ⊢ |1 * …| ≤ fC2 a b * gs (upar 0) (kb * ↑(m d)) ∧ |Fo a b (kb * ↑(m d)) - 1 * …| ≤ fe2 a b * gs (upar 0) (kb * ↑(m d))
      · simpa only [(tn h).1, fE, one_mul] using F_fb a ha b hb _ (tn h).2
      --> h : ¬(m d).natAbs ≤ fM
      --> ⊢ |0 * …| ≤ fC2 a b * gs (upar 0) (kb * ↑(m d)) ∧ |Fo a b (kb * ↑(m d)) - 0 * …| ≤ fe2 a b * gs (upar 0) (kb * ↑(m d))
      obtain ⟨x, y⟩ := F_ft a ha b hb
      --> x : 0 ≤ 1 / (4 * (pa a + pa b)) - upar 0
      --> y : 2 * Oa a b 0 * gs (1 / (4 * (pa a + pa b)) - upar 0) (kb * ↑fM) ≤ fe2 a b
      have := gs_pos (upar 0) (kb*m d); have := @Oa_nn _ a b 0; have := @rpi_nn _ a b
      --> this✝¹ : 0 < gs (upar 0) (kb * ↑(m d));  this✝ : 0 ≤ Oa a b 0;  this : 0 ≤ rpi a b
      simp only [zero_mul, abs_zero, sub_zero]; refine ⟨by unfold fC2; positivity, ?_⟩
      --> ⊢ |Fo a b (kb * ↑(m d))| ≤ fe2 a b * gs (upar 0) (kb * ↑(m d))
      grw [← y, ← gs_le (x := kb*fM) (y := kb*m d) x (by rw [mul_pow, mul_pow, ← sq_abs (m d:ℝ)]; gcongr; norm_cast; rw [Int.abs_eq_natAbs]; /-> ⊢ ↑fM ≤ ↑(m d).natAbs -/ omega)]
      --> ⊢ |Fo a b (kb * ↑(m d))| ≤ 2 * Oa a b 0 * gs (1 / (4 * (pa a + pa b)) - upar 0) (kb * ↑(m d)) * gs (upar 0) (kb * ↑(m d))
      rw [mul_assoc, ← gs_add, sub_add_cancel, mul_comm 2, mul_assoc]
      --> ⊢ |Fo a b (kb * ↑(m d))| ≤ Oa a b 0 * (2 * gs (1 / (4 * (pa a + pa b))) (kb * ↑(m d)))
      simp only [Fo, sum_mul, pqT, Nat.cast_ofNat, sub_self, mul_zero, mul_assoc]
      --> ⊢ |∑ x ∈ range (pn a), ∑ x_1 ∈ range (pn b), pq a b x x_1 0 * ((cos (kb * (↑(m d) * pxT a b x x_1 4)) + sin (kb * (↑(m d) * pxT a b x x_1 4))) * (rpi a b * …))| ≤ Oa a b 0 * (2 * gs (1 / (4 * (pa a + pa b))) (kb * ↑(m d)))
      refine Oa_bd fun i j => ?_
      --> i j : ℕ
      --> ⊢ |(cos (kb * (↑(m d) * pxT a b i j 4)) + sin (kb * (↑(m d) * pxT a b i j 4))) * …| ≤ rpi a b * …
      grw [abs_mul, ← cas, cas_le, abs_mul, gs_abs, abs_of_nonneg this]; /-> ⊢ 2 * (rpi a b * gs (1 / (4 * (pa a + pa b))) (kb * ↑(m d))) ≤ rpi a b * (2 * gs (1 / (4 * (pa a + pa b))) (kb * ↑(m d))) -/ linarith
    --> N : |rt m - EV gam fun d a b => (if (m d).natAbs ≤ fM then 1 else 0) * FB (gf 2 (a * u1 + b)) (m d + ↑fM).toNat| ≤ ferr * ∏ d, gs (upar 0) (kb * ↑(m d))
    rw [EV_mul, prod_boole] at N
    --> N : |rt m - (if ∀ i ∈ univ, (m i).natAbs ≤ fM then 1 else 0) * EV gam fun d a b => …| ≤ …
    have N := pow_le_pow_left₀ (abs_nonneg _) N 2
    --> N : … ^ 2 ≤ (ferr * ∏ d, gs (upar 0) (kb * ↑(m d))) ^ 2
    have Y (x y : ℝ) : x^2 ≤ (1+upar 3)*y^2 + (1+1/upar 3)*|x-y|^2 := by rw [sq_abs]; field_simp; /-> ⊢ x ^ 2 * upar 3 ≤ upar 3 * (1 + upar 3) * y ^ 2 + (upar 3 + 1) * (x - y) ^ 2 -/ nlinarith [sq_nonneg (upar 3*y-(x-y))]
    refine ((Y _ _).trans (add_le_add le_rfl (mul_le_mul_of_nonneg_left N (by positivity)))).trans_eq ?_
    --> ⊢ (1 + upar 3) * ((if ∀ i ∈ univ, (m i).natAbs ≤ fM then 1 else 0) * EV gam fun d a b => FB (gf 2 (a * u1 + b)) (m d + ↑fM).toNat) ^ 2 + (1 + 1 / upar 3) * (ferr * ∏ d, gs (upar 0) (kb * ↑(m d))) ^ 2 = …
    simp only [gs_add, prod_mul_distrib, mem_univ, true_imp_iff, hi, er]; /-> ⊢ (1 + upar 3) * ((if ∀ (i : Fin 3), (m i).natAbs ≤ fM then 1 else 0) * …) ^ 2 + … = ((1 + upar 3) * if ∀ (i : Fin 3), (m i).natAbs ≤ fM then (EV gam fun d a b => FB (gf 2 (a * u1 + b)) (m d + ↑fM).toNat) ^ 2 else 0) + (1 + 1 / upar 3) * ferr ^ 2 * ((∏ d, gs (upar 0) (kb * ↑(m d))) * ∏ d, gs (upar 0) (kb * ↑(m d))) -/ split_ifs <;> ring
  --> ⊢ ∑ I ∈ cube (2 * fK + 1), lo I + winf * ((1 + upar 3) * ∑ I ∈ cube (2 * fM + 1), hi I ^ 2 + (1 + 1 / upar 3) * er ^ 2 * Th (upar 0 + upar 0) kb 0 ^ 3) ≤ Eee
  have A : ∑ M ∈ cube (2*fM+1), hi M^2 ≤ ∑ I ∈ cube (uK xN), 1.0001 * FT xN I ^2 := by
    refine le_of_eq_of_le ?_ (tschur (fun i _ j _ => by sum_perm) F_fv _)
    --> ⊢ ∑ M ∈ cube (2 * fM + 1), hi M ^ 2 = qf (cube (uK xN)) (fun I J => ∏ d, ∑ m ∈ range (2 * fM + 1), fv (I d) m * fv (J d) m) (FT xN)
    simp only [prod_pw, qf_sum, prod_mul_distrib, qf_one, hi, FB, EV_sum, EV_mul, ft]
  have B : Th (upar 0+upar 0) kb 0 ≤ _ := sub_le_iff_le_add'.1 (abs_le.1 (Th_aux (x := 0) (D := kb*5001) 5000 (add_pos p0 p0) k0 (by positivity) (by norm_num)).2).2
  --> B : Th (upar 0 + upar 0) kb 0 ≤ th (upar 0 + upar 0) kb 0 5000 + te (upar 0 + upar 0) kb (kb * 5001)
  have := @Th_nn (upar 0+upar 0) kb 0
  --> this : 0 ≤ Th (upar 0 + upar 0) kb 0
  grw [A, B]; rw [Eee, tot_eq, mul_add winf, ← add_assoc]; apply le_of_eq; congr 1
  swap; /-> ⊢ winf * ((1 + 1 / upar 3) * er ^ 2 * (th (upar 0 + upar 0) kb 0 5000 + te (upar 0 + upar 0) kb (kb * 5001)) ^ 3) = winf * (1 + 1 / upar 3) * ferr ^ 2 * (th (upar 0 + upar 0) kb 0 5000 + te (upar 0 + upar 0) kb (kb * 5001)) ^ 3 -/ ring
  --> ⊢ ∑ I ∈ cube (2 * fK + 1), lo I + winf * ((1 + upar 3) * ∑ I ∈ cube (uK xN), 1.0001 * FT xN I ^ 2) = ∑ I ∈ cube (uK xN), fin xN (I 0) (I 1) (I 2) (FT xN I)
  simp only [fin, lt_irrefl, if_false, sum_add_distrib]; congr 1
  swap; /-> ⊢ … = ∑ x ∈ cube (uK xN), winf * (1 + upar 3) * 1.0001 * FT xN x ^ 2 -/ sring
  --> ⊢ ∑ I ∈ cube (2 * fK + 1), lo I = ∑ x ∈ cube (uK xN), if max (x 0) (max (x 1) (x 2)) ≤ 2 * fK then max (vk ((↑(x 0) - ↑fK) ^ 2 + (↑(x 1) - ↑fK) ^ 2 + (↑(x 2) - ↑fK) ^ 2) - winf) 0 * (|FT xN x| + gabs * 3e-9) ^ 2 else 0
  rw [← sum_filter]; refine sum_congr ?_ fun _ _ => by simp only [lo, Fin.sum_univ_three]
  --> ⊢ cube (2 * fK + 1) = {a ∈ cube (uK xN) | max (a 0) (max (a 1) (a 2)) ≤ 2 * fK}
  ext I; simp only [mem_filter, mem_cube, all3]; /-> I : Fin 3 → ℕ  ⊢ I 0 < 2 * fK + 1 ∧ I 1 < 2 * fK + 1 ∧ I 2 < 2 * fK + 1 ↔ (I 0 < uK xN ∧ I 1 < uK xN ∧ I 2 < uK xN) ∧ max (I 0) (max (I 1) (I 2)) ≤ 2 * fK -/ omega
lemma HI.lin {X : Type} [MeasurableSpace X] {μ : Measure X} {f a} (h : HI μ f a) (k : ∀ x, 0 ≤ f x) : ENNReal.ofReal a = ∫⁻ x, .ofReal (f x) ∂μ :=
  h.e ▸ ofReal_integral_eq_lintegral_ofReal h.i (.of_forall k)
lemma ee_SR (n) : ee (av n SR) ≤ Eee := by
  rw [← ENNReal.ofReal_le_ofReal_iff (by simpa using four_sum ∅)]
  --> ⊢ ENNReal.ofReal (ee (av n SR)) ≤ ENNReal.ofReal Eee
  let F (x : V × V) (t : ℝ) := 2/√π * (KK n (t^2) (x.1-x.2) * rho2 x)
  have N (x t) : 0 ≤ F x t := mul_nonneg (by positivity) (mul_nonneg (KK_nn _ _ _) (rho2_nn _))
  have N' (m t) : 0 ≤ rt m^2 * (2/√π * fw m t) := by have := fw_nn m t; /-> this : 0 ≤ fw m t -/ positivity
  have A : ∀ᵐ x : V × V, HI (volume.restrict (.Ioi 0.1)) (F x) (av n SR (x.1-x.2) * rho2 x) := by
    filter_upwards [ae_all_iff.2 fun R => ae_all_iff.2 fun T => ae_ne2 (lat R-lat T)] with x h
    --> x : V × V;  h : ∀ (i i_1 : Fin 3 → ℕ), x.1 - x.2 + (lat i - lat i_1) ≠ 0
    refine ((hi_av (f := fun t z => 2/√π * gs (t^2) (rr z)) n fun R T => ?_).cm (rho2 x)).to (fun t => ?_) (mul_comm _ _)
    --> R T : Fin 3 → ℕ
    --> ⊢ HI (volume.restrict (Set.Ioi 0.1)) (fun x_1 => 2 / √π * gs (x_1 ^ 2) (rr (x.1 - x.2 + (lat R - lat T)))) (SR (x.1 - x.2 + (lat R - lat T)))
    · rw [SR_eq (h R T)]; /-> ⊢ HI (volume.restrict (Set.Ioi 0.1)) … (ec 0.1 (rr (x.1 - x.2 + (lat R - lat T)))) -/ exact hi_ec _ (rr_pos (h R T))
    --> t : ℝ  ⊢ rho2 x * av n (fun z => 2 / √π * gs (t ^ 2) (rr z)) (x.1 - x.2) = F x t
    · simp only [av_mul, F, KK]; /-> ⊢ rho2 x * (2 / √π * av n (fun z => gs (t ^ 2) (rr z)) (x.1 - x.2)) = 2 / √π * (av n (fun z => gs (t ^ 2) (rr z)) (x.1 - x.2) * rho2 x) -/ ring
  calc _ = ∫⁻ x, ∫⁻ t in .Ioi 0.1, .ofReal (F x t) := (ofReal_integral_eq_lintegral_ofReal (SR_ee n).i (A.mono fun x h => h.nn (N x))).trans (lintegral_congr_ae (A.mono fun x h => h.lin (N x)))
    _ = ∫⁻ t in .Ioi 0.1, ∫⁻ x, .ofReal (F x t) := lintegral_lintegral_swap (Measurable.aemeasurable (.ennreal_ofReal (Continuous.measurable (by unfold F KK av rho2; /-> ⊢ Continuous fun x => 2 / √π * ((1 / ↑n ^ 3 * ∑ R ∈ cube n, ∑ T ∈ cube n, (fun z => gs (x.2 ^ 2) (rr z)) (x.1.1 - x.1.2 + (lat R - lat T))) * (rho x.1.1 * rho x.1.2)) -/ fun_prop))))
    _ ≤ ∫⁻ t in .Ioi 0.1, ∑' m, .ofReal (rt m^2 * (2/√π * fw m t)) := setLIntegral_mono' measurableSet_Ioi fun t h => by
      --> t : ℝ;  h : t ∈ Set.Ioi 0.1
      --> ⊢ ∫⁻ (x : V × V), ENNReal.ofReal (F x t) ≤ ∑' (m : Z3), ENNReal.ofReal (rt m ^ 2 * (2 / √π * fw m t))
      obtain ⟨S, a, b⟩ := ee_KK (t := t) (lt_trans (by norm_num) h) n
      --> S : ℝ;  a : HasSum (fun m => fw m t * rt m ^ 2) S;  b : ee (KK n (t ^ 2)) ≤ S
      have a : HasSum (fun m => rt m^2 * (2/√π * fw m t)) _ := (a.mul_left (2/√π)).congr_fun fun m => by ring
      --> a : HasSum (fun m => rt m ^ 2 * (2 / √π * fw m t)) (2 / √π * S)
      rw [← ENNReal.ofReal_tsum_of_nonneg (N' · t) a.summable, a.tsum_eq]; grw [← b]
      --> ⊢ ∫⁻ (x : V × V), ENNReal.ofReal (F x t) ≤ ENNReal.ofReal (2 / √π * ee (KK n (t ^ 2)))
      exact (((hi_ee ((bm_gs (sq_nonneg t)).av n)).cm _).lin (N · t)).ge
    _ ≤ ∑' m : Z3, .ofReal (vk (∑ d, (m d:ℝ)^2) * rt m^2) := by
      rw [lintegral_tsum fun m => Measurable.aemeasurable (by unfold fw gs; /-> m : Z3  ⊢ Measurable fun t => ENNReal.ofReal (rt m ^ 2 * (2 / √π * ((√(π / t ^ 2) / 5.84) ^ 3 * ∏ d, rexp (-(1 / (4 * t ^ 2)) * (kb * ↑(m d)) ^ 2)))) -/ fun_prop)]
      --> ⊢ ∑' (i : Z3), ∫⁻ (a : ℝ) in Set.Ioi 0.1, ENNReal.ofReal (rt i ^ 2 * (2 / √π * fw i a)) ≤ …
      refine ENNReal.tsum_le_tsum fun m => ?_
      --> m : Z3  ⊢ ∫⁻ (a : ℝ) in Set.Ioi 0.1, ENNReal.ofReal (rt m ^ 2 * (2 / √π * fw m a)) ≤ …
      obtain ⟨c, a, b⟩ := hi_fw m
      --> c : ℝ;  a : HI (volume.restrict (Set.Ioi 0.1)) (fun t => 2 / √π * fw m t) c
      --> b : c ≤ vk (∑ d, ↑(m d) ^ 2)
      grw [← (a.cm _).lin (N' m), b, mul_comm]
    _ ≤ _ := ENNReal.summable.tsum_le_of_sum_le fun T => by
      --> T : Finset Z3  ⊢ ∑ i ∈ T, ENNReal.ofReal (vk (∑ d, ↑(i d) ^ 2) * rt i ^ 2) ≤ ENNReal.ofReal Eee
      grw [← ENNReal.ofReal_sum_of_nonneg fun m _ => mul_nonneg (vk_nn (by positivity)) (sq_nonneg _), four_sum]

def Dk (k : V → ℝ) (x : V × V) := 2 * k (x.1-x.2) - 2/19 * ∑ t ∈ cube 2, Zc t * k (x.1-st t) + 1/722 * nn k
lemma hi_Hf {k} (h : BM k) : HI volume (fun x => Dk k x * rho2 x) (Hf k) := by
  refine ((((hi_ee h).cm 2).sub (((HI.sum (cube 2) fun t _ => (hI (int_en h (st t))).cm (Zc t)).prod rho_one).cm (2/19))).add (hi_rho2.cm (nn k/722))).to (fun x => ?_) (by rw [Hf, en]; /-> ⊢ 2 * ee k - 2 / 19 * ((∑ i ∈ cube 2, Zc i * ∫ (x : V), k (x - st i) * rho x) * 19) + nn k / 722 * (19 * 19) = (2 * ee k - 2 * ∑ t ∈ cube 2, Zc t * ∫ (x : V), k (x - st t) * rho x) + nn k / 2 -/ ring)
  --> x : V × V
  --> ⊢ 2 * (k (x.1 - x.2) * rho2 x) - 2 / 19 * ((∑ i ∈ cube 2, Zc i * (k (x.1 - st i) * rho x.1)) * rho x.2) + nn k / 722 * rho2 x = Dk k x * rho2 x
  simp only [Dk, rho2, ← mul_assoc, ← sum_mul]; /-> ⊢ 2 * k (x.1 - x.2) * rho x.1 * rho x.2 - (2 / 19 * ∑ i ∈ cube 2, Zc i * k (x.1 - st i)) * rho x.1 * rho x.2 + nn k / 722 * rho x.1 * rho x.2 = (2 * k (x.1 - x.2) - 2 / 19 * ∑ t ∈ cube 2, Zc t * k (x.1 - st t) + 1 / 722 * nn k) * rho x.1 * rho x.2 -/ ring
lemma Hf_int {X : Type} [MeasurableSpace X] {μ : Measure X} [SFinite μ] {F : X → V → ℝ} {w k} (hw : Integrable w μ) (b : BM fun p : X × V => F p.1 p.2) (hk : BM k)
    (h : ∀ z, HI μ (fun u => w u * F u z) (k z)) : HI μ (fun u => w u * Hf (F u)) (Hf k) := by
  have B (f : V × V → V) (m : Measurable f) : BM fun p : X × V × V => F p.1 (f p.2) := b.comp (g := fun p : X × V × V => (p.1, f p.2)) (by fun_prop)
  have C : BM fun p : X × V × V => Dk (F p.1) p.2 := (((B (fun x => x.1-x.2) (by fun_prop)).cm _).sub (.cm (.sum fun t _ => (B (fun x => x.1-st t) (by fun_prop)).cm _) _)).add (.cm (.sum fun _ _ => .sum fun _ _ => (B _ measurable_const).cm _) _)
  have I := C.imul (hw.mul_prod hi_rho2.i)
  --> I : Integrable (fun x => Dk (F x.1) x.2 * (w x.1 * rho2 x.2)) (μ.prod volume)
  refine (hI I.integral_prod_left).to (fun u => ((hi_Hf (k := F u) (b.comp measurable_prodMk_left)).cm (w u)).ev fun x => by ring) ((integral_integral_swap I).trans ((hi_Hf hk).ev fun x => ?_))
  --> x : V × V
  --> ⊢ ∫ (x_1 : X), Dk (F (x_1, x).1) (x_1, x).2 * (w (x_1, x).1 * rho2 (x_1, x).2) ∂μ = Dk k x * rho2 x
  rw [mul_comm]
  --> ⊢ ∫ (x_1 : X), Dk (F (x_1, x).1) (x_1, x).2 * (w (x_1, x).1 * rho2 (x_1, x).2) ∂μ = rho2 x * Dk k x
  refine (HI.cm (a := Dk k x) ((((h _).cm _).sub (.cm (.sum _ fun t _ => (h _).cm _) _)).add (.cm (.sum _ fun _ _ => .sum _ fun _ _ => (h _).cm _) _)) _).ev fun u => ?_
  --> u : X
  --> ⊢ Dk (F (u, x).1) (u, x).2 * (w (u, x).1 * rho2 (u, x).2) = rho2 x * (2 * (w u * F u (x.1 - x.2)) - 2 / 19 * ∑ i ∈ cube 2, Zc i * (w u * F u (x.1 - st i)) + 1 / 722 * ∑ i ∈ cube 2, ∑ i_1 ∈ cube 2, Zc i * Zc i_1 * (w u * F u (st i - st i_1)))
  simp only [mul_left_comm _ (w u), ← mul_sum, Dk, nn]; /-> ⊢ w u * ((2 * F u (x.1 - x.2) - 2 / 19 * ∑ x_1 ∈ cube 2, Zc x_1 * F u (x.1 - st x_1) + 1 / 722 * ∑ x ∈ cube 2, ∑ x_1 ∈ cube 2, Zc x * Zc x_1 * F u (st x - st x_1)) * rho2 x) = rho2 x * (w u * (2 * F u (x.1 - x.2)) - w u * (2 / 19 * ∑ i ∈ cube 2, Zc i * F u (x.1 - st i)) + w u * (1 / 722 * ∑ i ∈ cube 2, ∑ i_1 ∈ cube 2, Zc i * Zc i_1 * F u (st i - st i_1))) -/ ring
lemma Dk_near {k : V → ℝ} {c e} (h : ∀ z, |k z - c| ≤ e) (x) : |Dk k x| ≤ 8*e := by
  have A {f : _ → ℝ} {c e} (h : ∀ t, |f t - c| ≤ e) : |∑ t ∈ cube 2, Zc t * f t - 38*c| ≤ 38*e := by
    simpa only [← sum_mul, abs_of_nonneg (Zc_nn _), Zc_sum] using sum_near' (s := cube 2) (c := Zc) fun t _ => h t
  have a := abs_le.1 (A fun t => h (x.1-st t))
  --> a : -(38 * e) ≤ ∑ t ∈ cube 2, Zc t * k (x.1 - st t) - 38 * c ∧ ∑ t ∈ cube 2, Zc t * k (x.1 - st t) - 38 * c ≤ 38 * e
  have b := abs_le.1 (A fun s => A fun t => h (st s-st t))
  --> b : -(38 * (38 * e)) ≤ ∑ t ∈ cube 2, Zc t * ∑ t_1 ∈ cube 2, Zc t_1 * k (st t - st t_1) - 38 * (38 * c) ∧ ∑ t ∈ cube 2, Zc t * ∑ t_1 ∈ cube 2, Zc t_1 * k (st t - st t_1) - 38 * (38 * c) ≤ 38 * (38 * e)
  have c := abs_le.1 (h (x.1-x.2))
  --> h : ∀ (z : V), |k z - c✝| ≤ e
  --> a : -(38 * e) ≤ ∑ t ∈ cube 2, Zc t * k (x.1 - st t) - 38 * c✝ ∧ ∑ t ∈ cube 2, Zc t * k (x.1 - st t) - 38 * c✝ ≤ 38 * e
  --> b : -(38 * (38 * e)) ≤ … - 38 * (38 * c✝) ∧ … - 38 * (38 * c✝) ≤ 38 * (38 * e)
  --> c : -e ≤ k (x.1 - x.2) - c✝ ∧ k (x.1 - x.2) - c✝ ≤ e
  simp only [Dk, nn, mul_assoc, ← mul_sum, abs_le]; /-> ⊢ -(8 * e) ≤ 2 * k (x.1 - x.2) - 2 / 19 * ∑ t ∈ cube 2, Zc t * k (x.1 - st t) + 1 / 722 * ∑ x ∈ cube 2, Zc x * ∑ i ∈ cube 2, Zc i * k (st x - st i) ∧ 2 * k (x.1 - x.2) - 2 / 19 * ∑ t ∈ cube 2, Zc t * k (x.1 - st t) + 1 / 722 * ∑ x ∈ cube 2, Zc x * ∑ i ∈ cube 2, Zc i * k (st x - st i) ≤ 8 * e -/ constructor <;> linarith
def dot (k x : V) := ∑ d, k d * x d
lemma dot_add (k x y) : dot k (x+y) = dot k x + dot k y := by simp [dot, mul_add, sum_add_distrib]
lemma dot_sub (k x y) : dot k (x-y) = dot k x - dot k y := by simp [dot, mul_sub]
def Ln (f : V → ℝ) := 2 * (∫ x, f x * rho x) - ∑ t ∈ cube 2, Zc t * f (st t)
lemma bm_cos : BM cos := ⟨by fun_prop, 1, abs_cos_le_one⟩
lemma bm_sin : BM sin := ⟨by fun_prop, 1, abs_sin_le_one⟩
lemma BM.dot {f} (h : BM f) (k) : BM fun x => f (dot k x) := h.comp (by unfold Z.dot; /-> ⊢ Measurable fun x => ∑ d, k d * x d -/ fun_prop)
lemma Hf_cos (k) : Hf (fun z => cos (dot k z)) = (Ln (fun z => cos (dot k z))^2 + Ln (fun z => sin (dot k z))^2)/2 := by
  have c := hI ((bm_cos.dot k).imul rho_b.i); have s := hI ((bm_sin.dot k).imul rho_b.i)
  --> c : HI volume (fun x => cos (dot k x) * rho x) (∫ (x : V), cos (dot k x) * rho x ∂volume)
  --> s : HI volume (fun x => sin (dot k x) * rho x) (∫ (x : V), sin (dot k x) * rho x ∂volume)
  have A : ee (fun z => cos (dot k z)) = _ := ((c.prod c).add (s.prod s)).ev fun x => by simp only [dot_sub, cos_sub]; /-> x : V × V  ⊢ (cos (dot k x.1) * cos (dot k x.2) + sin (dot k x.1) * sin (dot k x.2)) * (rho x.1 * rho x.2) = cos (dot k x.1) * rho x.1 * (cos (dot k x.2) * rho x.2) + sin (dot k x.1) * rho x.1 * (sin (dot k x.2) * rho x.2) -/ ring
  --> A : (ee fun z => cos (dot k z)) = (∫ (x : V), cos (dot k x) * rho x ∂volume) * ∫ (x : V), cos (dot k x) * rho x ∂volume + (∫ (x : V), sin (dot k x) * rho x ∂volume) * ∫ (x : V), sin (dot k x) * rho x ∂volume
  have B (y) : ∫ x, cos (dot k (x-y)) * rho x = _ := ((c.cm (cos (dot k y))).add (s.cm (sin (dot k y)))).ev fun x => by simp only [dot_sub, cos_sub]; /-> y x : V  ⊢ (cos (dot k x) * cos (dot k y) + sin (dot k x) * sin (dot k y)) * rho x = cos (dot k y) * (cos (dot k x) * rho x) + sin (dot k y) * (sin (dot k x) * rho x) -/ ring
  --> B : ∀ (y : V), ∫ (x : V), cos (dot k (x - y)) * rho x = cos (dot k y) * ∫ (x : V), cos (dot k x) * rho x ∂volume + sin (dot k y) * ∫ (x : V), sin (dot k x) * rho x ∂volume
  have C : nn (fun z => cos (dot k z)) = (∑ t ∈ cube 2, Zc t * cos (dot k (st t)))^2 + (∑ t ∈ cube 2, Zc t * sin (dot k (st t)))^2 := by
    simp only [nn, dot_sub, cos_sub, mul_add, sum_add_distrib]; /-> ⊢ ∑ x ∈ cube 2, ∑ x_1 ∈ cube 2, Zc x * Zc x_1 * (cos (dot k (st x)) * cos (dot k (st x_1))) + ∑ x ∈ cube 2, ∑ x_1 ∈ cube 2, Zc x * Zc x_1 * (sin (dot k (st x)) * sin (dot k (st x_1))) = … -/ congr 1 <;> sring
  simp only [Hf, A, en, B, C, Ln, mul_add, sum_add_distrib, ← mul_assoc, ← sum_mul]; ring
lemma Hf_cos_le : ∃ C, 0 ≤ C ∧ ∀ k, |Hf fun z => cos (dot k z)| ≤ C * rr k^4 := by
  let C := 2*(∫ x, rr x^2 * rho x) + ∑ t ∈ cube 2, |Zc t| * rr (st t)^2
  have A {f} (b : BM f) (p q : ℝ) (h : ∀ u, |f u - (p+q*u)| ≤ u^2) (k) : Ln (fun z => f (dot k z))^2 ≤ (C*rr k^2)^2 := by
    have h (x) : |f (dot k x) - (p+q*dot k x)| ≤ rr k^2 * rr x^2 := by grw [h, rr_sq, rr_sq]; /-> ⊢ dot k x ^ 2 ≤ (∑ d, k d ^ 2) * ∑ d, x d ^ 2 -/ exact sum_mul_sq_le_sq_mul_sq _ _ _
    have I := (hI ((b.dot k).imul rho_b.i)).sub ((rho_one.cm p).add ((HI.sum univ fun d _ => (rho_dip d).cm (k d)).cm q))
    --> I : HI volume (fun x => f (dot k x) * rho x - (p * rho x + q * ∑ i, k i * (x i * rho x))) (∫ (x : V), f (dot k x) * rho x ∂volume - (p * 19 + q * ∑ i, k i * (19 * 1.46)))
    have a := norm_integral_le_of_norm_le (f := fun x => (f (dot k x) - (p+q*dot k x)) * rho x) (rho_r2.const_mul (rr k^2)) (.of_forall fun x => by grw [norm_mul, norm_eq_abs, h, norm_of_nonneg (rho_nn x), mul_assoc])
    --> a : ‖∫ (x : V), (f (dot k x) - (p + q * dot k x)) * rho x‖ ≤ ∫ (x : V), rr k ^ 2 * (rr x ^ 2 * rho x)
    rw [I.ev fun x => by simp only [dot, Fin.sum_univ_three]; ring, integral_const_mul, norm_eq_abs, abs_le] at a
    --> a : -(rr k ^ 2 * ∫ (a : V), rr a ^ 2 * rho a) ≤ ∫ (x : V), f (dot k x) * rho x ∂volume - (p * 19 + q * ∑ i, k i * (19 * 1.46)) ∧ ∫ (x : V), f (dot k x) * rho x ∂volume - (p * 19 + q * ∑ i, k i * (19 * 1.46)) ≤ rr k ^ 2 * ∫ (a : V), rr a ^ 2 * rho a
    have b := abs_le.1 (sum_near (s := cube 2) (c := Zc) fun t _ => h (st t))
    --> b : -∑ i ∈ cube 2, |Zc i| * (rr k ^ 2 * rr (st i) ^ 2) ≤ ∑ i ∈ cube 2, Zc i * f (dot k (st i)) - ∑ i ∈ cube 2, Zc i * (p + q * dot k (st i)) ∧ ∑ i ∈ cube 2, Zc i * f (dot k (st i)) - ∑ i ∈ cube 2, Zc i * (p + q * dot k (st i)) ≤ ∑ i ∈ cube 2, |Zc i| * (rr k ^ 2 * rr (st i) ^ 2)
    have c : ∑ t ∈ cube 2, Zc t * (p+q*dot k (st t)) = 2*(p*19+q*∑ d, k d*(19*1.46)) := by simp [sum_pw3, sum_range_succ, Zc, dot, st, Fin.sum_univ_three]; /-> ⊢ 16 * p + (p + q * (k 2 * 2.92)) + (p + q * (k 1 * 2.92) + (p + q * (k 1 * 2.92 + k 2 * 2.92))) + (p + q * (k 0 * 2.92) + (p + q * (k 0 * 2.92 + k 2 * 2.92)) + (p + q * (k 0 * 2.92 + k 1 * 2.92) + 16 * (p + q * (k 0 * 2.92 + k 1 * 2.92 + k 2 * 2.92)))) = 2 * (p * 19 + q * (k 0 * (19 * 1.46) + k 1 * (19 * 1.46) + k 2 * (19 * 1.46))) -/ ring
    simp only [c, mul_left_comm |Zc _|, ← mul_sum] at b
    --> b : -(rr k ^ 2 * ∑ i ∈ cube 2, |Zc i| * rr (st i) ^ 2) ≤ … - 2 * (p * 19 + q * ∑ d, k d * (19 * 1.46)) ∧ … - 2 * (p * 19 + q * ∑ d, k d * (19 * 1.46)) ≤ rr k ^ 2 * ∑ i ∈ cube 2, |Zc i| * rr (st i) ^ 2
    apply sq_le_sq' <;> simp only [Ln, C] <;> linarith
  refine ⟨C^2, sq_nonneg _, fun k => ?_⟩
  --> k : V  ⊢ |Hf fun z => cos (dot k z)| ≤ C ^ 2 * rr k ^ 4
  rw [Hf_cos, abs_of_nonneg (by positivity)]
  --> ⊢ ((Ln fun z => cos (dot k z)) ^ 2 + (Ln fun z => sin (dot k z)) ^ 2) / 2 ≤ C ^ 2 * rr k ^ 4
  have a := A bm_cos 1 0 (fun u => by rw [abs_le]; constructor <;> linarith [cos_le_one u, one_sub_sq_div_two_le_cos (x := u), sq_nonneg u]) k
  --> a : (Ln fun z => cos (dot k z)) ^ 2 ≤ (C * rr k ^ 2) ^ 2
  have b := A bm_sin 0 1 (fun u => by
    --> u : ℝ  ⊢ |sin u - (0 + 1 * u)| ≤ u ^ 2
    have := intervalIntegral.norm_integral_le_of_norm_le_const (a := 0) (b := u) (f := fun x => cos x - cos 0) (C := |u|) fun x h =>
      (abs_cos_sub_cos_le x 0).trans (by simpa using Set.abs_sub_left_of_mem_uIcc (Set.uIoc_subset_uIcc h))
    --> this : ‖∫ (x : ℝ) in 0..u, cos x - cos 0‖ ≤ |u| * |u - 0|
    simpa [sq] using this) k
  --> b : (Ln fun z => sin (dot k z)) ^ 2 ≤ (C * rr k ^ 2) ^ 2
  linarith
def Fej (n k) := av n (fun z => cos (dot k z)) 0
lemma Fej_nn (n k) : 0 ≤ Fej n k := by
  simp only [Fej, av, zero_add, dot_sub, cos_sub, sum_add_distrib, ← sum_mul_sum, ← sq]; /-> ⊢ 0 ≤ 1 / ↑n ^ 3 * ((∑ i ∈ cube n, cos (dot k (lat i))) ^ 2 + (∑ i ∈ cube n, sin (dot k (lat i))) ^ 2) -/ positivity
lemma av_cos (n k z) : av n (fun z => cos (dot k z)) z = Fej n k * cos (dot k z) := by
  simp only [Fej, av, zero_add, dot_add, dot_sub, cos_add, sin_sub, sum_sub_distrib, ← mul_sum, ← sum_mul]; /-> ⊢ 1 / ↑n ^ 3 * (cos (dot k z) * ∑ i ∈ cube n, ∑ i_1 ∈ cube n, cos (dot k (lat i) - dot k (lat i_1)) - sin (dot k z) * ((∑ i ∈ cube n, sin (dot k (lat i))) * ∑ i ∈ cube n, cos (dot k (lat i)) - (∑ i ∈ cube n, cos (dot k (lat i))) * ∑ i ∈ cube n, sin (dot k (lat i)))) = (1 / ↑n ^ 3 * ∑ x ∈ cube n, ∑ x_1 ∈ cube n, cos (dot k (lat x) - dot k (lat x_1))) * cos (dot k z) -/ ring
lemma hi_Fej {a : ℝ} (h : 0 < a) (n z) (t : ℝ) : HI volume (fun u => gs a (rr u) * Fej n ((2*t) • u) * cos (dot ((2*t) • u) z)) (√(π/a)^3 * KK n (t^2/a) z) := by
  simp only [mul_assoc, ← av_cos, KK, ← av_mul]
  --> ⊢ HI volume (fun u => av n (fun z => gs a (rr u) * cos (dot ((2 * t) • u) z)) z) (av n (fun z => √(π / a) ^ 3 * gs (t ^ 2 / a) (rr z)) z)
  refine hi_av n fun R T => ?_
  --> R T : Fin 3 → ℕ
  --> ⊢ HI volume (fun x => gs a (rr x) * cos (dot ((2 * t) • x) (z + (lat R - lat T)))) (√(π / a) ^ 3 * gs (t ^ 2 / a) (rr (z + (lat R - lat T))))
  generalize z+(lat R-lat T) = z
  --> ⊢ HI volume (fun x => gs a (rr x) * cos (dot ((2 * t) • x) z)) (√(π / a) ^ 3 * gs (t ^ 2 / a) (rr z))
  have A (p : V) := HI.pi fun d => hi_cos h 0 (2*t*z d) (p d)
  --> A : ∀ (p : V), HI (Measure.pi fun d => volume) (fun x => ∏ i, gs a (x i - 0) * cos (2 * t * z i * x i + p i)) (∏ i, √(π / a) * gs (1 / (4 * a)) (2 * t * z i) * cos (2 * t * z i * 0 + p i))
  refine ((((A 0).sub (A ![0,π/2,π/2])).sub (A ![π/2,0,π/2])).sub (A ![π/2,π/2,0])).to (fun u => ?_) ?_
  --> u : Fin 3 → ℝ
  --> ⊢ ∏ i, gs a (u i - 0) * cos (2 * t * z i * u i + 0 i) - ∏ i, gs a (u i - 0) * cos (2 * t * z i * u i + ![0, π / 2, π / 2] i) - ∏ i, gs a (u i - 0) * cos (2 * t * z i * u i + ![π / 2, 0, π / 2] i) - ∏ i, gs a (u i - 0) * cos (2 * t * z i * u i + ![π / 2, π / 2, 0] i) = gs a (rr u) * cos (dot ((2 * t) • u) z)
  · simp [gs_rr, Fin.prod_univ_three, dot, Fin.sum_univ_three, cos_add, sin_add]; ring_nf
  --> ⊢ ∏ i, √(π / a) * gs (1 / (4 * a)) (2 * t * z i) * cos (2 * t * z i * 0 + 0 i) - ∏ i, √(π / a) * gs (1 / (4 * a)) (2 * t * z i) * cos (2 * t * z i * 0 + ![0, π / 2, π / 2] i) - ∏ i, √(π / a) * gs (1 / (4 * a)) (2 * t * z i) * cos (2 * t * z i * 0 + ![π / 2, 0, π / 2] i) - ∏ i, √(π / a) * gs (1 / (4 * a)) (2 * t * z i) * cos (2 * t * z i * 0 + ![π / 2, π / 2, 0] i) = √(π / a) ^ 3 * gs (t ^ 2 / a) (rr z)
  · simp [gs_rr, Fin.prod_univ_three]; unfold gs; /-> ⊢ √(π / a) * rexp (-(a⁻¹ * 4⁻¹) * (2 * t * z 0) ^ 2) * (√(π / a) * rexp (-(a⁻¹ * 4⁻¹) * (2 * t * z 1) ^ 2)) * (√(π / a) * rexp (-(a⁻¹ * 4⁻¹) * (2 * t * z 2) ^ 2)) = √(π / a) ^ 3 * (rexp (-(t ^ 2 / a) * z 0 ^ 2) * rexp (-(t ^ 2 / a) * z 1 ^ 2) * rexp (-(t ^ 2 / a) * z 2 ^ 2)) -/ ring_nf
lemma bm_KK (h : 0 ≤ t) (n) : BM (KK n t) := (bm_gs h).av n
lemma Th_near (h : 0 < t) (k : t ≤ 0.1) (x) : |Th (t^2) 5.84 x - √π/t/5.84| ≤ 2.5e-8*t^2 := by
  have a := Th_flat (pow_pos h 2) p584 x
  --> a : |Th (t ^ 2) 5.84 x - √(π / t ^ 2) / 5.84| ≤ √(π / t ^ 2) / 5.84 * (Th (1 / (4 * t ^ 2)) (2 * π / 5.84) 0 - 1)
  rw [sqrt_div pi_nonneg, sqrt_sq h.le] at a
  --> a : |Th (t ^ 2) 5.84 x - √π / t / 5.84| ≤ √π / t / 5.84 * (Th (1 / (4 * t ^ 2)) (2 * π / 5.84) 0 - 1)
  have b : √π ≤ 2 := sqrt_le_iff.2 ⟨by simp, by linarith [pi_le_four]⟩
  have c := Th0 (a := 1/(4*t^2)) (l := 2*π/5.84) (y := 0.289/t^2) (by positivity) (by positivity) (by field_simp; nlinarith [pi_gt_d2]) (by field_simp; /-> ⊢ t ^ 2 ≤ 0.289 -/ nlinarith)
  --> c : Th (1 / (4 * t ^ 2)) (2 * π / 5.84) 0 ≤ 1 + 3 / rexp (0.289 / t ^ 2)
  have d := pow_div_factorial_le_exp (0.289/t^2) (by positivity) 25
  --> d : (0.289 / t ^ 2) ^ 25 / ↑(Nat.factorial 25) ≤ rexp (0.289 / t ^ 2)
  grw [a, c, add_sub_cancel_left, ← d, b]; field_simp; grw [k]; /-> ⊢ 2 * 0.1 ^ 47 * 3 * ↑(Nat.factorial 25) ≤ 5.84 * 0.289 ^ 25 * 25e-9 -/ norm_num [Nat.factorial]
lemma Th_inv (h : 0 < t) (k : t ≤ 0.1) (x) : Th (t^2) 5.84 x ≤ 1/t := by
  have b : √π ≤ 2 := sqrt_le_iff.2 ⟨by simp, by linarith [pi_le_four]⟩
  grw [sub_le_iff_le_add.1 (abs_le.1 (Th_near h k x)).2, b]; field_simp; grw [k]; /-> ⊢ 25e-9 * 0.1 ^ 3 * 5.84 + 2 ≤ 5.84 -/ norm_num
lemma Hf_dom : ∃ C, ∀ n, ∀ t ∈ Set.Ioc (0:ℝ) 0.1, |Hf (KK n (t^2))| ≤ C := by
  obtain ⟨C, c0, hC⟩ := Hf_cos_le
  --> C : ℝ;  c0 : 0 ≤ C;  hC : ∀ (k : V), |Hf fun z => cos (dot k z)| ≤ C * rr k ^ 4
  refine ⟨128*C*(√(π/(1/2))^3*0.1)/√(π/1)^3, fun n t ⟨h, k⟩ => ?_⟩
  --> n : ℕ;  t : ℝ;  x✝ : t ∈ Set.Ioc 0 0.1;  h : 0 < t;  k : t ≤ 0.1
  --> ⊢ |Hf (KK n (t ^ 2))| ≤ 128 * C * (√(π / (1 / 2)) ^ 3 * 0.1) / √(π / 1) ^ 3
  have d0 (k) : dot k 0 = 0 := by simp [dot]
  have I (z) : HI volume (fun u => gs 1 (rr u) * Fej n ((2*t) • u)/√(π/1)^3 * cos (dot ((2*t) • u) z)) (KK n (t^2) z) :=
    ((hi_Fej one_pos n z t).cm (1/√(π/1)^3)).to (fun u => by ring) (by field_simp)
  have A := Hf_int (by simpa only [d0, cos_zero, mul_one] using (I 0).i) (bm_cos.comp (by unfold dot; fun_prop)) (bm_KK (sq_nonneg t) n) I
  --> A : HI volume (fun u => gs 1 (rr u) * Fej n ((2 * t) • u) / √(π / 1) ^ 3 * Hf fun z => cos (dot ((2 * t) • u) z)) (Hf (KK n (t ^ 2)))
  have B := (hi_Fej one_half_pos n 0 t).cm (128*C*t^4/√(π/1)^3)
  --> B : HI volume (fun x => 128 * C * t ^ 4 / √(π / 1) ^ 3 * (gs (1 / 2) (rr x) * Fej n ((2 * t) • x) * cos (dot ((2 * t) • x) 0))) (128 * C * t ^ 4 / √(π / 1) ^ 3 * (√(π / (1 / 2)) ^ 3 * KK n (t ^ 2 / (1 / 2)) 0))
  rw [← A.e, ← norm_eq_abs]
  --> ⊢ ‖∫ (x : V), gs 1 (rr x) * Fej n ((2 * t) • x) / √(π / 1) ^ 3 * Hf fun z => cos (dot ((2 * t) • x) z)‖ ≤ …
  refine (norm_integral_le_of_norm_le B.i (.of_forall fun u => ?_)).trans ?_
  --> u : V
  --> ⊢ ‖gs 1 (rr u) * Fej n ((2 * t) • u) / √(π / 1) ^ 3 * Hf fun z => cos (dot ((2 * t) • u) z)‖ ≤ 128 * C * t ^ 4 / √(π / 1) ^ 3 * (gs (1 / 2) (rr u) * Fej n ((2 * t) • u) * cos (dot ((2 * t) • u) 0))
  · have f := Fej_nn n ((2*t) • u); have g := gs_pos (1/2) (rr u)
    --> f : 0 ≤ Fej n ((2 * t) • u);  g : 0 < gs (1 / 2) (rr u)
    have a : rr ((2*t) • u)^4 = 16*t^4*rr u^4 := by
      rw [pow_mul _ 2 2, pow_mul (rr u) 2 2, rr_sq, rr_sq]; simp [Fin.sum_univ_three]; /-> ⊢ ((2 * t * u 0) ^ 2 + (2 * t * u 1) ^ 2 + (2 * t * u 2) ^ 2) ^ 2 = 16 * t ^ 4 * (u 0 ^ 2 + u 1 ^ 2 + u 2 ^ 2) ^ 2 -/ ring
    have b : gs (1/2) (rr u) * rr u^4 ≤ 8 := by
      have := pow_div_factorial_le_exp (1/2*rr u^2) (by positivity) 2
      --> this : (1 / 2 * rr u ^ 2) ^ 2 / ↑(Nat.factorial 2) ≤ rexp (1 / 2 * rr u ^ 2)
      rw [gs, neg_mul, exp_neg, inv_mul_le_iff₀ (exp_pos _)]; norm_num at this ⊢; /-> this : (1 / 2 * rr u ^ 2) ^ 2 / 2 ≤ rexp (1 / 2 * rr u ^ 2)  ⊢ rr u ^ 4 ≤ rexp (1 / 2 * rr u ^ 2) * 8 -/ linarith
    grw [norm_mul, norm_eq_abs (Hf _), hC]
    --> ⊢ ‖…‖ * (C * rr ((2 * t) • u) ^ 4) ≤ …
    rw [a, show gs 1 (rr u) = gs (1/2) (rr u) * gs (1/2) (rr u) by rw [← gs_add]; norm_num, norm_of_nonneg (by positivity), d0, cos_zero]
    --> ⊢ gs (1 / 2) (rr u) * gs (1 / 2) (rr u) * Fej n ((2 * t) • u) / √(π / 1) ^ 3 * (C * (16 * t ^ 4 * rr u ^ 4)) ≤ 128 * C * t ^ 4 / √(π / 1) ^ 3 * (… * 1)
    linear_combination (gs (1/2) (rr u)*Fej n ((2*t) • u)/√(π/1)^3*C*16*t^4) * b
  --> ⊢ ∫ (x : V), 128 * C * t ^ 4 / √(π / 1) ^ 3 * (gs (1 / 2) (rr x) * Fej n ((2 * t) • x) * cos (dot ((2 * t) • x) 0)) ≤ …
  have a : KK n (t^2/(1/2)) 0 ≤ KK n (t^2) 0 := av_le fun _ _ => by unfold gs; gcongr; /-> x✝¹ x✝ : Fin 3 → ℕ  ⊢ t ^ 2 ≤ t ^ 2 / (1 / 2) -/ linarith [sq_nonneg t]
  have := @Th_nn (t^2) 5.84 0
  --> this : 0 ≤ Th (t ^ 2) 5.84 0
  grw [B.e, a, KK_le (pow_pos h 2)]; simp only [Pi.zero_apply, prod_const, card_univ, Fintype.card_fin]
  --> ⊢ 128 * C * t ^ 4 / √(π / 1) ^ 3 * (√(π / (1 / 2)) ^ 3 * Th (t ^ 2) 5.84 0 ^ 3) ≤ …
  grw [Th_inv h k]; grw [← k]; apply le_of_eq; /-> ⊢ 128 * C * t ^ 4 / √(π / 1) ^ 3 * (√(π / (1 / 2)) ^ 3 * (1 / t) ^ 3) = 128 * C * (√(π / (1 / 2)) ^ 3 * t) / √(π / 1) ^ 3 -/ field_simp
lemma Hf_lim (h : 0 < t) (k : t ≤ 0.1) : ∃ l, Tendsto (fun n => Hf (KK n (t^2))) atTop (𝓝 l) ∧ |l| ≤ 0.0005 := by
  have L (z) : Tendsto (fun n => KK n (t^2) z) atTop (𝓝 (∏ d, Th (t^2) 5.84 (z d))) := by
    simp only [KK_eq]; /-> ⊢ Tendsto (fun n => ∏ d, ces n fun i => gs (t ^ 2) (z d + 5.84 * ↑i)) atTop (𝓝 (∏ d, Th (t ^ 2) 5.84 (z d))) -/ exact tendsto_finset_prod _ fun d _ => ces_lim (Th_sum (pow_pos h 2) p584 _)
  have I (n) := hi_Hf (bm_KK (sq_nonneg t) n)
  --> I : ∀ (n : ℕ), HI volume (fun x => Dk (KK n (t ^ 2)) x * rho2 x) (Hf (KK n (t ^ 2)))
  simp only [← (I _).e]
  --> ⊢ ∃ l, Tendsto (fun n => ∫ (x : V × V), Dk (KK n (t ^ 2)) x * rho2 x) atTop (𝓝 l) ∧ |l| ≤ 5e-4
  refine ⟨∫ x, Dk (fun z => ∏ d, Th (t^2) 5.84 (z d)) x * rho2 x, tendsto_integral_of_dominated_convergence _ (fun n => (I n).i.1) (hi_rho2.cm (8*∏ d : Fin 3, 1/t)).i (fun n => .of_forall fun x => ?_) (.of_forall fun x => ?_), ?_⟩
  --> n : ℕ;  x : V × V  ⊢ ‖Dk (KK n (t ^ 2)) x * rho2 x‖ ≤ (8 * ∏ d, 1 / t) * rho2 x
  · rw [norm_mul, norm_of_nonneg (rho2_nn x)]
    --> ⊢ ‖Dk (KK n (t ^ 2)) x‖ * rho2 x ≤ (8 * ∏ d, 1 / t) * rho2 x
    refine mul_le_mul_of_nonneg_right (Dk_near (c := 0) (fun z => ?_) x) (rho2_nn x)
    --> z : V  ⊢ |KK n (t ^ 2) z - 0| ≤ ∏ d, 1 / t
    grw [sub_zero, abs_of_nonneg (KK_nn _ _ _), KK_le (pow_pos h 2)]; /-> ⊢ ∏ d, Th (t ^ 2) 5.84 (z d) ≤ ∏ d, 1 / t -/ exact prod_le_prod (fun _ _ => Th_nn) fun _ _ => Th_inv h k _
  --> x : V × V
  --> ⊢ Tendsto (fun n => Dk (KK n (t ^ 2)) x * rho2 x) atTop (𝓝 (Dk (fun z => ∏ d, Th (t ^ 2) 5.84 (z d)) x * rho2 x))
  · exact ((((L _).const_mul _).sub (.const_mul _ (tendsto_finset_sum _ fun _ _ => (L _).const_mul _))).add (.const_mul _ (tendsto_finset_sum _ fun _ _ => tendsto_finset_sum _ fun _ _ => (L _).const_mul _))).mul_const _
  --> ⊢ |∫ (x : V × V), Dk (fun z => ∏ d, Th (t ^ 2) 5.84 (z d)) x * rho2 x| ≤ 5e-4
  rw [← norm_eq_abs]
  --> ⊢ ‖∫ (x : V × V), Dk (fun z => ∏ d, Th (t ^ 2) 5.84 (z d)) x * rho2 x‖ ≤ 5e-4
  refine (norm_integral_le_of_norm_le (hi_rho2.cm (8*1.5e-7)).i (.of_forall fun x => ?_)).trans (by rw [(hi_rho2.cm _).e]; /-> ⊢ 8 * 15e-8 * (19 * 19) ≤ 5e-4 -/ norm_num)
  --> x : V × V  ⊢ ‖Dk (fun z => ∏ d, Th (t ^ 2) 5.84 (z d)) x * rho2 x‖ ≤ 8 * 15e-8 * rho2 x
  rw [norm_mul, norm_of_nonneg (rho2_nn x)]
  --> ⊢ ‖Dk (fun z => ∏ d, Th (t ^ 2) 5.84 (z d)) x‖ * rho2 x ≤ 8 * 15e-8 * rho2 x
  refine mul_le_mul_of_nonneg_right (Dk_near (c := Th (t^2) 5.84 0^3) (fun z => ?_) x) (rho2_nn x)
  --> z : V  ⊢ |∏ d, Th (t ^ 2) 5.84 (z d) - Th (t ^ 2) 5.84 0 ^ 3| ≤ 15e-8
  have a (x) : |Th (t^2) 5.84 x| ≤ 1/t := by rw [abs_of_nonneg Th_nn]; /-> ⊢ Th (t ^ 2) 5.84 x ≤ 1 / t -/ exact Th_inv h k x
  have b (x) : |Th (t^2) 5.84 x - Th (t^2) 5.84 0| ≤ 5e-8*t^2 := by grw [abs_sub_le _ (√π/t/5.84), Th_near h k, abs_sub_comm, Th_near h k]; /-> ⊢ 25e-9 * t ^ 2 + 25e-9 * t ^ 2 ≤ 5e-8 * t ^ 2 -/ linarith
  rw [Fin.prod_univ_three, show ∀ x y z c : ℝ, x*y*z-c^3 = (x-c)*y*z+c*(y-c)*z+c*c*(z-c) by intros; /-> ⊢ x✝ * y✝ * z✝ - c✝ ^ 3 = (x✝ - c✝) * y✝ * z✝ + c✝ * (y✝ - c✝) * z✝ + c✝ * c✝ * (z✝ - c✝) -/ ring]
  --> ⊢ |(Th (t ^ 2) 5.84 (z 0) - Th (t ^ 2) 5.84 0) * Th (t ^ 2) 5.84 (z 1) * Th (t ^ 2) 5.84 (z 2) + Th (t ^ 2) 5.84 0 * (Th (t ^ 2) 5.84 (z 1) - Th (t ^ 2) 5.84 0) * Th (t ^ 2) 5.84 (z 2) + Th (t ^ 2) 5.84 0 * Th (t ^ 2) 5.84 0 * (Th (t ^ 2) 5.84 (z 2) - Th (t ^ 2) 5.84 0)| ≤ 15e-8
  grw [abs_add_three]; simp only [abs_mul]; grw [b, b, b, a, a, a, a]; field_simp; /-> ⊢ 5e-8 * (1 + 1 + 1) ≤ 15e-8 -/ norm_num
lemma Hf_JL : LS (fun n => Hf (av n JL)) 0.0001 := by
  choose! l a b using fun t => Hf_lim (t := t)
  --> l : ℝ → ℝ;  a : ∀ (t : ℝ), 0 < t → t ≤ 0.1 → Tendsto (fun n => Hf (KK n (t ^ 2))) atTop (𝓝 (l t))
  --> b : ∀ (t : ℝ), 0 < t → t ≤ 0.1 → |l t| ≤ 5e-4
  obtain ⟨C, hC⟩ := Hf_dom
  --> C : ℝ;  hC : ∀ (n : ℕ), ∀ t ∈ Set.Ioc 0 0.1, |Hf (KK n (t ^ 2))| ≤ C
  have I (n) : HI (volume.restrict (.Ioc 0 0.1)) (fun t => 2/√π * Hf (KK n (t^2))) (Hf (av n JL)) :=
    Hf_int (integrable_const _) (.cm (.sum fun R _ => .sum fun T _ => bm_gs2.comp (g := fun p : ℝ × V => (p.2+(lat R-lat T), p.1)) (by fun_prop)) _) (bm_JL.av n) fun z => by
      --> n : ℕ;  z : V  ⊢ HI (volume.restrict (Set.Ioc 0 0.1)) (fun u => 2 / √π * KK n (u ^ 2) z) (av n JL z)
      simp only [KK, ← av_mul]; /-> ⊢ HI (volume.restrict (Set.Ioc 0 0.1)) (fun u => av n (fun z => 2 / √π * gs (u ^ 2) (rr z)) z) (av n JL z) -/ exact hi_av n fun _ _ => hi_JL _
  have c : ‖2/√π‖ ≤ 2 := by rw [norm_of_nonneg (by positivity)]; /-> ⊢ 2 / √π ≤ 2 -/ exact div_le_self (by simp) (one_le_sqrt.2 (by linarith [pi_gt_three]))
  refine ⟨_, _, tendsto_integral_of_dominated_convergence (f := fun t => 2/√π * l t) (fun _ => 2*C) (fun n => (I n).i.1) (integrable_const _)
    (fun n => ae_restrict_of_forall_mem measurableSet_Ioc fun t h => by grw [norm_mul, c, norm_eq_abs, hC n t h])
    (ae_restrict_of_forall_mem measurableSet_Ioc fun t h => (a t h.1 h.2).const_mul _), ?_, fun n _ => (I n).e.ge⟩
  --> ⊢ ∫ (a : ℝ) in Set.Ioc 0 0.1, 2 / √π * l a ≤ 1e-4
  refine (le_norm_self _).trans ((norm_setIntegral_le_of_norm_le_const (C := 2*0.0005) (by simp) fun t h => by grw [norm_mul, c, norm_eq_abs, b t h.1 h.2]).trans (by norm_num))
theorem upper {B} (h : Eup ≤ B) : ¬Claim B := by
  intro H
  --> H : Claim B  ⊢ False
  obtain ⟨g, l, a, b, c⟩ := (exch.add en_SR).add Hf_JL
  --> g : ℕ → ℝ;  l : ℝ;  a : Tendsto g atTop (𝓝 l);  b : l ≤ -Ex + -2 * Een + 1e-4
  --> c : ∀ (n : ℕ), n ≠ 0 → (fun n => -(1 / ↑n ^ 3 * ∫ (x : V × V), ck (x.1 - x.2) * gn n x.1 x.2 ^ 2) + -2 * en (av n SR) + Hf (av n JL)) n ≤ g n
  obtain ⟨n, H, hn, k⟩ := (H.and ((eventually_ne_atTop 0).and (a.eventually_lt_const (u := l+0.0001) (by linarith)))).exists
  --> n : ℕ
  --> H : ∀ (ψ : (Fin (38 * n ^ 3) → Space) → ℝ), IsState (38 * n ^ 3) (19 * n ^ 3) ψ → 2 * ↑n ^ 3 * B ≤ energy (coulomb (crystal n)) ψ
  --> hn : n ≠ 0;  k : g n < l + 1e-4
  have := hf_bound ((transfer _ _ _ _).1 H)
  --> this : 2 * ↑n ^ 3 * B ≤ EHF (QQ n) (PP n) (gn n) (↑n ^ 3 * Ekin)
  rw [EHF_eq hn, mul_comm 2, mul_assoc] at this
  --> this : ↑n ^ 3 * (2 * B) ≤ ↑n ^ 3 * (Ekin + Hf (av n SR) + Hf (av n JL) - 1 / ↑n ^ 3 * ∫ (x : V × V), ck (x.1 - x.2) * gn n x.1 x.2 ^ 2)
  have := le_of_mul_le_mul_left this (by positivity)
  --> this : 2 * B ≤ Ekin + Hf (av n SR) + Hf (av n JL) - 1 / ↑n ^ 3 * ∫ (x : V × V), ck (x.1 - x.2) * gn n x.1 x.2 ^ 2
  have d := c n hn
  --> d : (fun n => -(1 / ↑n ^ 3 * ∫ (x : V × V), ck (x.1 - x.2) * gn n x.1 x.2 ^ 2) + -2 * en (av n SR) + Hf (av n JL)) n ≤ g n
  rw [Hf] at this; rw [Eup] at h; beta_reduce at d
  --> h : (Ekin + 2 * Eee - 2 * Een + Enn / 2 - Ex + 2e-4) / 2 ≤ B
  --> this : 2 * B ≤ Ekin + (2 * ee (av n SR) - 2 * en (av n SR) + nn (av n SR) / 2) + Hf (av n JL) - …
  --> d : -(1 / ↑n ^ 3 * ∫ (x : V × V), ck (x.1 - x.2) * gn n x.1 x.2 ^ 2) + -2 * en (av n SR) + Hf (av n JL) ≤ g n
  linarith [ee_SR n, nn_SR hn]

end Z
end

/-! ## Main -/
noncomputable section open MeasureTheory Finset Real Filter Topology Numerics set_option maxHeartbeats 1000000 set_option autoImplicit false namespace Z

end Z
end

theorem main : Facts → Claim (-404.1375) ∧ ¬Claim (-398.1291) := fun h =>
  haveI : HF := ⟨h⟩
  ⟨Z.lower F_lo, Z.upper F_up⟩
```
